# CH₄Li⁻: point density: bounds proved in Lean

## Problem

I want rigorous lower and upper bounds on the electron density at a point in the ground state of the cluster CH₄Li⁻. That is the density of the electrons of both spins at the lithium nucleus at (-1.575, -1.575, -1.575), in bohr⁻³. The Hamiltonian is the nonrelativistic Coulomb one, with fixed point nuclei, whose positions the Lean file below gives in bohr. If the lowest level is degenerate, I want the least value over its real wave functions.

## Result

The exact value is between 7.8210 and 21.3997. The bounds differ by 63% of the upper one.

## The claim in Lean 4

```lean
import Mathlib

open MeasureTheory

abbrev Space := EuclideanSpace ℝ (Fin 3)

/-- `N` quantum particles: their masses, their potential energy, and a condition on their wave function. -/
structure Particles (N : ℕ) where
  mass : Fin N → ℝ
  potential : (Fin N → Space) → ℝ
  Allowed : ((Fin N → Space) → ℝ) → Prop

def Particles.IsState {N : ℕ} (S : Particles N) (ψ : (Fin N → Space) → ℝ) : Prop :=
  ContDiff ℝ (⊤ : ℕ∞) ψ ∧ HasCompactSupport ψ ∧ S.Allowed ψ ∧ ∫ x, ψ x ^ 2 = 1

noncomputable def kinetic {N : ℕ} (mass : Fin N → ℝ) (ψ : (Fin N → Space) → ℝ)
    (x : Fin N → Space) : ℝ :=
  ∑ i, ∑ k, fderiv ℝ ψ x (Pi.single i (EuclideanSpace.single k 1)) ^ 2 / (2 * mass i)

noncomputable def Particles.energy {N : ℕ} (S : Particles N) (ψ : (Fin N → Space) → ℝ) : ℝ :=
  ∫ x, (kinetic S.mass ψ x + S.potential x * ψ x ^ 2)

noncomputable def Particles.groundEnergy {N : ℕ} (S : Particles N) : ℝ :=
  sInf (S.energy '' {ψ | S.IsState ψ})

/-- The Pauli principle for electrons, of which the first `up` have spin up and the rest spin down. -/
def Pauli {N : ℕ} (up : ℕ) (ψ : (Fin N → Space) → ℝ) : Prop :=
  ∀ i j : Fin N, i ≠ j → (i.val < up ↔ j.val < up) → ∀ x, ψ (x ∘ Equiv.swap i j) = -ψ x

/-- The Coulomb energy of electrons at `x`, among nuclei given as (charge, position). -/
noncomputable def coulomb {N : ℕ} (nuclei : List (ℝ × Space)) (x : Fin N → Space) : ℝ :=
  ∑ i, ((∑ j ∈ Finset.Iio i, 1 / ‖x i - x j‖) - (nuclei.map fun n => n.1 / ‖x i - n.2‖).sum)

/-- The Coulomb repulsion of the nuclei, with each pair counted once. -/
noncomputable def nuclearRepulsion : List (ℝ × Space) → ℝ
  | [] => 0
  | n :: rest => (rest.map fun m => n.1 * m.1 / ‖n.2 - m.2‖).sum + nuclearRepulsion rest

/-- `N` electrons, `up` of them with spin up, among fixed nuclei. -/
noncomputable def molecule (N up : ℕ) (nuclei : List (ℝ × Space)) : Particles N where
  mass _ := 1
  potential x := coulomb nuclei x + nuclearRepulsion nuclei
  Allowed := Pauli up

/-- The same particles, with a further condition on their wave function. -/
def Particles.restrict {N : ℕ} (S : Particles N) (P : ((Fin N → Space) → ℝ) → Prop) : Particles N :=
  { S with Allowed := fun ψ => S.Allowed ψ ∧ P ψ }

/-- The same particles, with `V` added to their potential energy. -/
def Particles.perturb {N : ℕ} (S : Particles N) (V : (Fin N → Space) → ℝ) : Particles N :=
  { S with potential := fun x => S.potential x + V x }

/-- The energy levels, by the min-max principle. They are counted from 0, with multiplicity. -/
noncomputable def Particles.level {N : ℕ} (S : Particles N) (k : ℕ) : ℝ :=
  sInf {E | ∃ ψ : Fin (k + 1) → (Fin N → Space) → ℝ, ∀ c : Fin (k + 1) → ℝ, ∑ a, c a ^ 2 = 1 →
    S.IsState (∑ a, c a • ψ a) ∧ S.energy (∑ a, c a • ψ a) ≤ E}

noncomputable def mean {N : ℕ} (f ψ : (Fin N → Space) → ℝ) : ℝ :=
  ∫ x, f x * ψ x ^ 2

/-- The value of `A` in the ground state, or its least value if there are several: the lower limit of
`A ψ` as the energy of `ψ` tends to the lowest. -/
noncomputable def Particles.groundValue {N : ℕ} (S : Particles N) (A : ((Fin N → Space) → ℝ) → ℝ) : ℝ :=
  sSup {a | ∃ ε > 0, ∀ ψ, S.IsState ψ → S.energy ψ ≤ S.groundEnergy + ε → a ≤ A ψ}

/-- The ground state's mean of a singular function, given as the limit of `f a` as `a` falls to 0. -/
noncomputable def Particles.singularMean {N : ℕ} (S : Particles N)
    (f : ℝ → (Fin N → Space) → ℝ) : ℝ :=
  Filter.liminf (fun a => S.groundValue (mean (f a))) (nhdsWithin 0 (Set.Ioi 0))

/-- As `a` falls to 0, `spike a ‖y‖` tends to Dirac's delta function in three dimensions. -/
noncomputable def spike (a r : ℝ) : ℝ :=
  3 * a ^ 2 / (4 * Real.pi * Real.sqrt (r ^ 2 + a ^ 2) ^ 5)

noncomputable def nuclei : List (ℝ × Space) :=
  [(6, !₂[0.745, 0.745, 0.745]), (3, !₂[-1.575, -1.575, -1.575]), (1, !₂[2.027, -0.324, 2.027]),
   (1, !₂[-3.475, -3.475, -3.475]), (1, !₂[-0.324, 2.027, 2.027]), (1, !₂[2.027, 2.027, -0.324])]

noncomputable def quantity : ℝ :=
  (molecule 14 7 nuclei).singularMean fun a x => ∑ i, spike a ‖x i - !₂[-1.575, -1.575, -1.575]‖

def Claim (bound : ℝ) : Prop :=
  bound ≤ quantity
```

## Numerical facts

These assertions were checked in ball arithmetic. The proof assumes them, as the proposition `Facts` about exact real numbers, with their definitions in the namespace `Numerics`. A body of `...` stands for an array in the certificate.

```python
# Left out here: 99 repetitive lines, which define qm_gauss_derivative, qm_gauss_coefficient, qm_boys_down, qm_hermite_coulomb, qm_expansion, qm_product, qm_overlap, qm_slopes, qm_triple, qm_cell, qm_below_gaussian, qm_below_shell and more.

def mk5(g0: Real, g1: Real, g2: Real, g3: Real, g4: Real, k: Nat) -> Real:
    return g0 if k == 0 else g1 if k == 1 else g2 if k == 2 else g3 if k == 3 else g4
def gmul(g0: Real, g1: Real, g2: Real, g3: Real, g4: Real, h0: Real, h1: Real, h2: Real, h3: Real, h4: Real, k: Nat) -> Real:
    return g0 * h0 * exp(-(g1 * h1 / (g1 + h1)) * dsq(g2, g3, g4, h2, h3, h4)) if k == 0 else g1 + h1 if k == 1 else (g1 * g2 + h1 * h2) / (g1 + h1) if k == 2 else (g1 * g3 + h1 * h3) / (g1 + h1) if k == 3 else (g1 * g4 + h1 * h4) / (g1 + h1)
def gmass(c: Real, a: Real) -> Real:
    return c * sqrt(pi / a) ** 3
def gcl(g0: Real, g1: Real, g2: Real, g3: Real, g4: Real, k: Nat) -> Real:
    return gmass(g0, g1) if k == 0 else 1 / g1 if k == 1 else g2 if k == 2 else g3 if k == 3 else g4
def gov(g0: Real, g1: Real, g2: Real, g3: Real, g4: Real, h0: Real, h1: Real, h2: Real, h3: Real, h4: Real) -> Real:
    return gmass(gmul(g0, g1, g2, g3, g4, h0, h1, h2, h3, h4, 0), g1 + h1)
def gkin(g0: Real, g1: Real, g2: Real, g3: Real, g4: Real, h0: Real, h1: Real, h2: Real, h3: Real, h4: Real) -> Real:
    m = g1 * h1 / (g1 + h1)
    return gov(g0, g1, g2, g3, g4, h0, h1, h2, h3, h4) * m * (3 - 2 * m * dsq(g2, g3, g4, h2, h3, h4))
twoRootPi = 2 / sqrt(pi)
def soft(s: Real, d: Real) -> Real:
    t = d / s
    return twoRootPi / sqrt(s) * boys(0, t) if t < 0.00000000000000000001234 else erf(sqrt(t)) / sqrt(d)
def ccou(g0: Real, g1: Real, g2: Real, g3: Real, g4: Real, h0: Real, h1: Real, h2: Real, h3: Real, h4: Real) -> Real:
    return g0 * h0 * soft(g1 + h1, dsq(g2, g3, g4, h2, h3, h4))
def cker(g0: Real, g1: Real, g2: Real, g3: Real, g4: Real, h0: Real, h1: Real, h2: Real, h3: Real, h4: Real, b: Real) -> Real:
    t = 1 + b * (g1 + h1)
    return g0 * h0 * exp(-(b / t) * dsq(g2, g3, g4, h2, h3, h4)) / sqrt(t) ** 3
def om(i0: Nat) -> Real: ...
def comg(g0: Real, g1: Real, g2: Real, g3: Real, g4: Real, h0: Real, h1: Real, h2: Real, h3: Real, h4: Real) -> Real:
    s = g1 + h1
    v = s * 0.5
    d = dsq(g2, g3, g4, h2, h3, h4)
    return g0 * h0 * ((om(1) * (d + v) + om(3) * (d * (d + 6 * v) + 3 * v * v)) * soft(s, d) + v * (om(1) + om(3) * (d + 5 * v)) * (twoRootPi / sqrt(s) * exp(-(d / s))) + om(2) * (d + 3 * v) + om(4) * (d * (d + 10 * v) + 15 * v * v))

def cidd(i0: Nat, i1: Nat) -> Nat: ...
def nM_() -> Nat: ...
nM = nM_()
def nm_() -> Nat: ...
nm = nm_()
def nP_() -> Nat: ...
nP = nP_()
def nR_() -> Nat: ...
nR = nR_()
def nB_() -> Nat: ...
nB = nB_()
def nK_() -> Nat: ...
nK = nK_()
def nT_() -> Nat: ...
nT = nT_()
def nS_() -> Nat: ...
nS = nS_()
def bi(i0: Nat) -> Nat: ...
def cst(i0: Nat) -> Nat: ...
def cln(i0: Nat) -> Nat: ...
def mi(i0: Nat) -> Nat: ...
def fi(i0: Nat, i1: Nat) -> Nat: ...
def flen(i0: Nat) -> Nat: ...
def nF_() -> Nat: ...
nF = nF_()
def pI(i0: Nat) -> Nat: ...
def cod(i0: Nat) -> Real: ...
def bc(i0: Nat) -> Real: ...
def ba(i0: Nat) -> Real: ...
def Cd(i0: Nat, i1: Nat) -> Real: ...
def kbd(i0: Nat) -> Real: ...
def kcd(i0: Nat) -> Real: ...
def mad(i0: Nat) -> Real: ...
def mw(i0: Nat, i1: Nat) -> Real: ...
def fc(i0: Nat, i1: Nat) -> Real: ...
def fad(i0: Nat, i1: Nat) -> Real: ...
def pad(i0: Nat) -> Real: ...
def co(i: Nat) -> Real:
    return real(0.745) if i == 0 else -1.575 if i == 1 else 2.027 if i == 2 else -0.324 if i == 3 else -3.475 if i == 4 else cod(i)
def cid(i: Nat, k: Nat) -> Nat:
    return 0 if i == 0 else 1 if i == 1 else (3 if k == 1 else 2) if i == 2 else 4 if i == 3 else (3 if k == 0 else 2) if i == 4 else (3 if k == 2 else 2) if i == 5 else cidd(i, k)
def ZN(i: Nat) -> Real:
    return real(6) if i == 0 else real(3) if i == 1 else real(1)
def gat(c: Real, a: Real, i: Nat, k: Nat) -> Real:
    return mk5(c, a, co(cid(i, 0)), co(cid(i, 1)), co(cid(i, 2)), k)
def posv(x: Real) -> Real:
    return max(x, 0.00000000000000000001)
@table(nB, 5)
def BG(a: Nat, k: Nat) -> Real:
    return gat(bc(a), posv(ba(a)), bi(a), k)
@table(nF, 5)
def PG(a: Nat, k: Nat) -> Real:
    return gat(1, posv(pad(a)), pI(a), k)
@table(5, flen(0), 5)
def FT(f: Nat, t: Nat, k: Nat) -> Real:
    return gat(fc(f, t), abs(fad(f, t)), fi(f, t), k)
@table(nT + nS, 5)
def MG(t: Nat, k: Nat) -> Real:
    return gat(sum(mw(t, j) for j in range(nK)), posv(mad(t)), mi(t), k)
@table(nK)
def kb(k: Nat) -> Real:
    return posv(kbd(k))
@table(nK)
def kc(k: Nat) -> Real:
    return posv(kcd(k))
K0 = sum(kc(k) for k in range(nK))
@table(nM, nM)
def SC(p: Nat, q: Nat) -> Real:
    return sum(gov(BG(cst(p) + s, 0), BG(cst(p) + s, 1), BG(cst(p) + s, 2), BG(cst(p) + s, 3), BG(cst(p) + s, 4), BG(cst(q) + t, 0), BG(cst(q) + t, 1), BG(cst(q) + t, 2), BG(cst(q) + t, 3), BG(cst(q) + t, 4)) for s in range(cln(p)) for t in range(cln(q)))
@table(nM, nM)
def GW(i: Nat, j: Nat) -> Real:
    return sum(Cd(j, p) * sum(SC(p, q) * Cd(i, q) for q in range(nM)) for p in range(nM)) - sum(GW(k, j) * GW(k, i) / GW(k, k) for k in range(i)) if i <= j else 0
@table(nM, nM)
def UU(i: Nat, p: Nat) -> Real:
    return (Cd(i, p) - sum(GW(k, i) / sqrt(GW(k, k)) * UU(k, p) for k in range(i))) / sqrt(GW(i, i))
@table(nM, nB)
def Cp(p: Nat, a: Nat) -> Real:
    return sum((UU(p, q) if cst(q) + t == a else 0) for q in range(nM) for t in range(cln(q)))
assert all(0 < GW(i, i) and cst(i) + cln(i) <= nB for i in range(nM))
assert 0 < nm and nm <= nM and nR <= nB
assert all(q < nm or UU(k, q) == 0 for k in range(nm) for q in range(nM))
assert all(a < nR or Cp(k, a) == 0 for k in range(nm) for a in range(nB))
assert all(bi(a) == 1 for a in range(nR))
# Lower bounds for (A + B x + C x^2 + D a x^4) exp(-a x^2) on a cell, and for its quotient by x^2 beyond 100000.
def rcell(A: Real, B: Real, C: Real, D: Real, a: Real, tl: Nat, r: Real, R: Real) -> Real:
    s = r * r
    S = R * R
    lo = A + min(B * r, B * R) + min(C * s, C * S) + min(D * a * (s * s), D * a * (S * S))
    return min(lo * exp(-a * s), lo * exp(-a * S)) if tl == 0 else C - (abs(A) + abs(B)) / 100000 if a == 0 else -(abs(A) + abs(B) + abs(C) + 2 * abs(D)) * exp(-a * 5000000000)
def bgauss(c: Real, a: Real, n: Nat, r: Real, R: Real, k: Nat) -> Real:
    return (c if k == 0 else 0) if a == 0 else qm_below_gaussian(c, a, n, r, R, k)
def meshd(i0: Nat, i1: Nat) -> Real: ...
def meshn(i0: Nat) -> Nat: ...
def mesh(w: Nat, i: Nat) -> Real:
    return meshd(w, i // 64) + (meshd(w, i // 64 + 1) - meshd(w, i // 64)) * (i % 64) / 64
assert all(0 < meshn(w) and mesh(w, 0) == 0 and 100000 <= mesh(w, meshn(w)) and all(0 <= mesh(w, i) for i in range(meshn(w))) for w in range(4))

def nI_() -> Nat: ...
nI = nI_()
def n8_() -> Nat: ...
n8 = n8_()
def n88_() -> Nat: ...
n88 = n88_()
def PI(i0: Nat) -> Nat: ...
def PJ(i0: Nat) -> Nat: ...
def TI(i0: Nat, i1: Nat) -> Nat: ...
def nLr(i0: Nat) -> Nat: ...
def maxln_() -> Nat: ...
maxln = maxln_()
def maxLr_() -> Nat: ...
maxLr = maxLr_()
def Ld(i0: Nat, i1: Nat, i2: Nat) -> Real: ...
def Od(i0: Nat, i1: Nat, i2: Nat) -> Real: ...
def epsB(i0: Nat) -> Real: ...
def lmesh(i0: Nat) -> Real: ...
def ktop_() -> Real: ...
ktop = ktop_()
def nlm_() -> Nat: ...
nlm = nlm_()
def dlt(p: Nat, q: Nat) -> Real:
    return real(1) if p == q else real(0)
def sgn(e: Nat) -> Real:
    return real(1) if e == 0 else -1
assert all(TI(p, q) < nI and TI(p, q) == TI(q, p) and PI(TI(p, q)) == max(p, q) and PJ(TI(p, q)) == min(p, q) for p in range(nM) for q in range(nM))
assert om(1) == 1 and 0 < om(2) and 0 <= om(3) and 0 <= om(4) and sum(kc(k) / kb(k) for k in range(nK)) <= 50000 and 0.001 <= om(2)
assert all(sum(kc(k) * exp(-kb(k) * mesh(3, i) ** 2) for k in range(nK)) * (1 + om(2) * mesh(3, i + 1) + om(3) * mesh(3, i + 1) ** 2 + om(4) * mesh(3, i + 1) ** 3) <= om(2) + om(3) * mesh(3, i) + om(4) * mesh(3, i) ** 2 for i in range(meshn(3)))
@table(nP, nP, 5)
def PD(a: Nat, b: Nat, k: Nat) -> Real:
    return gcl(gmul(BG(a, 0), BG(a, 1), BG(a, 2), BG(a, 3), BG(a, 4), BG(b, 0), BG(b, 1), BG(b, 2), BG(b, 3), BG(b, 4), 0), gmul(BG(a, 0), BG(a, 1), BG(a, 2), BG(a, 3), BG(a, 4), BG(b, 0), BG(b, 1), BG(b, 2), BG(b, 3), BG(b, 4), 1), gmul(BG(a, 0), BG(a, 1), BG(a, 2), BG(a, 3), BG(a, 4), BG(b, 0), BG(b, 1), BG(b, 2), BG(b, 3), BG(b, 4), 2), gmul(BG(a, 0), BG(a, 1), BG(a, 2), BG(a, 3), BG(a, 4), BG(b, 0), BG(b, 1), BG(b, 2), BG(b, 3), BG(b, 4), 3), gmul(BG(a, 0), BG(a, 1), BG(a, 2), BG(a, 3), BG(a, 4), BG(b, 0), BG(b, 1), BG(b, 2), BG(b, 3), BG(b, 4), 4), k)
def er1(w: Nat, a: Nat, b: Nat, c: Nat, d: Nat) -> Real:
    return comg(PD(a, b, 0), PD(a, b, 1), PD(a, b, 2), PD(a, b, 3), PD(a, b, 4), PD(c, d, 0), PD(c, d, 1), PD(c, d, 2), PD(c, d, 3), PD(c, d, 4)) if w == 0 else ccou(PD(a, b, 0), PD(a, b, 1), PD(a, b, 2), PD(a, b, 3), PD(a, b, 4), PD(c, d, 0), PD(c, d, 1), PD(c, d, 2), PD(c, d, 3), PD(c, d, 4)) - sum(kc(k) * cker(PD(a, b, 0), PD(a, b, 1), PD(a, b, 2), PD(a, b, 3), PD(a, b, 4), PD(c, d, 0), PD(c, d, 1), PD(c, d, 2), PD(c, d, 3), PD(c, d, 4), kb(k)) for k in range(nK))
def er2(w: Nat, I: Nat, J: Nat) -> Real:
    return sum(er1(w, cst(PI(I)) + s, cst(PJ(I)) + t, cst(PI(J)) + u, cst(PJ(J)) + v) for s in range(cln(PI(I))) for t in range(cln(PJ(I))) for u in range(cln(PI(J))) for v in range(cln(PJ(J))))
@table(nI, nI)
def EK(I: Nat, J: Nat) -> Real:
    return er2(0, I, J) if J <= I else 0
def Om(a: Nat, b: Nat, c: Nat, d: Nat) -> Real:
    return EK(max(TI(a, b), TI(c, d)), min(TI(a, b), TI(c, d)))
def hw(a: Nat, b: Nat) -> Real:
    return 0.5 if a == b else 1
def LL(e: Nat, l: Nat, p: Nat, q: Nat) -> Real:
    return Ld(e, l, TI(p, q)) * (1 if q < p else sgn(e) if p < q else (1 + sgn(e)) / 2)
@table(2, maxLr, nM, nM)
def LU(e: Nat, l: Nat, b: Nat, p: Nat) -> Real:
    return sum(LL(e, l, p, q) * UU(q, b) for q in range(nM)) if l < nLr(e) else 0
@table(2, maxLr, nI)
def LX(e: Nat, l: Nat, I: Nat) -> Real:
    return sum(UU(p, PI(I)) * LU(e, l, PJ(I), p) for p in range(nM))
@table(2, nI, nI)
def OS(e: Nat, I: Nat, J: Nat) -> Real:
    return hw(PI(J), PJ(J)) * (Om(PI(I), PI(J), PJ(I), PJ(J)) + sgn(e) * Om(PI(I), PJ(J), PJ(I), PI(J)))
@table(2, nI, maxLr)
def OX(e: Nat, I: Nat, l: Nat) -> Real:
    return 4 * hw(PI(I), PJ(I)) * sum(hw(PI(I), c) * sum(LX(e, l, TI(c, d)) * OS(e, I, TI(c, d)) for d in range(c + 1)) for c in range(PI(I) + 1)) if l < nLr(e) else 0
assert all(psd(nLr(e), lambda l, l2: dlt(l, l2) - sum(LX(e, l, TI(a, b)) * OX(e, TI(a, b), l2) for a in range(nM) for b in range(a + 1))) for e in range(2))
def OO(b: Nat, a: Nat, k: Nat) -> Real:
    return Od(b, a, k) if a < nm and k < nm else 0
assert all(psd(nm, lambda a, k: OO(b, a, k)) and 0 < epsB(b) for b in range(2))
@table(n88, nI)
def RJ0(I: Nat, J: Nat) -> Real:
    return er2(1, I, J)
@table(n8, n8)
def RX0(I: Nat, J: Nat) -> Real:
    return er2(1, I, J) if J <= I else 0
@table(2, nm, nm)
def PU(b: Nat, k: Nat, c: Nat) -> Real:
    return sum(OO(b, a, k) * UU(a, c) for a in range(nM))
@table(nm, nm, nM, nM)
def RJ1(a: Nat, c: Nat, q: Nat, s: Nat) -> Real:
    return sum(UU(s, t) * RJ0(TI(a, c), TI(q, t)) for t in range(nM))
@table(nm, nm, nM, nM)
def RJ2(a: Nat, c: Nat, q: Nat, s: Nat) -> Real:
    return sum(UU(q, t) * RJ1(a, c, t, s) for t in range(nM))
@table(2, nm, nm, nM, nM)
def RJ(b: Nat, k: Nat, l: Nat, q: Nat, s: Nat) -> Real:
    return sum(PU(b, k, a) * sum(PU(b, l, c) * RJ2(a, c, q, s) for c in range(nm)) for a in range(nm))
@table(2, nm, nM, nm, nM)
def RX1(b: Nat, a: Nat, q: Nat, l: Nat, s: Nat) -> Real:
    return sum(PU(b, l, c) * sum(UU(s, t) * RX0(max(TI(a, q), TI(c, t)), min(TI(a, q), TI(c, t))) for t in range(nM)) for c in range(nm))
@table(2, nm, nM, nm, nM)
def RX(b: Nat, k: Nat, q: Nat, l: Nat, s: Nat) -> Real:
    return sum(PU(b, k, a) * sum(UU(q, t) * RX1(b, a, t, l, s) for t in range(nM)) for a in range(nm))
def RDn(b: Nat, p: Nat, q: Nat, r: Nat, s: Nat) -> Real:
    return (RJ(b, p, r, q, s) if p < nm and r < nm else 0) + (RX(b, p, r, s, q) if p < nm and s < nm else 0) + ((RX(b, r, p, q, s) if r < nm and q < nm else 0) + (RJ(b, q, s, p, r) if q < nm and s < nm else 0))
@table(2, nM, nB)
def PB(b: Nat, k: Nat, c: Nat) -> Real:
    return sum(OO(b, a, k) * Cp(a, c) for a in range(nM))
@table(2, nR, nR)
def lamw(b: Nat, a: Nat, c: Nat) -> Real:
    return 4 * (1 + 1 / epsB(b)) * sum(PB(b, k, a) * PB(b, k, c) for k in range(nM)) * (BG(a, 0) * BG(c, 0) * sqrt(pi / (BG(a, 1) + BG(c, 1))) ** 3)
def lterm(w: Real, a: Real, r: Real, R: Real, j: Nat) -> Real:
    return qm_below_soft(-w, sqrt(a), 3, r, R, j) + sum(qm_below_gaussian(w * kc(k) / sqrt(1 + kb(k) * (1 / a)) ** 3, kb(k) / (1 + kb(k) * (1 / a)), 3, r, R, j) for k in range(nK))
def lcell(b: Nat, r: Real, R: Real, j: Nat) -> Real:
    return sum(bgauss(FT(1 + b, t, 0), FT(1 + b, t, 1), 3, r, R, j) for t in range(flen(1 + b))) + sum(lterm(2 * hw(a, c) * lamw(b, a, c), BG(a, 1) + BG(c, 1), r, R, j) for a in range(nR) for c in range(a + 1))
assert 0 < nlm and lmesh(0) == 0 and lmesh(nlm) == 0 and all(fi(1 + b, t) == 1 for b in range(2) for t in range(flen(1 + b)))
assert all(0 <= lcell(b, lmesh(i), lmesh(i + 1), 0) + sum(min(0, lcell(b, lmesh(i), lmesh(i + 1), k + 1)) for k in range(3)) for b in range(2) for i in range(nlm))

def nL(i0: Nat) -> Nat: ...
def maxL_() -> Nat: ...
maxL = maxL_()
def no_() -> Nat: ...
no = no_()
def nG_() -> Nat: ...
nG = nG_()
def GI(i0: Nat) -> Nat: ...
def GJ(i0: Nat) -> Nat: ...
def IX(i0: Nat, i1: Nat) -> Nat: ...
def six(i0: Nat, i1: Nat, i2: Nat) -> Nat: ...
def soff(i0: Nat, i1: Nat, i2: Nat) -> Nat: ...
def snc(i0: Nat) -> Nat: ...
def CLd(i0: Nat, i1: Nat, i2: Nat) -> Real: ...
def cLd(i0: Nat, i1: Nat) -> Real: ...
def Es_() -> Real: ...
Es = Es_()
def Ed(i0: Nat, i1: Nat, i2: Nat, i3: Nat) -> Real: ...
def Yd(i0: Nat, i1: Nat, i2: Nat, i3: Nat) -> Real: ...
def thd(i0: Nat, i1: Nat, i2: Nat) -> Real: ...
def sco(i0: Nat, i1: Nat, i2: Nat) -> Real: ...
def sdat(i0: Nat) -> Real: ...
def sdiag(i0: Nat, i1: Nat, i2: Nat) -> Real: ...
def Xm(i0: Nat, i1: Nat, i2: Nat) -> Real: ...
def Ym(i0: Nat, i1: Nat, i2: Nat) -> Real: ...
def nd(i0: Nat) -> Real: ...
def cloud(k: Nat, x: Real, s: Real, y: Real, t: Real, d: Real) -> Real:
    return 1 / (kc(k) * sqrt(1 / kb(k)) ** 3) * (x * y * (exp(-d / (s + t)) / sqrt(s + t) ** 3))
@table(nT + nS, nK)
def mwid(t: Nat, k: Nat) -> Real:
    return max(1 / MG(t, 1) - 1 / kb(k) / 2, 0.001)
@table(nT + nS, nK)
def mchg(t: Nat, k: Nat) -> Real:
    return mw(t, k) * sqrt(1 / MG(t, 1)) ** 3
@table(nT + nS, nT + nS)
def MGram(t: Nat, u: Nat) -> Real:
    return sum(cloud(k, mchg(t, k), mwid(t, k), mchg(u, k), mwid(u, k), dsq(MG(t, 2), MG(t, 3), MG(t, 4), MG(u, 2), MG(u, 3), MG(u, 4))) for k in range(nK))
def CX(b: Nat, L: Nat, t: Nat) -> Real:
    return (CLd(b, L, t) if t < nT else 0) if L < nL(b) else (real(0) if t < nT else real(1))
@table(2, maxL + 1, nT + nS)
def GC(b: Nat, L: Nat, t: Nat) -> Real:
    return sum(MGram(t, u) * CX(b, L, u) for u in range(nT + nS))
assert all(mw(t, k) == 0 or 0.001 <= 1 / MG(t, 1) - 1 / kb(k) / 2 for t in range(nT + nS) for k in range(nK))
assert all(psd(nL(b) + 1, lambda i, j: ((dlt(i, j) if j < nL(b) else 2 * cLd(b, i)) if i < nL(b) else 0 if j < nL(b) else 2 * Es) - sum(CX(b, i, t) * GC(b, j, t) for t in range(nT + nS))) for b in range(2))
@table(nT, nT, 5)
def MM(t: Nat, u: Nat, k: Nat) -> Real:
    return gmul(MG(t, 0), MG(t, 1), MG(t, 2), MG(t, 3), MG(t, 4), MG(u, 0), MG(u, 1), MG(u, 2), MG(u, 3), MG(u, 4), k)
@table(nB, nB, 5)
def BM(a: Nat, c: Nat, k: Nat) -> Real:
    return gmul(BG(a, 0), BG(a, 1), BG(a, 2), BG(a, 3), BG(a, 4), BG(c, 0), BG(c, 1), BG(c, 2), BG(c, 3), BG(c, 4), k)
@table(nT, nT, nR, nR)
def OV4(t: Nat, u: Nat, a: Nat, c: Nat) -> Real:
    return gov(MM(t, u, 0), MM(t, u, 1), MM(t, u, 2), MM(t, u, 3), MM(t, u, 4), BM(a, c, 0), BM(a, c, 1), BM(a, c, 2), BM(a, c, 3), BM(a, c, 4)) if u <= t else 0
@table(2, nm, nT, nT)
def TP(b: Nat, k: Nat, t: Nat, u: Nat) -> Real:
    return sum(PB(b, k, a) * sum(PB(b, k, c) * OV4(t, u, a, c) for c in range(nR)) for a in range(nR)) if u <= t else 0
@table(2, maxL, nm)
def G2(b: Nat, L: Nat, k: Nat) -> Real:
    return sum(CLd(b, L, t) * sum(CLd(b, L, u) * TP(b, k, max(t, u), min(t, u)) for u in range(nT)) for t in range(nT))
@table(nT, nR, nB)
def OV3(t: Nat, a: Nat, c: Nat) -> Real:
    return gov(MG(t, 0), MG(t, 1), MG(t, 2), MG(t, 3), MG(t, 4), BM(a, c, 0), BM(a, c, 1), BM(a, c, 2), BM(a, c, 3), BM(a, c, 4))
@table(2, nm, nT, nB)
def T3(b: Nat, k: Nat, t: Nat, c: Nat) -> Real:
    return sum(PB(b, k, a) * OV3(t, a, c) for a in range(nR))
def EE(b: Nat, L: Nat, k: Nat, q: Nat) -> Real:
    return Ed(b, L, k, q) if k < nm else 0
def YY(b: Nat, L: Nat, p: Nat, q: Nat) -> Real:
    return (Yd(b, L, p, q) if p < no else 0) - (Yd(b, L, q, p) if q < no else 0)
@table(2, maxL, nM)
def res2(b: Nat, L: Nat, k: Nat) -> Real:
    return G2(b, L, k) - 2 * sum(sum(EE(b, L, k, q) * Cp(q, c) for q in range(nM)) * sum(CLd(b, L, t) * T3(b, k, t, c) for t in range(nT)) for c in range(nB)) + sum(EE(b, L, k, q) * EE(b, L, k, q) for q in range(nM)) if k < nm else 0
def N2(b: Nat) -> Real:
    return sum(K0 * sum(OO(b, a, k) * OO(b, a, k) for a in range(nM)) - sum((G2(b, L, k) if k < nm else 0) for L in range(nL(b))) for k in range(nM))
# The dual matrices, unpacked from their symmetry blocks.
def tri(i: Nat, j: Nat) -> Nat:
    return max(i, j) * (max(i, j) - 1) // 2 + min(i, j) - 1
@table(2, 3, nG + 1, nG + 1)
def SM(b: Nat, w: Nat, i: Nat, j: Nat) -> Real:
    return sum((0 if six(w, c, i) * six(w, c, j) == 0 else sco(w, c, i) * sco(w, c, j) * sdat(soff(b, w, c) + tri(six(w, c, i), six(w, c, j)))) for c in range(snc(w))) + (sdiag(b, w, i) if i == j else 0)
def D4(b: Nat, w: Nat, p: Nat, q: Nat, r: Nat, s: Nat) -> Real:
    return SM(b, w, IX(p, q), IX(r, s)) if IX(p, q) < nG and IX(r, s) < nG else 0
def gzero(b: Nat, p: Nat, q: Nat) -> Real:
    return (SM(b, 0, IX(p, q), nG) + SM(b, 0, nG, IX(p, q))) / 2 if IX(p, q) < nG else 0
def GX(b: Nat, i: Nat, j: Nat) -> Real:
    return (SM(b, 0, i, j) if j <= nG else 0) if i <= nG else 2 * (EE(b, i - (nG + 1), GI(j), GJ(j)) + YY(b, i - (nG + 1), GI(j), GJ(j))) if j < nG else 1 / 2 - 2 * sum(thd(b, i - (nG + 1), k) for k in range(nM)) if i == j else 0
assert all(IX(p, q) <= nG and ((GI(IX(p, q)) == p and GJ(IX(p, q)) == q and IX(p, q) < nG) or (IX(p, q) == nG and nm <= p and no <= p and no <= q)) for p in range(nM) for q in range(nM))
assert all(0 <= nd(b) and psd(nM, lambda p, q: Xm(b, p, q)) and psd(nM, lambda p, q: Ym(b, p, q)) and all(0 < thd(b, L, k) for L in range(nL(b)) for k in range(nM)) for b in range(2))
assert all(psd(nG + 1 + nL(b), lambda i, j: GX(b, i, j)) for b in range(2))
assert all(psd(nG + 1, lambda i, j: SM(b, w + 1, i, j)) for b in range(2) for w in range(2))
@table(2, nM, nM)
def DWn(b: Nat, p: Nat, r: Nat) -> Real:
    return Xm(b, p, r) - Ym(b, p, r) - nd(b) * dlt(p, r)
def A2n(b: Nat, p: Nat, q: Nat, r: Nat, s: Nat) -> Real:
    return D4(b, 0, p, r, s, q) - 2 * D4(b, 1, p, s, r, q) - D4(b, 1, p, r, s, q) + D4(b, 2, p, q, r, s) - dlt(q, s) * DWn(b, p, r)
def NN(b: Nat, p: Nat, q: Nat, r: Nat, s: Nat) -> Real:
    return A2n(b, p, q, r, s) + A2n(b, q, p, s, r) + (1 + epsB(b)) * RDn(b, p, q, r, s)
def LO(b: Nat, e: Nat, l: Nat, p: Nat, q: Nat) -> Real:
    return sum(OO(b, a, p) * LL(e, l, a, q) for a in range(nM)) + sum(OO(b, a, q) * LL(e, l, p, a) for a in range(nM))
@table(2, 2, nI, maxLr)
def LD(b: Nat, e: Nat, I: Nat, l: Nat) -> Real:
    return LO(b, e, l, PI(I), PJ(I)) if min(PI(I), PJ(I)) < nm else 0
@table(2, 2, nI, maxLr)
def LS(b: Nat, e: Nat, I: Nat, l: Nat) -> Real:
    return LL(e, l, PI(I), PJ(I)) + LD(b, e, I, l)
def Lpart(b: Nat, e: Nat, I: Nat, J: Nat) -> Real:
    return sum(LS(b, e, I, l) * LS(b, e, J, l) for l in range(nLr(e))) + (epsB(b) * sum(LD(b, e, I, l) * LD(b, e, J, l) for l in range(nLr(e))) if min(PI(I), PJ(I)) < nm and min(PI(J), PJ(J)) < nm else 0)
def Nrest(b: Nat, e: Nat, I: Nat, J: Nat) -> Real:
    return ((1 - sgn(e)) if I == J and PI(I) == PJ(I) else 0) - (NN(b, PI(I), PJ(I), PI(J), PJ(J)) + sgn(e) * NN(b, PI(I), PJ(I), PJ(J), PI(J))) * 0.5
# The matrix splits by parity under a mirror, up to entries below offtol.
def cls(i0: Nat) -> Nat: ...
def plc(i0: Nat) -> Nat: ...
def lst(i0: Nat, i1: Nat) -> Nat: ...
def csz(i0: Nat) -> Nat: ...
def lzero(i0: Nat) -> Nat: ...
def offtol_() -> Real: ...
offtol = offtol_()
def Lblock(b: Nat, e: Nat, o: Nat, n: Nat, I: Nat, J: Nat) -> Real:
    return sum(LS(b, e, I, o + l) * LS(b, e, J, o + l) for l in range(n)) + (epsB(b) * sum(LD(b, e, I, o + l) * LD(b, e, J, o + l) for l in range(n)) if min(PI(I), PJ(I)) < nm and min(PI(J), PJ(J)) < nm else 0)
def Lcls(b: Nat, e: Nat, c: Nat, I: Nat, J: Nat) -> Real:
    return Lblock(b, e, 0, lzero(e), I, J) if c == 0 else Lblock(b, e, lzero(e), nLr(e) - lzero(e), I, J)
assert 0 <= offtol and all(lzero(e) <= nLr(e) for e in range(2)) and all(cls(I) < 2 and plc(I) < csz(cls(I)) and lst(cls(I), plc(I)) == I for I in range(nI)) and all(cls(I) == (0 if l < lzero(e) else 1) or (LS(b, e, I, l) == 0 and LD(b, e, I, l) == 0) for b in range(2) for e in range(2) for I in range(nI) for l in range(nLr(e))) and all(cls(I) == cls(J) or abs(Nrest(b, e, I, J)) <= offtol for b in range(2) for e in range(2) for I in range(nI) for J in range(nI))
assert all(psd(csz(c), lambda i, j: (Lcls(b, e, c, lst(c, i), lst(c, j)) * 2 if j < i else Lcls(b, e, c, lst(c, i), lst(c, j)) - nI * offtol if i == j else 0) + Nrest(b, e, lst(c, i), lst(c, j))) for b in range(2) for e in range(2) for c in range(2))

def kap(i0: Nat) -> Real: ...
def emesh(i0: Nat) -> Real: ...
def pt(i0: Nat) -> Real: ...
def py(i0: Nat) -> Real: ...
def y0(i0: Nat) -> Real: ...
def hard(i0: Nat) -> Real: ...
def q0_() -> Real: ...
q0 = q0_()
def top(i0: Nat) -> Real: ...
def nem_() -> Nat: ...
nem = nem_()
def swp(i0: Nat, i1: Nat) -> Nat: ...
def ntop_() -> Nat: ...
ntop = ntop_()
# The potential e of each nucleus is nonnegative.
def ecell(A: Nat, r: Real, R: Real, k: Nat) -> Real:
    return qm_below_poles(0, ZN(A), 5, r, R, k) + bgauss(-kap(A), 0, 5, r, R, k) + sum((bgauss(-FT(0, t, 0), FT(0, t, 1), 5, r, R, k) if fi(0, t) == A else 0) for t in range(flen(0))) + sum((bgauss(-MG(nT + t, 0), MG(nT + t, 1), 5, r, R, k) if mi(nT + t) == A else 0) for t in range(nS))
assert 0 < nem and emesh(0) == 0 and emesh(nem) == 0
assert all(0 <= ecell(A, emesh(i), emesh(i + 1), 0) + sum(min(0, ecell(A, emesh(i), emesh(i + 1), k + 1)) for k in range(5)) for A in range(6) for i in range(nem))
assert all(fi(f, t) < 6 for f in range(5) for t in range(flen(f))) and all(mi(nT + t) < 6 for t in range(nS)) and all(0 <= pt(k) and (pI(k) < 6 or py(k) == 0) for k in range(nF)) and all(0 <= hard(A) for A in range(6))
def fcell(f: Nat, w: Real, A: Nat, tl: Nat, r: Real, R: Real) -> Real:
    return sum((rcell(0, 0, w * FT(f, t, 0), 0, FT(f, t, 1), tl, r, R) if fi(f, t) == A else 0) for t in range(flen(f)))
def ccell(b: Nat, A: Nat, tl: Nat, r: Real, R: Real) -> Real:
    return rcell(hard(A) / 8, -5 * ZN(A), y0(A) + 5 * kap(A), 0, 0, tl, r, R) + fcell(0, 4, A, tl, r, R) + fcell(1 + b, -1, A, tl, r, R) + fcell(3 + b, -1, A, tl, r, R) + sum((rcell(0, 0, 5 * MG(nT + t, 0), 0, MG(nT + t, 1), tl, r, R) if mi(nT + t) == A else 0) for t in range(nS)) + sum((rcell(0, 0, 1 * py(k), 0, PG(k, 1), tl, r, R) if pI(k) == A else 0) for k in range(nF))
assert all(0 <= ccell(b, A, 1, 0, 0) and all(0 <= ccell(b, A, 0, mesh(0, i), mesh(0, i + 1)) for i in range(meshn(0))) for b in range(2) for A in range(6))
# Two inequalities in space, checked by bisecting boxes.
@table(2, nF)
def bco(w: Nat, k: Nat) -> Real:
    return pt(k) * PG(k, 1) - py(k) if w == 0 else -pt(k)
@table(2)
def bc0(w: Nat) -> Real:
    return -sum(y0(A) for A in range(6)) if w == 0 else q0 - sum(hard(A) for A in range(6))
def tay(c: Real, a: Real, x: Real, y: Real, z: Real, hx: Real, hy: Real, hz: Real, j: Nat) -> Real:
    e = c * exp(-a * (x * x + y * y + z * z))
    l = 2 * a * (abs(x) * hx + abs(y) * hy + abs(z) * hz)
    return min(e * (1 - a * (hx * hx + hy * hy + hz * hz)), e * (exp(l) - l)) if j == 0 else -2 * a * e
def flat(c: Real, a: Real, x: Real, y: Real, z: Real, hx: Real, hy: Real, hz: Real) -> Real:
    return min(0, c * exp(-a * (max(abs(x) - hx, 0) ** 2 + max(abs(y) - hy, 0) ** 2 + max(abs(z) - hz, 0) ** 2)))
@table(2, nF, 3)
def edge(s: Nat, k: Nat, j: Nat) -> Real:
    return PG(k, j + 2) - sqrt(11 / PG(k, 1)) if s == 0 else PG(k, j + 2) + sqrt(11 / PG(k, 1))
@table(2, nF)
def farlow(w: Nat, k: Nat) -> Real:
    return min(0, bco(w, k) * exp(-real(11)))
@table(2, nF)
def bpos(w: Nat, k: Nat) -> Nat:
    return 1 if 0 <= bco(w, k) else 0
def boxlow(w: Nat, x: Real, y: Real, z: Real, hx: Real, hy: Real, hz: Real) -> Real:
    xl = x - hx
    xh = x + hx
    yl = y - hy
    yh = y + hy
    zl = z - hz
    zh = z + hz
    hh = 12 * (hx * hx + hy * hy + hz * hz)
    @table(nF)
    def near(k: Nat) -> Nat:
        return 2 if xh < edge(0, k, 0) or edge(1, k, 0) < xl or zh < edge(0, k, 2) or edge(1, k, 2) < zl or yh < edge(0, k, 1) or edge(1, k, 1) < yl else 1 if PG(k, 1) * (dsq(x, y, z, PG(k, 2), PG(k, 3), PG(k, 4)) + hh) < 9.123456789 else 0
    @table(nF)
    def sl(k: Nat) -> Real:
        return tay(bco(w, k), PG(k, 1), x - PG(k, 2), y - PG(k, 3), z - PG(k, 4), hx, hy, hz, 1) if near(k) == 1 else 0
    return bc0(w) + sum((tay(bco(w, k), PG(k, 1), x - PG(k, 2), y - PG(k, 3), z - PG(k, 4), hx, hy, hz, 0) if near(k) == 1 else 0 if bpos(w, k) == 1 else farlow(w, k) if w == 1 and near(k) == 2 else flat(bco(w, k), PG(k, 1), x - PG(k, 2), y - PG(k, 3), z - PG(k, 4), hx, hy, hz)) for k in range(nF)) - abs(sum((sl(k) * (x - PG(k, 2)) if near(k) == 1 else 0) for k in range(nF))) * hx - abs(sum((sl(k) * (y - PG(k, 3)) if near(k) == 1 else 0) for k in range(nF))) * hy - abs(sum((sl(k) * (z - PG(k, 4)) if near(k) == 1 else 0) for k in range(nF))) * hz
def boxbad(w: Nat, d: Nat, x: Real, y: Real, z: Real, hx: Real, hy: Real, hz: Real) -> Nat:
    return 1 if d == 0 else 0 if x + hx + 0.0000000123 < y - hy or y + hy + 0.0000000123 < z - hz or 0 < boxlow(w, x, y, z, hx, hy, hz) else boxbad(w, d - 1, x - hx / 2, y, z, hx / 2, hy, hz) + boxbad(w, d - 1, x + hx / 2, y, z, hx / 2, hy, hz) if 1.00123 * max(hy, hz) < hx else boxbad(w, d - 1, x, y - hy / 2, z, hx, hy / 2, hz) + boxbad(w, d - 1, x, y + hy / 2, z, hx, hy / 2, hz) if 1.00123 * hz < hy else boxbad(w, d - 1, x, y, z - hz / 2, hx, hy, hz / 2) + boxbad(w, d - 1, x, y, z + hz / 2, hx, hy, hz / 2)
def tmid(i: Nat) -> Real:
    return (top(i + 1) + top(i)) / 2
def thalf(i: Nat) -> Real:
    return (top(i + 1) - top(i)) / 2
assert all(boxbad(w, 70, tmid(i // ntop), tmid(i % ntop), tmid(k), thalf(i // ntop), thalf(i % ntop), thalf(k)) == 0 for w in range(2) for i in range(ntop * ntop) for k in range(ntop))
assert 0 < ntop and top(0) <= -2000 and 2000 <= top(ntop) and all(abs(co(cid(pI(k), j))) <= 500 for k in range(nF) for j in range(3)) and all(sum(abs(bco(w, k)) * exp(-PG(k, 1) * 2250000) for k in range(nF)) <= bc0(w) for w in range(2))
assert all(swp(s, k) < nF and swp(s, swp(s, k)) == k and pt(swp(s, k)) == pt(k) and py(swp(s, k)) == py(k) and pad(swp(s, k)) == pad(k) and cid(pI(swp(s, k)), s) == cid(pI(k), s + 1) and cid(pI(swp(s, k)), s + 1) == cid(pI(k), s) and cid(pI(swp(s, k)), 2 - 2 * s) == cid(pI(k), 2 - 2 * s) for s in range(2) for k in range(nF))
def Fcr(k: Nat) -> Real:
    return pt(k) * PG(k, 1) * sqrt(PG(k, 1) / pi) ** 3

def nW_() -> Nat: ...
nW = nW_()
def nH_() -> Nat: ...
nH = nH_()
def preb_() -> Real: ...
preb = preb_()
def prew(i0: Nat) -> Real: ...
def prea(i0: Nat) -> Real: ...
def preth(i0: Nat) -> Real: ...
def preah(i0: Nat) -> Real: ...
def prete(i0: Nat) -> Real: ...
def prec(i0: Nat) -> Real: ...
def preeta_() -> Real: ...
preeta = preeta_()
def sB(i0: Nat) -> Real: ...
def prn(x: Real) -> Real:
    s = sqrt(x ** 2 + preb ** 2)
    return preb ** 2 / (s * (s + x)) / pi
def prs(x: Real) -> Real:
    return 3 * preb ** 2 / (4 * pi * sqrt(x ** 2 + preb ** 2) ** 5)
def pcell(tl: Nat, r: Real, R: Real) -> Real:
    return (-(R ** 2 * prs(r) + prn(r) * (3 + 3.2 * R)) if tl == 0 else -(prs(100000) + prn(100000))) + sum(rcell(0, -3 * prew(j), (1.5 * abs(prea(j)) - 3.2) * prew(j), -abs(prea(j)) * prew(j), abs(prea(j)), tl, r, R) for j in range(nW)) + sum(rcell(abs(preth(j)) * (prete(j) * (1 - prete(j))), 0, -abs(preth(j)) * (2 * abs(preah(j)) * prete(j)), 0, abs(preah(j)), tl, r, R) for j in range(nH)) + sum(rcell(0, 0, abs(prec(k)) * (2 * PG(k, 1)), 0, PG(k, 1), tl, r, R) for k in range(2)) + sum(rcell(0, 0, FT(4, t, 0) / sB(1), 0, FT(4, t, 1), tl, r, R) for t in range(flen(4)))
def kcell(tl: Nat, r: Real, R: Real) -> Real:
    return sum(rcell(prew(j) / 2, 0, 0, 0, abs(prea(j)), tl, r, R) for j in range(nW)) + sum(rcell(-abs(preth(j)), 0, 0, 0, abs(preah(j)), tl, r, R) for j in range(nH)) + sum(rcell(-abs(prec(k)), 0, 0, 0, PG(k, 1), tl, r, R) for k in range(2))
ktail = sum(rcell(0, 0, prew(j) / 2, 0, abs(prea(j)), 1, 0, 0) for j in range(nW)) + sum(rcell(0, 0, -abs(preth(j)), 0, abs(preah(j)), 1, 0, 0) for j in range(nH)) + sum(rcell(0, 0, -abs(prec(k)), 0, PG(k, 1), 1, 0, 0) for k in range(2))
assert 0.00001 <= preb and pI(0) == 1 and pI(1) == 1 and all(fi(4, t) == 1 for t in range(flen(4))) and prn(1) + sum(abs(prew(j)) * exp(-abs(prea(j))) for j in range(nW)) <= preeta
assert 0 <= pcell(1, 0, 0) and all(0 <= pcell(0, mesh(1, i), mesh(1, i + 1)) for i in range(meshn(1)))
assert 0 <= ktail and all(0 <= kcell(0, mesh(2, i), mesh(2, i + 1)) for i in range(meshn(2)))
def Fpre(k: Nat) -> Real:
    return abs(prec(k)) * (2 * PG(k, 1) * sqrt(PG(k, 1) / pi) ** 3)

def nY_() -> Nat: ...
nY = nY_()
def nX_() -> Nat: ...
nX = nX_()
def Hd(i0: Nat, i1: Nat) -> Real: ...
def Hm(i0: Nat, i1: Nat, i2: Nat) -> Real: ...
def Fd(i0: Nat, i1: Nat) -> Real: ...
def Py(i0: Nat, i1: Nat, i2: Nat) -> Real: ...
def Pz(i0: Nat, i1: Nat, i2: Nat) -> Real: ...
def etaB(i0: Nat) -> Real: ...
def kappa_() -> Real: ...
kappa = kappa_()
def dcoef(b: Nat) -> Real:
    return sB(0) * kappa if b == 0 else 0
def theta(b: Nat) -> Real:
    return 1 - etaB(b) - q0
@table(2, 5, nX, nB)
def Vec(b: Nat, v: Nat, p: Nat, a: Nat) -> Real:
    o = PB(b, p, a) if p < nM else 0
    return Hd(p, a) if v == 0 else (Cp(p, a) if p < nM else 0) if v == 1 else o if v == 2 else (q0 * Hd(p, a) + o) / theta(b) if v == 3 else Hd(p, a) + o
@table(5, nB, nB)
def FM(f: Nat, a: Nat, c: Nat) -> Real:
    return sum(gov(FT(f, t, 0), FT(f, t, 1), FT(f, t, 2), FT(f, t, 3), FT(f, t, 4), BM(a, c, 0), BM(a, c, 1), BM(a, c, 2), BM(a, c, 3), BM(a, c, 4)) for t in range(flen(f)))
def vnuc(g0: Real, g1: Real, g2: Real, g3: Real, g4: Real) -> Real:
    return sum(ZN(A) * (gmass(g0, g1) * soft(1 / g1, dsq(g2, g3, g4, co(cid(A, 0)), co(cid(A, 1)), co(cid(A, 2))))) for A in range(6))
@table(7, nB, nB)
def Mat(k: Nat, a: Nat, c: Nat) -> Real:
    return FM(k, a, c) if k < 5 else gkin(BG(a, 0), BG(a, 1), BG(a, 2), BG(a, 3), BG(a, 4), BG(c, 0), BG(c, 1), BG(c, 2), BG(c, 3), BG(c, 4)) if k == 5 else vnuc(BM(a, c, 0), BM(a, c, 1), BM(a, c, 2), BM(a, c, 3), BM(a, c, 4)) - sum(gov(MG(nT + t, 0), MG(nT + t, 1), MG(nT + t, 2), MG(nT + t, 3), MG(nT + t, 4), BM(a, c, 0), BM(a, c, 1), BM(a, c, 2), BM(a, c, 3), BM(a, c, 4)) for t in range(nS)) - FM(0, a, c) - sum(kap(A) for A in range(6)) * gov(BG(a, 0), BG(a, 1), BG(a, 2), BG(a, 3), BG(a, 4), BG(c, 0), BG(c, 1), BG(c, 2), BG(c, 3), BG(c, 4))
@table(2, 7, 5, nX, nB)
def MV(b: Nat, k: Nat, v: Nat, q: Nat, a: Nat) -> Real:
    return sum(Vec(b, v, q, c) * Mat(k, a, c) for c in range(nB))
def SW(b: Nat, k: Nat, v: Nat, w: Nat, p: Nat, q: Nat) -> Real:
    return sum(Vec(b, v, p, a) * MV(b, k, w, q, a) for a in range(nB))
nE1 = nY * nM
nE2 = nE1 + 1 + nM
nE = nE2 + 5 * nB
@table(nE)
def elen(j: Nat) -> Nat:
    return cln(j % nM) if j < nE1 else 1 if j == nE1 else cln(j - (nE1 + 1)) if j < nE2 else flen((j - nE2) // nB)
@table(nE, flen(0), 5)
def EG(j: Nat, t: Nat, k: Nat) -> Real:
    return 1 if elen(j) <= t else gmul(MG(j // nM, 0), MG(j // nM, 1), MG(j // nM, 2), MG(j // nM, 3), MG(j // nM, 4), BG(cst(j % nM) + t, 0), BG(cst(j % nM) + t, 1), BG(cst(j % nM) + t, 2), BG(cst(j % nM) + t, 3), BG(cst(j % nM) + t, 4), k) if j < nE1 else gat((200000 / sqrt(pi)) ** 3, real(200000) ** 2, 1, k) if j == nE1 else BG(cst(j - (nE1 + 1)) + t, k) if j < nE2 else gmul(FT((j - nE2) // nB, t, 0), FT((j - nE2) // nB, t, 1), FT((j - nE2) // nB, t, 2), FT((j - nE2) // nB, t, 3), FT((j - nE2) // nB, t, 4), BG((j - nE2) % nB, 0), BG((j - nE2) % nB, 1), BG((j - nE2) % nB, 2), BG((j - nE2) % nB, 3), BG((j - nE2) % nB, 4), k)
@table(nE, flen(0), 5)
def EC(j: Nat, t: Nat, k: Nat) -> Real:
    return gcl(EG(j, t, 0), EG(j, t, 1), EG(j, t, 2), EG(j, t, 3), EG(j, t, 4), k)
@table(nF, 5)
def PC(j: Nat, k: Nat) -> Real:
    return gcl(PG(j, 0), PG(j, 1), PG(j, 2), PG(j, 3), PG(j, 4), k)
# Entries related by a permutation of the coordinates are computed once.
def sE(i0: Nat, i1: Nat) -> Nat: ...
def sF(i0: Nat, i1: Nat, i2: Nat) -> Nat: ...
@table(6, nE)
def actE(w: Nat, j: Nat) -> Nat:
    return j if w == 0 else sE(w % 2, actE(w - 1, j))
@table(6, nF)
def actF(w: Nat, j: Nat) -> Nat:
    return j if w == 0 else swp(w % 2, actF(w - 1, j))
def code(w: Nat, i: Nat, j: Nat) -> Nat:
    return (max(actE(w, i), actE(w, j)) * nE + min(actE(w, i), actE(w, j))) * 6 + w
def best(i: Nat, j: Nat) -> Nat:
    return min(min(code(0, i, j), code(1, i, j)), min(min(code(2, i, j), code(3, i, j)), min(code(4, i, j), code(5, i, j)))) % 6
@table(nF)
def bestF(k: Nat) -> Nat:
    return min(min(actF(0, k) * 6 + 0, actF(1, k) * 6 + 1), min(min(actF(2, k) * 6 + 2, actF(3, k) * 6 + 3), min(actF(4, k) * 6 + 4, actF(5, k) * 6 + 5))) % 6
def rawE(i: Nat, j: Nat) -> Real:
    return sum(ccou(EC(i, s, 0), EC(i, s, 1), EC(i, s, 2), EC(i, s, 3), EC(i, s, 4), EC(j, t, 0), EC(j, t, 1), EC(j, t, 2), EC(j, t, 3), EC(j, t, 4)) for s in range(elen(i)) for t in range(elen(j)))
def rawF(k: Nat, j: Nat) -> Real:
    return sum(ccou(PC(k, 0), PC(k, 1), PC(k, 2), PC(k, 3), PC(k, 4), EC(j, t, 0), EC(j, t, 1), EC(j, t, 2), EC(j, t, 3), EC(j, t, 4)) for t in range(elen(j)))
@table(nE, nE)
def GE0(i: Nat, j: Nat) -> Real:
    return rawE(i, j) if j <= i and best(i, j) == 0 else 0
@table(nE, nE)
def GE(i: Nat, j: Nat) -> Real:
    w = best(i, j)
    x = max(actE(w, i), actE(w, j))
    y = min(actE(w, i), actE(w, j))
    return 2 * hw(i, j) * (GE0(x, y) if best(x, y) == 0 and i < nE and j < nE else rawE(i, j)) if j <= i else 0
@table(nF, nE)
def GF0(k: Nat, j: Nat) -> Real:
    return rawF(k, j) if bestF(k) == 0 else 0
@table(nF, nE)
def GF(k: Nat, j: Nat) -> Real:
    return GF0(actF(bestF(k), k), actE(bestF(k), j)) if bestF(actF(bestF(k), k)) == 0 and k < nF and j < nE else rawF(k, j)
@table(nB, nE)
def OE(a: Nat, j: Nat) -> Real:
    return sum(gov(BG(a, 0), BG(a, 1), BG(a, 2), BG(a, 3), BG(a, 4), EG(j, t, 0), EG(j, t, 1), EG(j, t, 2), EG(j, t, 3), EG(j, t, 4)) for t in range(elen(j)))
@table(nF, nB)
def OF(k: Nat, a: Nat) -> Real:
    return gov(PG(k, 0), PG(k, 1), PG(k, 2), PG(k, 3), PG(k, 4), BG(a, 0), BG(a, 1), BG(a, 2), BG(a, 3), BG(a, 4))
@table(2, nT, nM, nM)
def YT(b: Nat, t: Nat, p: Nat, q: Nat) -> Real:
    return sum(CLd(b, L, t) * YY(b, L, p, q) for L in range(nL(b)))
def Eta0(b: Nat, p: Nat, t: Nat, c: Nat) -> Real:
    return sum(YT(b, t, p, q) * UU(q, c) for q in range(nM)) if p < nM else 0
def Eta1(b: Nat, p: Nat, f: Nat, a: Nat) -> Real:
    return (Vec(b, 4, p, a) if f == 0 else 0) + (Vec(b, 0, p, a) - Vec(b, 1, p, a) if f == 1 + b else 0) + (Vec(b, 0, p, a) if f == 3 + b else 0)
@table(2, nX, nE)
def Eta(b: Nat, p: Nat, j: Nat) -> Real:
    return Eta0(b, p, j // nM, j % nM) if j < nE1 else (-dcoef(b) if p == 0 else 0) if j == nE1 else sum((UU(q, j - (nE1 + 1)) if p == nM + q else 0) for q in range(nM)) if j < nE2 else Eta1(b, p, (j - nE2) // nB, (j - nE2) % nB)
@table(2, nE, nX)
def TG(b: Nat, i: Nat, q: Nat) -> Real:
    return sum(GE(i, j) * Eta(b, q, j) for j in range(i + 1)) if q < nM else sum(GE(i, nE1 + j) * Eta(b, q, nE1 + j) for j in range(i + 1 - nE1))
@table(2, nX, nB)
def LB(b: Nat, q: Nat, a: Nat) -> Real:
    return sum(OE(a, j) * Eta(b, q, j) for j in range(nE)) if q < nM else sum(OE(a, nE1 + j) * Eta(b, q, nE1 + j) for j in range(nE - nE1))
@table(2, nF, nX)
def LF(b: Nat, k: Nat, q: Nat) -> Real:
    return sum(GF(k, j) * Eta(b, q, j) for j in range(nE)) if q < nM else sum(GF(k, nE1 + j) * Eta(b, q, nE1 + j) for j in range(nE - nE1))
@table(2, 5, nF, nX)
def FV(b: Nat, v: Nat, k: Nat, q: Nat) -> Real:
    return sum(Vec(b, v, q, a) * OF(k, a) for a in range(nB)) if v == 0 or v == 3 else 0
@table(2)
def cth(b: Nat) -> Real:
    return 1 / (2 * pi * theta(b))
@table(2, nF, nF)
def Dm(b: Nat, k: Nat, l: Nat) -> Real:
    return (1 / Fd(b, k) if k == l else 0) - cth(b) * ccou(PC(k, 0), PC(k, 1), PC(k, 2), PC(k, 3), PC(k, 4), PC(l, 0), PC(l, 1), PC(l, 2), PC(l, 3), PC(l, 4))
@table(2, nX, nF)
def Gh(b: Nat, q: Nat, k: Nat) -> Real:
    return Fd(b, k) * (0 if k < 2 else FV(b, 0, k, q))
@table(2, nF, nX)
def Bm(b: Nat, k: Nat, q: Nat) -> Real:
    return FV(b, 3, k, q) + (0 if k < 2 else FV(b, 0, k, q)) - cth(b) * LF(b, k, q)
def Am(b: Nat, p: Nat, q: Nat) -> Real:
    return 2 * sum(Vec(b, 3, p, a) * LB(b, q, a) for a in range(nB)) - cth(b) * (sum(TG(b, j, q) * Eta(b, p, j) for j in range(nE)) if p < nM else sum(TG(b, nE1 + j, q) * Eta(b, p, nE1 + j) for j in range(nE - nE1))) - theta(b) * SW(b, 5, 3, 3, p, q) - q0 * SW(b, 5, 0, 0, p, q) + SW(b, 0, 0, 0, p, q) + SW(b, 1 + b, 0, 0, p, q) + SW(b, 3 + b, 0, 0, p, q) - SW(b, 1 + b, 1, 1, p, q) - 0.25 * SW(b, 6, 4, 4, p, q) - SW(b, 6, 0, 0, p, q) - 2 * SW(b, 6, 2, 0, p, q) + 2 * sum(dlt(p, nM + r) * dlt(q, r) for r in range(nM))
@table(2, nF, nX)
def B2(b: Nat, k: Nat, q: Nat) -> Real:
    return Bm(b, k, q) - sum(Dm(b, k, l) * Gh(b, q, l) for l in range(nF))
@table(2, nX, nX)
def A3(b: Nat, p: Nat, q: Nat) -> Real:
    return Am(b, p, q) - sum(Gh(b, p, k) * (Bm(b, k, q) + B2(b, k, q)) for k in range(nF))
@table(2, nM + nF, nX)
def Pol(b: Nat, i: Nat, p: Nat) -> Real:
    return dlt(i, p) if p < nM else Py(b, i, p - nM) if i < nM else Pz(b, i - nM, p - nM)
@table(2, nM + nF, nX)
def RP(b: Nat, i: Nat, p: Nat) -> Real:
    return sum(A3(b, p, q) * Pol(b, i, q) for q in range(nX)) + (0 if i < nM else 2 * B2(b, i - nM, p))
assert nM + nM <= nX and nY <= nT and 2 <= nF and pt(0) == 0 and pt(1) == 0 and all(0 < theta(b) and all(0 < Fd(b, k) and Fcr(k) <= Fd(b, k) for k in range(nF)) and all(t < nY or YT(b, t, p, q) == 0 for t in range(nT) for p in range(nM) for q in range(nM)) for b in range(2))
assert all(psd(nM + nF, lambda i, j: sum(RP(b, i, p) * Pol(b, j, p) for p in range(nX)) + ((-Hm(b, i, j) if j < nM else 0) if i < nM else 0 if j < nM else Dm(b, i - nM, j - nM))) for b in range(2))
assert all(sE(s, j) < nE and ((j < nE1 and sE(s, j) < nE1 and (all(mw(sE(s, j) // nM, k) == mw(j // nM, k) for k in range(nK)) and mad(sE(s, j) // nM) == mad(j // nM) and cid(mi(sE(s, j) // nM), s) == cid(mi(j // nM), s + 1) and cid(mi(sE(s, j) // nM), s + 1) == cid(mi(j // nM), s) and cid(mi(sE(s, j) // nM), 2 - 2 * s) == cid(mi(j // nM), 2 - 2 * s)) and (cln(sE(s, j) % nM) == cln(j % nM) and all((bc(cst(sE(s, j) % nM) + t) == bc(cst(j % nM) + t) and ba(cst(sE(s, j) % nM) + t) == ba(cst(j % nM) + t) and cid(bi(cst(sE(s, j) % nM) + t), s) == cid(bi(cst(j % nM) + t), s + 1) and cid(bi(cst(sE(s, j) % nM) + t), s + 1) == cid(bi(cst(j % nM) + t), s) and cid(bi(cst(sE(s, j) % nM) + t), 2 - 2 * s) == cid(bi(cst(j % nM) + t), 2 - 2 * s)) for t in range(cln(j % nM))))) or (j == nE1 and sE(s, j) == j) or (nE1 < j and j < nE2 and nE1 < sE(s, j) and sE(s, j) < nE2 and (cln(sE(s, j) - (nE1 + 1)) == cln(j - (nE1 + 1)) and all((bc(cst(sE(s, j) - (nE1 + 1)) + t) == bc(cst(j - (nE1 + 1)) + t) and ba(cst(sE(s, j) - (nE1 + 1)) + t) == ba(cst(j - (nE1 + 1)) + t) and cid(bi(cst(sE(s, j) - (nE1 + 1)) + t), s) == cid(bi(cst(j - (nE1 + 1)) + t), s + 1) and cid(bi(cst(sE(s, j) - (nE1 + 1)) + t), s + 1) == cid(bi(cst(j - (nE1 + 1)) + t), s) and cid(bi(cst(sE(s, j) - (nE1 + 1)) + t), 2 - 2 * s) == cid(bi(cst(j - (nE1 + 1)) + t), 2 - 2 * s)) for t in range(cln(j - (nE1 + 1)))))) or (nE2 <= j and nE2 <= sE(s, j) and (j - nE2) // nB < 5 and (sE(s, j) - nE2) // nB == (j - nE2) // nB and (bc((sE(s, j) - nE2) % nB) == bc((j - nE2) % nB) and ba((sE(s, j) - nE2) % nB) == ba((j - nE2) % nB) and cid(bi((sE(s, j) - nE2) % nB), s) == cid(bi((j - nE2) % nB), s + 1) and cid(bi((sE(s, j) - nE2) % nB), s + 1) == cid(bi((j - nE2) % nB), s) and cid(bi((sE(s, j) - nE2) % nB), 2 - 2 * s) == cid(bi((j - nE2) % nB), 2 - 2 * s)))) for s in range(2) for j in range(nE))
assert all(sF(s, f, t) < flen(f) and sF(s, f, sF(s, f, t)) == t and fc(f, sF(s, f, t)) == fc(f, t) and fad(f, sF(s, f, t)) == fad(f, t) and cid(fi(f, sF(s, f, t)), s) == cid(fi(f, t), s + 1) and cid(fi(f, sF(s, f, t)), s + 1) == cid(fi(f, t), s) and cid(fi(f, sF(s, f, t)), 2 - 2 * s) == cid(fi(f, t), 2 - 2 * s) for s in range(2) for f in range(5) for t in range(flen(f)))

def uN_() -> Nat: ...
uN = uN_()
def uV_() -> Nat: ...
uV = uV_()
def uI_() -> Nat: ...
uI = uI_()
def uPI(i0: Nat) -> Nat: ...
def uPJ(i0: Nat) -> Nat: ...
def uT(i0: Nat, i1: Nat) -> Nat: ...
def ui(i0: Nat) -> Nat: ...
def uc(i0: Nat) -> Real: ...
def ua(i0: Nat) -> Real: ...
def uC(i0: Nat, i1: Nat) -> Real: ...
def uA(i0: Nat, i1: Nat, i2: Nat, i3: Nat) -> Real: ...
def Eup_() -> Real: ...
Eup = Eup_()
@table(uN, 5)
def UG(a: Nat, k: Nat) -> Real:
    return gat(uc(a), posv(ua(a)), ui(a), k)
@table(uN, uN)
def uS(a: Nat, b: Nat) -> Real:
    return gov(UG(a, 0), UG(a, 1), UG(a, 2), UG(a, 3), UG(a, 4), UG(b, 0), UG(b, 1), UG(b, 2), UG(b, 3), UG(b, 4))
@table(7 + uV, 7 + uV)
def uW(i: Nat, j: Nat) -> Real:
    return sum(uC(j, p) * sum(uS(p, q) * uC(i, q) for q in range(uN)) for p in range(uN)) - sum(uW(k, j) * uW(k, i) / uW(k, k) for k in range(i)) if i <= j else 0
@table(7 + uV, uN)
def uU(i: Nat, p: Nat) -> Real:
    return (uC(i, p) - sum(uW(k, i) / sqrt(uW(k, k)) * uU(k, p) for k in range(i))) / sqrt(uW(i, i))
@table(uN, uN, 5)
def uM(a: Nat, b: Nat, k: Nat) -> Real:
    return gmul(UG(a, 0), UG(a, 1), UG(a, 2), UG(a, 3), UG(a, 4), UG(b, 0), UG(b, 1), UG(b, 2), UG(b, 3), UG(b, 4), k)
@table(uN, uN)
def uH(a: Nat, b: Nat) -> Real:
    return gkin(UG(a, 0), UG(a, 1), UG(a, 2), UG(a, 3), UG(a, 4), UG(b, 0), UG(b, 1), UG(b, 2), UG(b, 3), UG(b, 4)) - sum(ZN(A) * (gmass(uM(a, b, 0), uM(a, b, 1)) * soft(1 / uM(a, b, 1), dsq(uM(a, b, 2), uM(a, b, 3), uM(a, b, 4), co(cid(A, 0)), co(cid(A, 1)), co(cid(A, 2))))) for A in range(6))
@table(7 + uV, 7 + uV)
def uh(p: Nat, q: Nat) -> Real:
    return sum(uU(p, a) * sum(uU(q, b) * uH(a, b) for b in range(uN)) for a in range(uN))
@table(uI, 5)
def uD(I: Nat, k: Nat) -> Real:
    return gcl(uM(uPI(I), uPJ(I), 0), uM(uPI(I), uPJ(I), 1), uM(uPI(I), uPJ(I), 2), uM(uPI(I), uPJ(I), 3), uM(uPI(I), uPJ(I), 4), k)
@table(uI, uI)
def uE(I: Nat, J: Nat) -> Real:
    return ccou(uD(I, 0), uD(I, 1), uD(I, 2), uD(I, 3), uD(I, 4), uD(J, 0), uD(J, 1), uD(J, 2), uD(J, 3), uD(J, 4)) if J <= I else 0
def uR(I: Nat, J: Nat) -> Real:
    return uE(max(I, J), min(I, J))
@table(uI, uN, 7)
def u1(I: Nat, c: Nat, i: Nat) -> Real:
    return sum(uU(i, d) * uR(I, uT(c, d)) for d in range(uN))
@table(7, 7 + uV, uI)
def u2(i: Nat, r: Nat, I: Nat) -> Real:
    return sum(uU(r, c) * u1(I, c, i) for c in range(uN))
@table(7, 7 + uV, 7, uN)
def u3(i: Nat, r: Nat, q: Nat, a: Nat) -> Real:
    return sum(uU(q, b) * u2(i, r, uT(a, b)) for b in range(uN))
@table(7, 7, 7 + uV, uN)
def u4(i: Nat, r: Nat, q: Nat, a: Nat) -> Real:
    return sum(uU(q, b) * u2(i, r, uT(a, b)) for b in range(uN))
def gX(p: Nat, q: Nat, r: Nat, i: Nat) -> Real:
    return sum(uU(p, a) * u3(i, r, q, a) for a in range(uN))
def gJ(p: Nat, q: Nat, r: Nat, i: Nat) -> Real:
    return sum(uU(p, a) * u4(i, r, q, a) for a in range(uN))
@table(7, 7, uV, uV)
def TA(i: Nat, j: Nat, a: Nat, b: Nat) -> Real:
    return uA(i, j, a, b) + uA(j, i, b, a)
def spinF(x: Real, y: Real, u: Real, v: Real) -> Real:
    return x * (4 * u - 2 * v) + y * (4 * v - 2 * u)
@table(7, 7, 7, 7)
def HH(i: Nat, j: Nat, k: Nat, l: Nat) -> Real:
    return sum(spinF(TA(i, j, a, b), TA(i, j, b, a), TA(k, l, a, b), TA(k, l, b, a)) / 2 for a in range(uV) for b in range(uV))
@table(7, 7)
def H1(i: Nat, k: Nat) -> Real:
    return sum(HH(i, j, k, j) for j in range(7))
uNorm = 1 + sum(H1(i, i) for i in range(7)) / 2
@table(7, uV, 7, uV)
def RA(i: Nat, a: Nat, j: Nat, b: Nat) -> Real:
    return sum(spinF(TA(i, k, a, c), TA(i, k, c, a), TA(j, k, b, c), TA(j, k, c, b)) for k in range(7) for c in range(uV))
def RB(i: Nat, a: Nat, j: Nat, b: Nat) -> Real:
    return sum(2 * ((2 * TA(i, k, a, c) - TA(i, k, c, a)) * (2 * TA(j, k, b, c) - TA(j, k, c, b))) for k in range(7) for c in range(uV))
@table(uV, uV)
def P1(a: Nat, b: Nat) -> Real:
    return sum(RA(i, a, i, b) for i in range(7)) / 2
@table(7, 7, uN, uV)
def uX1(i: Nat, j: Nat, d: Nat, a: Nat) -> Real:
    return sum(TA(i, j, a, b) * uU(7 + b, d) for b in range(uV))
@table(7, 7, uN, uN)
def uX(i: Nat, j: Nat, c: Nat, d: Nat) -> Real:
    return sum(uU(7 + a, c) * uX1(i, j, d, a) for a in range(uV))
@table(2, 7, 7, uN, uN)
def uY(e: Nat, i: Nat, j: Nat, c: Nat, d: Nat) -> Real:
    return hw(c, d) * (uX(i, j, c, d) + sgn(e) * uX(i, j, d, c))
def lad(e: Nat, a: Nat, b: Nat) -> Real:
    @table(uN, uN)
    def row(c: Nat, d: Nat) -> Real:
        return uR(uT(a, c), uT(b, d)) + sgn(e) * uR(uT(a, d), uT(b, c))
    return sum(hw(i, j) * (uY(e, i, j, a, b) * sum(hw(a, c) * sum(row(c, d) * uY(e, i, j, c, d) for d in range(c + 1)) for c in range(a + 1))) for i in range(7) for j in range(i + 1))
uLad = 4 * sum(lad(0, a, b) for a in range(uN) for b in range(a + 1)) + 12 * sum(lad(1, a, b) for a in range(uN) for b in range(a + 1))
Vnn = sum(ZN(a) * ZN(c) / sqrt(sum((co(cid(a, k)) - co(cid(c, k))) ** 2 for k in range(3))) for a in range(6) for c in range(a))
uOne = sum(uh(i, j) * (2 * dlt(i, j) * uNorm - H1(j, i)) for i in range(7) for j in range(7)) + sum(uh(7 + a, 7 + b) * P1(a, b) for a in range(uV) for b in range(uV))
uOO = sum(gX(i, k, j, l) * ((4 * dlt(i, k) * dlt(j, l) - 2 * dlt(i, l) * dlt(j, k)) * uNorm - 2 * dlt(i, k) * H1(l, j) - 2 * dlt(j, l) * H1(k, i) + dlt(i, l) * H1(k, j) + dlt(j, k) * H1(l, i) + HH(k, l, i, j)) for i in range(7) for j in range(7) for k in range(7) for l in range(7))
uOV = sum(gX(7 + a, i, 7 + b, j) * (4 * TA(i, j, a, b) - 2 * TA(i, j, b, a)) for a in range(uV) for b in range(uV) for i in range(7) for j in range(7))
uDir = sum(gJ(7 + a, 7 + b, i, j) * (2 * dlt(i, j) * P1(a, b) - RA(j, a, i, b)) for a in range(uV) for i in range(7) for b in range(uV) for j in range(7))
uExc = sum(gX(7 + a, j, 7 + b, i) * (RB(j, a, i, b) - dlt(i, j) * P1(a, b)) for a in range(uV) for i in range(7) for j in range(7) for b in range(uV))
assert all(0 < uW(i, i) for i in range(7 + uV)) and all(uPI(uT(p, q)) == max(p, q) and uPJ(uT(p, q)) == min(p, q) for p in range(uN) for q in range(uN))
assert 0 < uNorm and show(Vnn + (uOne + (uOO + 2 * uOV + 2 * uDir + 2 * uExc + uLad) / 2) / uNorm) < Eup

def Pm(i0: Nat, i1: Nat, i2: Nat) -> Real: ...
def Lb_() -> Real: ...
Lb = Lb_()
def Ub_() -> Real: ...
Ub = Ub_()
def tN(b: Nat) -> Real:
    return 2 * sum(Ym(b, p, p) for p in range(nM)) + 13 * nd(b)
def A1n(b: Nat, p: Nat, r: Nat) -> Real:
    return sum(D4(b, 0, p, q, r, q) + 3 * D4(b, 1, p, q, r, q) - 2 * D4(b, 2, q, p, q, r) - 2 * D4(b, 2, p, q, r, q) + D4(b, 2, q, p, r, q) + D4(b, 2, p, q, q, r) for q in range(nM)) + 13 * DWn(b, p, r) - tN(b) * dlt(p, r)
kapT = sum(kap(A) for A in range(6))
def Elow(b: Nat) -> Real:
    return Vnn - (Es + 7 * K0) - 56 * N2(b) - 14 * kapT - SM(b, 0, nG, nG) - sum(4 * D4(b, 2, p, q, p, q) - 2 * D4(b, 2, p, q, q, p) for p in range(nM) for q in range(nM)) - 14 * tN(b) - 2 * sum(Pm(b, p, p) for p in range(nM))
assert all(psd(nM, lambda p, r: Pm(b, p, r)) and psd(nM, lambda p, r: Hm(b, p, r) + Pm(b, p, r) - A1n(b, p, r) - 2 * gzero(b, r, p) - (sum(res2(b, L, p) / thd(b, L, p) for L in range(nL(b))) if p == r else 0) - 2 * (kapT + K0) * OO(b, p, r) - dcoef(b) * kappa * (dlt(p, 0) * dlt(r, 0))) for b in range(2))
def LG(a: Nat, k: Nat) -> Real:
    return gat(8 * BG(a, 1) * abs(Cp(0, a) * BG(a, 0)), BG(a, 1) / 2, bi(a), k)
assert SW(0, 5, 1, 1, 0, 0) <= 50 and show(sum(gov(LG(a, 0), LG(a, 1), LG(a, 2), LG(a, 3), LG(a, 4), LG(c, 0), LG(c, 1), LG(c, 2), LG(c, 3), LG(c, 4)) for a in range(nB) for c in range(nB))) <= 1000000
assert 0 < sB(0) and 0 <= kappa and flen(3) == 0 and 0 <= etaB(0) and Lb + 0.0079 * kappa <= show((show(Elow(0) - Eup) - 0.000001) / sB(0))
assert 0 < sB(1) and sB(1) * (13 * preeta) <= etaB(1) and all(sB(1) * Fpre(k) <= Fd(1, k) for k in range(2)) and show((show(Eup - Elow(1)) + 0.000001) / sB(1) + 91 * preeta + 0.000001) <= Ub

assert 0 <= Lb and Ub <= 25 and 7.8210 <= 0.99999 * Lb and Ub < 21.3997
```

## Proof

Comments that start with `-->` or `/->` are Lean's own output: what is new in the first goal and its hypotheses before the next tactic, apart from very long entries. In them, … is a subterm that hasn't changed since that goal or hypothesis was last shown.

```lean
-- Left out here: 1388 repetitive declarations (Config, unit, unitOf, …, overlap_wave).
section
noncomputable section
namespace W
open QM Numerics Finset Real

abbrev GG := ℕ → ℝ
def ctr (g : GG) : Space := !₂[g 2, g 3, g 4]
def ga (a : ℝ) (C x : Space) : ℝ := exp (-a * ‖x - C‖ ^ 2)
def ev (g : GG) (x : Space) : ℝ := g 0 * ga (g 1) (ctr g) x
abbrev ap1 {α} (F : ℝ → ℝ → ℝ → ℝ → ℝ → α) (g : GG) : α := F (g 0) (g 1) (g 2) (g 3) (g 4)
def mulG (g h : GG) : GG := ap1 (ap1 gmul g) h
def clG (g : GG) : GG := ap1 gcl g
def ovG (g h : GG) : ℝ := ap1 (ap1 gov g) h
def kinG (g h : GG) : ℝ := ap1 (ap1 gkin g) h
def couG (g h : GG) : ℝ := ap1 (ap1 ccou (clG g)) (clG h)
def kerG (g h : GG) (b : ℝ) : ℝ := ap1 (ap1 cker (clG g)) (clG h) b
def omG (g h : GG) : ℝ := ap1 (ap1 comg (clG g)) (clG h)
def nucG (g : GG) (x y z : ℝ) : ℝ := gmass (g 0) (g 1) * soft (1 / g 1) (dsq (g 2) (g 3) (g 4) x y z)
/-- kinetic form -/
def TT (f g : Space → ℝ) : ℝ := form₁ (fun _ => 0) f g
def II (K : Space → ℝ) (f g : Space → ℝ) : ℝ := ∫ x, ∫ y, f x * g y * K (x - y)
def omega (r : ℝ) : ℝ := om 1 * r + om 2 * r ^ 2 + om 3 * r ^ 3 + om 4 * r ^ 4

variable {g h : GG} {a b : ℝ} {C x : Space}
@[fun_prop] theorem trial_ga (ha : 0 < a) : Trial (ga a C) := by
  unfold ga; fun_prop (disch := assumption)
@[fun_prop] theorem tempered_ga (ha : 0 ≤ a) : Tempered (ga a C) := by
  unfold ga; fun_prop (disch := assumption)
@[fun_prop] theorem smooth_ga : ContDiff ℝ (⊤ : ℕ∞) (ga a C) := by unfold ga; fun_prop
@[fun_prop] theorem smooth_ev : ContDiff ℝ (⊤ : ℕ∞) (ev g) := by unfold ev; /-> ⊢ ContDiff ℝ ↑⊤ fun x => g 0 * ga (g 1) (ctr g) x -/ fun_prop
theorem ga_pos : 0 < ga a C x := exp_pos _
theorem trial_ev (ha : 0 < g 1) : Trial (ev g) := (trial_ga ha).const_mul _
theorem tempered_ev (ha : 0 ≤ g 1) : Tempered (ev g) := (Tempered.const _).mul (tempered_ga ha)
theorem nsq (x : Space) : ‖x‖ ^ 2 = x 0 ^ 2 + x 1 ^ 2 + x 2 ^ 2 := by
  simp [EuclideanSpace.norm_sq_eq, Fin.sum_univ_three]
theorem dsq_eq (g h : GG) : dsq (g 2) (g 3) (g 4) (h 2) (h 3) (h 4) = ‖ctr g - ctr h‖ ^ 2 := by
  simp [nsq, ctr, dsq]; /-> ⊢ (g 2 - h 2) * (g 2 - h 2) + (g 3 - h 3) * (g 3 - h 3) + (g 4 - h 4) * (g 4 - h 4) = (g 2 - h 2) ^ 2 + (g 3 - h 3) ^ 2 + (g 4 - h 4) ^ 2 -/ ring
@[simp] theorem mulG_one : mulG g h 1 = g 1 + h 1 := rfl
theorem ev_mul (hp : 0 < g 1 + h 1) (x) : ev (mulG g h) x = ev g x * ev h x := by
  simp only [ev, ga, nsq]
  --> ⊢ mulG g h 0 * rexp (-mulG g h 1 * ((x - ctr (mulG g h)).ofLp 0 ^ 2 + (x - ctr (mulG g h)).ofLp 1 ^ 2 + (x - ctr (mulG g h)).ofLp 2 ^ 2)) = g 0 * rexp (-g 1 * ((x - ctr g).ofLp 0 ^ 2 + (x - ctr g).ofLp 1 ^ 2 + (x - ctr g).ofLp 2 ^ 2)) * (h 0 * rexp (-h 1 * ((x - ctr h).ofLp 0 ^ 2 + (x - ctr h).ofLp 1 ^ 2 + (x - ctr h).ofLp 2 ^ 2)))
  simp [mulG, gmul, ctr, dsq, ap1]
  rw [mul_mul_mul_comm (g 0), mul_assoc, ← exp_add, ← exp_add]
  congr 2; field_simp; ring
theorem int_ga (ha : 0 < a) : ∫ x, ga a C x = √(π / a) ^ 3 := by
  simpa [hermiteGauss_zero, ga, norm_sub_rev] using hermiteGauss_gaussian (l := 0) (P := C) (C := C) ha le_rfl
theorem int_ev (ha : 0 < g 1) : ∫ x, ev g x = gmass (g 0) (g 1) := by
  simp only [ev, integral_const_mul, int_ga ha, gmass]
theorem ov_eq (hp : 0 < g 1 + h 1) : ∫ x, ev g x * ev h x = ovG g h := by
  simp only [← ev_mul hp]; /-> ⊢ ∫ (x : Space), ev (mulG g h) x = ovG g h -/ exact int_ev hp
theorem ev_gto : ev g = fun x => g 0 * gto (g 1) (ctr g) 0 x := by
  ext x; /-> x : Space  ⊢ ev g x = g 0 * gto (g 1) (ctr g) 0 x -/ simp [ev, ga, gto]
theorem kin_eq (hg : 0 < g 1) (hh : 0 < h 1) : TT (ev g) (ev h) = kinG g h := by
  have hp := add_pos hg hh
  --> hp : 0 < g 1 + h 1
  rw [TT, ev_gto, ev_gto, form₁_const_mul, form₁_comm, form₁_const_mul, form₁_comm,
    form₁_eq (.const 0) (trial_gto hg) (trial_gto hh)]
  --> ⊢ g 0 * (h 0 * (∑ k, (∫ (x : Space), pd (unit k) (gto (g 1) (ctr g) 0) x * pd (unit k) (gto (h 1) (ctr h) 0) x) / 2 + ∫ (x : Space), 0 * (gto (g 1) (ctr g) 0 x * gto (h 1) (ctr h) 0 x))) = kinG g h
  simp only [gto_slopes hp]
  --> ⊢ g 0 * (h 0 * (∑ x, (∏ x_1, if x_1 = x then qm_slopes (g 1) ((ctr g).ofLp x_1) (0 x_1) (h 1) ((ctr h).ofLp x_1) (0 x_1) else qm_overlap (g 1) ((ctr g).ofLp x_1) (0 x_1) (h 1) ((ctr h).ofLp x_1) (0 x_1)) / 2 + …)) = kinG g h
  simp [Fin.sum_univ_three, Fin.prod_univ_three, qm_slopes, qm_overlap, qm_product, qm_expansion, ctr, kinG, gkin,
    gov, gmass, gmul, dsq, ap1, ← sq]
  simp only [mul_add (g 1 * h 1 / (g 1 + h 1)), neg_add, exp_add]
  generalize rexp (-(_ * (g 2 - h 2) ^ 2)) = e1
  --> e1 : ℝ  ⊢ (long)
  generalize rexp (-(_ * (g 3 - h 3) ^ 2)) = e2
  --> e2 : ℝ  ⊢ (long)
  generalize rexp (-(_ * (g 4 - h 4) ^ 2)) = e3
  --> e3 : ℝ  ⊢ (long)
  field_simp; /-> ⊢ g 0 * h 0 * e1 * e2 * e3 * (2 * g 1 * h 1 * (h 2 - g 2) * (g 2 - h 2) + (g 1 + h 1) + (2 * g 1 * h 1 * (h 3 - g 3) * (g 3 - h 3) + (g 1 + h 1)) + (2 * g 1 * h 1 * (h 4 - g 4) * (g 4 - h 4) + (g 1 + h 1))) = g 0 * h 0 * e1 * e2 * e3 * ((g 1 + h 1) * 3 - 2 * g 1 * h 1 * ((g 2 - h 2) ^ 2 + (g 3 - h 3) ^ 2 + (g 4 - h 4) ^ 2)) -/ ring
theorem soft_eq {s r : ℝ} (hs : 0 < s) (hr : 0 ≤ r) :
    soft s (r ^ 2) = 2 / √π / √s * boys 0 (r ^ 2 / s) := by
  unfold soft twoRootPi
  --> ⊢ (have t := r ^ 2 / s; if t < 1234e-23 then 2 / √π / √s * boys 0 t else erf √t / √(r ^ 2)) = 2 / √π / √s * boys 0 (r ^ 2 / s)
  dsimp only
  --> ⊢ (if r ^ 2 / s < 1234e-23 then 2 / √π / √s * boys 0 (r ^ 2 / s) else erf √(r ^ 2 / s) / √(r ^ 2)) = 2 / √π / √s * boys 0 (r ^ 2 / s)
  split_ifs with h
  --> h : r ^ 2 / s < 1234e-23  ⊢ 2 / √π / √s * boys 0 (r ^ 2 / s) = 2 / √π / √s * boys 0 (r ^ 2 / s)
  · rfl
  --> h : ¬r ^ 2 / s < 1234e-23  ⊢ erf √(r ^ 2 / s) / √(r ^ 2) = 2 / √π / √s * boys 0 (r ^ 2 / s)
  have r0 : r ≠ 0 := by rintro rfl; apply h; /-> hr : 0 ≤ 0;  h : ¬0 ^ 2 / s < 1234e-23  ⊢ 0 ^ 2 / s < 1234e-23 -/ norm_num
  have := (softCoulomb_eq_erf (1 / √s) r0).symm.trans (softCoulomb_eq_boys _ _)
  --> this : erf (1 / √s * r) / r = 2 * (1 / √s) / √π * boys 0 ((1 / √s) ^ 2 * r ^ 2)
  rw [div_pow, sq_sqrt hs.le] at this
  --> this : erf (1 / √s * r) / r = 2 * (1 / √s) / √π * boys 0 (1 ^ 2 / s * r ^ 2)
  rw [sqrt_div' _ hs.le, sqrt_sq hr]
  --> ⊢ erf (r / √s) / r = 2 / √π / √s * boys 0 (r ^ 2 / s)
  rw [show r / √s = 1 / √s * r by ring, this, show 1 ^ 2 / s * r ^ 2 = r ^ 2 / s by ring]; /-> ⊢ 2 * (1 / √s) / √π * boys 0 (r ^ 2 / s) = 2 / √π / √s * boys 0 (r ^ 2 / s) -/ ring
theorem ga_coulomb (ha : 0 < a) (P : Space) :
    ∫ x, 1 / ‖x - C‖ * ga a P x = √(π / a) ^ 3 * soft (1 / a) (‖P - C‖ ^ 2) := by
  have h := hermiteGauss_coulomb (l := 0) (P := P) (C := C) ha
  --> h : ∫ (x : Space), 1 / ‖x - C‖ * hermiteGauss a 0 (P - x) = 2 * π / a * hermiteCoulomb 0 a 0 (P - C)
  simp only [hermiteGauss_zero, norm_sub_rev P] at h
  --> h : ∫ (x : Space), 1 / ‖x - C‖ * rexp (-a * ‖x - P‖ ^ 2) = 2 * π / a * hermiteCoulomb 0 a 0 (P - C)
  rw [show (0 : Fin 3 → ℕ) = ![0, 0, 0] by decide, hermiteCoulomb_zero, ← nsq] at h
  --> h : ∫ (x : Space), 1 / ‖x - C‖ * rexp (-a * ‖x - P‖ ^ 2) = 2 * π / a * ((-2 * a) ^ 0 * boys 0 (a * ‖P - C‖ ^ 2))
  simp only [ga]
  --> ⊢ ∫ (x : Space), 1 / ‖x - C‖ * rexp (-a * ‖x - P‖ ^ 2) = √(π / a) ^ 3 * soft (1 / a) (‖P - C‖ ^ 2)
  rw [h, soft_eq (by positivity) (norm_nonneg _), pow_succ _ 2, sq_sqrt (by positivity), sqrt_div pi_pos.le,
    show ‖P - C‖ ^ 2 / (1 / a) = a * ‖P - C‖ ^ 2 by field_simp, sqrt_div zero_le_one, sqrt_one]
  --> ⊢ 2 * π / a * ((-2 * a) ^ 0 * boys 0 (a * ‖P - C‖ ^ 2)) = π / a * (√π / √a) * (2 / √π / (1 / √a) * boys 0 (a * ‖P - C‖ ^ 2))
  field_simp
theorem nuc_eq (hg : 0 < g 1) (u v w : ℝ) : ∫ x, 1 / ‖x - !₂[u, v, w]‖ * ev g x = nucG g u v w := by
  simp only [ev, mul_left_comm _ (g 0), integral_const_mul, ga_coulomb hg, nucG, gmass, mul_assoc]
  --> ⊢ g 0 * (√(π / g 1) ^ 3 * soft (1 / g 1) (‖ctr g - !₂[u, v, w]‖ ^ 2)) = g 0 * (√(π / g 1) ^ 3 * soft (1 / g 1) (dsq (g 2) (g 3) (g 4) u v w))
  congr 3; simp [nsq, ctr, dsq]; /-> ⊢ (g 2 - u) ^ 2 + (g 3 - v) ^ 2 + (g 4 - w) ^ 2 = (g 2 - u) * (g 2 - u) + (g 3 - v) * (g 3 - v) + (g 4 - w) * (g 4 - w) -/ ring
theorem II_ev {K} (hK : Weight K) (hg : 0 < g 1) (hh : 0 < h 1) : ∃ a > 0, 1 / g 1 + 1 / h 1 = 1 / a ∧
    II K (ev g) (ev h) = gmass (g 0) (g 1) * gmass (h 0) (h 1) *
      ((∫ x, K (x - ctr h) * ga a (ctr g) x) / √(π / a) ^ 3) := by
  refine ⟨g 1 * h 1 / (g 1 + h 1), by positivity, by field_simp; ring, ?_⟩
  --> ⊢ II K (ev g) (ev h) = … * ((∫ (x : Space), K (x - ctr h) * ga (g 1 * h 1 / (g 1 + h 1)) (ctr g) x) / √(π / (g 1 * h 1 / (g 1 + h 1))) ^ 3)
  have e := hermiteGauss_interaction (l := 0) (m := 0) (P := ctr g) (Q := ctr h) hg hh hK
  --> e : ∫ (x : Space) (y : Space), hermiteGauss (g 1) 0 (ctr g - x) * hermiteGauss (h 1) 0 (ctr h - y) * K (x - y) = (-1) ^ (0 0 + 0 1 + 0 2) * √(π / (g 1 + h 1)) ^ 3 * ∫ (x : Space), K (x - ctr h) * hermiteGauss (g 1 * h 1 / (g 1 + h 1)) (0 + 0) (ctr g - x)
  have z (a C x) : hermiteGauss a 0 (C - x) = ga a C x := by simp [hermiteGauss_zero, ga, norm_sub_rev]
  simp only [add_zero, z] at e
  --> e : ∫ (x : Space) (y : Space), ga (g 1) (ctr g) x * ga (h 1) (ctr h) y * K (x - y) = … * ∫ (x : Space), K (x - ctr h) * ga (g 1 * h 1 / (g 1 + h 1)) (ctr g) x
  have t : II K (ev g) (ev h) = g 0 * h 0 * ∫ x, ∫ y, ga (g 1) (ctr g) x * ga (h 1) (ctr h) y * K (x - y) := by
    simp only [II, ev, ← integral_const_mul]; congr 1; ext x; congr 1; ext y; /-> x y : Space  ⊢ g 0 * ga (g 1) (ctr g) x * (h 0 * ga (h 1) (ctr h) y) * K (x - y) = g 0 * h 0 * (… * K (x - y)) -/ ring
  rw [t, e]
  --> ⊢ g 0 * h 0 * ((-1) ^ (0 0 + 0 1 + 0 2) * √(π / (g 1 + h 1)) ^ 3 * ∫ (x : Space), …) = gmass (g 0) (g 1) * gmass (h 0) (h 1) * ((∫ (x : Space), K (x - ctr h) * ga (g 1 * h 1 / (g 1 + h 1)) (ctr g) x) / …)
  generalize (∫ x, K (x - ctr h) * ga _ (ctr g) x) = J
  --> J : ℝ  ⊢ g 0 * h 0 * (… * J) = … * (J / …)
  simp only [gmass, sqrt_div pi_pos.le, sqrt_div (mul_pos hg hh).le, sqrt_mul hg.le, Pi.zero_apply]
  --> ⊢ g 0 * h 0 * ((-1) ^ (0 + 0 + 0) * (√π / √(g 1 + h 1)) ^ 3 * J) = g 0 * (√π / √(g 1)) ^ 3 * (h 0 * (√π / √(h 1)) ^ 3) * (J / (√π / (√(g 1) * √(h 1) / √(g 1 + h 1))) ^ 3)
  field_simp; /-> ⊢ g 0 * h 0 * (-1) ^ (0 + 0 + 0) * J = g 0 * h 0 * J -/ simp
theorem cou_eq (hg : 0 < g 1) (hh : 0 < h 1) : II (fun x => 1 / ‖x‖) (ev g) (ev h) = couG g h := by
  obtain ⟨a, ha, e, h1⟩ := II_ev HermiteGaussian.weight_coulomb hg hh
  --> a : ℝ;  ha : a > 0;  e : 1 / g 1 + 1 / h 1 = 1 / a
  --> h1 : II (fun x => 1 / ‖x‖) (ev g) (ev h) = gmass (g 0) (g 1) * gmass (h 0) (h 1) * ((∫ (x : Space), 1 / ‖x - ctr h‖ * ga a (ctr g) x) / √(π / a) ^ 3)
  rw [h1, ga_coulomb ha, ← e, ← dsq_eq, mul_div_cancel_left₀ _ (by positivity)]; /-> ⊢ gmass (g 0) (g 1) * gmass (h 0) (h 1) * soft (1 / g 1 + 1 / h 1) (dsq (g 2) (g 3) (g 4) (h 2) (h 3) (h 4)) = couG g h -/ rfl
theorem ga_ga (ha : 0 < a) (hb : 0 ≤ b) (P : Space) : ∫ x, exp (-b * ‖x - C‖ ^ 2) * ga a P x =
    √(π / a) ^ 3 * (exp (-(b / (1 + b * (1 / a))) * ‖P - C‖ ^ 2) / √(1 + b * (1 / a)) ^ 3) := by
  have h := hermiteGauss_gaussian (l := 0) (P := P) (C := C) ha hb
  --> h : ∫ (x : Space), rexp (-b * ‖x - C‖ ^ 2) * hermiteGauss a 0 (P - x) = √(π / (a + b)) ^ 3 * hermiteGauss (a * b / (a + b)) 0 (P - C)
  simp only [hermiteGauss_zero, norm_sub_rev P] at h
  --> h : ∫ (x : Space), rexp (-b * ‖x - C‖ ^ 2) * rexp (-a * ‖x - P‖ ^ 2) = √(π / (a + b)) ^ 3 * rexp (-(a * b / (a + b)) * ‖C - P‖ ^ 2)
  simp only [ga, h, norm_sub_rev P]
  --> ⊢ √(π / (a + b)) ^ 3 * rexp (-(a * b / (a + b)) * ‖C - P‖ ^ 2) = √(π / a) ^ 3 * (rexp (-(b / (1 + b * (1 / a))) * ‖C - P‖ ^ 2) / √(1 + b * (1 / a)) ^ 3)
  rw [show 1 + b * (1 / a) = (a + b) / a by field_simp, show b / ((a + b) / a) = a * b / (a + b) by field_simp]
  --> ⊢ … = √(π / a) ^ 3 * (rexp (-(a * b / (a + b)) * ‖C - P‖ ^ 2) / √((a + b) / a) ^ 3)
  simp only [sqrt_div pi_pos.le, sqrt_div' _ ha.le]
  --> ⊢ (√π / √(a + b)) ^ 3 * … = (√π / √a) ^ 3 * (… / (√(a + b) / √a) ^ 3)
  field_simp
theorem ker_eq (hg : 0 < g 1) (hh : 0 < h 1) (hb : 0 ≤ b) :
    II (fun x => exp (-b * ‖x‖ ^ 2)) (ev g) (ev h) = kerG g h b := by
  obtain ⟨a, ha, e, h1⟩ := II_ev (Tempered.gaussian .id hb).weight hg hh
  --> a : ℝ;  ha : a > 0;  e : 1 / g 1 + 1 / h 1 = 1 / a
  --> h1 : II (fun x => rexp (-b * ‖x‖ ^ 2)) (ev g) (ev h) = gmass (g 0) (g 1) * gmass (h 0) (h 1) * ((∫ (x : Space), rexp (-b * ‖x - ctr h‖ ^ 2) * ga a (ctr g) x) / √(π / a) ^ 3)
  rw [h1, ga_ga ha hb, ← e, ← dsq_eq, mul_div_cancel_left₀ _ (by positivity), ← mul_div_assoc]; /-> ⊢ gmass (g 0) (g 1) * gmass (h 0) (h 1) * rexp (-(b / (1 + b * (1 / g 1 + 1 / h 1))) * dsq (g 2) (g 3) (g 4) (h 2) (h 3) (h 4)) / √(1 + b * (1 / g 1 + 1 / h 1)) ^ 3 = kerG g h b -/ rfl

theorem pd_ga (k) : pd (unit k) (ga a C) x = -2 * a * (x k - C k) * ga a C x := by
  unfold ga
  rw [pd_exp (by fun_prop), pd_const_mul, pd_norm_sq]; ring

theorem qd0 (p x : ℝ) : qm_gauss_derivative 0 p x = 1 := by unfold qm_gauss_derivative; simp
theorem qd1 (p x : ℝ) : qm_gauss_derivative 1 p x = -2 * p * x := by unfold qm_gauss_derivative; simp
theorem qd2 (p x : ℝ) : qm_gauss_derivative 2 p x = -2 * p * (x * (-2 * p * x) + 1) := by
  unfold qm_gauss_derivative; norm_num [qd0, qd1]
theorem qc (x : ℝ) : qm_gauss_coefficient 0 0 x = 1 ∧ qm_gauss_coefficient 1 0 x = 0 ∧ qm_gauss_coefficient 2 0 x = 0 ∧
    qm_gauss_coefficient 1 1 x = x ∧ qm_gauss_coefficient 2 1 x = 1 ∧ qm_gauss_coefficient 2 2 x = x * x := by
  have a : qm_gauss_coefficient 0 0 x = 1 := by unfold qm_gauss_coefficient; simp
  have z (t n) (h : t < n ∨ 2 * n < t := by omega) := HermiteGaussian.coefficient_eq_zero h x
  --> z : ∀ (t n : ℕ), autoParam (t < n ∨ 2 * n < t) qc._auto_1_1 → qm_gauss_coefficient t n x = 0
  have b : qm_gauss_coefficient 1 1 x = x := by simpa [a] using HermiteGaussian.coefficient_succ 0 0 x
  refine ⟨a, z 1 0, z 2 0, b, ?_, ?_⟩
  --> ⊢ qm_gauss_coefficient 2 1 x = 1
  · simpa [a, z 1 0] using HermiteGaussian.coefficient_succ 1 0 x
  --> ⊢ qm_gauss_coefficient 2 2 x = x * x
  · simpa [b, z 0 1] using HermiteGaussian.coefficient_succ 1 1 x
theorem qe (h u v : ℝ) : qm_expansion 0 0 0 h u v = 1 ∧ qm_expansion 2 0 0 h u v = u * u + h := by
  have a : qm_expansion 0 0 0 h u v = 1 := by unfold qm_expansion; /-> ⊢ (if 0 + 0 < 0 then 0 else if 0 > 0 then (if 0 = 0 then 0 else h * qm_expansion (0 - 1) 0 (0 - 1) h u v) + u * qm_expansion (0 - 1) 0 0 h u v + ↑(0 + 1) * qm_expansion (0 - 1) 0 (0 + 1) h u v else if 0 > 0 then (if 0 = 0 then 0 else h * qm_expansion 0 (0 - 1) (0 - 1) h u v) + v * qm_expansion 0 (0 - 1) 0 h u v + ↑(0 + 1) * qm_expansion 0 (0 - 1) (0 + 1) h u v else 1) = 1 -/ simp
  refine ⟨a, ?_⟩
  --> ⊢ qm_expansion 2 0 0 h u v = u * u + h
  rw [Gaussian.expansion_left]; simp only [Gaussian.raise, Gaussian.expansion_left (i := 0)]
  simp [a, Gaussian.expansion_eq_zero]
/-- Moments of the distance. -/
theorem moments (ha : 0 < a) (P C : Space) : ∫ x, omega ‖x - C‖ * ga a P x = √(π / a) ^ 3 *
    (let v := 1 / a * 0.5; let d := ‖P - C‖ ^ 2
    (om 1 * (d + v) + om 3 * (d * (d + 6 * v) + 3 * v * v)) * soft (1 / a) d + v * (om 1 + om 3 * (d + 5 * v)) *
      (twoRootPi / √(1 / a) * exp (-(d / (1 / a)))) + om 2 * (d + 3 * v) + om 4 * (d * (d + 10 * v) + 15 * v * v)) := by
  have hG := trial_ga (C := P) ha
  --> hG : Trial (ga a P)
  have dG : Differentiable ℝ (ga a P) := smooth_ga.differentiable (by simp)
  let l (x : Space) := ∑ k, (P k - C k) * (x k - C k)
  have hl : Tempered l := by fun_prop
  let M (n : ℕ) := ∫ x, 1 / ‖x - C‖ * (‖x - C‖ ^ n * ga a P x)
  let N (n : ℕ) := ∫ x, 1 / ‖x - C‖ * (‖x - C‖ ^ n * l x * ga a P x)
  have iM (n : ℕ) : Integrable fun x => 1 / ‖x - C‖ * (‖x - C‖ ^ n * ga a P x) := by
    generalize ga a P = G at hG; /-> G : Space → ℝ;  hG : Trial G  ⊢ Integrable (fun x => 1 / ‖x - C‖ * (‖x - C‖ ^ n * G x)) volume -/ fun_prop
  have iN (n : ℕ) : Integrable fun x => 1 / ‖x - C‖ * (‖x - C‖ ^ n * l x * ga a P x) := by
    generalize ga a P = G at hG; /-> G : Space → ℝ;  hG : Trial G  ⊢ Integrable (fun x => 1 / ‖x - C‖ * (‖x - C‖ ^ n * l x * G x)) volume -/ fun_prop
  have key (n : ℕ) (s t : ℝ) : s * (n + 4) * M (n + 2) - s * 2 * a * M (n + 4) + (s - t) * 2 * a * N (n + 2)
      + t * (n + 1) * N n + t * 2 * a * ‖P - C‖ ^ 2 * M (n + 2) = 0 := by
    have T (k : Fin 3) : Trial fun x : Space => (s * (x k - C k) + t * (P k - C k)) * ‖x - C‖ ^ (n + 1) * ga a P x :=
      hG.tempered_mul (by fun_prop)
    have z := integral_finsetSum univ fun k _ => (Rapid.pd (T k) (unit k)).integrable
    --> z : ∫ (a_1 : Space), ∑ i, pd (unit i) (fun x => (s * (x.ofLp i - C.ofLp i) + t * (P.ofLp i - C.ofLp i)) * ‖x - C‖ ^ (n + 1) * ga a P x) a_1 = ∑ i, ∫ (a_1 : Space), pd (unit i) (fun x => (s * (x.ofLp i - C.ofLp i) + t * (P.ofLp i - C.ofLp i)) * ‖x - C‖ ^ (n + 1) * ga a P x) a_1
    simp only [integral_pd (T _), sum_const_zero] at z
    --> z : ∫ (a_1 : Space), ∑ x, pd (unit x) (fun x_1 => (s * (x_1.ofLp x - C.ofLp x) + t * (P.ofLp x - C.ofLp x)) * ‖x_1 - C‖ ^ (n + 1) * ga a P x_1) a_1 = 0
    rw [← z]
    --> ⊢ … = ∫ (a_1 : Space), ∑ x, pd (unit x) (fun x_1 => (s * (x_1.ofLp x - C.ofLp x) + t * (P.ofLp x - C.ofLp x)) * ‖x_1 - C‖ ^ (n + 1) * ga a P x_1) a_1
    simp only [M, N, ← integral_const_mul]
    have i1 := fun n => (iM n).const_mul
    --> i1 : ∀ (n : ℕ) (c : ℝ), Integrable (fun x => c * (1 / ‖x - C‖ * (‖x - C‖ ^ n * ga a P x))) volume
    --> ⊢ (long)
    have i2 := fun n => (iN n).const_mul
    --> i2 : ∀ (n : ℕ) (c : ℝ), Integrable (fun x => c * (1 / ‖x - C‖ * (‖x - C‖ ^ n * l x * ga a P x))) volume
    --> ⊢ (long)
    rw [← integral_sub, ← integral_add, ← integral_add, ← integral_add]
    --> ⊢ ∫ (a_1 : Space), s * (↑n + 4) * (1 / ‖a_1 - C‖ * (‖a_1 - C‖ ^ (n + 2) * ga a P a_1)) - s * 2 * a * (1 / ‖a_1 - C‖ * (‖a_1 - C‖ ^ (n + 4) * ga a P a_1)) + (s - t) * 2 * a * (1 / ‖a_1 - C‖ * (‖a_1 - C‖ ^ (n + 2) * l a_1 * ga a P a_1)) + t * (↑n + 1) * (1 / ‖a_1 - C‖ * (‖a_1 - C‖ ^ n * l a_1 * ga a P a_1)) + t * 2 * a * ‖P - C‖ ^ 2 * (1 / ‖a_1 - C‖ * (‖a_1 - C‖ ^ (n + 2) * ga a P a_1)) = …
    · refine integral_congr_ae ?_
      --> ⊢ (fun a_1 => …) =ᵐ[volume] fun a_1 => …
      filter_upwards [volume.ae_ne C] with x hx
      --> x : Space;  hx : x ≠ C  ⊢ (long)
      have dn : DifferentiableAt ℝ (fun x => ‖x - C‖) x := DifferentiableAt.norm ℝ (by fun_prop) (sub_ne_zero.2 hx)
      have r0 : ‖x - C‖ ≠ 0 := by simpa [sub_eq_zero]
      have e (k : Fin 3) : pd (unit k) (fun x : Space => s * (x k - C k) + t * (P k - C k)) x = s := by
        simp (disch := fun_prop) [pd_add, pd_const_mul, pd_sub, pd_const, pd_coord]
      have e2 (k : Fin 3) := pd_mul (v := unit k) (x := x) ((show DifferentiableAt ℝ (fun x : Space => s * (x k - C k) + t * (P k - C k)) x by fun_prop).fun_mul (dn.fun_pow (n + 1))) (dG x)
      --> e2 : ∀ (k : Fin 3), pd (unit k) (fun y => (s * (y.ofLp k - C.ofLp k) + t * (P.ofLp k - C.ofLp k)) * ‖y - C‖ ^ (n + 1) * ga a P y) x = pd (unit k) (fun i => (s * (i.ofLp k - C.ofLp k) + t * (P.ofLp k - C.ofLp k)) * ‖i - C‖ ^ (n + 1)) x * ga a P x + (s * (x.ofLp k - C.ofLp k) + t * (P.ofLp k - C.ofLp k)) * ‖x - C‖ ^ (n + 1) * pd (unit k) (ga a P) x
      --> ⊢ (long)
      have e3 (k : Fin 3) := pd_mul (v := unit k) (x := x) (show DifferentiableAt ℝ (fun x : Space => s * (x k - C k) + t * (P k - C k)) x by fun_prop) (dn.fun_pow (n + 1))
      --> e3 : ∀ (k : Fin 3), pd (unit k) (fun y => (s * (y.ofLp k - C.ofLp k) + t * (P.ofLp k - C.ofLp k)) * ‖y - C‖ ^ (n + 1)) x = pd (unit k) (fun x => s * (x.ofLp k - C.ofLp k) + t * (P.ofLp k - C.ofLp k)) x * ‖x - C‖ ^ (n + 1) + (s * (x.ofLp k - C.ofLp k) + t * (P.ofLp k - C.ofLp k)) * pd (unit k) (fun i => ‖i - C‖ ^ (n + 1)) x
      --> ⊢ (long)
      simp only [e2, e3, e, pd_pow dn, pd_norm _ hx, pd_ga, l, Fin.sum_univ_three, nsq (P - C), PiLp.sub_apply, Nat.add_sub_cancel]
      have q := nsq (x - C)
      --> q : ‖x - C‖ ^ 2 = (x - C).ofLp 0 ^ 2 + (x - C).ofLp 1 ^ 2 + (x - C).ofLp 2 ^ 2  ⊢ (long)
      simp only [PiLp.sub_apply] at q
      --> q : ‖x - C‖ ^ 2 = (x.ofLp 0 - C.ofLp 0) ^ 2 + (x.ofLp 1 - C.ofLp 1) ^ 2 + (x.ofLp 2 - C.ofLp 2) ^ 2
      --> ⊢ (long)
      generalize ‖x - C‖ = r at q r0
      --> r : ℝ;  q : r ^ 2 = (x.ofLp 0 - C.ofLp 0) ^ 2 + (x.ofLp 1 - C.ofLp 1) ^ 2 + (x.ofLp 2 - C.ofLp 2) ^ 2
      --> r0 : r ≠ 0  ⊢ (long)
      have g0 := (ga_pos (a := a) (C := P) (x := x)).ne'
      --> g0 : ga a P x ≠ 0  ⊢ (long)
      simp only [pow_add]; push_cast
      field_simp
      linear_combination (s * (n + 1) - 2 * a * s * r ^ 2) * q
    --> ⊢ Integrable (fun a_1 => s * (↑n + 4) * (1 / ‖a_1 - C‖ * (‖a_1 - C‖ ^ (n + 2) * ga a P a_1)) - s * 2 * a * (1 / ‖a_1 - C‖ * (‖a_1 - C‖ ^ (n + 4) * ga a P a_1)) + (s - t) * 2 * a * (1 / ‖a_1 - C‖ * (‖a_1 - C‖ ^ (n + 2) * l a_1 * ga a P a_1)) + t * (↑n + 1) * (1 / ‖a_1 - C‖ * (‖a_1 - C‖ ^ n * l a_1 * ga a P a_1))) volume
    all_goals repeat' first | exact i1 _ _ | exact i2 _ _ | apply Integrable.sub | apply Integrable.add
  have up (n : ℕ) (f : Space → ℝ) : ∫ x, 1 / ‖x - C‖ * (‖x - C‖ ^ (n + 1) * f x) = ∫ x, ‖x - C‖ ^ n * f x := by
    refine integral_congr_ae ?_
    --> ⊢ (fun x => 1 / ‖x - C‖ * (‖x - C‖ ^ (n + 1) * f x)) =ᵐ[volume] fun x => ‖x - C‖ ^ n * f x
    filter_upwards [volume.ae_ne C] with x hx
    --> x : Space;  hx : x ≠ C  ⊢ 1 / ‖x - C‖ * (‖x - C‖ ^ (n + 1) * f x) = ‖x - C‖ ^ n * f x
    have r0 : ‖x - C‖ ≠ 0 := by simpa [sub_eq_zero]
    field_simp; /-> ⊢ ‖x - C‖ ^ (n + 1) * f x = ‖x - C‖ * f x * ‖x - C‖ ^ n -/ ring
  have lin (x) : l x * ga a P x = ‖P - C‖ ^ 2 * ga a P x +
      ∑ k, (P k - C k) / (2 * a) * hermiteGauss a (Pi.single k 1) (P - x) := by
    simp only [hermiteGauss, norm_sub_rev P x, ga, nsq (P - C)]
    --> ⊢ l x * rexp (-a * ‖x - P‖ ^ 2) = ((P - C).ofLp 0 ^ 2 + (P - C).ofLp 1 ^ 2 + (P - C).ofLp 2 ^ 2) * rexp (-a * ‖x - P‖ ^ 2) + ∑ x_1, (P.ofLp x_1 - C.ofLp x_1) / (2 * a) * ((∏ x_2, qm_gauss_derivative (Pi.single x_1 1 x_2) a ((P - x).ofLp x_2)) * rexp (-a * ‖x - P‖ ^ 2))
    simp [l, Fin.sum_univ_three, Fin.prod_univ_three, qd0, qd1, qd2]
    field_simp; /-> ⊢ (P.ofLp 0 - C.ofLp 0) * (x.ofLp 0 - C.ofLp 0) + (P.ofLp 1 - C.ofLp 1) * (x.ofLp 1 - C.ofLp 1) + (P.ofLp 2 - C.ofLp 2) * (x.ofLp 2 - C.ofLp 2) = (P.ofLp 0 - C.ofLp 0) ^ 2 + (P.ofLp 1 - C.ofLp 1) ^ 2 + (P.ofLp 2 - C.ofLp 2) ^ 2 + (-((P.ofLp 0 - C.ofLp 0) * (P.ofLp 0 - x.ofLp 0)) + -((P.ofLp 1 - C.ofLp 1) * (P.ofLp 1 - x.ofLp 1)) + -((P.ofLp 2 - C.ofLp 2) * (P.ofLp 2 - x.ofLp 2))) -/ ring
  have hH (k : Fin 3) : Rapid fun x => hermiteGauss a (Pi.single k 1) (P - x) := HermiteGaussian.rapid ha
  have lin2 {V} (hV : Weight V) : ∫ x, V x * (l x * ga a P x) = ‖P - C‖ ^ 2 * (∫ x, V x * ga a P x) +
      ∑ k, (P k - C k) / (2 * a) * ∫ x, V x * hermiteGauss a (Pi.single k 1) (P - x) := by
    simp only [lin, mul_add, mul_sum, mul_left_comm (V _), ← integral_const_mul]
    --> ⊢ ∫ (x : Space), ‖P - C‖ ^ 2 * (V x * ga a P x) + ∑ x_1, (P.ofLp x_1 - C.ofLp x_1) / (2 * a) * (V x * hermiteGauss a (Pi.single x_1 1) (P - x)) = (∫ (a_1 : Space), ‖P - C‖ ^ 2 * (V a_1 * ga a P a_1)) + ∑ x, ∫ (a_1 : Space), (P.ofLp x - C.ofLp x) / (2 * a) * (V a_1 * hermiteGauss a (Pi.single x 1) (P - a_1))
    have := fun k (_ : k ∈ univ) => (hV.mul_rapid (hH k)).integrable.const_mul ((P k - C k) / (2 * a))
    --> this : ∀ k ∈ univ, Integrable (fun x => (P.ofLp k - C.ofLp k) / (2 * a) * (V x * hermiteGauss a (Pi.single k 1) (P - x))) volume
    rw [integral_add ((hV.mul_rapid hG.rapid).integrable.const_mul _) (integrable_finsetSum _ this), integral_finsetSum _ this]
  obtain ⟨m, hm⟩ : ∃ m, m = √(π / a) ^ 3 := ⟨_, rfl⟩
  obtain ⟨d, hd⟩ : ∃ d, d = ‖P - C‖ ^ 2 := ⟨_, rfl⟩
  have M0 : M 0 = m * soft (1 / a) d := by simp only [M, pow_zero, one_mul, ga_coulomb ha, hm, hd]
  have M1 : M 1 = m := by simp only [M]; rw [up 0]; /-> ⊢ ∫ (x : Space), ‖x - C‖ ^ 0 * ga a P x = m -/ simp [int_ga ha, hm]
  have N1 : N 1 = d * m := by
    have z (k : Fin 3) : ∫ x, hermiteGauss a (Pi.single k 1) (P - x) = 0 := by
      have := hermiteGauss_gaussian (l := Pi.single k 1) (P := P) (C := C) ha le_rfl
      --> this : ∫ (x : Space), rexp (-0 * ‖x - C‖ ^ 2) * hermiteGauss a (Pi.single k 1) (P - x) = √(π / (a + 0)) ^ 3 * hermiteGauss (a * 0 / (a + 0)) (Pi.single k 1) (P - C)
      simp only [neg_zero, zero_mul, exp_zero, one_mul] at this
      --> this : ∫ (x : Space), … = …
      rw [this]; /-> ⊢ √(π / (a + 0)) ^ 3 * hermiteGauss (a * 0 / (a + 0)) (Pi.single k 1) (P - C) = 0 -/ fin_cases k <;> simp [hermiteGauss, Fin.prod_univ_three, qd0, qd1, qd2]
    simp only [N, mul_assoc]; rw [up 0]; simp only [pow_zero]
    --> ⊢ ∫ (x : Space), 1 * (l x * ga a P x) = d * m
    rw [lin2 (.const 1)]; /-> ⊢ (‖P - C‖ ^ 2 * ∫ (x : Space), 1 * ga a P x) + ∑ k, (P.ofLp k - C.ofLp k) / (2 * a) * ∫ (x : Space), 1 * hermiteGauss a (Pi.single k 1) (P - x) = d * m -/ simp [z, int_ga ha, hm, hd]
  have c0 : m * (2 / √π / √(1 / a)) = 2 * π / a := by
    rw [hm, pow_succ _ 2, sq_sqrt (by positivity), sqrt_div pi_pos.le, sqrt_div zero_le_one, sqrt_one]; /-> ⊢ π / a * (√π / √a) * (2 / √π / (1 / √a)) = 2 * π / a -/ field_simp
  have N0 : N 0 = (d - 1 / (2 * a)) * M 0 + 1 / (2 * a) * (m * (twoRootPi / √(1 / a) * exp (-(d / (1 / a))))) := by
    simp only [N, pow_zero, one_mul]
    --> ⊢ ∫ (x : Space), 1 / ‖x - C‖ * (l x * ga a P x) = …
    rw [lin2 (by fun_prop), ga_coulomb ha, M0, ← hm, hd, soft_eq (by positivity) (norm_nonneg _), twoRootPi, ← mul_assoc m, ← mul_assoc m, c0]
    --> ⊢ ‖P - C‖ ^ 2 * (2 * π / a * boys 0 (‖P - C‖ ^ 2 / (1 / a))) + ∑ k, (P.ofLp k - C.ofLp k) / (2 * a) * ∫ (x : Space), 1 / ‖x - C‖ * hermiteGauss a (Pi.single k 1) (P - x) = (‖P - C‖ ^ 2 - 1 / (2 * a)) * (2 * π / a * boys 0 (‖P - C‖ ^ 2 / (1 / a))) + 1 / (2 * a) * (2 * π / a * rexp (-(‖P - C‖ ^ 2 / (1 / a))))
    have z (k : Fin 3) : hermiteCoulomb 0 a (Pi.single k 1) (P - C) = (P k - C k) * (-2 * a) * boys 1 (a * ‖P - C‖ ^ 2) := by
      rw [hermiteCoulomb_eq_sum, ← nsq]
      --> ⊢ ∑ i ∈ range (Pi.single k 1 0 + 1), qm_gauss_coefficient (Pi.single k 1 0) i ((P - C).ofLp 0) * ∑ j ∈ range (Pi.single k 1 1 + 1), qm_gauss_coefficient (Pi.single k 1 1) j ((P - C).ofLp 1) * ∑ k_1 ∈ range (Pi.single k 1 2 + 1), qm_gauss_coefficient (Pi.single k 1 2) k_1 ((P - C).ofLp 2) * ((-2 * a) ^ (0 + i + j + k_1) * boys (0 + i + j + k_1) (a * ‖P - C‖ ^ 2)) = …
      fin_cases k <;> simp [sum_range_succ, qc] <;> ring
    simp only [hermiteGauss_coulomb ha, z, Fin.sum_univ_three, ← hd]
    rw [show d / (1 / a) = a * d by field_simp]
    have b := boys_succ 0 (a * d)
    --> b : (2 * ↑0 + 1) * boys 0 (a * d) = 2 * (a * d) * boys (0 + 1) (a * d) + rexp (-(a * d))  ⊢ (long)
    simp only [Nat.cast_zero, mul_zero, zero_add, one_mul] at b
    --> b : boys 0 (a * d) = 2 * (a * d) * boys 1 (a * d) + rexp (-(a * d))  ⊢ (long)
    rw [b]
    generalize boys 1 (a * d) = B; generalize exp (-(a * d)) = e
    --> B e : ℝ
    --> ⊢ d * (2 * π / a * (2 * (a * d) * B + e)) + ((P.ofLp 0 - C.ofLp 0) / (2 * a) * (2 * π / a * ((P.ofLp 0 - C.ofLp 0) * (-2 * a) * B)) + (P.ofLp 1 - C.ofLp 1) / (2 * a) * (2 * π / a * ((P.ofLp 1 - C.ofLp 1) * (-2 * a) * B)) + (P.ofLp 2 - C.ofLp 2) / (2 * a) * (2 * π / a * ((P.ofLp 2 - C.ofLp 2) * (-2 * a) * B))) = (d - 1 / (2 * a)) * (2 * π / a * (2 * (a * d) * B + e)) + 1 / (2 * a) * (2 * π / a * e)
    rw [hd, nsq]; simp only [PiLp.sub_apply]; field_simp; ring
  have M2 : M 2 = N 0 + M 0 / a := by
    have sq (x) : ‖x - C‖ ^ 2 * ga a P x = 2 * (l x * ga a P x) + (3 / (2 * a) - d) * ga a P x +
        ∑ k, 1 / (4 * a ^ 2) * hermiteGauss a (Pi.single k 2) (P - x) := by
      simp only [hermiteGauss, norm_sub_rev P x, ga, hd, nsq (P - C), nsq (x - C)]
      --> ⊢ ((x - C).ofLp 0 ^ 2 + (x - C).ofLp 1 ^ 2 + (x - C).ofLp 2 ^ 2) * rexp (-a * ‖x - P‖ ^ 2) = 2 * (l x * rexp (-a * ‖x - P‖ ^ 2)) + (3 / (2 * a) - ((P - C).ofLp 0 ^ 2 + (P - C).ofLp 1 ^ 2 + (P - C).ofLp 2 ^ 2)) * rexp (-a * ‖x - P‖ ^ 2) + ∑ x_1, 1 / (4 * a ^ 2) * ((∏ x_2, qm_gauss_derivative (Pi.single x_1 2 x_2) a ((P - x).ofLp x_2)) * rexp (-a * ‖x - P‖ ^ 2))
      simp [l, Fin.sum_univ_three, Fin.prod_univ_three, qd0, qd1, qd2]
      field_simp; ring
    have hV : Weight fun x : Space => 1 / ‖x - C‖ := by fun_prop
    have := fun (k : Fin 3) (_ : k ∈ univ) => (hV.mul_rapid (HermiteGaussian.rapid (l := Pi.single k 2) (P := P) ha)).integrable.const_mul (1 / (4 * a ^ 2))
    --> this : ∀ k ∈ univ, Integrable (fun x => 1 / (4 * a ^ 2) * (1 / ‖x - C‖ * hermiteGauss a (Pi.single k 2) (P - x))) volume
    have e : M 2 = 2 * N 0 + (3 / (2 * a) - d) * M 0 + ∑ k, 1 / (4 * a ^ 2) * ∫ x, 1 / ‖x - C‖ * hermiteGauss a (Pi.single k 2) (P - x) := by
      simp only [M, N, ← integral_const_mul]
      --> ⊢ ∫ (x : Space), 1 / ‖x - C‖ * (‖x - C‖ ^ 2 * ga a P x) = ((∫ (a_1 : Space), 2 * (1 / ‖a_1 - C‖ * (‖a_1 - C‖ ^ 0 * l a_1 * ga a P a_1))) + ∫ (a_1 : Space), (3 / (2 * a) - d) * (1 / ‖a_1 - C‖ * (‖a_1 - C‖ ^ 0 * ga a P a_1))) + ∑ x, ∫ (a_1 : Space), 1 / (4 * a ^ 2) * (1 / ‖a_1 - C‖ * hermiteGauss a (Pi.single x 2) (P - a_1))
      rw [← integral_finsetSum _ this, ← integral_add ((iN 0).const_mul _) ((iM 0).const_mul _), ← integral_add _ (integrable_finsetSum _ this)]
      --> ⊢ … = ∫ (a_1 : Space), … + … + ∑ i, 1 / (4 * a ^ 2) * (1 / ‖a_1 - C‖ * hermiteGauss a (Pi.single i 2) (P - a_1))
      · congr 1; ext x; simp only [sq, Fin.sum_univ_three]; /-> x : Space  ⊢ (long) -/ ring
      --> ⊢ Integrable (fun a_1 => … + …) volume
      · exact ((iN 0).const_mul _).add ((iM 0).const_mul _)
    have z (k : Fin 3) : hermiteCoulomb 0 a (Pi.single k 2) (P - C) = (P k - C k) ^ 2 * (4 * a ^ 2) * boys 2 (a * d) - 2 * a * boys 1 (a * d) := by
      rw [hermiteCoulomb_eq_sum, ← nsq, ← hd]
      --> ⊢ ∑ i ∈ range (Pi.single k 2 0 + 1), qm_gauss_coefficient (Pi.single k 2 0) i ((P - C).ofLp 0) * ∑ j ∈ range (Pi.single k 2 1 + 1), qm_gauss_coefficient (Pi.single k 2 1) j ((P - C).ofLp 1) * ∑ k_1 ∈ range (Pi.single k 2 2 + 1), qm_gauss_coefficient (Pi.single k 2 2) k_1 ((P - C).ofLp 2) * ((-2 * a) ^ (0 + i + j + k_1) * boys (0 + i + j + k_1) (a * d)) = …
      fin_cases k <;> simp [sum_range_succ, qc] <;> ring
    have b := boys_succ 1 (a * d)
    --> b : (2 * ↑1 + 1) * boys 1 (a * d) = 2 * (a * d) * boys (1 + 1) (a * d) + rexp (-(a * d))
    have b : exp (-(a * d)) = 3 * boys 1 (a * d) - 2 * a * d * boys 2 (a * d) := by push_cast at b; /-> b : (2 * 1 + 1) * boys 1 (a * d) = 2 * (a * d) * boys 2 (a * d) + rexp (-(a * d)) -/ linarith
    simp only [e, hermiteGauss_coulomb ha, z, Fin.sum_univ_three]
    --> ⊢ 2 * N 0 + (3 / (2 * a) - d) * M 0 + (1 / (4 * a ^ 2) * (2 * π / a * ((P.ofLp 0 - C.ofLp 0) ^ 2 * (4 * a ^ 2) * boys 2 (a * d) - 2 * a * boys 1 (a * d))) + 1 / (4 * a ^ 2) * (2 * π / a * ((P.ofLp 1 - C.ofLp 1) ^ 2 * (4 * a ^ 2) * boys 2 (a * d) - 2 * a * boys 1 (a * d))) + 1 / (4 * a ^ 2) * (2 * π / a * ((P.ofLp 2 - C.ofLp 2) ^ 2 * (4 * a ^ 2) * boys 2 (a * d) - 2 * a * boys 1 (a * d)))) = N 0 + M 0 / a
    rw [N0, twoRootPi, ← mul_assoc m, c0, show d / (1 / a) = a * d by field_simp, b]
    --> ⊢ 2 * ((d - 1 / (2 * a)) * M 0 + 1 / (2 * a) * (2 * π / a * (3 * boys 1 (a * d) - 2 * a * d * boys 2 (a * d)))) + (3 / (2 * a) - d) * M 0 + … = (d - 1 / (2 * a)) * M 0 + 1 / (2 * a) * (2 * π / a * (3 * boys 1 (a * d) - 2 * a * d * boys 2 (a * d))) + M 0 / a
    generalize boys 1 (a * d) = B; generalize boys 2 (a * d) = B2
    --> B B2 : ℝ
    --> ⊢ 2 * ((d - 1 / (2 * a)) * M 0 + 1 / (2 * a) * (2 * π / a * (3 * B - 2 * a * d * B2))) + (3 / (2 * a) - d) * M 0 + (1 / (4 * a ^ 2) * (2 * π / a * (… * B2 - 2 * a * B)) + 1 / (4 * a ^ 2) * (2 * π / a * (… * B2 - 2 * a * B)) + 1 / (4 * a ^ 2) * (2 * π / a * (… * B2 - 2 * a * B))) = (d - 1 / (2 * a)) * M 0 + 1 / (2 * a) * (2 * π / a * (3 * B - 2 * a * d * B2)) + M 0 / a
    rw [hd, nsq]; simp only [PiLp.sub_apply]; field_simp; ring
  have M3 : M 3 = (d + 3 / (2 * a)) * m := by
    have e (x) : ‖x - C‖ ^ 2 * ga a P x = ∑ k, gto 0 C (Pi.single k 2) x * gto a P 0 x := by
      simp [gto, ga, nsq (x - C), Fin.sum_univ_three, Fin.prod_univ_three]; /-> ⊢ ((x.ofLp 0 - C.ofLp 0) ^ 2 + (x.ofLp 1 - C.ofLp 1) ^ 2 + (x.ofLp 2 - C.ofLp 2) ^ 2) * rexp (-(a * ‖x - P‖ ^ 2)) = (x.ofLp 0 - C.ofLp 0) ^ 2 * rexp (-(a * ‖x - P‖ ^ 2)) + (x.ofLp 1 - C.ofLp 1) ^ 2 * rexp (-(a * ‖x - P‖ ^ 2)) + (x.ofLp 2 - C.ofLp 2) ^ 2 * rexp (-(a * ‖x - P‖ ^ 2)) -/ ring
    simp only [M]; rw [up 2]; simp only [e]
    --> ⊢ ∫ (x : Space), ∑ k, gto 0 C (Pi.single k 2) x * gto a P 0 x = (d + 3 / (2 * a)) * m
    rw [integral_finsetSum _ fun k _ => ((trial_gto ha).tempered_mul (tempered_gto le_rfl)).integrable]
    --> ⊢ ∑ i, ∫ (a_1 : Space), gto 0 C (Pi.single i 2) a_1 * gto a P 0 a_1 = (d + 3 / (2 * a)) * m
    simp only [gto_overlap (show 0 < 0 + a by positivity), Fin.sum_univ_three, Fin.prod_univ_three, qm_overlap, qm_product, hm, hd, nsq]
    simp [qe]
    field_simp; /-> ⊢ a * (P.ofLp 0 - C.ofLp 0) ^ 2 * 2 + 1 + (a * 2 * (P.ofLp 1 - C.ofLp 1) ^ 2 + 1) + (a * 2 * (P.ofLp 2 - C.ofLp 2) ^ 2 + 1) = a * 2 * ((P.ofLp 0 - C.ofLp 0) ^ 2 + (P.ofLp 1 - C.ofLp 1) ^ 2 + (P.ofLp 2 - C.ofLp 2) ^ 2) + 3 -/ ring
  have N2 : N 2 = N 0 / (2 * a) + d * M 2 := by
    have := key 0 0 1; rw [← hd] at this; norm_num at this; field_simp; /-> this : -(2 * a * N 2) + N 0 + 2 * a * d * M 2 = 0  ⊢ N 2 * 2 * a = N 0 + 2 * a * d * M 2 -/ linarith
  have N3 : N 3 = N 1 / a + d * M 3 := by
    have := key 1 0 1; rw [← hd] at this; norm_num at this; field_simp; /-> this : -(2 * a * N 3) + 2 * N 1 + 2 * a * d * M 3 = 0  ⊢ N 3 * a = N 1 + a * d * M 3 -/ linarith
  have M4 : M 4 = N 2 + 2 * M 2 / a := by
    have := key 0 1 0; norm_num at this; field_simp; /-> this : 4 * M 2 - 2 * a * M 4 + 2 * a * N 2 = 0  ⊢ M 4 * a = N 2 * a + 2 * M 2 -/ linarith
  have M5 : M 5 = N 3 + 5 * M 3 / (2 * a) := by
    have := key 1 1 0; norm_num at this; field_simp; /-> this : 5 * M 3 - 2 * a * M 5 + 2 * a * N 3 = 0  ⊢ M 5 * 2 * a = N 3 * 2 * a + 5 * M 3 -/ linarith
  have fin : ∫ x, omega ‖x - C‖ * ga a P x = ∑ n ∈ range 4, om (n + 1) * M (n + 1 + 1) := by
    simp only [M, up _ (ga a P), ← integral_const_mul]
    --> ⊢ … = ∑ x ∈ range 4, ∫ (a_1 : Space), om (x + 1) * (‖a_1 - C‖ ^ (x + 1) * ga a P a_1)
    rw [← integral_finsetSum _ fun n _ => ((hG.tempered_mul (by fun_prop)).const_mul _).integrable]
    --> ⊢ … = ∫ (a_1 : Space), ∑ i ∈ range 4, om (i + 1) * (‖a_1 - C‖ ^ (i + 1) * ga a P a_1)
    congr 1; ext x; simp [omega, sum_range_succ]; /-> x : Space  ⊢ (om 1 * ‖x - C‖ + om 2 * ‖x - C‖ ^ 2 + om 3 * ‖x - C‖ ^ 3 + om 4 * ‖x - C‖ ^ 4) * ga a P x = om 1 * (‖x - C‖ * ga a P x) + om 2 * (‖x - C‖ ^ 2 * ga a P x) + om 3 * (‖x - C‖ ^ 3 * ga a P x) + om 4 * (‖x - C‖ ^ 4 * ga a P x) -/ ring
  rw [fin, ← hm, ← hd]
  --> ⊢ ∑ n ∈ range 4, om (n + 1) * M (n + 1 + 1) = m * let v := 1 / a * 0.5; let d := d; …
  simp only [sum_range_succ, sum_range_zero, Nat.reduceAdd, M5, M4, N3, N2, M3, M2, N1, N0, M0]
  ring

theorem weight_omega : Tempered fun x : Space => omega ‖x‖ := by unfold omega; /-> ⊢ Tempered fun x => om 1 * ‖x‖ + om 2 * ‖x‖ ^ 2 + om 3 * ‖x‖ ^ 3 + om 4 * ‖x‖ ^ 4 -/ fun_prop
theorem om_eq (hg : 0 < g 1) (hh : 0 < h 1) : II (fun x => omega ‖x‖) (ev g) (ev h) = omG g h := by
  obtain ⟨a, ha, e, h1⟩ := II_ev weight_omega.weight hg hh
  --> a : ℝ;  ha : a > 0;  e : 1 / g 1 + 1 / h 1 = 1 / a
  --> h1 : II (fun x => omega ‖x‖) (ev g) (ev h) = gmass (g 0) (g 1) * gmass (h 0) (h 1) * ((∫ (x : Space), omega ‖x - ctr h‖ * ga a (ctr g) x) / √(π / a) ^ 3)
  rw [h1, moments ha, ← e, ← dsq_eq, mul_div_cancel_left₀ _ (by positivity)]; /-> ⊢ (gmass (g 0) (g 1) * gmass (h 0) (h 1) * have v := (1 / g 1 + 1 / h 1) * 0.5; have d := dsq (g 2) (g 3) (g 4) (h 2) (h 3) (h 4); (om 1 * (d + v) + om 3 * (d * (d + 6 * v) + 3 * v * v)) * soft (1 / g 1 + 1 / h 1) d + v * (om 1 + om 3 * (d + 5 * v)) * (twoRootPi / √(1 / g 1 + 1 / h 1) * rexp (-(d / (1 / g 1 + 1 / h 1)))) + om 2 * (d + 3 * v) + om 4 * (d * (d + 10 * v) + 15 * v * v)) = omG g h -/ rfl
end W
end
end

-- Module Heat
section
set_option maxHeartbeats 200000
/-! Radial Laplacians, the heat flow, and three one-particle inequalities. -/
noncomputable section
namespace W
open QM Finset Real Function Filter Topology

variable {a b : ℝ} {C x : Space} {u : Space → ℝ}
theorem pd_radial {F F' : ℝ → ℝ} (h : ∀ s, 0 ≤ s → HasDerivAt F (F' s) s) (k) :
    pd (unit k) (fun x => F (‖x - C‖ ^ 2)) = fun x => F' (‖x - C‖ ^ 2) * (2 * (x k - C k)) := by
  ext x; /-> x : Space  ⊢ pd (unit k) (fun x => F (‖x - C‖ ^ 2)) x = F' (‖x - C‖ ^ 2) * (2 * (x.ofLp k - C.ofLp k)) -/ rw [pd_comp (f := fun x => ‖x - C‖ ^ 2) (h _ (sq_nonneg _)) (by fun_prop), pd_norm_sq]
theorem lap_radial {F F' F'' : ℝ → ℝ} (h : ∀ s, 0 ≤ s → HasDerivAt F (F' s) s) (h' : ∀ s, 0 ≤ s → HasDerivAt F' (F'' s) s) :
    lap (fun x => F (‖x - C‖ ^ 2)) x = 4 * ‖x - C‖ ^ 2 * F'' (‖x - C‖ ^ 2) + 6 * F' (‖x - C‖ ^ 2) := by
  have d : DifferentiableAt ℝ (fun x : Space => F' (‖x - C‖ ^ 2)) x :=
    DifferentiableAt.comp (f := fun x : Space => ‖x - C‖ ^ 2) x (h' _ (sq_nonneg _)).differentiableAt (by fun_prop)
  have e (k : Fin 3) := pd_mul (v := unit k) d (show DifferentiableAt ℝ (fun x : Space => 2 * (x k - C k)) x by fun_prop)
  --> e : ∀ (k : Fin 3), pd (unit k) (fun y => F' (‖y - C‖ ^ 2) * (2 * (y.ofLp k - C.ofLp k))) x = pd (unit k) (fun x => F' (‖x - C‖ ^ 2)) x * (2 * (x.ofLp k - C.ofLp k)) + F' (‖x - C‖ ^ 2) * pd (unit k) (fun x => 2 * (x.ofLp k - C.ofLp k)) x
  have e2 (k : Fin 3) : pd (unit k) (fun x : Space => 2 * (x k - C k)) x = 2 := by
    simp (disch := fun_prop) [pd_const_mul, pd_sub, pd_const, pd_coord]
  simp only [lap, pd_radial h, e, e2, pd_radial h', Fin.sum_univ_three]
  --> ⊢ F'' (‖x - C‖ ^ 2) * (2 * (x.ofLp 0 - C.ofLp 0)) * (2 * (x.ofLp 0 - C.ofLp 0)) + F' (‖x - C‖ ^ 2) * 2 + (F'' (‖x - C‖ ^ 2) * (2 * (x.ofLp 1 - C.ofLp 1)) * (2 * (x.ofLp 1 - C.ofLp 1)) + F' (‖x - C‖ ^ 2) * 2) + (F'' (‖x - C‖ ^ 2) * (2 * (x.ofLp 2 - C.ofLp 2)) * (2 * (x.ofLp 2 - C.ofLp 2)) + F' (‖x - C‖ ^ 2) * 2) = …
  generalize F'' _ = A; generalize F' _ = B
  --> A B : ℝ
  --> ⊢ A * (2 * (x.ofLp 0 - C.ofLp 0)) * (2 * (x.ofLp 0 - C.ofLp 0)) + B * 2 + (A * (2 * (x.ofLp 1 - C.ofLp 1)) * (2 * (x.ofLp 1 - C.ofLp 1)) + B * 2) + (A * (2 * (x.ofLp 2 - C.ofLp 2)) * (2 * (x.ofLp 2 - C.ofLp 2)) + B * 2) = 4 * ‖x - C‖ ^ 2 * A + 6 * B
  simp only [nsq, PiLp.sub_apply]; /-> ⊢ … = 4 * ((x.ofLp 0 - C.ofLp 0) ^ 2 + (x.ofLp 1 - C.ofLp 1) ^ 2 + (x.ofLp 2 - C.ofLp 2) ^ 2) * A + 6 * B -/ ring
theorem d_exp (c a s : ℝ) : HasDerivAt (fun s => c * exp (-a * s)) (c * -a * exp (-a * s)) s :=
  (((hasDerivAt_id s).const_mul (-a)).exp.const_mul c).congr_deriv (by simp only [id]; /-> ⊢ c * (rexp (-a * s) * (-a * 1)) = c * -a * rexp (-a * s) -/ ring)
theorem lap_cga (c : ℝ) : lap (fun x => c * ga a C x) x = (4 * a ^ 2 * ‖x - C‖ ^ 2 - 6 * a) * (c * ga a C x) := by
  unfold ga; rw [lap_radial (fun s _ => d_exp c a s) (fun s _ => d_exp _ a s)]; /-> ⊢ 4 * ‖x - C‖ ^ 2 * (c * -a * -a * rexp (-a * ‖x - C‖ ^ 2)) + 6 * (c * -a * rexp (-a * ‖x - C‖ ^ 2)) = (4 * a ^ 2 * ‖x - C‖ ^ 2 - 6 * a) * (c * rexp (-a * ‖x - C‖ ^ 2)) -/ ring
def del (b : ℝ) (C x : Space) : ℝ := (b / √π) ^ 3 * ga (b ^ 2) C x
theorem lap_del : lap (del b C) x = (4 * (b ^ 2) ^ 2 * ‖x - C‖ ^ 2 - 6 * b ^ 2) * del b C x := lap_cga _
def ddel (b : ℝ) (C x : Space) : ℝ := (3 * b ^ 2 - 2 * b ^ 4 * ‖x - C‖ ^ 2) / √π ^ 3 * ga (b ^ 2) C x
theorem d_del (b C x) : HasDerivAt (fun b => del b C x) (ddel b C x) b := by
  unfold del ddel ga
  --> ⊢ HasDerivAt (fun b => (b / √π) ^ 3 * rexp (-b ^ 2 * ‖x - C‖ ^ 2)) ((3 * b ^ 2 - 2 * b ^ 4 * ‖x - C‖ ^ 2) / √π ^ 3 * rexp (-b ^ 2 * ‖x - C‖ ^ 2)) b
  exact ((((hasDerivAt_id b).div_const _).fun_pow 3).fun_mul (((hasDerivAt_id b).fun_pow 2).fun_neg.mul_const _).exp).congr_deriv
    (by simp only [id]; push_cast; /-> ⊢ 3 * (b / √π) ^ 2 * (1 / √π) * rexp (-b ^ 2 * ‖x - C‖ ^ 2) + (b / √π) ^ 3 * (rexp (-b ^ 2 * ‖x - C‖ ^ 2) * (-(2 * b ^ 1 * 1) * ‖x - C‖ ^ 2)) = … * rexp (-b ^ 2 * ‖x - C‖ ^ 2) -/ ring)
theorem trial_del (hb : 0 < b) : Trial (del b C) := (trial_ga (by positivity)).const_mul _
theorem del_pos (hb : 0 < b) : 0 < del b C x := mul_pos (by positivity) ga_pos
theorem int_del (hb : 0 < b) : ∫ x, del b C x = 1 := by
  simp only [del]
  --> ⊢ ∫ (x : Space), (b / √π) ^ 3 * ga (b ^ 2) C x = 1
  rw [integral_const_mul, int_ga (by positivity), sqrt_div pi_pos.le, sqrt_sq hb.le]; /-> ⊢ (b / √π) ^ 3 * (√π / b) ^ 3 = 1 -/ field_simp
theorem d_int {E : Type} [NormedAddCommGroup E] [NormedSpace ℝ E] [FiniteDimensional ℝ E] [MeasureSpace E] [BorelSpace E]
    [(volume : Measure E).IsAddHaarMeasure] {g : E → ℝ} (hg : Continuous g) (cg : HasCompactSupport g) {F F' : ℝ → E → ℝ}
    (c : ∀ t, Continuous (F t)) (c' : Continuous fun p : ℝ × E => F' p.1 p.2) (d : ∀ t x, HasDerivAt (F · x) (F' t x) t) (t : ℝ) :
    HasDerivAt (fun t => ∫ x, F t x * g x) (∫ x, F' t x * g x) t := by
  obtain ⟨B, hB⟩ := ((isCompact_closedBall t 1).prod cg).exists_bound_of_continuousOn c'.continuousOn
  --> B : ℝ;  hB : ∀ x ∈ Metric.closedBall t 1 ×ˢ tsupport g, ‖F' x.1 x.2‖ ≤ B
  refine (hasDerivAt_integral_of_dominated_loc_of_deriv_le (F := fun t x => F t x * g x) (F' := fun t x => F' t x * g x) (bound := fun x => B * ‖g x‖) (Metric.closedBall_mem_nhds t one_pos)
    (.of_forall fun t => ((c t).mul hg).aestronglyMeasurable) (((c t).mul hg).integrable_of_hasCompactSupport cg.mul_left)
    ((c'.comp (Continuous.prodMk_right t)).mul hg).aestronglyMeasurable (.of_forall fun x s hs => ?_)
    ((hg.integrable_of_hasCompactSupport cg).norm.const_mul B) (.of_forall fun x s _ => (d s x).mul_const _)).2
  --> x : E;  s : ℝ;  hs : s ∈ Metric.closedBall t 1  ⊢ ‖F' s x * g x‖ ≤ B * ‖g x‖
  by_cases h : g x = 0
  --> h : g x = 0
  · simp [h]
  --> h : ¬g x = 0
  rw [norm_mul]; /-> ⊢ ‖F' s x‖ * ‖g x‖ ≤ B * ‖g x‖ -/ exact mul_le_mul_of_nonneg_right (hB (s, x) ⟨hs, subset_tsupport _ h⟩) (norm_nonneg _)

theorem newton (hu : Test u) (C : Space) : ∫ x, lap u x / ‖C - x‖ = -(4 * π) * u C := …  -- left out, as it's proved elsewhere

theorem TT_self (hu : Trial u) : TT u u = (∫ x, gradSq u x) / 2 := by simp [TT, form₁_self (.const 0) hu]
theorem coulomb_dual {e : Space → ℝ} (he : Rapid e) (hu : Trial u) {t : ℝ} (ht : 0 < t) :
    2 * (∫ x, e x * u x) - II (fun x => 1 / ‖x‖) e e / (2 * π * t) ≤ t * TT u u := by
  obtain ⟨F, hF⟩ := hu.exists_approximates
  --> F : ℕ → Space → ℝ;  hF : Approximates F u
  refine le_of_tendsto_of_tendsto' (((hF.value.integral_mul he.weight).const_mul 2).sub_const _)
    ((hF.tendsto_form₁ hF (.const 0)).const_mul t) fun n => ?_
  --> n : ℕ  ⊢ (2 * ∫ (x : Space), e x * F n x) - … ≤ t * form₁ (fun x => 0) (F n) (F n)
  have hz := hF.test n
  --> hz : Test (F n)
  generalize F n = z at hz
  --> z : Space → ℝ;  hz : Test z
  --> ⊢ (2 * ∫ (x : Space), e x * z x) - II (fun x => 1 / ‖x‖) e e / (2 * π * t) ≤ t * form₁ (fun x => 0) z z
  have k (f : Space → ℝ) : ∫ x, ∫ y, f x * (-(t / 2) * lap z y) / ‖x - y‖ = 2 * π * t * ∫ x, f x * z x := by
    rw [← integral_const_mul]; congr 1; ext x
    --> x : Space  ⊢ ∫ (y : Space), f x * (-(t / 2) * lap z y) / ‖x - y‖ = 2 * π * t * (f x * z x)
    simp only [mul_div_assoc, integral_const_mul, newton hz]; /-> ⊢ f x * (-(t / 2) * (-(4 * π) * z x)) = 2 * π * t * (f x * z x) -/ ring
  have h := coulomb_tangent_le he (hz.lap.const_mul (-(t / 2))).rapid
  --> h : (2 * ∫ (x : Space) (y : Space), e x * (-(t / 2) * lap z y) / ‖x - y‖) - ∫ (x : Space) (y : Space), -(t / 2) * lap z x * (-(t / 2) * lap z y) / ‖x - y‖ ≤ ∫ (x : Space) (y : Space), e x * e y / ‖x - y‖
  have p : ∫ x, lap z x * z x = -∫ x, gradSq z x := by
    simp only [lap, gradSq, sum_mul, sq]
    --> ⊢ ∫ (x : Space), ∑ i, pd (unit i) (pd (unit i) z) x * z x = -∫ (x : Space), ∑ x_1, pd (unit x_1) z x * pd (unit x_1) z x
    rw [integral_finsetSum _ fun k _ => hz.integrable_mul ((hz.pd _).pd _).smooth.continuous,
      integral_finsetSum _ fun k _ => (hz.pd _).integrable_mul (hz.pd _).smooth.continuous]
    --> ⊢ ∑ i, ∫ (a : Space), pd (unit i) (pd (unit i) z) a * z a = -∑ i, ∫ (a : Space), pd (unit i) z a * pd (unit i) z a
    simp only [by_parts (hz.pd _).trial.tempered hz.trial, sum_neg_distrib, neg_neg]
  rw [k, k] at h
  --> h : 2 * (2 * π * t * ∫ (x : Space), e x * z x) - 2 * π * t * ∫ (x : Space), -(t / 2) * lap z x * z x ≤ …
  simp only [mul_assoc (-(t / 2)), integral_const_mul, p] at h
  --> h : … - 2 * π * t * (-(t / 2) * -∫ (x : Space), gradSq z x) ≤ …
  rw [← TT, TT_self hz.trial, sub_le_comm, le_div_iff₀ (by positivity)]
  --> ⊢ ((2 * ∫ (x : Space), e x * z x) - t * ((∫ (x : Space), gradSq z x) / 2)) * (2 * π * t) ≤ II (fun x => 1 / ‖x‖) e e
  simp only [II, mul_one_div]; /-> ⊢ … ≤ ∫ (x : Space) (y : Space), e x * e y / ‖x - y‖ -/ linarith

theorem poincare (ha : 0 < a) (C) (hu : Trial u) : 2 * a * (∫ x, ga a C x * u x ^ 2) ≤
    (∫ x, ga a C x * gradSq u x) + 2 * a * √(a / π) ^ 3 * (∫ x, ga a C x * u x) ^ 2 := by
  have h := gaussian_poincare ha C 1 hu
  --> h : (2 * a * ↑1 * ∫ (x : Space), rexp (-a * ‖x - C‖ ^ 2) * u x ^ 2) - ∑ m ∈ shellsBelow 1, 2 * a * (↑1 - ↑(m 0) - ↑(m 1) - ↑(m 2)) * (∫ (x : Space), oscillatorState (fun x => a) C m x * rexp (-(a / 2) * ‖x - C‖ ^ 2) * u x) ^ 2 ≤ ∫ (x : Space), rexp (-a * ‖x - C‖ ^ 2) * gradSq u x
  have e (x) : oscillatorState (fun _ => a) C ![0, 0, 0] x * exp (-(a / 2) * ‖x - C‖ ^ 2) = √√(a / π) ^ 3 * ga a C x := by
    have : exp (-a * ‖x - C‖ ^ 2) = (∏ k, exp (-(a / 2) * (x k - C k) ^ 2)) * exp (-(a / 2) * ‖x - C‖ ^ 2) := by
      simp only [Fin.prod_univ_three, ← exp_add, nsq, PiLp.sub_apply]; congr 1; /-> ⊢ -a * ((x.ofLp 0 - C.ofLp 0) ^ 2 + (x.ofLp 1 - C.ofLp 1) ^ 2 + (x.ofLp 2 - C.ofLp 2) ^ 2) = -(a / 2) * (x.ofLp 0 - C.ofLp 0) ^ 2 + -(a / 2) * (x.ofLp 1 - C.ofLp 1) ^ 2 + -(a / 2) * (x.ofLp 2 - C.ofLp 2) ^ 2 + -(a / 2) * ((x.ofLp 0 - C.ofLp 0) ^ 2 + (x.ofLp 1 - C.ofLp 1) ^ 2 + (x.ofLp 2 - C.ofLp 2) ^ 2) -/ ring
    rw [ga, this]
    --> ⊢ … = √√(a / π) ^ 3 * ((∏ k, rexp (-(a / 2) * (x.ofLp k - C.ofLp k) ^ 2)) * rexp (-(a / 2) * ‖x - C‖ ^ 2))
    simp [oscillatorState, oscillatorMode, Fin.prod_univ_three]; /-> ⊢ √√(a / π) * rexp (-(a / 2 * (x.ofLp 0 - C.ofLp 0) ^ 2)) * (√√(a / π) * rexp (-(a / 2 * (x.ofLp 1 - C.ofLp 1) ^ 2))) * (√√(a / π) * rexp (-(a / 2 * (x.ofLp 2 - C.ofLp 2) ^ 2))) * rexp (-(a / 2 * ‖x - C‖ ^ 2)) = √√(a / π) ^ 3 * (rexp (-(a / 2 * (x.ofLp 0 - C.ofLp 0) ^ 2)) * rexp (-(a / 2 * (x.ofLp 1 - C.ofLp 1) ^ 2)) * rexp (-(a / 2 * (x.ofLp 2 - C.ofLp 2) ^ 2)) * rexp (-(a / 2 * ‖x - C‖ ^ 2))) -/ ring
  --> e : ∀ (x : Space), oscillatorState (fun x => a) C ![0, 0, 0] x * rexp (-(a / 2) * ‖x - C‖ ^ 2) = √√(a / π) ^ 3 * ga a C x
  simp only [sum_shellsBelow, sum_range_one, Nat.sub_zero, e] at h
  --> h : … - 2 * a * (↑1 - ↑(![0, 0, 0] 0) - ↑(![0, 0, 0] 1) - ↑(![0, 0, 0] 2)) * (∫ (x : Space), √√(a / π) ^ 3 * ga a C x * u x) ^ 2 ≤ …
  simp only [mul_assoc (√√(a / π) ^ 3), integral_const_mul, mul_pow] at h
  --> h : … - … * ((√√(a / π) ^ 3) ^ 2 * (∫ (a_1 : Space), ga a C a_1 * u a_1) ^ 2) ≤ …
  rw [pow_right_comm, sq_sqrt (sqrt_nonneg _)] at h
  --> h : … - … * (√(a / π) ^ 3 * …) ≤ …
  simp only [ga] at h ⊢
  --> h : … - … * (√(a / π) ^ 3 * (∫ (a_1 : Space), rexp (-a * ‖a_1 - C‖ ^ 2) * u a_1) ^ 2) ≤ …
  --> ⊢ 2 * a * ∫ (x : Space), rexp (-a * ‖x - C‖ ^ 2) * u x ^ 2 ≤ (∫ (x : Space), rexp (-a * ‖x - C‖ ^ 2) * gradSq u x) + 2 * a * √(a / π) ^ 3 * (∫ (x : Space), rexp (-a * ‖x - C‖ ^ 2) * u x) ^ 2
  simp only [Matrix.cons_val, Nat.cast_one, Nat.cast_zero] at h
  --> h : (2 * a * 1 * …) - 2 * a * (1 - 0 - 0 - 0) * … ≤ …
  linarith

theorem hardy_ga (ha : 0 ≤ a) (t : ℝ) (C) (hu : Trial u) :
    ∫ x, ga a C x * (t * (1 - t) * (1 / ‖x - C‖ ^ 2) - 2 * a * t) * u x ^ 2 ≤ ∫ x, ga a C x * gradSq u x := by
  have tg := tempered_ga (C := C) ha
  --> tg : Tempered (ga a C)
  have w (c d : ℝ) : Weight fun x => ga a C x * (c * (1 / ‖x - C‖ ^ 2) - d) :=
    (((Hardy.weight C).2.const_mul c).sub (.const d)).slow_mul tg.slow
  obtain ⟨F, hF⟩ := hu.exists_approximates
  --> F : ℕ → Space → ℝ;  hF : Approximates F u
  refine le_of_tendsto_of_tendsto' (hF.value.sq.integral_mul (w _ _)) (hF.gradSq.integral_mul tg.weight) fun n => ?_
  --> n : ℕ  ⊢ ∫ (x : Space), … * F n x ^ 2 ≤ ∫ (x : Space), ga a C x * gradSq (F n) x
  have d (r : ℝ) (hr : 0 < r) : HasDerivAt (fun r => t * exp (-a * r ^ 2) / r) (exp (-a * r ^ 2) * (-t * (1 / r ^ 2) - 2 * a * t)) r :=
    (((((hasDerivAt_id r).fun_pow 2).const_mul (-a)).exp.const_mul t).fun_div (hasDerivAt_id r) hr.ne').congr_deriv
      (by simp only [id]; push_cast; field_simp; /-> r : ℝ;  hr : 0 < r  ⊢ t * (-(a * r ^ 2 * 2) - 1) = t * (-1 - a * r ^ 2 * 2) -/ ring)
  refine barta_radial (hF.test n) C Set.countable_empty (fun r hr => (d r hr).continuousAt.continuousWithinAt)
    (fun r hr _ => d r hr) (by convert w t 0 using 2; unfold ga; ring) (w _ _) tg.weight (w _ _)
    fun x r hr h => ⟨ga_pos.le, fun z => absurd z ga_pos.ne', le_of_eq ?_⟩
  --> x : Space;  r : ℝ;  hr : r > 0;  h : ‖x - C‖ = r
  --> ⊢ … = rexp (-a * r ^ 2) * (-t * (1 / r ^ 2) - 2 * a * t) + 2 * (t * rexp (-a * r ^ 2) / r) / r - (t * rexp (-a * r ^ 2) / r) ^ 2 / ga a C x
  simp only [ga, h]; field_simp; /-> ⊢ t * (1 - t - a * r ^ 2 * 2) = t * (-1 - a * r ^ 2 * 2 + 2 - t) -/ ring
end W
end
end

-- Module Rest
section
set_option maxHeartbeats 150000
/-! Removing an electron cannot lower the energy below the ground-state energy. -/
noncomputable section
namespace W
open QM Finset Real Function Filter Topology

abbrev SS := molecule 14 7 nuclei
theorem reg : Regular SS := regular_molecule _ _ _
def vv (y : Space) : ℝ := -(nuclei.map fun n => n.1 / ‖y - n.2‖).sum
@[fun_prop] theorem w2_vv : Weight₂ vv := by unfold vv; /-> ⊢ Weight₂ fun y => -(List.map (fun n => n.1 / ‖y - n.2‖) nuclei).sum -/ fun_prop
@[fun_prop] theorem w_vv : Weight vv := w2_vv.weight
theorem vv_nonpos (y) : vv y ≤ 0 := by
  simp only [vv, nuclei, List.map, List.sum_cons, List.sum_nil, neg_nonpos]; /-> ⊢ 0 ≤ 6 / ‖y - !₂[0.745, 0.745, 0.745]‖ + (3 / ‖y - !₂[-1.575, -1.575, -1.575]‖ + (1 / ‖y - !₂[2.027, -0.324, 2.027]‖ + (1 / ‖y - !₂[-3.475, -3.475, -3.475]‖ + (1 / ‖y - !₂[-0.324, 2.027, 2.027]‖ + (1 / ‖y - !₂[2.027, 2.027, -0.324]‖ + 0))))) -/ positivity
variable {N n : ℕ}
theorem pot_eq (up : ℕ) (x : Config N) : (molecule N up nuclei).potential x =
    nuclearRepulsion nuclei + ∑ i, vv (x i) + (∑ i, ∑ j, 1 / ‖x i - x j‖) / 2 := by
  have e (i j) : 1 / ‖x i - x j‖ = (if j < i then 1 / ‖x i - x j‖ else 0) + (if i < j then 1 / ‖x j - x i‖ else 0) := by
    rcases lt_trichotomy i j with h | h | h
    --> h : i < j
    · simp [h, h.not_gt, norm_sub_rev]
    --> h : i = j
    · simp [h]
    --> h : j < i
    · simp [h, h.not_gt]
  rw [sum_congr rfl fun i _ => sum_congr rfl fun j _ => e i j]
  --> ⊢ (molecule N up nuclei).potential x = … + (∑ i, ∑ j, ((if j < i then 1 / ‖x i - x j‖ else 0) + if i < j then 1 / ‖x j - x i‖ else 0)) / 2
  simp only [sum_add_distrib]
  --> ⊢ (molecule N up nuclei).potential x = … + ((∑ x_1, ∑ x_2, if x_2 < x_1 then 1 / ‖x x_1 - x x_2‖ else 0) + ∑ x_1, ∑ x_2, if x_1 < x_2 then 1 / ‖x x_2 - x x_1‖ else 0) / 2
  rw [sum_comm (f := fun i j => if i < j then _ else _)]
  --> ⊢ (molecule N up nuclei).potential x = … + (… + ∑ y, ∑ x_1, if x_1 < y then 1 / ‖x y - x x_1‖ else 0) / 2
  simp only [← sum_filter, filter_gt_eq_Iio, molecule, coulomb, vv, sum_sub_distrib, sum_neg_distrib]; /-> ⊢ ∑ x_1, ∑ j < x_1, 1 / ‖x x_1 - x j‖ - ∑ x_1, (List.map (fun n => n.1 / ‖x x_1 - n.2‖) nuclei).sum + nuclearRepulsion nuclei = nuclearRepulsion nuclei + -∑ x_1, (List.map (fun n => n.1 / ‖x x_1 - n.2‖) nuclei).sum + (∑ x_1, ∑ j < x_1, 1 / ‖x x_1 - x j‖ + ∑ x_1, ∑ j < x_1, 1 / ‖x x_1 - x j‖) / 2 -/ ring
abbrev S13 := molecule 13 0 nuclei
def rm (i : Fin 14) (x : Config 14) : Config 13 := fun a => x (i.succAbove a)
@[simp] theorem rm_ins (i y z) : rm i (i.insertNth y z) = z := by ext1 a; /-> a : Fin 13  ⊢ rm i (i.insertNth y z) a = z a -/ simp [rm]
/-- The whole potential that electron `i` feels. -/
def VV (i : Fin 14) (x : Config 14) : ℝ := vv (x i) + ∑ j, 1 / ‖x i - x j‖
@[fun_prop] theorem w2_VV (i) : Weight₂ (VV i) :=
  (w2_vv.comp (.apply i)).add (by fun_prop)
@[fun_prop] theorem w_VV (i) : Weight (VV i) := (w2_VV i).weight
theorem pot_split (i x) : SS.potential x = S13.potential (rm i x) + VV i x := by
  simp only [pot_eq, VV, Fin.sum_univ_succAbove (n := 13) _ i, rm, sub_self, norm_zero, div_zero, sum_add_distrib,
    norm_sub_rev _ (x i)]; /-> ⊢ nuclearRepulsion nuclei + (vv (x i) + ∑ i_1, vv (x (i.succAbove i_1))) + (0 + ∑ i_1, 1 / ‖x i - x (i.succAbove i_1)‖ + (∑ x_1, 1 / ‖x i - x (i.succAbove x_1)‖ + ∑ x_1, ∑ i_1, 1 / ‖x (i.succAbove x_1) - x (i.succAbove i_1)‖)) / 2 = nuclearRepulsion nuclei + ∑ i_1, vv (x (i.succAbove i_1)) + (∑ x_1, ∑ i_1, 1 / ‖x (i.succAbove x_1) - x (i.succAbove i_1)‖) / 2 + (vv (x i) + (0 + ∑ i_1, 1 / ‖x i - x (i.succAbove i_1)‖)) -/ ring
def ten (i : Fin 14) (p : Space → ℝ) (Φ : Config 13 → ℝ) (x : Config 14) : ℝ := p (x i) * Φ (rm i x)
variable {p : Space → ℝ} {Φ : Config 13 → ℝ} {i : Fin 14}
theorem trial_ten (hp : Trial p) (hΦ : Trial Φ) : Trial (ten i p Φ) := by
  refine (hp.tensor hΦ).comp (A := fun x : Config 14 => (x i, rm i x))
    ⟨.prodMk (.apply i) (.pi fun a => .apply _), 1, fun x => ?_⟩
  --> x : Config 14  ⊢ ‖x‖ ≤ 1 * (1 + ‖(x i, rm i x)‖)
  suffices ‖x‖ ≤ ‖(x i, rm i x)‖ by linarith
  refine (pi_norm_le_iff_of_nonneg (norm_nonneg _)).2 fun j => ?_
  --> j : Fin 14  ⊢ ‖x j‖ ≤ ‖(x i, rm i x)‖
  rcases i.eq_self_or_eq_succAbove j with rfl | ⟨a, rfl⟩
  --> ⊢ ‖x j‖ ≤ ‖(x j, rm j x)‖
  · exact le_max_left _ _
  --> a : Fin 13  ⊢ ‖x (i.succAbove a)‖ ≤ ‖(x i, rm i x)‖
  · exact (norm_le_pi_norm (rm i x) a).trans (le_max_right _ _)
theorem pd_ten (hp : Differentiable ℝ p) (hΦ : Differentiable ℝ Φ) (k) :
    pd (unitOf i k) (ten i p Φ) = ten i (pd (unit k) p) Φ ∧
    ∀ a, pd (unitOf (i.succAbove a) k) (ten i p Φ) = ten i p (pd (unitOf a k) Φ) := by
  let L : Config 14 →L[ℝ] Config 13 := .pi fun a => .proj (i.succAbove a)
  have h (v x) : pd v (ten i p Φ) x = p (x i) * pd (rm i v) Φ (rm i x) + Φ (rm i x) * pd (v i) p (x i) :=
    pd_of_hasFDerivAt (((hp _).hasFDerivAt.comp x (hasFDerivAt_apply i x)).mul ((hΦ _).hasFDerivAt.comp x L.hasFDerivAt))
  refine ⟨funext fun x => ?_, fun a => funext fun x => ?_⟩
  --> x : Config 14  ⊢ pd (unitOf i k) (ten i p Φ) x = ten i (pd (unit k) p) Φ x
  · have : rm i (unitOf i k) = 0 := by ext1 a; /-> a : Fin 13  ⊢ rm i (unitOf i k) a = 0 a -/ simp [rm, unitOf]
    rw [h, this]; /-> ⊢ p (x i) * pd 0 Φ (rm i x) + Φ (rm i x) * pd (unitOf i k i) p (x i) = ten i (pd (unit k) p) Φ x -/ simp [pd, ten, unitOf, mul_comm]
  --> a : Fin 13;  x : Config (13 + 1)
  --> ⊢ pd (unitOf (i.succAbove a) k) (ten i p Φ) x = ten i p (pd (unitOf a k) Φ) x
  · have : rm i (unitOf (i.succAbove a) k) = unitOf a k := by ext1 b; /-> b : Fin 13  ⊢ rm i (unitOf (i.succAbove a) k) b = unitOf a k b -/ simp [rm, unitOf, Pi.single_apply]
    rw [h, this]; /-> ⊢ p (x i) * pd (unitOf a k) Φ (rm i x) + Φ (rm i x) * pd (unitOf (i.succAbove a) k i) p (x i) = ten i p (pd (unitOf a k) Φ) x -/ simp [pd, ten, unitOf]
theorem int_ten (i p Φ) : ∫ x, ten i p Φ x = (∫ y, p y) * ∫ z, Φ z := by
  rw [← integral_prod_mul]
  --> ⊢ ∫ (x : Config 14), ten i p Φ x = ∫ (z : Space × Config 13), p z.1 * Φ z.2 ∂volume.prod volume
  exact (volume_preserving_piFinSuccAbove (fun _ => Space) i).integral_comp' (fun w => p w.1 * Φ w.2)
theorem integrable_ten (hp : Integrable p) (hΦ : Integrable Φ) : Integrable (ten i p Φ) :=
  (volume_preserving_piFinSuccAbove (fun _ => Space) i).integrable_comp_of_integrable (hp.mul_prod hΦ)
def E0 := SS.groundEnergy
/-- The density of `H - E₀`. -/
def den (S : Particles N) (φ ψ : Config N → ℝ) (x : Config N) : ℝ :=
  (∑ i, ∑ k, pd (unitOf i k) φ x * pd (unitOf i k) ψ x) / 2 + (S.potential x - E0) * (φ x * ψ x)
theorem integrable_den {up} {φ ψ : Config N → ℝ} (hφ : Trial φ) (hψ : Trial ψ) :
    Integrable (den (molecule N up nuclei) φ ψ) := by
  unfold den; /-> ⊢ Integrable (fun x => (∑ i, ∑ k, pd (unitOf i k) φ x * pd (unitOf i k) ψ x) / 2 + ((molecule N up nuclei).potential x - E0) * (φ x * ψ x)) volume -/ fun_prop
theorem int_den {φ ψ : Config 14 → ℝ} (hφ : Trial φ) (hψ : Trial ψ) :
    ∫ x, den SS φ ψ x = form SS φ ψ - E0 * ∫ x, φ x * ψ x := by
  rw [eq_sub_iff_add_eq, ← integral_const_mul, ← integral_add (integrable_den hφ hψ) (by fun_prop), form]
  --> ⊢ ∫ (a : Config 14), den (molecule 14 7 nuclei) φ ψ a + E0 * (φ a * ψ a) = ∫ (x : Config 14), ∑ i, ∑ k, pd (unitOf i k) φ x * pd (unitOf i k) ψ x / (2 * SS.mass i) + SS.potential x * (φ x * ψ x)
  congr 1; ext x; simp only [den, sum_div, show ∀ i, SS.mass i = 1 from fun _ => rfl, mul_one]; /-> x : Config 14  ⊢ ∑ x_1, ∑ i, pd (unitOf x_1 i) φ x * pd (unitOf x_1 i) ψ x / 2 + ((molecule 14 7 nuclei).potential x - E0) * (φ x * ψ x) + E0 * (φ x * ψ x) = ∑ x_1, ∑ x_2, pd (unitOf x_1 x_2) φ x * pd (unitOf x_1 x_2) ψ x / 2 + SS.potential x * (φ x * ψ x) -/ ring
theorem den_nonneg {φ} (hφ : Trial φ) (hP : Pauli 7 φ) : 0 ≤ ∫ x, den SS φ φ x := by
  rw [int_den hφ hφ]
  --> ⊢ 0 ≤ form SS φ φ - E0 * ∫ (x : Config 14), φ x * φ x
  simpa [← sq, form_self, E0] using reg.atLeast.admits reg.weight ((smoothable_pauli 7).admits hφ hP)

theorem far_nonneg {χ : Config 14 → ℝ} (hχ : Trial χ) (R : ℝ)
    (supp : ∀ x, χ x ≠ 0 → R + 1 ≤ ‖x i‖ ∧ ∀ j ≠ i, ‖x j‖ ≤ R)
    (anti : ∀ a b : Fin 14, a ≠ b → a ≠ i → b ≠ i → (a.val < 7 ↔ b.val < 7) → ∀ x, χ (x ∘ Equiv.swap a b) = -χ x) :
    0 ≤ ∫ x, den SS χ χ x := by
  let e (j : Fin 14) : ℝ := if j = i then 1 else if (j.val < 7 ↔ i.val < 7) then -1 else 0
  let c (j : Fin 14) (x : Config 14) := e j * χ (x ∘ Equiv.swap i j)
  have tc (j) : Trial (c j) := (hχ.comp (.perm _)).const_mul _
  have P : Pauli 7 fun x => ∑ j, c j x := by
    intro a b ab s x
    --> a b : Fin 14;  ab : a ≠ b;  s : ↑a < 7 ↔ ↑b < 7;  x : Fin 14 → Space
    --> ⊢ (fun x => ∑ j, c j x) (x ∘ ⇑(Equiv.swap a b)) = -(fun x => ∑ j, c j x) x
    dsimp only
    --> ⊢ ∑ j, c j (x ∘ ⇑(Equiv.swap a b)) = -∑ j, c j x
    rw [← sum_neg_distrib, ← Equiv.sum_comp (Equiv.swap a b) fun j => -c j x]
    --> ⊢ ∑ j, c j (x ∘ ⇑(Equiv.swap a b)) = ∑ i, -c ((Equiv.swap a b) i) x
    refine sum_congr rfl fun j _ => ?_
    --> j : Fin 14;  x✝ : j ∈ univ  ⊢ c j (x ∘ ⇑(Equiv.swap a b)) = -c ((Equiv.swap a b) j) x
    wlog hb : b ≠ i generalizing a b
    --> this : ∀ (a b : Fin 14), a ≠ b → (↑a < 7 ↔ ↑b < 7) → b ≠ i → c j (x ∘ ⇑(Equiv.swap a b)) = -c ((Equiv.swap a b) j) x
    --> hb : ¬b ≠ i
    · rw [Equiv.swap_comm a b]; /-> ⊢ c j (x ∘ ⇑(Equiv.swap b a)) = -c ((Equiv.swap b a) j) x -/ exact this b a ab.symm s.symm (by grind)
    --> hb : b ≠ i
    simp only [c]
    --> ⊢ e j * χ ((x ∘ ⇑(Equiv.swap a b)) ∘ ⇑(Equiv.swap i j)) = -(e ((Equiv.swap a b) j) * χ (x ∘ ⇑(Equiv.swap i ((Equiv.swap a b) j))))
    have cg (f g : Fin 14 → Fin 14) (h : ∀ k, f k = g k) : χ (x ∘ f) = χ (x ∘ g) := by rw [funext h]
    by_cases ha : a = i
    --> ha : a = i
    · subst ha
      --> supp : ∀ (x : Config 14), χ x ≠ 0 → R + 1 ≤ ‖x a‖ ∧ ∀ (j : Fin 14), j ≠ a → ‖x j‖ ≤ R
      --> anti : ∀ (a_1 b : Fin 14), a_1 ≠ b → a_1 ≠ a → b ≠ a → (↑a_1 < 7 ↔ ↑b < 7) → ∀ (x : Fin 14 → Space), χ (x ∘ ⇑(Equiv.swap a_1 b)) = -χ x
      --> hb : b ≠ a
      --> ⊢ e j * χ ((x ∘ ⇑(Equiv.swap a b)) ∘ ⇑(Equiv.swap a j)) = -(e ((Equiv.swap a b) j) * χ (x ∘ ⇑(Equiv.swap a ((Equiv.swap a b) j))))
      by_cases h1 : j = a
      --> h1 : j = a
      · subst h1; /-> ab : j ≠ b;  s : ↑j < 7 ↔ ↑b < 7;  supp : ∀ (x : Config 14), χ x ≠ 0 → R + 1 ≤ ‖x j‖ ∧ ∀ (j_1 : Fin 14), j_1 ≠ j → ‖x j_1‖ ≤ R;  anti : ∀ (a b : Fin 14), a ≠ b → a ≠ j → b ≠ j → (↑a < 7 ↔ ↑b < 7) → ∀ (x : Fin 14 → Space), χ (x ∘ ⇑(Equiv.swap a b)) = -χ x;  hb : b ≠ j  ⊢ e j * χ ((x ∘ ⇑(Equiv.swap j b)) ∘ ⇑(Equiv.swap j j)) = -(e ((Equiv.swap j b) j) * χ (x ∘ ⇑(Equiv.swap j ((Equiv.swap j b) j)))) -/ simp [e, hb, s]
      --> h1 : ¬j = a
      by_cases h2 : j = b
      --> h2 : j = b
      · subst h2; /-> ab : a ≠ j;  s : ↑a < 7 ↔ ↑j < 7;  hb : j ≠ a  ⊢ e j * χ ((x ∘ ⇑(Equiv.swap a j)) ∘ ⇑(Equiv.swap a j)) = -(e ((Equiv.swap a j) j) * χ (x ∘ ⇑(Equiv.swap a ((Equiv.swap a j) j)))) -/ simp [e, hb, s, comp_def]
      --> h2 : ¬j = b
      rw [Equiv.swap_apply_of_ne_of_ne h1 h2]
      --> ⊢ e j * χ ((x ∘ ⇑(Equiv.swap a b)) ∘ ⇑(Equiv.swap a j)) = -(e j * χ (x ∘ ⇑(Equiv.swap a j)))
      by_cases h3 : (j.val < 7 ↔ a.val < 7)
      --> h3 : ↑j < 7 ↔ ↑a < 7
      · rw [← mul_neg, ← anti j b h2 h1 hb (h3.trans s)]
        --> ⊢ e j * χ ((x ∘ ⇑(Equiv.swap a b)) ∘ ⇑(Equiv.swap a j)) = e j * χ ((x ∘ ⇑(Equiv.swap a j)) ∘ ⇑(Equiv.swap j b))
        congr 1
        --> ⊢ χ ((x ∘ ⇑(Equiv.swap a b)) ∘ ⇑(Equiv.swap a j)) = χ ((x ∘ ⇑(Equiv.swap a j)) ∘ ⇑(Equiv.swap j b))
        exact cg (Equiv.swap a b ∘ Equiv.swap a j) (Equiv.swap a j ∘ Equiv.swap j b) fun k => by
          --> k : Fin 14  ⊢ (⇑(Equiv.swap a b) ∘ ⇑(Equiv.swap a j)) k = (⇑(Equiv.swap a j) ∘ ⇑(Equiv.swap j b)) k
          clear * - h1 h2 hb; simp only [comp, Equiv.swap_apply_def]; /-> ⊢ (if (if k = a then j else if k = j then a else k) = a then b else if (if k = a then j else if k = j then a else k) = b then a else if k = a then j else if k = j then a else k) = if (if k = j then b else if k = b then j else k) = a then j else if (if k = j then b else if k = b then j else k) = j then a else if k = j then b else if k = b then j else k -/ grind
      --> h3 : ¬(↑j < 7 ↔ ↑a < 7)
      · simp [e, h1, h3]
    --> ha : ¬a = i
    · have : e (Equiv.swap a b j) = e j := by
        simp only [e, Equiv.swap_apply_def]; clear * - ha hb s; /-> ⊢ (if (if j = a then b else if j = b then a else j) = i then 1 else if ↑(if j = a then b else if j = b then a else j) < 7 ↔ ↑i < 7 then -1 else 0) = if j = i then 1 else if ↑j < 7 ↔ ↑i < 7 then -1 else 0 -/ grind
      rw [this, ← mul_neg, ← anti a b ab ha hb s]
      --> ⊢ … = e j * χ (… ∘ ⇑(Equiv.swap a b))
      congr 1
      --> ⊢ χ ((x ∘ ⇑(Equiv.swap a b)) ∘ ⇑(Equiv.swap i j)) = χ ((x ∘ ⇑(Equiv.swap i ((Equiv.swap a b) j))) ∘ ⇑(Equiv.swap a b))
      exact cg (Equiv.swap a b ∘ Equiv.swap i j) (Equiv.swap i (Equiv.swap a b j) ∘ Equiv.swap a b) fun k => by
        --> k : Fin 14
        --> ⊢ (⇑(Equiv.swap a b) ∘ ⇑(Equiv.swap i j)) k = (⇑(Equiv.swap i ((Equiv.swap a b) j)) ∘ ⇑(Equiv.swap a b)) k
        clear * - ha hb; simp only [comp, Equiv.swap_apply_def]; grind
  let A (j : Fin 14) : Set (Config 14) := {x | R + 1 ≤ ‖x j‖ ∧ ∀ l ≠ j, ‖x l‖ ≤ R}
  have cl (j) : IsClosed (A j) := by
    simp only [A, Set.setOf_and, Set.setOf_forall]
    --> ⊢ IsClosed ({a | R + 1 ≤ ‖a j‖} ∩ ⋂ i, ⋂ (_ : i ≠ j), {x | ‖x i‖ ≤ R})
    exact (isClosed_le continuous_const (by fun_prop)).inter (isClosed_iInter fun l => isClosed_iInter fun _ => isClosed_le (by fun_prop) continuous_const)
  have z (j x) (h : x ∉ A j) : c j =ᶠ[𝓝 x] 0 := by
    filter_upwards [(cl j).compl_mem_nhds h] with y hy
    --> y : Config 14;  hy : y ∈ (A j)ᶜ  ⊢ c j y = 0 y
    by_contra hn
    --> hn : ¬c j y = 0 y  ⊢ False
    obtain ⟨h1, h2⟩ := supp _ (right_ne_zero_of_mul hn)
    --> h1 : R + 1 ≤ ‖(y ∘ ⇑(Equiv.swap i j)) i‖
    --> h2 : ∀ (j_1 : Fin 14), j_1 ≠ i → ‖(y ∘ ⇑(Equiv.swap i j)) j_1‖ ≤ R
    refine hy ⟨by simpa using h1, fun l hl => by simpa using h2 (Equiv.swap i j l) (by simpa [Equiv.swap_apply_eq_iff])⟩
  have dc {f g x} (h : f =ᶠ[𝓝 x] g) : den SS f f x = den SS g g x := by simp only [den, pd, h.fderiv_eq, h.eq_of_nhds]
  have d0 (x) : den SS 0 0 x = 0 := by simp [den, pd]
  have split (x) : den SS (fun x => ∑ j, c j x) (fun x => ∑ j, c j x) x = ∑ j, den SS (c j) (c j) x := by
    obtain ⟨j, hj⟩ : ∃ j, ∀ l ≠ j, x ∉ A l := by
      by_cases h : ∃ j, x ∈ A j
      --> h : ∃ j, x ∈ A j
      · obtain ⟨j, hj⟩ := h; /-> j : Fin 14;  hj : x ∈ A j -/ exact ⟨j, fun l hl h => by linarith [h.1, hj.2 l hl]⟩
      --> h : ¬∃ j, x ∈ A j
      · exact ⟨0, fun l _ h' => h ⟨l, h'⟩⟩
    rw [Fintype.sum_eq_single j fun l hl => (dc (z l x (hj l hl))).trans (d0 x)]
    --> ⊢ den SS (fun x => ∑ j, c j x) (fun x => ∑ j, c j x) x = den SS (c j) (c j) x
    apply dc
    --> ⊢ (fun x => ∑ j, c j x) =ᶠ[𝓝 x] c j
    filter_upwards [eventually_all.2 fun l => eventually_imp_distrib_left.2 fun hl : l ≠ j => z l x (hj l hl)] with y hy
    --> y : Config 14;  hy : ∀ (i : Fin 14), i ≠ j → c i y = 0 y  ⊢ ∑ j, c j y = c j y
    exact Fintype.sum_eq_single j hy
  have each (j) : ∫ x, den SS (c j) (c j) x = e j ^ 2 * ∫ x, den SS χ χ x := by
    rw [← integral_relabel (Equiv.swap i j) (den SS χ χ), ← integral_const_mul]
    --> ⊢ ∫ (x : Config 14), den SS (c j) (c j) x = ∫ (a : Config 14), e j ^ 2 * den SS χ χ (a ∘ ⇑(Equiv.swap i j))
    congr 1; ext x
    --> x : Config 14  ⊢ den SS (c j) (c j) x = e j ^ 2 * den SS χ χ (x ∘ ⇑(Equiv.swap i j))
    simp only [c]
    --> ⊢ den SS (fun x => e j * χ (x ∘ ⇑(Equiv.swap i j))) (fun x => e j * χ (x ∘ ⇑(Equiv.swap i j))) x = …
    generalize Equiv.swap i j = σ
    --> σ : Equiv.Perm (Fin 14)
    --> ⊢ den SS (fun x => e j * χ (x ∘ ⇑σ)) (fun x => e j * χ (x ∘ ⇑σ)) x = e j ^ 2 * den SS χ χ (x ∘ ⇑σ)
    have : SS.potential (x ∘ σ) = SS.potential x := by
      simp only [pot_eq, comp]
      --> ⊢ nuclearRepulsion nuclei + ∑ x_1, vv (x (σ x_1)) + (∑ x_1, ∑ x_2, 1 / ‖x (σ x_1) - x (σ x_2)‖) / 2 = nuclearRepulsion nuclei + ∑ i, vv (x i) + (∑ i, ∑ j, 1 / ‖x i - x j‖) / 2
      rw [Equiv.sum_comp σ fun i => vv (x i), ← Equiv.sum_comp σ fun i => ∑ j, 1 / ‖x i - x j‖]
      --> ⊢ … + (∑ x_1, ∑ x_2, 1 / ‖x (σ x_1) - x (σ x_2)‖) / 2 = nuclearRepulsion nuclei + ∑ i, vv (x i) + (∑ i, ∑ j, 1 / ‖x (σ i) - x j‖) / 2
      congr 3; ext a; /-> a : Fin 14  ⊢ ∑ x_1, 1 / ‖x (σ a) - x (σ x_1)‖ = ∑ j, 1 / ‖x (σ a) - x j‖ -/ exact Equiv.sum_comp σ fun j => 1 / ‖x (σ a) - x j‖
    simp only [den, this, pd_const_mul]
    --> ⊢ (∑ x_1, ∑ x_2, e j * pd (unitOf x_1 x_2) (fun y => χ (y ∘ ⇑σ)) x * (e j * pd (unitOf x_1 x_2) (fun y => χ (y ∘ ⇑σ)) x)) / 2 + (SS.potential x - E0) * (e j * χ (x ∘ ⇑σ) * (e j * χ (x ∘ ⇑σ))) = e j ^ 2 * ((∑ i, ∑ k, pd (unitOf i k) χ (x ∘ ⇑σ) * pd (unitOf i k) χ (x ∘ ⇑σ)) / 2 + (SS.potential x - E0) * (χ (x ∘ ⇑σ) * χ (x ∘ ⇑σ)))
    rw [← Equiv.sum_comp σ]
    --> ⊢ (∑ i, ∑ x_1, e j * pd (unitOf (σ i) x_1) (fun y => χ (y ∘ ⇑σ)) x * (e j * pd (unitOf (σ i) x_1) (fun y => χ (y ∘ ⇑σ)) x)) / 2 + … = …
    simp only [pd_relabel, mul_mul_mul_comm (e j) _ (e j), ← mul_sum]; /-> ⊢ (e j * e j * ∑ i, ∑ i_1, pd (unitOf i i_1) χ (x ∘ ⇑σ) * pd (unitOf i i_1) χ (x ∘ ⇑σ)) / 2 + (SS.potential x - E0) * (e j * e j * (χ (x ∘ ⇑σ) * χ (x ∘ ⇑σ))) = … -/ ring
  have := den_nonneg (Trial.sum univ fun j _ => tc j) P
  --> this : 0 ≤ ∫ (x : Config 14), den SS (fun x => ∑ i, c i x) (fun x => ∑ i, c i x) x
  simp only [split] at this
  --> this : 0 ≤ ∫ (x : Config 14), ∑ j, den SS (c j) (c j) x
  rw [integral_finsetSum _ fun j _ => integrable_den (tc j) (tc j)] at this
  --> this : 0 ≤ ∑ i, ∫ (a : Config 14), den (molecule 14 7 nuclei) (c i) (c i) a
  simp only [each, ← sum_mul] at this
  --> this : 0 ≤ (∑ i, e i ^ 2) * ∫ (x : Config 14), den SS χ χ x
  exact nonneg_of_mul_nonneg_right this (sum_pos' (fun _ _ => sq_nonneg _) ⟨i, mem_univ _, by simp [e]⟩)

def Anti (i : Fin 14) (Φ : Config 13 → ℝ) : Prop := ∀ a b : Fin 13, a ≠ b →
  ((i.succAbove a).val < 7 ↔ (i.succAbove b).val < 7) → ∀ z, Φ (z ∘ Equiv.swap a b) = -Φ z
theorem rm_swap (a b x) : rm i (x ∘ Equiv.swap (i.succAbove a) (i.succAbove b)) = rm i x ∘ Equiv.swap a b := by
  ext1 k; /-> k : Fin 13  ⊢ rm i (x ∘ ⇑(Equiv.swap (i.succAbove a) (i.succAbove b))) k = (rm i x ∘ ⇑(Equiv.swap a b)) k -/ simp only [rm, comp, Fin.succAbove_right_injective.swap_apply]
theorem ins_swap (a b y) (z : Config 13) : (i.insertNth y (z ∘ Equiv.swap a b) : Config 14) =
    (i.insertNth y z : Config 14) ∘ Equiv.swap (i.succAbove a) (i.succAbove b) := by
  refine Fin.insertNth_eq_iff.2 ⟨?_, ?_⟩
  --> ⊢ y = (i.insertNth y z ∘ ⇑(Equiv.swap (i.succAbove a) (i.succAbove b))) i
  · simp [Equiv.swap_apply_of_ne_of_ne]
  --> ⊢ z ∘ ⇑(Equiv.swap a b) = i.removeNth (i.insertNth y z ∘ ⇑(Equiv.swap (i.succAbove a) (i.succAbove b)))
  · exact ((rm_swap a b _).trans (by rw [rm_ins])).symm
theorem anti_slice {ψ : Config 14 → ℝ} (h : Pauli 7 ψ) (y) : Anti i fun z => ψ (i.insertNth y z) := by
  intro a b ab s z
  --> a b : Fin 13;  ab : a ≠ b;  s : ↑(i.succAbove a) < 7 ↔ ↑(i.succAbove b) < 7;  z : Fin 13 → Space
  --> ⊢ (fun z => ψ (i.insertNth y z)) (z ∘ ⇑(Equiv.swap a b)) = -(fun z => ψ (i.insertNth y z)) z
  simp only [ins_swap]; /-> ⊢ ψ (i.insertNth y z ∘ ⇑(Equiv.swap (i.succAbove a) (i.succAbove b))) = -ψ (i.insertNth y z) -/ exact h _ _ (by simpa) s _

theorem rest_nonneg (hΦ : Test Φ) (hA : Anti i Φ) : 0 ≤ ∫ z, den S13 Φ Φ z := by
  obtain ⟨R, R0, hR⟩ := hΦ.compact.exists_pos_le_norm
  --> R : ℝ;  R0 : 0 < R;  hR : ∀ (x : Config 13), R ≤ ‖x‖ → Φ x = 0
  let b : ContDiffBump (0 : Space) := ⟨1 / 2, 1, by norm_num, by norm_num⟩
  have tb : Test (b : Space → ℝ) := ⟨b.contDiff, b.hasCompactSupport⟩
  have pb : 0 < ∫ y, b y ^ 2 := (tb.pow 2).smooth.continuous.integral_pos_of_hasCompactSupport_nonneg_nonzero
    (tb.pow 2).compact (fun _ => sq_nonneg _) (x := 0) (by rw [b.one_of_mem_closedBall (by simp [b])]; /-> ⊢ 1 ^ 2 ≠ 0 -/ norm_num)
  have main (L : ℝ) (hL : 1 ≤ L) : 0 ≤ (∫ y, b y ^ 2) * (∫ z, den S13 Φ Φ z) +
      ((R + L)⁻¹ ^ 2 * (∫ y, gradSq b y) / 2 + 13 * L⁻¹ * ∫ y, b y ^ 2) * ∫ z, Φ z ^ 2 := by
    have ht : 0 < (R + L)⁻¹ := by positivity
    set t := (R + L)⁻¹ with et
    --> ⊢ 0 ≤ … + ((t ^ 2 * ∫ (y : Space), gradSq (↑b) y) / 2 + 13 * L⁻¹ * ∫ (y : Space), ↑b y ^ 2) * ∫ (z : Config 13), Φ z ^ 2
    let a : Space := (2 : ℝ) • unit 0
    have sim := similarity₁ (.refl ℝ _) a ht
    --> sim : ∀ (f : Space → ℝ), ∫ (y : Space), f (t • (LinearIsometryEquiv.refl ℝ Space) y + a) = (∫ (y : Space), f y) / t ^ 3 ∧ (Test f → Test fun y => f (t • (LinearIsometryEquiv.refl ℝ Space) y + a)) ∧ ∀ (y : Space), gradSq (fun y => f (t • (LinearIsometryEquiv.refl ℝ Space) y + a)) y = t ^ 2 * gradSq f (t • (LinearIsometryEquiv.refl ℝ Space) y + a)
    simp only [LinearIsometryEquiv.coe_refl, id] at sim
    --> sim : ∀ (f : Space → ℝ), ∫ (y : Space), f (t • y + a) = (∫ (y : Space), f y) / t ^ 3 ∧ (Test f → Test fun y => f (t • y + a)) ∧ ∀ (y : Space), gradSq (fun y => f (t • y + a)) y = t ^ 2 * gradSq f (t • y + a)
    have tu := (sim b).2.1 tb
    --> tu : Test fun y => ↑b (t • y + a)
    have n1 := (sim fun y => b y ^ 2).1
    --> n1 : ∫ (y : Space), ↑b (t • y + a) ^ 2 = (∫ (y : Space), ↑b y ^ 2) / t ^ 3
    have n2 : ∫ y, gradSq (fun y => b (t • y + a)) y = t ^ 2 * ((∫ y, gradSq b y) / t ^ 3) := by
      simp only [(sim b).2.2, integral_const_mul, (sim (gradSq b)).1]
    have far (y) (h : b (t • y + a) ≠ 0) : R + L ≤ ‖y‖ := by
      have h1 : ‖t • y + a‖ < 1 := by simpa using b.support_eq.subset h
      have h2 := norm_sub_le (t • y + a) (t • y)
      --> h2 : ‖t • y + a - t • y‖ ≤ ‖t • y + a‖ + ‖t • y‖
      rw [add_sub_cancel_left, show ‖a‖ = 2 by simp [a, norm_smul, unit], norm_smul, norm_of_nonneg ht.le] at h2
      --> h2 : 2 ≤ ‖t • y + a‖ + t * ‖y‖
      exact (one_le_inv_mul₀ (by positivity)).1 (by linarith)
    obtain ⟨u, eu⟩ : ∃ u : Space → ℝ, ∀ y, b (t • y + a) = u y := ⟨_, fun _ => rfl⟩
    simp only [eu] at tu n1 n2 far
    --> tu : Test fun y => u y;  n1 : ∫ (y : Space), u y ^ 2 = (∫ (y : Space), ↑b y ^ 2) / t ^ 3
    --> n2 : ∫ (y : Space), gradSq (fun y => u y) y = t ^ 2 * ((∫ (y : Space), gradSq (↑b) y) / t ^ 3)
    --> far : ∀ (y : Space), u y ≠ 0 → R + L ≤ ‖y‖
    have supp (x) (h : ten i u Φ x ≠ 0) : R + L ≤ ‖x i‖ ∧ ∀ j ≠ i, ‖x j‖ ≤ R := by
      refine ⟨far _ (left_ne_zero_of_mul h), fun j hj => ?_⟩
      --> j : Fin 14;  hj : j ≠ i
      obtain ⟨k, rfl⟩ := Fin.exists_succAbove_eq hj
      --> k : Fin 13;  hj : i.succAbove k ≠ i  ⊢ ‖x (i.succAbove k)‖ ≤ R
      exact (norm_le_pi_norm (rm i x) k).trans (not_le.1 (mt (hR _) (right_ne_zero_of_mul h))).le
    have tt := trial_ten (i := i) tu.trial hΦ.trial
    --> tt : Trial (ten i (fun y => u y) Φ)
    have pos := far_nonneg (i := i) tt R (fun x h => ⟨by linarith [(supp x h).1], (supp x h).2⟩) (by
      --> ⊢ ∀ (a b : Fin 14), a ≠ b → a ≠ i → b ≠ i → (↑a < 7 ↔ ↑b < 7) → ∀ (x : Fin 14 → Space), ten i (fun y => u y) Φ (x ∘ ⇑(Equiv.swap a b)) = -ten i (fun y => u y) Φ x
      intro a b ab ha hb s x
      --> tb : Test ↑b✝;  pb : 0 < ∫ (y : Space), ↑b✝ y ^ 2
      --> sim : ∀ (f : Space → ℝ), ∫ (y : Space), f (t • y + a✝) = (∫ (y : Space), f y) / t ^ 3 ∧ (Test f → Test fun y => f (t • y + a✝)) ∧ ∀ (y : Space), gradSq (fun y => f (t • y + a✝)) y = t ^ 2 * gradSq f (t • y + a✝)
      --> eu : ∀ (y : Space), ↑b✝ (t • y + a✝) = u y
      --> n1 : ∫ (y : Space), u y ^ 2 = (∫ (y : Space), ↑b✝ y ^ 2) / t ^ 3
      --> n2 : ∫ (y : Space), gradSq (fun y => u y) y = t ^ 2 * ((∫ (y : Space), gradSq (↑b✝) y) / t ^ 3)
      --> a b : Fin 14;  ab : a ≠ b;  ha : a ≠ i;  hb : b ≠ i;  s : ↑a < 7 ↔ ↑b < 7;  x : Fin 14 → Space
      obtain ⟨a, rfl⟩ := Fin.exists_succAbove_eq ha
      --> a : Fin 13;  ab : i.succAbove a ≠ b;  ha : i.succAbove a ≠ i;  s : ↑(i.succAbove a) < 7 ↔ ↑b < 7
      --> ⊢ ten i (fun y => u y) Φ (x ∘ ⇑(Equiv.swap (i.succAbove a) b)) = -ten i (fun y => u y) Φ x
      obtain ⟨b, rfl⟩ := Fin.exists_succAbove_eq hb
      --> b : Fin 13;  hb : i.succAbove b ≠ i;  ab : i.succAbove a ≠ i.succAbove b
      --> s : ↑(i.succAbove a) < 7 ↔ ↑(i.succAbove b) < 7
      --> ⊢ ten i (fun y => u y) Φ (x ∘ ⇑(Equiv.swap (i.succAbove a) (i.succAbove b))) = -ten i (fun y => u y) Φ x
      simp [ten, rm_swap, hA a b (by simpa using ab) s, Equiv.swap_apply_of_ne_of_ne])
    --> pos : 0 ≤ ∫ (x : Config 14), den SS (ten i (fun y => u y) Φ) (ten i (fun y => u y) Φ) x
    have i1 := integrable_ten (i := i) (tu.pow 2).integrable (integrable_den (up := 0) hΦ.trial hΦ.trial)
    --> i1 : Integrable (ten i (fun x => u x ^ 2) (den (molecule 13 0 nuclei) Φ Φ)) volume
    have i2 := integrable_ten (i := i) ((tu.gradSq.div_const 2).add ((tu.pow 2).const_mul (13 * L⁻¹))).integrable (hΦ.pow 2).integrable
    --> i2 : Integrable (ten i (fun x => gradSq (fun y => u y) x / 2 + 13 * L⁻¹ * u x ^ 2) fun x => Φ x ^ 2) volume
    have le := pos.trans (integral_mono (integrable_den tt tt) (i1.add i2) fun x => by
      --> x : Config 14
      --> ⊢ den SS (ten i (fun y => u y) Φ) (ten i (fun y => u y) Φ) x ≤ (ten i (fun x => u x ^ 2) (den (molecule 13 0 nuclei) Φ Φ) + ten i (fun x => gradSq (fun y => u y) x / 2 + 13 * L⁻¹ * u x ^ 2) fun x => Φ x ^ 2) x
      have V : VV i x * ten i u Φ x ^ 2 ≤ 13 * L⁻¹ * ten i u Φ x ^ 2 := by
        by_cases h : ten i u Φ x = 0
        --> h : ten i u Φ x = 0
        · simp [h]
        --> h : ¬ten i u Φ x = 0
        obtain ⟨h1, h2⟩ := supp x h
        --> h1 : R + L ≤ ‖x i‖;  h2 : ∀ (j : Fin 14), j ≠ i → ‖x j‖ ≤ R
        refine mul_le_mul_of_nonneg_right ?_ (sq_nonneg _)
        --> ⊢ VV i x ≤ 13 * L⁻¹
        have := sum_le_card_nsmul univ (fun a : Fin 13 => ‖x i - x (i.succAbove a)‖⁻¹) L⁻¹ fun a _ =>
          inv_anti₀ (by positivity) (by linarith [h2 _ (i.succAbove_ne a), norm_sub_norm_le (x i) (x (i.succAbove a))])
        --> this : ∑ a, ‖x i - x (i.succAbove a)‖⁻¹ ≤ #univ • L⁻¹
        rw [VV, Fin.sum_univ_succAbove _ i]; simp at this ⊢; /-> this : ∑ a, ‖x i - x (i.succAbove a)‖⁻¹ ≤ 13 * L⁻¹  ⊢ vv (x i) + ∑ x_1, ‖x i - x (i.succAbove x_1)‖⁻¹ ≤ 13 * L⁻¹ -/ linarith [vv_nonpos (x i)]
      have d := pd_ten (i := i) tu.differentiable hΦ.differentiable
      --> d : ∀ (k : Fin 3), pd (unitOf i k) (ten i (fun y => u y) Φ) = ten i (pd (unit k) fun y => u y) Φ ∧ ∀ (a : Fin 13), pd (unitOf (i.succAbove a) k) (ten i (fun y => u y) Φ) = ten i (fun y => u y) (pd (unitOf a k) Φ)
      simp only [den, Fin.sum_univ_succAbove (n := 13) _ i, (d _).1, (d _).2, pot_split i x, Pi.add_apply]
      --> ⊢ (∑ x_1, ten i (pd (unit x_1) fun y => u y) Φ x * ten i (pd (unit x_1) fun y => u y) Φ x + ∑ x_1, ∑ x_2, ten i (fun y => u y) (pd (unitOf x_1 x_2) Φ) x * ten i (fun y => u y) (pd (unitOf x_1 x_2) Φ) x) / 2 + (S13.potential (rm i x) + VV i x - E0) * (ten i (fun y => u y) Φ x * ten i (fun y => u y) Φ x) ≤ ten i (fun x => u x ^ 2) (den (molecule 13 0 nuclei) Φ Φ) x + ten i … (fun x => Φ x ^ 2) x
      simp only [ten, den, gradSq, ← sq, mul_pow, ← mul_sum, ← sum_mul] at V ⊢
      --> V : VV i x * (u (x i) ^ 2 * Φ (rm i x) ^ 2) ≤ 13 * L⁻¹ * (u (x i) ^ 2 * Φ (rm i x) ^ 2)
      --> ⊢ ((∑ i_1, pd (unit i_1) (fun y => u y) (x i) ^ 2) * Φ (rm i x) ^ 2 + u (x i) ^ 2 * ∑ i_1, ∑ i_2, pd (unitOf i_1 i_2) Φ (rm i x) ^ 2) / 2 + … * (u (x i) ^ 2 * Φ (rm i x) ^ 2) ≤ u (x i) ^ 2 * ((∑ x_1, ∑ x_2, pd (unitOf x_1 x_2) Φ (rm i x) ^ 2) / 2 + ((molecule 13 0 nuclei).potential (rm i x) - E0) * Φ (rm i x) ^ 2) + ((∑ k, pd (unit k) (fun y => u y) (x i) ^ 2) / 2 + 13 * L⁻¹ * u (x i) ^ 2) * Φ (rm i x) ^ 2
      linarith)
    --> le : 0 ≤ ∫ (x : Config 14), (ten i (fun x => u x ^ 2) (den (molecule 13 0 nuclei) Φ Φ) + ten i (fun x => gradSq (fun y => u y) x / 2 + 13 * L⁻¹ * u x ^ 2) fun x => Φ x ^ 2) x
    rw [integral_add' i1 i2, int_ten, int_ten, integral_add (tu.gradSq.div_const 2).integrable ((tu.pow 2).const_mul _).integrable,
      integral_div, integral_const_mul, n1, n2] at le
    --> le : 0 ≤ ((∫ (y : Space), ↑b y ^ 2) / t ^ 3 * ∫ (z : Config 13), den (molecule 13 0 nuclei) Φ Φ z) + (t ^ 2 * ((∫ (y : Space), gradSq (↑b) y) / t ^ 3) / 2 + 13 * L⁻¹ * ((∫ (y : Space), ↑b y ^ 2) / t ^ 3)) * ∫ (z : Config 13), Φ z ^ 2
    refine (mul_nonneg (pow_pos ht 3).le le).trans_eq ?_
    --> ⊢ t ^ 3 * (((∫ (y : Space), ↑b y ^ 2) / t ^ 3 * ∫ (z : Config 13), den (molecule 13 0 nuclei) Φ Φ z) + (t ^ 2 * ((∫ (y : Space), gradSq (↑b) y) / t ^ 3) / 2 + 13 * L⁻¹ * ((∫ (y : Space), ↑b y ^ 2) / t ^ 3)) * ∫ (z : Config 13), Φ z ^ 2) = …
    clear_value t; field_simp
  have l1 : Tendsto (fun L : ℝ => L⁻¹) atTop (𝓝 0) := tendsto_inv_atTop_zero
  have l2 := l1.comp (tendsto_atTop_add_const_left _ R tendsto_id)
  --> l2 : Tendsto ((fun L => L⁻¹) ∘ fun x => R + id x) atTop (𝓝 0)
  have := ge_of_tendsto ((((((l2.pow 2).mul_const _).div_const 2).add ((l1.const_mul 13).mul_const _)).mul_const _).const_add _)
    ((eventually_ge_atTop 1).mono main)
  --> this : 0 ≤ ((∫ (y : Space), ↑b y ^ 2) * ∫ (z : Config 13), den S13 Φ Φ z) + ((0 ^ 2 * ∫ (y : Space), gradSq (↑b) y) / 2 + 13 * 0 * ∫ (y : Space), ↑b y ^ 2) * ∫ (z : Config 13), Φ z ^ 2
  exact nonneg_of_mul_nonneg_right (by simpa using this) pb
end W
end
end

-- Module Kms
section
set_option maxHeartbeats 400000
/-! Hypervirial inequalities for states of nearly the lowest energy. -/
noncomputable section
namespace W
open QM Finset Real Function Filter Topology FockSpace

variable {ψ φ : Config 14 → ℝ} {p q w : Space → ℝ} {Φ : Config 13 → ℝ} {i : Fin 14}
def h1 (φ : Config 14 → ℝ) (x : Config 14) : ℝ := φ x ^ 2 + ∑ i, gradSqOf i φ x
theorem integrable_h1 (h : Trial φ) : Integrable (h1 φ) := by unfold h1; /-> ⊢ Integrable (fun x => φ x ^ 2 + ∑ i, gradSqOf i φ x) volume -/ fun_prop
theorem h1_nonneg (x) : 0 ≤ h1 φ x := by unfold h1 gradSqOf; /-> ⊢ 0 ≤ φ x ^ 2 + ∑ i, ∑ k, pd (unitOf i k) φ x ^ 2 -/ positivity
theorem int_h1 (h : Trial φ) : ∫ x, h1 φ x = (∫ x, φ x ^ 2) + ∑ i, ∫ x, gradSqOf i φ x := by
  unfold h1; /-> ⊢ ∫ (x : Config 14), φ x ^ 2 + ∑ i, gradSqOf i φ x = … -/ simp (disch := fun_prop) only [integral_add, integral_finsetSum]
theorem pot_small : ∃ C ≥ 0, ∀ φ, Trial φ → |(∫ x, den SS φ φ x) - (∫ x, h1 φ x) / 2| ≤ (∫ x, h1 φ x) / 4 + C * ∫ x, φ x ^ 2 := by
  have m : Mild fun x => SS.potential x - E0 - 1 / 2 := (((Mild.coulomb _).add (.const _)).sub (.const _)).sub (.const _)
  obtain ⟨C, hC⟩ := m.small (1 / 4) (by norm_num)
  --> C : ℝ
  --> hC : ∀ (ψ : Config 14 → ℝ), Test ψ → ∫ (x : Config 14), |SS.potential x - E0 - 1 / 2| * ψ x ^ 2 ≤ (1 / 4 * ∑ i, ∫ (x : Config 14), gradSqOf i ψ x) + C * ∫ (x : Config 14), ψ x ^ 2
  refine ⟨|C|, abs_nonneg _, fun φ hφ => ?_⟩
  --> φ : Config 14 → ℝ;  hφ : Trial φ
  --> ⊢ … ≤ (∫ (x : Config 14), h1 φ x) / 4 + |C| * ∫ (x : Config 14), φ x ^ 2
  obtain ⟨F, hF⟩ := hφ.exists_approximates
  --> F : ℕ → Config 14 → ℝ;  hF : Approximates F φ
  have le := le_of_tendsto_of_tendsto' (hF.value.sq.integral_mul m.weight.abs)
    (((tendsto_finsetSum univ fun i _ => (hF.gradSqOf i).integral).const_mul _).add (hF.value.sq.integral.const_mul C))
    fun n => hC _ (hF.test n)
  --> le : ∫ (x : Config 14), |SS.potential x - E0 - 1 / 2| * φ x ^ 2 ≤ (1 / 4 * ∑ c, ∫ (x : Config 14), gradSqOf c φ x) + C * ∫ (x : Config 14), φ x ^ 2
  have n0 : 0 ≤ ∫ x, φ x ^ 2 := by positivity
  rw [← integral_div, ← integral_sub (integrable_den hφ hφ) ((integrable_h1 hφ).div_const 2)]
  --> ⊢ |∫ (a : Config 14), den (molecule 14 7 nuclei) φ φ a - h1 φ a / 2| ≤ …
  refine abs_integral_le_integral_abs.trans (le_trans (le_of_eq ?_) (le.trans ?_))
  --> ⊢ ∫ (a : Config 14), |…| = ∫ (x : Config 14), |SS.potential x - E0 - 1 / 2| * φ x ^ 2
  · congr 1; ext x
    --> x : Config 14
    --> ⊢ |den (molecule 14 7 nuclei) φ φ x - h1 φ x / 2| = |SS.potential x - E0 - 1 / 2| * φ x ^ 2
    rw [← abs_of_nonneg (sq_nonneg (φ x)), ← abs_mul]; congr 1
    --> ⊢ den (molecule 14 7 nuclei) φ φ x - h1 φ x / 2 = (SS.potential x - E0 - 1 / 2) * φ x ^ 2
    simp only [den, h1, gradSqOf, sq]; /-> ⊢ (∑ i, ∑ k, pd (unitOf i k) φ x * pd (unitOf i k) φ x) / 2 + ((molecule 14 7 nuclei).potential x - E0) * (φ x * φ x) - (φ x * φ x + ∑ i, ∑ x_1, pd (unitOf i x_1) φ x * pd (unitOf i x_1) φ x) / 2 = (SS.potential x - E0 - 1 / 2) * (φ x * φ x) -/ ring
  --> ⊢ (1 / 4 * ∑ c, ∫ (x : Config 14), gradSqOf c φ x) + C * ∫ (x : Config 14), φ x ^ 2 ≤ …
  · rw [int_h1 hφ]; /-> ⊢ … ≤ ((∫ (x : Config 14), φ x ^ 2) + ∑ i, ∫ (x : Config 14), gradSqOf i φ x) / 4 + |C| * ∫ (x : Config 14), φ x ^ 2 -/ nlinarith [le_abs_self C]
theorem h1_sum {c : Fin 14 → Config 14 → ℝ} (hc : ∀ i, Differentiable ℝ (c i)) (x) :
    h1 (fun x => ∑ i, c i x) x ≤ 14 * ∑ i, h1 (c i) x := by
  have cs (f : Fin 14 → ℝ) : (∑ i, f i) ^ 2 ≤ ∑ i, 14 * f i ^ 2 := by
    simpa [mul_sum] using sq_sum_le_card_mul_sum_sq (s := univ) (f := f)
  simp only [h1, gradSqOf, pd_sum _ fun i _ => hc i x, sum_add_distrib, mul_add, mul_sum]
  --> ⊢ (∑ i, c i x) ^ 2 + ∑ i, ∑ x_1, (∑ i_1, pd (unitOf i x_1) (c i_1) x) ^ 2 ≤ ∑ i, 14 * c i x ^ 2 + ∑ x_1, ∑ x_2, ∑ i, 14 * pd (unitOf x_2 i) (c x_1) x ^ 2
  refine add_le_add (cs _) ?_
  --> ⊢ ∑ i, ∑ x_1, (∑ i_1, pd (unitOf i x_1) (c i_1) x) ^ 2 ≤ ∑ x_1, ∑ x_2, ∑ i, 14 * pd (unitOf x_2 i) (c x_1) x ^ 2
  conv_rhs => rw [sum_comm]
  --> ⊢ ∑ i, ∑ x_1, (∑ i_1, pd (unitOf i x_1) (c i_1) x) ^ 2 ≤ ∑ y, ∑ x_1, ∑ i, 14 * pd (unitOf y i) (c x_1) x ^ 2
  refine sum_le_sum fun j _ => ?_
  --> j : Fin 14;  x✝ : j ∈ univ
  --> ⊢ ∑ x_1, (∑ i, pd (unitOf j x_1) (c i) x) ^ 2 ≤ ∑ x_1, ∑ i, 14 * pd (unitOf j i) (c x_1) x ^ 2
  conv_rhs => rw [sum_comm]
  --> ⊢ ∑ x_1, (∑ i, pd (unitOf j x_1) (c i) x) ^ 2 ≤ ∑ y, ∑ x_1, 14 * pd (unitOf j y) (c x_1) x ^ 2
  exact sum_le_sum fun k _ => cs _
theorem stat (B : ℝ) {η : ℝ} (hη : 0 < η) : ∀ᶠ ψ in nearGround SS, SS.IsState ψ ∧ ∀ c : Fin 14 → Config 14 → ℝ,
    (∀ i, Trial (c i) ∧ Differentiable ℝ (c i) ∧ ∫ x, h1 (c i) x ≤ B * ∫ x, h1 ψ x) →
    Pauli 7 (fun x => ∑ i, c i x) → |∑ i, ∫ x, den SS (c i) ψ x| ≤ η := by
  obtain ⟨C, C0, hC⟩ := pot_small
  --> C : ℝ;  C0 : C ≥ 0
  --> hC : ∀ (φ : Config 14 → ℝ), Trial φ → |(∫ (x : Config 14), den SS φ φ x) - (∫ (x : Config 14), h1 φ x) / 2| ≤ (∫ (x : Config 14), h1 φ x) / 4 + C * ∫ (x : Config 14), φ x ^ 2
  have lim := ((reg.tendsto_energy.sub_const E0).const_mul ((1 + C) * (196 * (|B| * (4 + 4 * C))))).eventually_lt_const
    (u := η ^ 2) (by simp [E0]; /-> ⊢ 0 < η ^ 2 -/ positivity)
  --> lim : ∀ᶠ (a : (Fin 14 → Space) → ℝ) in nearGround SS, (1 + C) * (196 * (|B| * (4 + 4 * C))) * (SS.energy a - E0) < η ^ 2
  filter_upwards [lim, nearGround_state (lt_add_one SS.groundEnergy)] with ψ lim ⟨st, en⟩
  --> ψ : Config 14 → ℝ;  lim : (1 + C) * (196 * (|B| * (4 + 4 * C))) * (SS.energy ψ - E0) < η ^ 2
  --> st : SS.IsState ψ;  en : SS.energy ψ < SS.groundEnergy + 1
  refine ⟨st, fun c hc P => abs_le_of_sq_le_sq (le_trans ?_ lim.le) hη.le⟩
  --> c : Fin 14 → Config 14 → ℝ
  --> hc : ∀ (i : Fin 14), Trial (c i) ∧ Differentiable ℝ (c i) ∧ ∫ (x : Config 14), h1 (c i) x ≤ B * ∫ (x : Config 14), h1 ψ x
  --> P : Pauli 7 fun x => ∑ i, c i x
  --> ⊢ (∑ i, ∫ (x : Config 14), den SS (c i) ψ x) ^ 2 ≤ (1 + C) * (196 * (|B| * (4 + 4 * C))) * (SS.energy ψ - E0)
  have tψ := (Energy.test st).trial
  --> tψ : Trial ψ
  have tφ := Trial.sum univ fun i _ => (hc i).1
  --> tφ : Trial fun x => ∑ i, c i x
  have qψ : ∫ x, den SS ψ ψ x = SS.energy ψ - E0 := by simp [int_den tψ tψ, form_self, ← sq, st.2.2.2]
  have cs := (reg.isL2Form.shift E0).sq_le
    (fun f hf => by simpa [← sq, form_self, E0] using reg.atLeast.admits reg.weight hf)
    ((smoothable_pauli 7).admits tφ P) (MinMax.admits st)
  --> cs : (form SS (fun x => ∑ i, c i x) ψ - E0 * ∫ (x : Config 14), (∑ i, c i x) * ψ x) ^ 2 ≤ ((form SS (fun x => ∑ i, c i x) fun x => ∑ i, c i x) - E0 * ∫ (x : Config 14), (∑ i, c i x) * ∑ i, c i x) * (form SS ψ ψ - E0 * ∫ (x : Config 14), ψ x * ψ x)
  simp only [← int_den tφ tφ, ← int_den tψ tψ] at cs
  --> cs : … ≤ (∫ (x : Config 14), den SS (fun x => ∑ i, c i x) (fun x => ∑ i, c i x) x) * ∫ (x : Config 14), den SS ψ ψ x
  have e : ∑ i, ∫ x, den SS (c i) ψ x = form SS (fun x => ∑ i, c i x) ψ - E0 * ∫ x, (∑ i, c i x) * ψ x := by
    have := form_sum reg.weight univ (fun _ => 1) (fun i _ => (hc i).1) tψ
    --> this : form SS (fun x => ∑ i, 1 * c i x) ψ = ∑ i, 1 * form SS (c i) ψ
    simp only [one_mul] at this
    --> this : form SS (fun x => ∑ x_1, c x_1 x) ψ = ∑ x, form SS (c x) ψ
    simp only [int_den (hc _).1 tψ, this, sum_mul, sum_sub_distrib, ← mul_sum]
    --> ⊢ ∑ x, form SS (c x) ψ - E0 * ∑ i, ∫ (x : Config 14), c i x * ψ x = ∑ x, form SS (c x) ψ - E0 * ∫ (x : Config 14), ∑ i, c i x * ψ x
    rw [integral_finsetSum _ fun i _ => ((hc i).1.mul_tempered tψ.tempered).integrable]
  rw [e, ← qψ]
  --> ⊢ (form SS (fun x => ∑ i, c i x) ψ - E0 * ∫ (x : Config 14), (∑ i, c i x) * ψ x) ^ 2 ≤ … * ∫ (x : Config 14), den SS ψ ψ x
  refine cs.trans (mul_le_mul_of_nonneg_right ?_ (den_nonneg tψ st.2.2.1))
  --> ⊢ ∫ (x : Config 14), den SS (fun x => ∑ i, c i x) (fun x => ∑ i, c i x) x ≤ …
  have b1 : ∫ x, h1 ψ x ≤ 4 + 4 * C := by
    have := (abs_le.1 (hC ψ tψ)).1; rw [qψ, st.2.2.2, E0] at this; /-> this : -((∫ (x : Config 14), h1 ψ x) / 4 + C * 1) ≤ SS.energy ψ - SS.groundEnergy - (∫ (x : Config 14), h1 ψ x) / 2 -/ linarith
  have p1 : 0 ≤ ∫ x, h1 ψ x := integral_nonneg h1_nonneg
  have b2 : ∫ x, h1 (fun x => ∑ i, c i x) x ≤ 196 * (|B| * (4 + 4 * C)) := by
    refine (integral_mono (integrable_h1 tφ) ((integrable_finsetSum _ fun i _ => integrable_h1 (hc i).1).const_mul 14)
      (h1_sum fun i => (hc i).2.1)).trans ?_
    --> ⊢ ∫ (x : Config 14), 14 * ∑ i, h1 (c i) x ≤ 196 * (|B| * (4 + 4 * C))
    rw [integral_const_mul, integral_finsetSum _ fun i _ => integrable_h1 (hc i).1]
    --> ⊢ 14 * ∑ i, ∫ (a : Config 14), h1 (c i) a ≤ 196 * (|B| * (4 + 4 * C))
    have := sum_le_card_nsmul univ _ _ fun i _ => (hc i).2.2.trans (mul_le_mul (le_abs_self B) b1 p1 (abs_nonneg _))
    --> this : ∑ i, ∫ (x : Config 14), h1 (c i) x ≤ #univ • (|B| * (4 + 4 * C))
    simp at this; /-> this : ∑ i, ∫ (x : Config 14), h1 (c i) x ≤ 14 * (|B| * (4 + 4 * C)) -/ linarith
  generalize (fun x => ∑ i, c i x) = φ at tφ b2
  --> φ : Config 14 → ℝ;  tφ : Trial φ;  b2 : ∫ (x : Config 14), h1 φ x ≤ 196 * (|B| * (4 + 4 * C))
  --> ⊢ ∫ (x : Config 14), den SS φ φ x ≤ (1 + C) * (196 * (|B| * (4 + 4 * C)))
  have := (abs_le.1 (hC φ tφ)).2
  --> this : (∫ (x : Config 14), den SS φ φ x) - (∫ (x : Config 14), h1 φ x) / 2 ≤ (∫ (x : Config 14), h1 φ x) / 4 + C * ∫ (x : Config 14), φ x ^ 2
  have p2 : 0 ≤ ∫ x, h1 φ x := integral_nonneg h1_nonneg
  have p3 : ∫ x, φ x ^ 2 ≤ ∫ x, h1 φ x := by
    rw [int_h1 tφ]; /-> ⊢ ∫ (x : Config 14), φ x ^ 2 ≤ (∫ (x : Config 14), φ x ^ 2) + ∑ i, ∫ (x : Config 14), gradSqOf i φ x -/ exact le_add_of_nonneg_right (sum_nonneg fun i _ => Energy.gradient_nonneg i φ)
  nlinarith

def part (i : Fin 14) (φ ψ : Config 14 → ℝ) (x : Config 14) : ℝ :=
  (∑ k, pd (unitOf i k) φ x * pd (unitOf i k) ψ x) / 2 + VV i x * (φ x * ψ x)
def rest (i : Fin 14) (φ ψ : Config 14 → ℝ) (x : Config 14) : ℝ :=
  (∑ a, ∑ k, pd (unitOf (i.succAbove a) k) φ x * pd (unitOf (i.succAbove a) k) ψ x) / 2 +
    (S13.potential (rm i x) - E0) * (φ x * ψ x)
theorem rest_eq : rest i φ ψ = fun x => den SS φ ψ x - part i φ ψ x := by
  ext x; simp only [rest, den, part, pot_split i x, Fin.sum_univ_succAbove (n := 13) _ i]; ring
theorem integrable_part (hφ : Trial φ) (hψ : Trial ψ) : Integrable (part i φ ψ) := by
  have := w_VV i
  --> this : Weight (VV i)
  unfold part; generalize VV i = V at this; /-> V : Config 14 → ℝ;  this : Weight V  ⊢ Integrable (fun x => (∑ k, pd (unitOf i k) φ x * pd (unitOf i k) ψ x) / 2 + V x * (φ x * ψ x)) volume -/ fun_prop
theorem integrable_rest (hφ : Trial φ) (hψ : Trial ψ) : Integrable (rest i φ ψ) :=
  rest_eq ▸ (integrable_den hφ hψ).sub (integrable_part hφ hψ)
theorem den_split (i) (hφ : Trial φ) (hψ : Trial ψ) : ∫ x, den SS φ ψ x = (∫ x, part i φ ψ x) + ∫ x, rest i φ ψ x := by
  rw [rest_eq, integral_sub (integrable_den hφ hψ) (integrable_part hφ hψ)]; /-> ⊢ ∫ (x : Config 14), den SS φ ψ x = (∫ (x : Config 14), part i φ ψ x) + ((∫ (a : Config 14), den (molecule 14 7 nuclei) φ ψ a) - ∫ (a : Config 14), part i φ ψ a) -/ ring
theorem put_ins (i : Fin 14) (x : Config 14) (z) :
    (Slice.several i.succAbove Fin.succAbove_right_injective).put x z = i.insertNth (x i) z :=
  Slice.several_put_eq _ (by simp) fun j => by rcases i.eq_self_or_eq_succAbove j with rfl | ⟨a, rfl⟩ <;> simp
theorem int_outer (h : Integrable ψ) (i : Fin 14) : ∫ x, ψ x = ∫ y : Space, ∫ z : Config 13, ψ (i.insertNth y z) := by
  have m := (volume_preserving_piFinSuccAbove (fun _ => Space) i).symm
  --> m : MeasurePreserving (⇑(MeasurableEquiv.piFinSuccAbove (fun x => Space) i).symm) volume volume
  rw [← m.integral_comp']
  --> ⊢ ∫ (x : Space × (Fin 13 → Space)), ψ ((MeasurableEquiv.piFinSuccAbove (fun x => Space) i).symm x) ∂volume = …
  exact integral_prod _ (m.integrable_comp_of_integrable h)

def rho (w : Space → ℝ) (ψ : Config 14 → ℝ) : ℝ := ∑ i, ∫ x, w (x i) * ψ x ^ 2
def tau (w : Space → ℝ) (ψ : Config 14 → ℝ) : ℝ := ∑ i, ∫ x, w (x i) * gradSqOf i ψ x
theorem kms_local (sm : ContDiff ℝ (⊤ : ℕ∞) w) (pos : ∀ y, 0 ≤ w y) {B : ℝ} (hB : ∀ y, |w y| ≤ B)
    (hD : ∀ y k, |pd (unit k) w y| ≤ B) {η : ℝ} (hη : 0 < η) :
    ∀ᶠ ψ in nearGround SS, tau w ψ / 2 + rho (fun y => w y * vv y) ψ - rho (lap w) ψ / 4 ≤ η := by
  filter_upwards [stat (85 * B ^ 2) hη] with ψ ⟨st, h⟩
  --> ψ : Config 14 → ℝ;  st : SS.IsState ψ
  --> h : ∀ (c : Fin 14 → Config 14 → ℝ), (∀ (i : Fin 14), Trial (c i) ∧ Differentiable ℝ (c i) ∧ ∫ (x : Config 14), h1 (c i) x ≤ 85 * B ^ 2 * ∫ (x : Config 14), h1 ψ x) → (Pauli 7 fun x => ∑ i, c i x) → |∑ i, ∫ (x : Config 14), den SS (c i) ψ x| ≤ η
  have hψ := Energy.test st
  --> hψ : Test ψ
  have dw : Differentiable ℝ w := sm.differentiable (by simp)
  have si (i) : ContDiff ℝ (⊤ : ℕ∞) fun x : Config 14 => w (x i) := sm.comp (contDiff_apply ℝ _ i)
  have tc (i) : Test fun x => w (x i) * ψ x := hψ.smooth_mul (si i)
  have D (i j k x) : pd (unitOf j k) (fun x => w (x i) * ψ x) x =
      (if i = j then pd (unit k) w (x i) else 0) * ψ x + w (x i) * pd (unitOf j k) ψ x := by
    rw [pd_mul ((si i).differentiable (by simp) _) (hψ.differentiable _), pd_particle _ _ _ (dw _)]
  have := h (fun i x => w (x i) * ψ x) (fun i => ⟨(tc i).trial, (tc i).differentiable, by
    --> i : Fin 14
    --> ⊢ ∫ (x : Config 14), h1 (fun x => w (x i) * ψ x) x ≤ 85 * B ^ 2 * ∫ (x : Config 14), h1 ψ x
    rw [← integral_const_mul]
    --> ⊢ ∫ (x : Config 14), h1 (fun x => w (x i) * ψ x) x ≤ ∫ (a : Config 14), 85 * B ^ 2 * h1 ψ a
    refine integral_mono (integrable_h1 (tc i).trial) ((integrable_h1 hψ.trial).const_mul _) fun x => ?_
    --> x : Config 14  ⊢ h1 (fun x => w (x i) * ψ x) x ≤ 85 * B ^ 2 * h1 ψ x
    have B0 := (abs_nonneg _).trans (hB 0)
    --> B0 : 0 ≤ B
    have sq {a : ℝ} (h : |a| ≤ B) (t : ℝ) : (a * t) ^ 2 ≤ B ^ 2 * t ^ 2 := by
      rw [mul_pow, ← sq_abs a]; /-> ⊢ |a| ^ 2 * t ^ 2 ≤ B ^ 2 * t ^ 2 -/ gcongr
    have e (j k) : pd (unitOf j k) (fun x => w (x i) * ψ x) x ^ 2 ≤ 2 * B ^ 2 * ψ x ^ 2 + 2 * B ^ 2 * pd (unitOf j k) ψ x ^ 2 := by
      rw [D]
      --> ⊢ ((if i = j then pd (unit k) w (x i) else 0) * ψ x + w (x i) * pd (unitOf j k) ψ x) ^ 2 ≤ …
      refine add_sq_le.trans ?_
      --> ⊢ 2 * ((… * ψ x) ^ 2 + (w (x i) * pd (unitOf j k) ψ x) ^ 2) ≤ …
      linarith [sq (hB (x i)) (pd (unitOf j k) ψ x), sq (a := if i = j then pd (unit k) w (x i) else 0) (by split_ifs <;> simp [hD, B0]) (ψ x)]
    have s := sum_le_sum fun j (_ : j ∈ univ) => sum_le_sum fun k (_ : k ∈ univ) => e j k
    --> s : ∑ i_1, ∑ i_2, pd (unitOf i_1 i_2) (fun x => w (x i) * ψ x) x ^ 2 ≤ ∑ i, ∑ i_1, (2 * B ^ 2 * ψ x ^ 2 + 2 * B ^ 2 * pd (unitOf i i_1) ψ x ^ 2)
    simp only [sum_add_distrib, ← mul_sum, sum_const, card_univ, Fintype.card_fin, nsmul_eq_mul] at s
    --> s : … ≤ 2 * B ^ 2 * (↑3 * (↑14 * ψ x ^ 2)) + 2 * B ^ 2 * ∑ i, ∑ i_1, pd (unitOf i i_1) ψ x ^ 2
    simp only [h1, gradSqOf]; push_cast at s
    --> s : … ≤ 2 * B ^ 2 * (3 * (14 * ψ x ^ 2)) + …
    --> ⊢ (w (x i) * ψ x) ^ 2 + ∑ i_1, ∑ k, pd (unitOf i_1 k) (fun x => w (x i) * ψ x) x ^ 2 ≤ 85 * B ^ 2 * (ψ x ^ 2 + ∑ i, ∑ k, pd (unitOf i k) ψ x ^ 2)
    have : 0 ≤ B ^ 2 * ∑ j, ∑ k, pd (unitOf j k) ψ x ^ 2 := by positivity
    linarith [sq (hB (x i)) (ψ x)]⟩) (by
    --> ⊢ Pauli 7 fun x => ∑ i, w (x i) * ψ x
    intro a b ab s x
    --> a b : Fin 14;  ab : a ≠ b;  s : ↑a < 7 ↔ ↑b < 7;  x : Fin 14 → Space
    --> ⊢ (fun x => ∑ i, w (x i) * ψ x) (x ∘ ⇑(Equiv.swap a b)) = -(fun x => ∑ i, w (x i) * ψ x) x
    simp only [← sum_mul, st.2.2.1 a b ab s x, comp_apply, mul_neg, sum_neg_distrib]
    --> ⊢ -((∑ i, w (x ((Equiv.swap a b) i))) * ψ x) = -((∑ i, w (x i)) * ψ x)
    rw [Equiv.sum_comp (Equiv.swap a b) fun i => w (x i)])
  --> this : |∑ i, ∫ (x : Config 14), den SS (fun x => w (x i) * ψ x) ψ x| ≤ η
  refine le_trans ?_ ((le_abs_self _).trans this)
  --> ⊢ … ≤ ∑ i, ∫ (x : Config 14), den SS (fun x => w (x i) * ψ x) ψ x
  simp only [tau, rho, sum_div, ← sum_add_distrib, ← sum_sub_distrib]
  --> ⊢ ∑ x, (((∫ (x_1 : Config 14), w (x_1 x) * gradSqOf x ψ x_1) / 2 + ∫ (x_1 : Config 14), w (x_1 x) * vv (x_1 x) * ψ x_1 ^ 2) - (∫ (x_1 : Config 14), lap w (x_1 x) * ψ x_1 ^ 2) / 4) ≤ …
  refine sum_le_sum fun i _ => ?_
  --> i : Fin 14;  x✝ : i ∈ univ
  --> ⊢ ((∫ (x : Config 14), w (x i) * gradSqOf i ψ x) / 2 + ∫ (x : Config 14), w (x i) * vv (x i) * ψ x ^ 2) - (∫ (x : Config 14), lap w (x i) * ψ x ^ 2) / 4 ≤ …
  rw [den_split i (tc i).trial hψ.trial]
  --> ⊢ … ≤ (∫ (x : Config 14), part i (fun x => w (x i) * ψ x) ψ x) + ∫ (x : Config 14), rest i (fun x => w (x i) * ψ x) ψ x
  refine le_add_of_le_of_nonneg ?_ ?_
  --> ⊢ … ≤ ∫ (x : Config 14), part i (fun x => w (x i) * ψ x) ψ x
  · have sk (k) : ContDiff ℝ (⊤ : ℕ∞) fun x : Config 14 => pd (unit k) w (x i) :=
      (Calculus.contDiff_pd sm _).comp (contDiff_apply ℝ _ i)
    have T (k) := (hψ.pow 2).smooth_mul (sk k)
    --> T : ∀ (k : Fin 3), Test fun x => pd (unit k) w (x i) * ψ x ^ 2
    have iz := fun k (_ : k ∈ univ) => ((T k).pd (unitOf i k)).integrable
    --> iz : ∀ k ∈ univ, Integrable (pd (unitOf i k) fun x => pd (unit k) w (x i) * ψ x ^ 2) volume
    have z := integral_finsetSum _ iz
    --> z : ∫ (a : Config 14), ∑ i_1, pd (unitOf i i_1) (fun x => pd (unit i_1) w (x i) * ψ x ^ 2) a = ∑ i_1, ∫ (a : Config 14), pd (unitOf i i_1) (fun x => pd (unit i_1) w (x i) * ψ x ^ 2) a
    simp only [integral_pd (T _).trial, sum_const_zero] at z
    --> z : ∫ (a : Config 14), ∑ i_1, pd (unitOf i i_1) (fun x => pd (unit i_1) w (x i) * ψ x ^ 2) a = 0
    have i1 := ((hψ.gradSqOf i).smooth_mul (si i)).integrable.div_const 2
    --> i1 : Integrable (fun x => w (x i) * gradSqOf i ψ x / 2) volume
    have i2 : Integrable fun x => w (x i) * vv (x i) * ψ x ^ 2 := by
      convert ((w_vv.comp (.apply i)).mul_rapid ((hψ.pow 2).smooth_mul (si i)).rapid).integrable using 2; /-> x✝ : Config 14  ⊢ w (x✝ i) * vv (x✝ i) * ψ x✝ ^ 2 = vv (x✝ i) * (w (x✝ i) * ψ x✝ ^ 2) -/ ring
    have i3 : Integrable fun x => lap w (x i) * ψ x ^ 2 := ((hψ.pow 2).smooth_mul
      (ContDiff.sum fun k _ => (Calculus.contDiff_pd (Calculus.contDiff_pd sm _) _).comp (contDiff_apply ℝ _ i))).integrable
    have i4 := (i1.add i2).sub (i3.div_const 4)
    --> i4 : Integrable (((fun x => w (x i) * gradSqOf i ψ x / 2) + fun x => w (x i) * vv (x i) * ψ x ^ 2) - fun x => lap w (x i) * ψ x ^ 2 / 4) volume
    have i5 := (integrable_finsetSum _ iz).div_const 4
    --> i5 : Integrable (fun x => (∑ i_1, pd (unitOf i i_1) (fun x => pd (unit i_1) w (x i) * ψ x ^ 2) x) / 4) volume
    have := integral_mono (i4.add i5) (integrable_part (i := i) (tc i).trial hψ.trial) fun x => by
      --> x : Config 14
      --> ⊢ ((((fun x => w (x i) * gradSqOf i ψ x / 2) + fun x => w (x i) * vv (x i) * ψ x ^ 2) - fun x => lap w (x i) * ψ x ^ 2 / 4) + fun x => (∑ i_1, pd (unitOf i i_1) (fun x => pd (unit i_1) w (x i) * ψ x ^ 2) x) / 4) x ≤ part i (fun x => w (x i) * ψ x) ψ x
      simp only [Pi.add_apply, Pi.sub_apply, part, D, pd_mul ((sk _).differentiable (by simp) _) ((hψ.pow 2).differentiable _),
        pd_particle _ _ _ ((Calculus.contDiff_pd sm _).differentiable (by simp) _), pd_pow (hψ.differentiable _),
        if_true, gradSqOf, lap, Fin.sum_univ_three, VV]
      have : 0 ≤ w (x i) * ((∑ j, 1 / ‖x i - x j‖) * ψ x ^ 2) := mul_nonneg (pos _) (by positivity)
      simp only [Nat.cast_ofNat, Nat.reduceSub, pow_one]; linarith
    --> this : ∫ (x : Config 14), ((((fun x => w (x i) * gradSqOf i ψ x / 2) + fun x => w (x i) * vv (x i) * ψ x ^ 2) - fun x => lap w (x i) * ψ x ^ 2 / 4) + fun x => (∑ i_1, pd (unitOf i i_1) (fun x => pd (unit i_1) w (x i) * ψ x ^ 2) x) / 4) x ≤ ∫ (x : Config 14), part i (fun x => w (x i) * ψ x) ψ x
    rwa [integral_add' i4 i5, integral_sub' (i1.add i2) (i3.div_const 4), integral_add' i1 i2, integral_div, integral_div,
      integral_div, z, zero_div, add_zero] at this
  --> ⊢ 0 ≤ ∫ (x : Config 14), rest i (fun x => w (x i) * ψ x) ψ x
  · rw [int_outer (integrable_rest (tc i).trial hψ.trial) i]
    --> ⊢ 0 ≤ ∫ (y : Space) (z : Config 13), rest i (fun x => w (x i) * ψ x) ψ (i.insertNth y z)
    refine integral_nonneg fun y => ?_
    --> y : Space  ⊢ 0 y ≤ ∫ (z : Config 13), rest i (fun x => w (x i) * ψ x) ψ (i.insertNth y z)
    let s := Slice.several i.succAbove Fin.succAbove_right_injective
    have t := s.test hψ fun _ => y
    --> t : Test fun y_1 => ψ (s.put (fun x => y) y_1)
    have d (a k z) := s.pd_put hψ.differentiable (fun _ => y) (unitOf a k) z
    --> d : ∀ (a : Fin 13) (k : Fin 3) (z : Config 13), pd (unitOf a k) (fun y_1 => ψ (s.put (fun x => y) y_1)) z = pd (s.embed (unitOf a k)) ψ (s.put (fun x => y) z)
    simp only [s, put_ins, Slice.several_embed] at t d
    --> t : Test fun y_1 => ψ (i.insertNth y y_1)
    --> d : ∀ (a : Fin 13) (k : Fin 3) (z : Config 13), pd (unitOf a k) (fun y_1 => ψ (i.insertNth y y_1)) z = pd (unitOf (i.succAbove a) k) ψ (i.insertNth y z)
    refine (mul_nonneg (pos y) (rest_nonneg t (anti_slice st.2.2.1 y))).trans_eq ?_
    --> ⊢ w y * ∫ (z : Config 13), den S13 (fun y_1 => ψ (i.insertNth y y_1)) (fun y_1 => ψ (i.insertNth y y_1)) z = …
    rw [← integral_const_mul]; congr 1; ext z
    --> z : Config 13
    --> ⊢ w y * den S13 (fun y_1 => ψ (i.insertNth y y_1)) (fun y_1 => ψ (i.insertNth y y_1)) z = rest i (fun x => w (x i) * ψ x) ψ (i.insertNth y z)
    simp only [rest, den, D, d, Fin.ne_succAbove, if_false, zero_mul, zero_add, rm_ins, Fin.insertNth_apply_same, mul_assoc, ← mul_sum]
    --> ⊢ w y * ((∑ x, ∑ x_1, pd (unitOf (i.succAbove x) x_1) ψ (i.insertNth y z) * pd (unitOf (i.succAbove x) x_1) ψ (i.insertNth y z)) / 2 + (S13.potential z - E0) * (ψ (i.insertNth y z) * ψ (i.insertNth y z))) = (w y * ∑ i_1, ∑ i_2, pd (unitOf (i.succAbove i_1) i_2) ψ (i.insertNth y z) * pd (unitOf (i.succAbove i_1) i_2) ψ (i.insertNth y z)) / 2 + (S13.potential z - E0) * (w y * (ψ (i.insertNth y z) * ψ (i.insertNth y z)))
    ring

/-- Smooth orbitals that decay with their derivatives. -/
structure Nice (p : Space → ℝ) : Prop where
  trial : Trial p
  smooth : ContDiff ℝ (⊤ : ℕ∞) p
  pd : ∀ k, Trial (pd (unit k) p)
theorem Nice.diff (h : Nice p) : Differentiable ℝ p := h.smooth.differentiable (by simp)
theorem Nice.lap (h : Nice p) : Rapid (lap p) := Rapid.sum _ fun k _ => Rapid.pd (h.pd k) _
theorem hop_ten : hop i p q ψ = ten i p (reduce i q ψ) := by
  ext x; simp only [hop, ten, QM.reduce]
  --> x : Config 14
  --> ⊢ p (x i) * ∫ (y : Space), q y * ψ (update x i y) = p (x i) * ∫ (y : Space), q y * ψ (i.insertNth y (rm i x))
  congr 2; ext y; rw [← Fin.insertNth_removeNth]; /-> y : Space  ⊢ q y * ψ (i.insertNth y (i.removeNth x)) = q y * ψ (i.insertNth y (rm i x)) -/ rfl
theorem trial_hop (hp : Trial p) (hq : Weight q) (hψ : Test ψ) : Trial (hop i p q ψ) :=
  hop_ten ▸ trial_ten hp (hψ.reduce hq i).trial
theorem reduce_le (hψ : Test ψ) (hq : Rapid q) : ∫ z, reduce i q ψ z ^ 2 ≤ (∫ y, q y ^ 2) * ∫ x, ψ x ^ 2 := by
  have := ((Slice.one i).lifts_overlaps hψ.rapid hq.weight hq.weight).le (((Slice.one i).lifts_sq hψ.rapid).const_mul (∫ y, q y ^ 2))
    fun x => by simpa only [← sq] using cauchy_schwarz hq.memLp ((Slice.one i).test hψ x).memLp
  --> this : (Slice.one i).rdm ψ q q ≤ (∫ (y : Space), q y ^ 2) * ∫ (x : Config 14), ψ x ^ 2
  simpa only [Slice.one_rdm, rdm₁_eq_reduce hψ.rapid hq.weight hq.weight, ← sq] using this
def sob (p : Space → ℝ) : ℝ := (∫ y, p y ^ 2) + ∫ y, gradSq p y
def KK (p q : Space → ℝ) (ψ : Config 14 → ℝ) : ℝ := ∑ i, ∫ x, part i (hop i p q ψ) ψ x
def AA (p q : Space → ℝ) (ψ : Config 14 → ℝ) : ℝ := ∑ i : Fin 14, ∫ z, den S13 (reduce i p ψ) (reduce i q ψ) z
theorem AA_comm : AA p q ψ = AA q p ψ := by simp only [AA, den, mul_comm]
theorem test_ins (hψ : Test ψ) (z : Config 13) : Test fun y => ψ (i.insertNth y z) := by
  simpa using (Slice.one i).test hψ (i.insertNth 0 z)
theorem kms_hop (B : ℝ) {η : ℝ} (hη : 0 < η) : ∀ᶠ ψ in nearGround SS, SS.IsState ψ ∧ ∀ p q, Nice p → Nice q →
    sob p ≤ B → sob q ≤ B → |KK p q ψ + AA q p ψ| ≤ η := by
  filter_upwards [stat (B ^ 2) hη] with ψ ⟨st, h⟩
  --> ψ : Config 14 → ℝ;  st : SS.IsState ψ
  --> h : ∀ (c : Fin 14 → Config 14 → ℝ), (∀ (i : Fin 14), Trial (c i) ∧ Differentiable ℝ (c i) ∧ ∫ (x : Config 14), h1 (c i) x ≤ B ^ 2 * ∫ (x : Config 14), h1 ψ x) → (Pauli 7 fun x => ∑ i, c i x) → |∑ i, ∫ (x : Config 14), den SS (c i) ψ x| ≤ η
  refine ⟨st, fun p q hp hq bp bq => ?_⟩
  --> p q : Space → ℝ;  hp : Nice p;  hq : Nice q;  bp : sob p ≤ B;  bq : sob q ≤ B
  have hψ := Energy.test st
  --> hψ : Test ψ
  have wq := hq.trial.weight
  --> wq : Weight q
  have wp := hp.trial.weight
  --> wp : Weight p
  have d (i : Fin 14) := pd_ten (i := i) hp.diff (hψ.reduce wq i).differentiable
  --> d : ∀ (i : Fin 14) (k : Fin 3), pd (unitOf i k) (ten i p (reduce i q ψ)) = ten i (pd (unit k) p) (reduce i q ψ) ∧ ∀ (a : Fin 13), pd (unitOf (i.succAbove a) k) (ten i p (reduce i q ψ)) = ten i p (pd (unitOf a k) (reduce i q ψ))
  have := h (fun i => hop i p q ψ) (fun i => ⟨trial_hop hp.trial wq hψ, by
    --> i : Fin 14  ⊢ Differentiable ℝ (hop i p q ψ)
    rw [hop_ten]; exact (hp.diff.fun_comp (differentiable_apply i)).fun_mul ((hψ.reduce wq i).differentiable.fun_comp (f := rm i) (by unfold rm; fun_prop)), by
    --> i : Fin 14  ⊢ ∫ (x : Config 14), h1 (hop i p q ψ) x ≤ B ^ 2 * ∫ (x : Config 14), h1 ψ x
    have g {φ : Config 14 → ℝ} (h : Trial φ) (j) : ∫ x, gradSqOf j φ x = ∑ k, ∫ x, pd (unitOf j k) φ x ^ 2 :=
      integral_finsetSum _ fun k _ => ((Rapid.pd h _).pow 2).integrable
    have g1 : ∫ x, gradSq p x = ∑ k, ∫ x, pd (unit k) p x ^ 2 := integral_finsetSum _ fun k _ => ((hp.pd k).pow 2).integrable
    have t (p Φ) : ∫ x, ten i p Φ x ^ 2 = (∫ y, p y ^ 2) * ∫ z, Φ z ^ 2 := by
      rw [← int_ten i]; /-> ⊢ ∫ (x : Config 14), ten i p Φ x ^ 2 = ∫ (x : Config 14), ten i (fun y => p y ^ 2) (fun z => Φ z ^ 2) x -/ simp only [ten, mul_pow]
    simp only [int_h1 (trial_hop hp.trial wq hψ), int_h1 hψ.trial, g hψ.trial, g (trial_hop hp.trial wq hψ)]
    --> ⊢ (∫ (x : Config 14), hop i p q ψ x ^ 2) + ∑ x, ∑ k, ∫ (x_1 : Config 14), pd (unitOf x k) (hop i p q ψ) x_1 ^ 2 ≤ B ^ 2 * ((∫ (x : Config 14), ψ x ^ 2) + ∑ x, ∑ k, ∫ (x_1 : Config 14), pd (unitOf x k) ψ x_1 ^ 2)
    simp only [Fin.sum_univ_succAbove (n := 13) _ i, hop_ten, (d i _).1, (d i _).2, t, pd_reduce hψ wq, ← sum_mul, ← g1]
    have G (p) : 0 ≤ ∫ x, gradSq p x := by unfold gradSq; /-> ⊢ 0 ≤ ∫ (x : Space), ∑ k, pd (unit k) p x ^ 2 -/ positivity
    have p0 : 0 ≤ ∫ y, p y ^ 2 := by positivity
    rw [sob] at bp bq
    --> bp : (∫ (y : Space), p y ^ 2) + ∫ (y : Space), gradSq p y ≤ B
    --> bq : (∫ (y : Space), q y ^ 2) + ∫ (y : Space), gradSq q y ≤ B  ⊢ (long)
    have B0 : 0 ≤ B := by linarith [G p]
    have r {φ} (h : Test φ) : ∫ z, reduce i q φ z ^ 2 ≤ B * ∫ x, φ x ^ 2 :=
      (reduce_le h hq.trial.rapid).trans (mul_le_mul_of_nonneg_right (by linarith [G q]) (by positivity))
    have a1 := mul_le_mul bp (r hψ) (by positivity) B0
    --> a1 : ((∫ (y : Space), p y ^ 2) + ∫ (y : Space), gradSq p y) * ∫ (z : Config 13), reduce i q ψ z ^ 2 ≤ B * (B * ∫ (x : Config (13 + 1)), ψ x ^ 2)
    --> ⊢ (long)
    have a2 := sum_le_sum fun a (_ : a ∈ univ) => sum_le_sum fun k (_ : k ∈ univ) =>
      mul_le_mul (show ∫ y, p y ^ 2 ≤ B by linarith [G p]) (r (hψ.pd (unitOf (i.succAbove a) k))) (by positivity) B0
    --> a2 : ∑ i_1, ∑ i_2, (∫ (y : Space), p y ^ 2) * ∫ (z : Config 13), reduce i q (pd (unitOf (i.succAbove i_1) i_2) ψ) z ^ 2 ≤ ∑ i_1, ∑ i_2, B * (B * ∫ (x : Config (13 + 1)), pd (unitOf (i.succAbove i_1) i_2) ψ x ^ 2)
    --> ⊢ (long)
    have a3 : 0 ≤ B ^ 2 * ∑ k, ∫ x, pd (unitOf i k) ψ x ^ 2 := by positivity
    simp only [← mul_sum] at a2 ⊢; linarith⟩) (by
    --> ⊢ Pauli 7 fun x => ∑ i, hop i p q ψ x
    intro a b ab s x
    --> a b : Fin 14;  ab : a ≠ b;  s : ↑a < 7 ↔ ↑b < 7;  x : Fin 14 → Space
    --> ⊢ (fun x => ∑ i, hop i p q ψ x) (x ∘ ⇑(Equiv.swap a b)) = -(fun x => ∑ i, hop i p q ψ x) x
    dsimp only
    --> ⊢ ∑ i, hop i p q ψ (x ∘ ⇑(Equiv.swap a b)) = -∑ i, hop i p q ψ x
    rw [← sum_neg_distrib, ← Equiv.sum_comp (Equiv.swap a b) fun j => -hop j p q ψ x]
    --> ⊢ ∑ i, hop i p q ψ (x ∘ ⇑(Equiv.swap a b)) = ∑ i, -hop ((Equiv.swap a b) i) p q ψ x
    refine sum_congr rfl fun j _ => ?_
    --> j : Fin 14;  x✝ : j ∈ univ  ⊢ hop j p q ψ (x ∘ ⇑(Equiv.swap a b)) = -hop ((Equiv.swap a b) j) p q ψ x
    simp only [hop, ← mul_neg, ← integral_neg, ← st.2.2.1 a b ab s, update_comp_equiv]
    --> ⊢ p ((x ∘ ⇑(Equiv.swap a b)) j) * ∫ (y : Space), q y * ψ (update (x ∘ ⇑(Equiv.swap a b)) j y) = p (x ((Equiv.swap a b) j)) * ∫ (a_1 : Space), q a_1 * ψ (update (x ∘ ⇑(Equiv.swap a b)) ((Equiv.symm (Equiv.swap a b)) ((Equiv.swap a b) j)) a_1)
    simp)
  --> this : |∑ i, ∫ (x : Config 14), den SS (hop i p q ψ) ψ x| ≤ η
  refine le_trans (le_of_eq (congrArg abs ?_)) this
  --> ⊢ KK p q ψ + AA q p ψ = ∑ i, ∫ (x : Config 14), den SS (hop i p q ψ) ψ x
  rw [KK, AA, ← sum_add_distrib]
  --> ⊢ ∑ x, ((∫ (x_1 : Config 14), part x (hop x p q ψ) ψ x_1) + ∫ (z : Config 13), den S13 (reduce x q ψ) (reduce x p ψ) z) = …
  refine sum_congr rfl fun i _ => ?_
  --> i : Fin 14;  x✝ : i ∈ univ
  --> ⊢ (∫ (x : Config 14), part i (hop i p q ψ) ψ x) + ∫ (z : Config 13), den S13 (reduce i q ψ) (reduce i p ψ) z = …
  rw [den_split i (trial_hop hp.trial wq hψ) hψ.trial, integral_insertNth (integrable_rest (trial_hop hp.trial wq hψ) hψ.trial) i]
  --> ⊢ … = (∫ (x : Config 14), part i (hop i p q ψ) ψ x) + ∫ (z : Config 13) (y : Space), rest i (hop i p q ψ) ψ (i.insertNth y z)
  congr 2; ext z
  --> z : Config 13
  --> ⊢ den S13 (reduce i q ψ) (reduce i p ψ) z = ∫ (y : Space), rest i (hop i p q ψ) ψ (i.insertNth y z)
  have I {φ} (h : Test φ) (c : ℝ) : Integrable fun y => c * (p y * φ (i.insertNth y z)) :=
    (wp.mul_rapid (test_ins h z).rapid).integrable.const_mul c
  simp only [rest, hop_ten, (d i _).2, den, pd_reduce hψ wp]
  generalize reduce i q ψ = Φ
  --> Φ : Config 13 → ℝ
  --> ⊢ (∑ x, ∑ x_1, pd (unitOf x x_1) Φ z * reduce i p (pd (unitOf (i.succAbove x) x_1) ψ) z) / 2 + (S13.potential z - E0) * (Φ z * reduce i p ψ z) = ∫ (y : Space), (∑ x, ∑ x_1, ten i p (pd (unitOf x x_1) Φ) (i.insertNth y z) * pd (unitOf (i.succAbove x) x_1) ψ (i.insertNth y z)) / 2 + (S13.potential (rm i (i.insertNth y z)) - E0) * (ten i p Φ (i.insertNth y z) * ψ (i.insertNth y z))
  simp only [ten, rm_ins, Fin.insertNth_apply_same, QM.reduce, ← integral_const_mul]
  --> ⊢ (∑ x, ∑ x_1, ∫ (a : Space), pd (unitOf x x_1) Φ z * (p a * pd (unitOf (i.succAbove x) x_1) ψ (i.insertNth a z))) / 2 + ∫ (a : Space), (S13.potential z - E0) * (Φ z * (p a * ψ (i.insertNth a z))) = ∫ (y : Space), (∑ x, ∑ x_1, p y * pd (unitOf x x_1) Φ z * …) / 2 + (S13.potential z - E0) * (p y * Φ z * ψ (i.insertNth y z))
  have I1 := fun a k (_ : k ∈ univ) => I (hψ.pd (unitOf (i.succAbove a) k)) (pd (unitOf a k) Φ z)
  --> I1 : ∀ (a : Fin 13), ∀ k ∈ univ, Integrable (fun y => pd (unitOf a k) Φ z * (p y * pd (unitOf (i.succAbove a) k) ψ (i.insertNth y z))) volume
  have I2 := fun a (_ : a ∈ univ) => integrable_finsetSum _ (I1 a)
  --> I2 : ∀ a ∈ univ, Integrable (fun a_1 => ∑ i_1, pd (unitOf a i_1) Φ z * (p a_1 * pd (unitOf (i.succAbove a) i_1) ψ (i.insertNth a_1 z))) volume
  simp only [← integral_finsetSum _ (I1 _)]
  --> ⊢ (∑ x, ∫ (a : Space), ∑ i_1, pd (unitOf x i_1) Φ z * (p a * pd (unitOf (i.succAbove x) i_1) ψ (i.insertNth a z))) / 2 + … = …
  rw [← integral_finsetSum _ I2, ← integral_div, ← integral_add ((integrable_finsetSum _ I2).div_const 2) ((I hψ _).const_mul _)]
  --> ⊢ ∫ (a : Space), (∑ i_1, ∑ i_2, pd (unitOf i_1 i_2) Φ z * (p a * pd (unitOf (i.succAbove i_1) i_2) ψ (i.insertNth a z))) / 2 + … = …
  congr 1; ext y; /-> y : Space  ⊢ (∑ i_1, ∑ i_2, pd (unitOf i_1 i_2) Φ z * (p y * pd (unitOf (i.succAbove i_1) i_2) ψ (i.insertNth y z))) / 2 + (S13.potential z - E0) * (Φ z * (p y * ψ (i.insertNth y z))) = … -/ simp only [mul_assoc, mul_left_comm (p y)]

theorem kms_matrix {m : ℕ} {f : ℕ → Space → ℝ} (hf : ∀ a, Nice (f a)) {O : ℕ → ℕ → ℝ} (hO : Numerics.psd m O) {η : ℝ} (hη : 0 < η) :
    ∀ᶠ ψ in nearGround SS, ∑ a ∈ range m, ∑ b ∈ range m, O a b * KK (f a) (f b) ψ ≤ η := by
  have lim (a b) : Tendsto (fun ψ => KK (f a) (f b) ψ + AA (f a) (f b) ψ) (nearGround SS) (𝓝 0) :=
    Metric.nhds_basis_closedBall.tendsto_right_iff.2 fun e he => (kms_hop (max (sob (f a)) (sob (f b))) he).mono fun ψ h => by
      --> a b : ℕ;  e : ℝ;  he : 0 < e;  ψ : (Fin 14 → Space) → ℝ
      --> h : SS.IsState ψ ∧ ∀ (p q : Space → ℝ), Nice p → Nice q → sob p ≤ max (sob (f a)) (sob (f b)) → sob q ≤ max (sob (f a)) (sob (f b)) → |KK p q ψ + AA q p ψ| ≤ e
      --> ⊢ KK (f a) (f b) ψ + AA (f a) (f b) ψ ∈ Metric.closedBall 0 e
      rw [AA_comm]; /-> ⊢ KK (f a) (f b) ψ + AA (f b) (f a) ψ ∈ Metric.closedBall 0 e -/ simpa using h.2 _ _ (hf a) (hf b) (le_max_left _ _) (le_max_right _ _)
  have := (tendsto_finsetSum (range m) fun a _ => tendsto_finsetSum (range m) fun b _ => (lim a b).const_mul (O a b)).eventually_lt_const (u := η) (by simpa)
  --> this : ∀ᶠ (a : Config 14 → ℝ) in nearGround SS, ∑ c ∈ range m, ∑ c_1 ∈ range m, O c c_1 * (KK (f c) (f c_1) a + AA (f c) (f c_1) a) < η
  filter_upwards [this, nearGround_state (lt_add_one SS.groundEnergy)] with ψ h ⟨st, _⟩
  --> ψ : Config 14 → ℝ
  --> h : ∑ c ∈ range m, ∑ c_1 ∈ range m, O c c_1 * (KK (f c) (f c_1) ψ + AA (f c) (f c_1) ψ) < η
  --> st : SS.IsState ψ;  right✝ : SS.energy ψ < SS.groundEnergy + 1
  have hψ := Energy.test st
  --> hψ : Test ψ
  suffices Numerics.psd m fun a b => AA (f a) (f b) ψ by
    --> this : Numerics.psd m fun a b => AA (f a) (f b) ψ
    have := psd_trace hO this fun _ _ _ _ => AA_comm
    --> this : 0 ≤ ∑ i ∈ range m, ∑ j ∈ range m, O i j * AA (f i) (f j) ψ
    simp only [mul_add, sum_add_distrib] at h; /-> h : ∑ x ∈ range m, ∑ x_1 ∈ range m, O x x_1 * KK (f x) (f x_1) ψ + ∑ x ∈ range m, ∑ x_1 ∈ range m, O x x_1 * AA (f x) (f x_1) ψ < η -/ linarith
  refine psd_sum fun i _ c => ?_
  --> i : Fin 14;  x✝ : i ∈ univ;  c : ℕ → ℝ
  --> ⊢ 0 ≤ ∑ i_1 ∈ range m, ∑ j ∈ range m, (c i_1 * ∫ (z : Config 13), den S13 (reduce i (f i_1) ψ) (reduce i (f j) ψ) z) * c j
  have t (a) := hψ.reduce (hf a).trial.weight i
  --> t : ∀ (a : ℕ), Test (reduce i (f a) ψ)
  refine (rest_nonneg (i := i) (Test.sum (range m) fun a _ => (t a).const_mul (c a)) ?_).trans_eq ?_
  --> ⊢ Anti i fun x => ∑ i_1 ∈ range m, c i_1 * reduce i (f i_1) ψ x
  · intro a b ab s z
    --> a b : Fin 13;  ab : a ≠ b;  s : ↑(i.succAbove a) < 7 ↔ ↑(i.succAbove b) < 7;  z : Fin 13 → Space
    --> ⊢ (fun x => …) (z ∘ ⇑(Equiv.swap a b)) = -(fun x => ∑ i_1 ∈ range m, c i_1 * reduce i (f i_1) ψ x) z
    have := fun y => anti_slice st.2.2.1 y a b ab s z
    --> this : ∀ (y : Space), (fun z => ψ (i.insertNth y z)) (z ∘ ⇑(Equiv.swap a b)) = -(fun z => ψ (i.insertNth y z)) z
    simp only at this
    --> this : ∀ (y : Space), ψ (i.insertNth y (z ∘ ⇑(Equiv.swap a b))) = -ψ (i.insertNth y z)
    simp [QM.reduce, this, integral_neg]
  --> ⊢ ∫ (z : Config 13), den S13 (fun x => ∑ i_1 ∈ range m, c i_1 * reduce i (f i_1) ψ x) (fun x => ∑ i_1 ∈ range m, c i_1 * reduce i (f i_1) ψ x) z = …
  refine Eq.trans ?_ (quad_integral (fun a _ b _ => integrable_den (t a).trial (t b).trial) c).2.symm
  --> ⊢ … = ∫ (t : Config 13), quad m (fun a b => den (molecule 13 0 nuclei) (reduce i (f a) ψ) (reduce i (f b) ψ) t) c
  congr 1; ext z
  --> z : Config 13
  --> ⊢ … = quad m (fun a b => den (molecule 13 0 nuclei) (reduce i (f a) ψ) (reduce i (f b) ψ) z) c
  simp only [den, div_eq_inv_mul, quad_add, quad_mul, quad_sum, quad_outer,
    pd_sum _ fun a _ => ((t a).const_mul (c a)).differentiable z, pd_const_mul]
  simp only [mul_comm (c _)]

theorem rapid_hop' (hp : Rapid p) (hq : Trial q) (hψ : Test ψ) : Rapid (hop i p q ψ) := rapid_hop i hp hq.rapid hψ.rapid
/-- After integrating by parts. -/
theorem part_hop (hp : Nice p) (hq : Trial q) (hψ : Test ψ) : ∫ x, part i (hop i p q ψ) ψ x =
    -(∫ x, hop i (lap p) q ψ x * ψ x) / 2 + ∫ x, VV i x * (hop i p q ψ x * ψ x) := by
  have d {p} (h : ContDiff ℝ (⊤ : ℕ∞) p) (k) : pd (unitOf i k) (hop i p q ψ) = hop i (pd (unit k) p) q ψ := by
    simpa only [hop_ten] using (pd_ten (i := i) (h.differentiable (by simp)) (hψ.reduce hq.weight i).differentiable k).1
  have I := fun k (_ : k ∈ univ) => ((rapid_hop' (i := i) (hp.pd k).rapid hq hψ).mul_slow (hψ.pd (unitOf i k)).slow).integrable
  --> I : ∀ k ∈ univ, Integrable (fun x => hop i (pd (unit k) p) q ψ x * pd (unitOf i k) ψ x) volume
  simp only [part, d hp.smooth]
  --> ⊢ ∫ (x : Config 14), (∑ x_1, hop i (pd (unit x_1) p) q ψ x * pd (unitOf i x_1) ψ x) / 2 + VV i x * (hop i p q ψ x * ψ x) = …
  rw [integral_add ((integrable_finsetSum _ I).div_const 2) ((w_VV i).mul_rapid ((rapid_hop' hp.trial.rapid hq hψ).mul_slow hψ.slow)).integrable,
    integral_div, integral_finsetSum _ I]
  --> ⊢ (∑ i_1, ∫ (a : Config 14), hop i (pd (unit i_1) p) q ψ a * pd (unitOf i i_1) ψ a) / 2 + ∫ (a : Config 14), VV i a * (hop i p q ψ a * ψ a) = …
  simp only [by_parts (trial_hop (hp.pd _) hq.weight hψ).tempered hψ.trial, d (Calculus.contDiff_pd hp.smooth _), sum_neg_distrib]
  --> ⊢ (-∑ x, ∫ (x_1 : Config 14), hop i (pd (unit x) (pd (unit x) p)) q ψ x_1 * ψ x_1) / 2 + … = … + ∫ (a : Config 14), VV i a * (hop i p q ψ a * ψ a)
  rw [← integral_finsetSum _ fun k _ => ((rapid_hop' (Rapid.pd (hp.pd k) _) hq hψ).mul_slow hψ.slow).integrable]
  --> ⊢ (-∫ (a : Config 14), ∑ i_1, hop i (pd (unit i_1) (pd (unit i_1) p)) q ψ a * ψ a) / 2 + … = …
  simp only [hop, lap, sum_mul]
end W
end
end

-- Module Sing
section
set_option maxHeartbeats 200000
/-! From the contact density to densities at a finite scale. -/
noncomputable section
namespace W
open QM Finset Real Function Filter Topology FockSpace

def Li : Space := !₂[-1.575, -1.575, -1.575]
variable {a b : ℝ} {C : Space} {f p q w : Space → ℝ} {ψ : Config 14 → ℝ} {i : Fin 14}
def gam (p q : Space → ℝ) (ψ : Config 14 → ℝ) : ℝ := ∑ i, rdm₁ ψ i p q
theorem rdm_hop : rdm₁ ψ i p q = ∫ x, hop i p q ψ x * ψ x := by
  simp only [rdm₁, hop, mul_right_comm]
theorem nice_cga (c : ℝ) (ha : 0 < a) : Nice fun x => c * ga a C x := by
  refine ⟨(trial_ga ha).const_mul c, by fun_prop, fun k => ?_⟩
  --> k : Fin 3  ⊢ Trial (pd (unit k) fun x => c * ga a C x)
  show Trial fun x => pd _ _ x
  --> ⊢ Trial fun x => pd (unit k) (fun x => c * ga a C x) x
  simp only [pd_const_mul, pd_ga]
  --> ⊢ Trial fun x => c * (-2 * a * (x.ofLp k - C.ofLp k) * ga a C x)
  exact ((trial_ga ha).tempered_mul (by fun_prop)).const_mul c
theorem pd_lin {n : ℕ} {g : ℕ → Space → ℝ} (h : ∀ a, ContDiff ℝ (⊤ : ℕ∞) (g a)) (c : ℕ → ℝ) (v) :
    pd v (fun x => ∑ a ∈ range n, c a * g a x) = fun x => ∑ a ∈ range n, c a * pd v (g a) x := by
  ext x; rw [pd_sum _ fun a _ => ((h a).differentiable (by simp) x).const_mul _]; /-> x : Space  ⊢ ∑ i ∈ range n, pd v (fun y => c i * g i y) x = ∑ a ∈ range n, c a * pd v (g a) x -/ simp only [pd_const_mul]
theorem nice_sum {n : ℕ} {g : ℕ → GG} (h : ∀ a < n, 0 < g a 1) (c : ℕ → ℝ) : Nice fun x => ∑ a ∈ range n, c a * ev (g a) x := by
  refine ⟨.sum _ fun a ha => (trial_ev (h a (mem_range.1 ha))).const_mul _, by fun_prop, fun k => ?_⟩
  --> k : Fin 3  ⊢ Trial (pd (unit k) fun x => ∑ a ∈ range n, c a * ev (g a) x)
  rw [pd_lin fun _ => smooth_ev]
  --> ⊢ Trial fun x => ∑ a ∈ range n, c a * pd (unit k) (ev (g a)) x
  exact .sum _ fun a ha => ((nice_cga _ (h a (mem_range.1 ha))).pd k).const_mul _
theorem lap_sum_le {n : ℕ} {g : ℕ → GG} (h : ∀ a < n, 0 < g a 1) (c : ℕ → ℝ) (x) :
    |lap (fun x => ∑ a ∈ range n, c a * ev (g a) x) x| ≤ ∑ a ∈ range n, 8 * g a 1 * |c a * g a 0| * ga (g a 1 / 2) (ctr (g a)) x := by
  simp only [lap, pd_lin fun a => smooth_ev (g := g a), fun v => pd_lin (n := n) fun a => Calculus.contDiff_pd (smooth_ev (g := g a)) v]
  --> ⊢ |∑ x_1, ∑ a ∈ range n, c a * pd (unit x_1) (pd (unit x_1) (ev (g a))) x| ≤ …
  rw [sum_comm]
  --> ⊢ |∑ y ∈ range n, ∑ x_1, c y * pd (unit x_1) (pd (unit x_1) (ev (g y))) x| ≤ …
  refine (abs_sum_le_sum_abs _ _).trans (sum_le_sum fun a ha => ?_)
  --> a : ℕ;  ha : a ∈ range n  ⊢ |∑ x_1, c a * pd (unit x_1) (pd (unit x_1) (ev (g a))) x| ≤ …
  have pos := h a (mem_range.1 ha)
  --> pos : 0 < g a 1
  rw [← mul_sum, ← lap]; unfold ev; rw [lap_cga]; unfold ga
  --> ⊢ |c a * ((4 * g a 1 ^ 2 * ‖x - ctr (g a)‖ ^ 2 - 6 * g a 1) * (g a 0 * rexp (-g a 1 * ‖x - ctr (g a)‖ ^ 2)))| ≤ 8 * g a 1 * |c a * g a 0| * rexp (-(g a 1 / 2) * ‖x - ctr (g a)‖ ^ 2)
  have r0 := sq_nonneg ‖x - ctr (g a)‖
  --> r0 : 0 ≤ ‖x - ctr (g a)‖ ^ 2
  generalize ‖x - ctr (g a)‖ ^ 2 = s at r0
  --> s : ℝ;  r0 : 0 ≤ s
  --> ⊢ |c a * ((4 * g a 1 ^ 2 * s - 6 * g a 1) * (g a 0 * rexp (-g a 1 * s)))| ≤ 8 * g a 1 * |c a * g a 0| * rexp (-(g a 1 / 2) * s)
  generalize g a 1 = b at pos
  --> b : ℝ;  pos : 0 < b
  --> ⊢ |c a * ((4 * b ^ 2 * s - 6 * b) * (g a 0 * rexp (-b * s)))| ≤ 8 * b * |c a * g a 0| * rexp (-(b / 2) * s)
  have e : exp (-(b / 2) * s) = exp (b / 2 * s) * exp (-b * s) := by rw [← exp_add]; congr 1; /-> ⊢ -(b / 2) * s = b / 2 * s + -b * s -/ ring
  have l : |4 * b ^ 2 * s - 6 * b| ≤ 8 * b * exp (b / 2 * s) := by
    have := mul_le_mul_of_nonneg_left (add_one_le_exp (b / 2 * s)) pos.le
    --> this : b * (b / 2 * s + 1) ≤ b * rexp (b / 2 * s)
    have : 0 ≤ b ^ 2 * s := by positivity
    rw [abs_le]; /-> ⊢ -(8 * b * rexp (b / 2 * s)) ≤ 4 * b ^ 2 * s - 6 * b ∧ 4 * b ^ 2 * s - 6 * b ≤ 8 * b * rexp (b / 2 * s) -/ constructor <;> nlinarith
  simp only [abs_mul, abs_exp, e]
  --> ⊢ |c a| * (|4 * b ^ 2 * s - 6 * b| * (|g a 0| * rexp (-b * s))) ≤ 8 * b * (|c a| * |g a 0|) * (rexp (b / 2 * s) * rexp (-b * s))
  grw [l]; apply le_of_eq; /-> ⊢ |c a| * (8 * b * rexp (b / 2 * s) * (|g a 0| * rexp (-b * s))) = … -/ ring

theorem VV_sq (hp : Trial p) (z : Config 13) :
    ∫ y, VV i (i.insertNth y z) ^ 2 * p y ^ 2 ≤ 2704 * ∫ y, gradSq p y := by
  let P (c : ℝ) (V : Space → ℝ) : Prop := 0 < c ∧ Weight₂ V ∧ ∫ y, V y ^ 2 * p y ^ 2 ≤ c ^ 2 * (4 * ∫ y, gradSq p y)
  have one (Z : ℝ) (C : Space) (h : 0 < Z) : P Z fun y => Z / ‖y - C‖ := by
    refine ⟨h, by fun_prop, ?_⟩
    --> ⊢ ∫ (y : Space), (fun y => Z / ‖y - C‖) y ^ 2 * p y ^ 2 ≤ Z ^ 2 * (4 * ∫ (y : Space), gradSq p y)
    obtain ⟨F, hF⟩ := hp.exists_approximates
    --> F : ℕ → Space → ℝ;  hF : Approximates F p
    have := le_of_tendsto_of_tendsto' (hF.value.sq.integral_mul (Hardy.weight C).2) (hF.gradSq.integral.const_mul 4) fun n => hardy (hF.test n) C
    --> this : ∫ (x : Space), 1 / ‖x - C‖ ^ 2 * p x ^ 2 ≤ 4 * ∫ (x : Space), gradSq p x
    refine le_trans (le_of_eq ?_) (mul_le_mul_of_nonneg_left this (sq_nonneg Z))
    --> ⊢ ∫ (y : Space), (fun y => Z / ‖y - C‖) y ^ 2 * p y ^ 2 = Z ^ 2 * ∫ (x : Space), 1 / ‖x - C‖ ^ 2 * p x ^ 2
    rw [← integral_const_mul]; congr 1; ext y; /-> y : Space  ⊢ (fun y => Z / ‖y - C‖) y ^ 2 * p y ^ 2 = Z ^ 2 * (1 / ‖y - C‖ ^ 2 * p y ^ 2) -/ ring
  have add {c d V U} (h : P c V) (g : P d U) : P (c + d) fun y => V y + U y := by
    obtain ⟨c0, wV, h⟩ := h; obtain ⟨d0, wU, g⟩ := g
    --> c0 : 0 < c;  wV : Weight₂ V
    --> h : ∫ (y : Space), V y ^ 2 * p y ^ 2 ≤ c ^ 2 * (4 * ∫ (y : Space), gradSq p y);  d0 : 0 < d
    --> wU : Weight₂ U;  g : ∫ (y : Space), U y ^ 2 * p y ^ 2 ≤ d ^ 2 * (4 * ∫ (y : Space), gradSq p y)
    have I {V} (w : Weight₂ V) := (w.sq.mul_rapid (hp.pow 2).rapid).integrable
    --> I : ∀ {V : Space → ℝ}, Weight₂ V → Integrable (fun x => V x ^ 2 * p x ^ 2) volume
    refine ⟨by positivity, wV.add wU, (integral_mono (I (wV.add wU)) (((I wV).const_mul ((c + d) / c)).add ((I wU).const_mul ((c + d) / d))) fun y => ?_).trans ?_⟩
    --> y : Space
    --> ⊢ (V y + U y) ^ 2 * p y ^ 2 ≤ ((fun x => (c + d) / c * (V x ^ 2 * p x ^ 2)) + fun x => (c + d) / d * (U x ^ 2 * p x ^ 2)) y
    · have : 0 ≤ (d * V y - c * U y) ^ 2 / (c * d) * p y ^ 2 := by positivity
      refine sub_nonneg.1 (this.trans_eq ?_); simp only [Pi.add_apply]; field_simp; /-> ⊢ (d * V y - c * U y) ^ 2 * p y ^ 2 = p y ^ 2 * ((c + d) * (d * V y ^ 2 + c * U y ^ 2) - d * c * (V y + U y) ^ 2) -/ ring
    --> ⊢ ∫ (x : Space), ((fun x => (c + d) / c * (V x ^ 2 * p x ^ 2)) + fun x => (c + d) / d * (U x ^ 2 * p x ^ 2)) x ≤ (c + d) ^ 2 * (4 * ∫ (y : Space), gradSq p y)
    · rw [integral_add' ((I wV).const_mul _) ((I wU).const_mul _), integral_const_mul, integral_const_mul]
      --> ⊢ ((c + d) / c * ∫ (a : Space), V a ^ 2 * p a ^ 2) + (c + d) / d * ∫ (a : Space), U a ^ 2 * p a ^ 2 ≤ …
      grw [h, g]; apply le_of_eq; /-> ⊢ (c + d) / c * (c ^ 2 * (4 * ∫ (y : Space), gradSq p y)) + (c + d) / d * (d ^ 2 * (4 * ∫ (y : Space), gradSq p y)) = … -/ field_simp
  have neg {c V} (h : P c V) : P c fun y => -V y := ⟨h.1, h.2.1.neg, by simpa using h.2.2⟩
  have el (n) (z : Config (n + 1)) : P (n + 1) fun y => ∑ a, 1 / ‖y - z a‖ := by
    induction n with
    --> z : Config (0 + 1)  ⊢ P (↑0 + 1) fun y => ∑ a, 1 / ‖y - z a‖
    | zero => simpa using one 1 (z 0) one_pos
    --> ih : ∀ (z : Config (n + 1)), P (↑n + 1) fun y => ∑ a, 1 / ‖y - z a‖;  z : Config (n + 1 + 1)
    --> ⊢ P (↑(n + 1) + 1) fun y => ∑ a, 1 / ‖y - z a‖
    | succ n ih => simpa only [Fin.sum_univ_castSucc (n := n + 1), Nat.cast_succ] using add (ih fun a => z a.castSucc) (one 1 (z (Fin.last _)) one_pos)
  have v : P (6 + (3 + (1 + (1 + (1 + 1))))) vv := by
    unfold vv; simp only [nuclei, List.map, List.sum_cons, List.sum_nil, add_zero]
    --> ⊢ P (6 + (3 + (1 + (1 + (1 + 1))))) fun y => -(6 / ‖y - !₂[0.745, 0.745, 0.745]‖ + (3 / ‖y - !₂[-1.575, -1.575, -1.575]‖ + (1 / ‖y - !₂[2.027, -0.324, 2.027]‖ + (1 / ‖y - !₂[-3.475, -3.475, -3.475]‖ + (1 / ‖y - !₂[-0.324, 2.027, 2.027]‖ + 1 / ‖y - !₂[2.027, 2.027, -0.324]‖)))))
    exact neg (add (one _ _ (by norm_num)) (add (one _ _ (by norm_num)) (add (one _ _ one_pos) (add (one _ _ one_pos) (add (one _ _ one_pos) (one _ _ one_pos))))))
  have := (add v (el 12 z)).2.2
  --> this : ∫ (y : Space), (fun y => vv y + ∑ a, 1 / ‖y - z a‖) y ^ 2 * p y ^ 2 ≤ (6 + (3 + (1 + (1 + (1 + 1)))) + (↑12 + 1)) ^ 2 * (4 * ∫ (y : Space), gradSq p y)
  simp only [VV, Fin.sum_univ_succAbove (n := 13) _ i, Fin.insertNth_apply_same, Fin.insertNth_apply_succAbove, sub_self, norm_zero, div_zero, zero_add]
  --> ⊢ ∫ (y : Space), (vv y + ∑ x, 1 / ‖y - z x‖) ^ 2 * p y ^ 2 ≤ 2704 * ∫ (y : Space), gradSq p y
  exact this.trans_eq (by push_cast; /-> ⊢ (6 + (3 + (1 + (1 + (1 + 1)))) + (12 + 1)) ^ 2 * (4 * ∫ (y : Space), gradSq p y) = 2704 * ∫ (y : Space), gradSq p y -/ ring)
theorem VV_hop (hp : Trial p) (hq : Trial q) (hψ : Test ψ) :
    ∑ i, ∫ x, (VV i x * hop i p q ψ x) ^ 2 ≤ 2704 * (∫ y, gradSq p y) * gam q q ψ := by
  rw [gam, mul_sum]
  --> ⊢ ∑ i, ∫ (x : Config 14), (VV i x * hop i p q ψ x) ^ 2 ≤ ∑ i, (2704 * ∫ (y : Space), gradSq p y) * rdm₁ ψ i q q
  refine sum_le_sum fun i _ => ?_
  --> i : Fin 14;  x✝ : i ∈ univ
  --> ⊢ ∫ (x : Config 14), (VV i x * hop i p q ψ x) ^ 2 ≤ (2704 * ∫ (y : Space), gradSq p y) * rdm₁ ψ i q q
  rw [integral_insertNth ((w2_VV i).mul_rapid (rapid_hop' hp.rapid hq hψ)).sq.integrable i,
    rdm₁_eq_reduce hψ.rapid hq.weight hq.weight, ← integral_const_mul (_ * _)]
  --> ⊢ ∫ (z : Config 13) (y : Space), (VV i (i.insertNth y z) * hop i p q ψ (i.insertNth y z)) ^ 2 ≤ ∫ (a : Config 13), (2704 * ∫ (y : Space), gradSq p y) * (reduce i q ψ a * reduce i q ψ a)
  have t := hψ.reduce hq.weight i
  --> t : Test (reduce i q ψ)
  refine integral_mono_of_nonneg (.of_forall fun z => by positivity) ((t.mul_smooth t.smooth).integrable.const_mul _) (.of_forall fun z => ?_)
  --> z : Config 13  ⊢ (fun z => ∫ (y : Space), …) z ≤ (fun a => …) z
  simp only [hop_ten, ten, rm_ins, Fin.insertNth_apply_same, mul_pow, ← sq]
  --> ⊢ ∫ (y : Space), VV i (i.insertNth y z) ^ 2 * (p y ^ 2 * reduce i q ψ z ^ 2) ≤ (2704 * ∫ (y : Space), gradSq p y) * reduce i q ψ z ^ 2
  simp only [← mul_assoc, integral_mul_const]
  --> ⊢ (∫ (a : Space), VV i (i.insertNth a z) ^ 2 * p a ^ 2) * reduce i q ψ z ^ 2 ≤ …
  exact mul_le_mul_of_nonneg_right (VV_sq hp z) (sq_nonneg _)
theorem sum_amgm {A B : Fin 14 → Config 14 → ℝ} (hA : ∀ i, MemLp (A i) 2) (hB : ∀ i, MemLp (B i) 2) (t : ℝ) :
    2 * t * ∑ i, ∫ x, A i x * B i x ≤ (∑ i, ∫ x, A i x ^ 2) + t ^ 2 * ∑ i, ∫ x, B i x ^ 2 := by
  simp only [mul_sum, ← sum_add_distrib]
  --> ⊢ ∑ i, 2 * t * ∫ (x : Config 14), A i x * B i x ≤ ∑ x, ((∫ (x_1 : Config 14), A x x_1 ^ 2) + t ^ 2 * ∫ (x_1 : Config 14), B x x_1 ^ 2)
  refine sum_le_sum fun i _ => ?_
  --> i : Fin 14;  x✝ : i ∈ univ
  --> ⊢ … ≤ (∫ (x : Config 14), A i x ^ 2) + t ^ 2 * ∫ (x : Config 14), B i x ^ 2
  simpa only [mul_left_comm _ t, mul_pow, integral_const_mul, mul_assoc] using Calculus.two_mul_integral_le (hA i) ((hB i).const_mul t)
theorem gam_le (st : SS.IsState ψ) (hf : Rapid f) : gam f f ψ ≤ 2 * ∫ y, f y ^ 2 := by
  have h (s) := spinRdm₁_le s st.2.2.1 (Energy.test st).rapid hf
  --> h : ∀ (s : ℕ), spinRdm₁ 7 ψ s f f ≤ (∫ (y : Space), f y ^ 2) * ∫ (x : Config 14), ψ x ^ 2
  simp only [st.2.2.2, spinRdm₁] at h
  --> h : ∀ (s : ℕ), ∑ i with spin 7 i = s, rdm₁ ψ i f f ≤ (∫ (y : Space), f y ^ 2) * 1
  rw [gam, sum_by_spin 7, sum_range_succ, sum_range_one]; /-> ⊢ ∑ i with spin 7 i = 0, rdm₁ ψ i f f + ∑ i with spin 7 i = 1, rdm₁ ψ i f f ≤ 2 * ∫ (y : Space), f y ^ 2 -/ linarith [h 0, h 1]
theorem jensen (hb : 0 < b) (hψ : Test ψ) : gam (del b C) (del b C) ψ ≤ rho (del b C) ψ := by
  have t := trial_del (C := C) hb
  --> t : Trial (del b C)
  refine sum_le_sum fun i _ => ?_
  --> i : Fin 14;  x✝ : i ∈ univ
  --> ⊢ rdm₁ ψ i (del b C) (del b C) ≤ ∫ (x : Config 14), del b C (x i) * ψ x ^ 2
  rw [← Slice.one_rdm]
  --> ⊢ (Slice.one i).rdm ψ (del b C) (del b C) ≤ ∫ (x : Config 14), del b C (x i) * ψ x ^ 2
  refine ((Slice.one i).lifts_overlaps hψ.rapid t.weight t.weight).le ((Slice.one i).lifts_mean hψ.rapid t.weight) fun x => ?_
  --> x : Config 14
  --> ⊢ (∫ (y : Space), del b C y * (fun y => ψ ((Slice.one i).put x y)) y) * ∫ (y : Space), del b C y * (fun y => ψ ((Slice.one i).put x y)) y ≤ ∫ (y : Space), del b C y * (fun y => ψ ((Slice.one i).put x y)) y ^ 2
  have k (u) (hu : Test u) : (∫ y, del b C y * u y) * (∫ y, del b C y * u y) ≤ ∫ y, del b C y * u y ^ 2 := by
    have i1 := (t.weight.mul_rapid hu.rapid).integrable
    --> i1 : Integrable (fun x => del b C x * u x) volume
    have := fun m : ℝ => integral_mono ((i1.const_mul (2 * m)).sub (t.integrable.const_mul (m ^ 2))) (t.weight.mul_rapid (hu.pow 2).rapid).integrable
      fun y => by simp only [Pi.sub_apply]; /-> m : ℝ;  y : Space  ⊢ 2 * m * (del b C y * u y) - m ^ 2 * del b C y ≤ del b C y * u y ^ 2 -/ nlinarith [mul_nonneg (del_pos (C := C) (x := y) hb).le (sq_nonneg (u y - m))]
    --> this : ∀ (m : ℝ), ∫ (x : Space), ((fun x => 2 * m * (del b C x * u x)) - fun x => m ^ 2 * del b C x) x ≤ ∫ (x : Space), del b C x * u x ^ 2
    have := this (∫ y, del b C y * u y)
    --> this : ∫ (x : Space), ((fun x => (2 * ∫ (y : Space), del b C y * u y) * (del b C x * u x)) - fun x => (∫ (y : Space), del b C y * u y) ^ 2 * del b C x) x ≤ ∫ (x : Space), del b C x * u x ^ 2
    rw [integral_sub' (i1.const_mul _) (t.integrable.const_mul _), integral_const_mul, integral_const_mul, int_del hb] at this
    --> this : (… * ∫ (a : Space), del b C a * u a) - … * 1 ≤ ∫ (x : Space), del b C x * u x ^ 2
    linarith
  exact k _ ((Slice.one i).test hψ x)
theorem rho_mono (hψ : Test ψ) (hp : Weight p) (hq : Weight q) (h : ∀ᵐ y, p y ≤ q y) : rho p ψ ≤ rho q ψ :=
  sum_le_sum fun i _ => integral_mono_ae ((hp.comp (.apply i)).mul_rapid (hψ.pow 2).rapid).integrable
    ((hq.comp (.apply i)).mul_rapid (hψ.pow 2).rapid).integrable ((ae_particle h i).mono fun x h => mul_le_mul_of_nonneg_right h (sq_nonneg _))
theorem rho_mul (c : ℝ) : rho (fun y => c * p y) ψ = c * rho p ψ := by simp only [rho, mul_assoc, integral_const_mul, mul_sum]
def spk (a : ℝ) (y : Space) : ℝ := spike a ‖y - Li‖
theorem spk_nonneg (y) : 0 ≤ spk a y := by unfold spk spike; /-> ⊢ 0 ≤ 3 * a ^ 2 / (4 * π * √(‖y - Li‖ ^ 2 + a ^ 2) ^ 5) -/ positivity
theorem w_spk (ha : 0 < a) : Weight (spk a) := by
  refine (Slow.of_bounded (by unfold spk spike; fun_prop) (spike a 0) fun y => ?_).weight
  --> y : Space  ⊢ |spk a y| ≤ spike a 0
  rw [abs_of_nonneg (spk_nonneg y)]; unfold spk spike; gcongr; /-> ⊢ 0 ≤ ‖y - Li‖ -/ positivity
theorem del_le (ha : 0 < a) (h1 : 1 ≤ a * b) (h2 : a * b ≤ 1.1) (y) : del b Li y ≤ 3 * spk a y := by
  have hb : 0 < b := by nlinarith
  unfold del spk spike ga
  --> ⊢ (b / √π) ^ 3 * rexp (-b ^ 2 * ‖y - Li‖ ^ 2) ≤ 3 * (3 * a ^ 2 / (4 * π * √(‖y - Li‖ ^ 2 + a ^ 2) ^ 5))
  obtain ⟨s, s0, es, e⟩ : ∃ s, 0 < s ∧ √(‖y - Li‖ ^ 2 + a ^ 2) = s ∧ ‖y - Li‖ ^ 2 = s ^ 2 - a ^ 2 :=
    ⟨_, by positivity, rfl, by rw [sq_sqrt (by positivity)]; /-> ⊢ ‖y - Li‖ ^ 2 = ‖y - Li‖ ^ 2 + a ^ 2 - a ^ 2 -/ ring⟩
  rw [es, e, show -b ^ 2 * (s ^ 2 - a ^ 2) = (a * b) ^ 2 - (b * s) ^ 2 by ring, exp_sub]
  --> ⊢ (b / √π) ^ 3 * (rexp ((a * b) ^ 2) / rexp ((b * s) ^ 2)) ≤ 3 * (3 * a ^ 2 / (4 * π * s ^ 5))
  have e1 : (b * s) ^ 5 ≤ exp ((b * s) ^ 2) := by
    have t0 := mul_pos hb s0
    --> t0 : 0 < b * s
    generalize b * s = t at t0
    --> t : ℝ;  t0 : 0 < t  ⊢ t ^ 5 ≤ rexp (t ^ 2)
    have : t ≤ exp (t ^ 2 / 5) := by
      rw [← sq_le_sq₀ t0.le (exp_pos _).le, sq (exp _), ← exp_add, show t ^ 2 / 5 + t ^ 2 / 5 = 1 + (2 / 5 * t ^ 2 - 1) by ring, exp_add]
      --> ⊢ t ^ 2 ≤ rexp 1 * rexp (2 / 5 * t ^ 2 - 1)
      grw [← add_one_le_exp (_ - 1)]; /-> ⊢ t ^ 2 ≤ rexp 1 * (2 / 5 * t ^ 2 - 1 + 1) -/ nlinarith [exp_one_gt_d9, sq_nonneg t]
    exact (pow_le_pow_left₀ t0.le this 5).trans_eq (by rw [← exp_nat_mul]; congr 1; push_cast; /-> ⊢ 5 * (t ^ 2 / 5) = t ^ 2 -/ ring)
  have e2 : exp ((a * b) ^ 2) ≤ 3.5 * (a * b) ^ 2 := by
    have := exp_bound_div_one_sub_of_interval (x := 0.21) (by norm_num) (by norm_num)
    --> this : rexp 0.21 ≤ 1 / (1 - 0.21)
    calc _ ≤ exp (1 + 0.21) := exp_le_exp.2 (by nlinarith)
      _ ≤ 3.5 := by rw [exp_add]; grw [this, exp_one_lt_d9]; /-> ⊢ 2.7182818286 * (1 / (1 - 0.21)) ≤ 3.5 -/ norm_num
      _ ≤ _ := by nlinarith
  have e3 : 1.7 ≤ √π := le_sqrt_of_sq_le (by linarith [pi_gt_three])
  rw [div_pow, pow_succ (√π) 2, sq_sqrt pi_pos.le]
  --> ⊢ b ^ 3 / (π * √π) * (rexp ((a * b) ^ 2) / rexp ((b * s) ^ 2)) ≤ 3 * (3 * a ^ 2 / (4 * π * s ^ 5))
  calc _ ≤ b ^ 3 / (π * 1.7) * (3.5 * (a * b) ^ 2 / (b * s) ^ 5) := by gcongr
    _ ≤ _ := by field_simp; /-> ⊢ 3.5 * 4 ≤ 1.7 * 3 ^ 2 -/ norm_num
theorem grad_cga (c : ℝ) (ha : 0 < a) : ∫ y, gradSq (fun y => c * ga a Li y) y = 3 * a * ∫ y, (c * ga a Li y) ^ 2 := by
  let g : GG := Numerics.mk5 c a (-1.575) (-1.575) (-1.575)
  have hg : 0 < g 1 := ha
  have h := (TT_self (trial_ev hg)).symm.trans (kin_eq hg hg)
  --> h : (∫ (x : Space), gradSq (ev g) x) / 2 = kinG g g
  change ∫ y, gradSq (ev g) y = 3 * a * ∫ y, ev g y ^ 2
  simp only [sq, ov_eq (add_pos hg hg)]
  --> ⊢ ∫ (y : Space), gradSq (ev g) y = 3 * a * ovG g g
  have : kinG g g = ovG g g * (a * a / (a + a)) * (3 - 2 * (a * a / (a + a)) * Numerics.dsq (g 2) (g 3) (g 4) (g 2) (g 3) (g 4)) := rfl
  rw [this, dsq_eq, show a * a / (a + a) = a / 2 by field_simp; ring] at h
  --> h : (∫ (x : Space), gradSq (ev g) x) / 2 = ovG g g * (a / 2) * (3 - 2 * (a / 2) * ‖ctr g - ctr g‖ ^ 2)
  simp at h; /-> h : (∫ (x : Space), gradSq (ev g) x) / 2 = ovG g g * (a / 2) * 3 -/ linarith

theorem heat_step (st : SS.IsState ψ) (hf : Nice f) (f0 : ∫ y, f y ^ 2 = 1) (f1 : ∫ y, gradSq f y ≤ 100)
    (f2 : ∫ y, lap f y ^ 2 ≤ 1000000) (hb : 100000 ≤ b) (hr : rho (del b Li) ψ ≤ 75)
    (hK : KK f (del b Li) ψ ≤ KK (del b Li) f ψ + 2) :
    -(790 / b ^ 2) ≤ ∑ i, ∫ x, ddel b Li (x i) * (reduce i f ψ (rm i x) * ψ x) := by
  have b0 : 0 < b := by linarith
  have hψ := Energy.test st
  --> hψ : Test ψ
  have nd : Nice (del b Li) := nice_cga _ (by positivity)
  have gd := (jensen b0 hψ).trans hr
  --> gd : gam (del b Li) (del b Li) ψ ≤ 75
  have gd0 : 0 ≤ gam (del b Li) (del b Li) ψ := sum_nonneg fun i _ => by
    --> i : Fin 14;  x✝ : i ∈ univ  ⊢ 0 ≤ rdm₁ ψ i (del b Li) (del b Li)
    rw [rdm₁_eq_reduce hψ.rapid nd.trial.weight nd.trial.weight]; /-> ⊢ 0 ≤ ∫ (z : Config 13), reduce i (del b Li) ψ z * reduce i (del b Li) ψ z -/ exact integral_nonneg fun _ => mul_self_nonneg _
  simp only [KK, part_hop hf nd.trial hψ, part_hop nd hf.trial hψ, sum_add_distrib, ← sum_div, sum_neg_distrib] at hK
  --> hK : (-∑ x, ∫ (x_1 : Config 14), hop x (lap f) (del b Li) ψ x_1 * ψ x_1) / 2 + ∑ x, ∫ (x_1 : Config 14), VV x x_1 * (hop x f (del b Li) ψ x_1 * ψ x_1) ≤ ((-∑ x, ∫ (x_1 : Config 14), hop x (lap (del b Li)) f ψ x_1 * ψ x_1) / 2 + ∑ x, ∫ (x_1 : Config 14), VV x x_1 * (hop x (del b Li) f ψ x_1 * ψ x_1)) + 2
  have a1 := sum_amgm (fun i => (rapid_hop' (i := i) hf.lap nd.trial hψ).memLp) (fun _ => hψ.memLp) 2000
  --> a1 : 2 * 2000 * ∑ i, ∫ (x : Config 14), hop i (lap f) (del b Li) ψ x * ψ x ≤ (∑ i, ∫ (x : Config 14), hop i (lap f) (del b Li) ψ x ^ 2) + 2000 ^ 2 * ∑ i, ∫ (x : Config 14), ψ x ^ 2
  have e1 : ∑ i, ∫ x, hop i (lap f) (del b Li) ψ x ^ 2 = (∫ y, lap f y ^ 2) * gam (del b Li) (del b Li) ψ := by
    rw [gam, mul_sum]; refine sum_congr rfl fun i _ => ?_
    --> i : Fin 14;  x✝ : i ∈ univ  ⊢ … = (∫ (y : Space), lap f y ^ 2) * rdm₁ ψ i (del b Li) (del b Li)
    rw [rdm₁_eq_reduce hψ.rapid nd.trial.weight nd.trial.weight, ← int_ten i]
    --> ⊢ … = ∫ (x : Config 14), ten i (fun y => lap f y ^ 2) (fun z => reduce i (del b Li) ψ z * reduce i (del b Li) ψ z) x
    simp only [hop_ten, ten, mul_pow, ← sq]
  have a2 := sum_amgm (fun i => ((w2_VV i).mul_rapid (rapid_hop' (i := i) hf.trial.rapid nd.trial hψ)).memLp) (fun _ => hψ.memLp) (-1000)
  --> a2 : 2 * -1000 * ∑ i, ∫ (x : Config 14), VV i x * hop i f (del b Li) ψ x * ψ x ≤ (∑ i, ∫ (x : Config 14), (VV i x * hop i f (del b Li) ψ x) ^ 2) + (-1000) ^ 2 * ∑ i, ∫ (x : Config 14), ψ x ^ 2
  have e2 := VV_hop hf.trial nd.trial hψ
  --> e2 : ∑ i, ∫ (x : Config 14), (VV i x * hop i f (del b Li) ψ x) ^ 2 ≤ (2704 * ∫ (y : Space), gradSq f y) * gam (del b Li) (del b Li) ψ
  simp only [st.2.2.2, sum_const, card_univ, Fintype.card_fin, nsmul_eq_mul, mul_assoc (VV _ _)] at a1 a2
  --> a1 : … ≤ … + 2000 ^ 2 * (↑14 * 1)
  --> a2 : 2 * -1000 * ∑ x, ∫ (x_1 : Config 14), VV x x_1 * (hop x f (del b Li) ψ x_1 * ψ x_1) ≤ … + (-1000) ^ 2 * (↑14 * 1)
  have m1 := mul_le_mul f2 gd gd0 (by norm_num)
  --> m1 : (∫ (y : Space), lap f y ^ 2) * gam (del b Li) (del b Li) ψ ≤ 1000000 * 75
  have m2 := mul_le_mul f1 gd gd0 (by norm_num)
  --> m2 : (∫ (y : Space), gradSq f y) * gam (del b Li) (del b Li) ψ ≤ 100 * 75
  obtain ⟨r, tr, er, gr⟩ : ∃ r, Trial r ∧ (∀ y, r y ^ 2 = del b Li y) ∧ ∫ y, gradSq r y = 3 * (b ^ 2 / 2) * ∫ y, r y ^ 2 := by
    refine ⟨fun y => √((b / √π) ^ 3) * ga (b ^ 2 / 2) Li y, (nice_cga _ (by positivity)).trial, fun y => ?_, grad_cga _ (by positivity)⟩
    --> y : Space  ⊢ (fun y => √((b / √π) ^ 3) * ga (b ^ 2 / 2) Li y) y ^ 2 = del b Li y
    rw [mul_pow, sq_sqrt (by positivity), del, ga, ga, sq (exp _), ← exp_add]; congr 2; /-> ⊢ -(b ^ 2 / 2) * ‖y - Li‖ ^ 2 + -(b ^ 2 / 2) * ‖y - Li‖ ^ 2 = -b ^ 2 * ‖y - Li‖ ^ 2 -/ ring
  simp only [er, int_del b0] at gr
  --> gr : ∫ (y : Space), gradSq r y = 3 * (b ^ 2 / 2) * 1
  have a3 := sum_amgm (fun i => ((w2_VV i).mul_rapid (rapid_hop' (i := i) tr.rapid hf.trial hψ)).memLp)
    (fun i => (hψ.trial.tempered_mul (tr.tempered.comp (.apply i))).memLp) (10.4 * b)
  --> a3 : 2 * (10.4 * b) * ∑ i, ∫ (x : Config 14), VV i x * hop i r f ψ x * (r (x i) * ψ x) ≤ (∑ i, ∫ (x : Config 14), (VV i x * hop i r f ψ x) ^ 2) + (10.4 * b) ^ 2 * ∑ i, ∫ (x : Config 14), (r (x i) * ψ x) ^ 2
  have e3 := VV_hop tr hf.trial hψ
  --> e3 : ∑ i, ∫ (x : Config 14), (VV i x * hop i r f ψ x) ^ 2 ≤ (2704 * ∫ (y : Space), gradSq r y) * gam f f ψ
  have t (i x) : VV i x * hop i r f ψ x * (r (x i) * ψ x) = VV i x * (hop i (del b Li) f ψ x * ψ x) := by
    simp only [hop, ← er]; /-> ⊢ VV i x * (r (x i) * ∫ (y : Space), f y * ψ (update x i y)) * (r (x i) * ψ x) = VV i x * ((r (x i) ^ 2 * ∫ (y : Space), f y * ψ (update x i y)) * ψ x) -/ ring
  simp only [t, mul_pow (r _), er] at a3
  --> a3 : 2 * (10.4 * b) * ∑ x, ∫ (x_1 : Config 14), VV x x_1 * (hop x (del b Li) f ψ x_1 * ψ x_1) ≤ … + (10.4 * b) ^ 2 * ∑ x, ∫ (x_1 : Config 14), del b Li (x_1 x) * ψ x_1 ^ 2
  rw [gr] at e3
  --> e3 : ∑ i, ∫ (x : Config 14), (VV i x * hop i r f ψ x) ^ 2 ≤ 2704 * (3 * (b ^ 2 / 2) * 1) * gam f f ψ
  have g2 := gam_le st hf.trial.rapid
  --> g2 : gam f f ψ ≤ 2 * ∫ (y : Space), f y ^ 2
  rw [f0] at g2
  --> g2 : gam f f ψ ≤ 2 * 1
  have v : ∑ i, ∫ x, VV i x * (hop i (del b Li) f ψ x * ψ x) ≤ 781 * b := by
    refine le_of_mul_le_mul_left ?_ b0
    --> ⊢ b * ∑ i, ∫ (x : Config 14), VV i x * (hop i (del b Li) f ψ x * ψ x) ≤ b * (781 * b)
    rw [rho] at hr
    --> hr : ∑ i, ∫ (x : Config 14), del b Li (x i) * ψ x ^ 2 ≤ 75
    linarith [mul_le_mul_of_nonneg_left g2 (sq_nonneg b), mul_le_mul_of_nonneg_left hr (sq_nonneg b), sq_nonneg b]
  have fin : ∑ i, ∫ x, ddel b Li (x i) * (reduce i f ψ (rm i x) * ψ x) = -(∑ i, ∫ x, hop i (lap (del b Li)) f ψ x * ψ x) / 2 / b ^ 3 := by
    simp only [← sum_neg_distrib, sum_div, ← integral_neg, ← integral_div]
    --> ⊢ … = ∑ x, ∫ (a : Config 14), -(hop x (lap (del b Li)) f ψ a * ψ a) / 2 / b ^ 3
    refine sum_congr rfl fun i _ => ?_
    --> i : Fin (13 + 1);  x✝ : i ∈ univ
    --> ⊢ … = ∫ (a : Config 14), -(hop i (lap (del b Li)) f ψ a * ψ a) / 2 / b ^ 3
    congr 1; ext x; simp only [hop_ten, ten, lap_del]; unfold ddel del; field_simp; /-> x : Config 14  ⊢ 2 * (3 - b ^ 2 * 2 * ‖x i - Li‖ ^ 2) * ga (b ^ 2) Li (x i) * reduce i f ψ (rm i x) * ψ x = -(ga (b ^ 2) Li (x i) * reduce i f ψ (rm i x) * ψ x * (b ^ 2 * ‖x i - Li‖ ^ 2 * 4 - 6)) -/ ring
  rw [fin, show -(790 / b ^ 2) = -790 * b / b ^ 3 by field_simp]
  --> ⊢ -790 * b / b ^ 3 ≤ (-∑ i, ∫ (x : Config 14), hop i (lap (del b Li)) f ψ x * ψ x) / 2 / b ^ 3
  refine div_le_div_of_nonneg_right ?_ (by positivity)
  --> ⊢ -790 * b ≤ (-∑ i, ∫ (x : Config 14), hop i (lap (del b Li)) f ψ x * ψ x) / 2
  push_cast at a1 a2; /-> a1 : … ≤ … + 2000 ^ 2 * (14 * 1);  a2 : … ≤ … + (-1000) ^ 2 * (14 * 1) -/ linarith

theorem heat (up : ∀ a ∈ Set.Ioc 0 (0.00001 : ℝ), ∀ᶠ ψ in nearGround SS, rho (spk a) ψ ≤ 25)
    (hf : Nice f) (f0 : ∫ y, f y ^ 2 = 1) (f1 : ∫ y, gradSq f y ≤ 100) (f2 : ∫ y, lap f y ^ 2 ≤ 1000000) (B : ℝ) :
    ∀ᶠ ψ in nearGround SS, ∀ b ∈ Set.Icc 200000 B, gam (del 200000 Li) f ψ - 0.00395 ≤ gam (del b Li) f ψ := by
  obtain ⟨J, hJ⟩ := pow_unbounded_of_one_lt (B / 200000) (show (1 : ℝ) < 1.1 by norm_num)
  --> J : ℕ;  hJ : B / 200000 < 1.1 ^ J
  have ev := (eventually_all_finset (range J)).2 fun j _ => up (200000 * 1.1 ^ j)⁻¹ ⟨by positivity, by
    --> j : ℕ;  x✝ : j ∈ range J  ⊢ (200000 * 1.1 ^ j)⁻¹ ≤ 1e-5
    rw [inv_le_comm₀ (by positivity) (by norm_num)]
    --> ⊢ 1e-5⁻¹ ≤ 200000 * 1.1 ^ j
    have := one_le_pow₀ (show (1 : ℝ) ≤ 1.1 by norm_num) (n := j); norm_num at this ⊢; /-> this : 1 ≤ (11 / 10) ^ j  ⊢ 100000 ≤ 200000 * (11 / 10) ^ j -/ linarith⟩
  --> ev : ∀ᶠ (x : Config 14 → ℝ) in nearGround SS, ∀ i ∈ range J, rho (spk (200000 * 1.1 ^ i)⁻¹) x ≤ 25
  filter_upwards [ev, kms_hop (max (sob f) ((1 + 3 * B ^ 2) * (B / √π) ^ 3)) one_pos] with ψ ev ⟨st, k⟩
  --> ψ : Config 14 → ℝ;  ev : ∀ i ∈ range J, rho (spk (200000 * 1.1 ^ i)⁻¹) ψ ≤ 25;  st : SS.IsState ψ
  --> k : ∀ (p q : Space → ℝ), Nice p → Nice q → sob p ≤ max (sob f) ((1 + 3 * B ^ 2) * (B / √π) ^ 3) → sob q ≤ max (sob f) ((1 + 3 * B ^ 2) * (B / √π) ^ 3) → |KK p q ψ + AA q p ψ| ≤ 1
  have hψ := Energy.test st
  --> hψ : Test ψ
  have tg (i : Fin 14) : Test fun x => reduce i f ψ (rm i x) * ψ x :=
    hψ.smooth_mul ((hψ.reduce hf.trial.weight i).smooth.fun_comp (f := rm i) (by unfold rm; /-> i : Fin 14  ⊢ ContDiff ℝ ↑⊤ fun x a => x (i.succAbove a) -/ fun_prop))
  have d (b : ℝ) (hb : 200000 ≤ b) : HasDerivAt (fun b => gam (del b Li) f ψ - 790 * b⁻¹)
      ((∑ i, ∫ x, ddel b Li (x i) * (reduce i f ψ (rm i x) * ψ x)) - 790 * -(b ^ 2)⁻¹) b := by
    simp only [gam, rdm_hop, hop_ten, ten, mul_assoc]
    --> ⊢ HasDerivAt (fun b => (∑ x, ∫ (x_1 : Config 14), del b Li (x_1 x) * (reduce x f ψ (rm x x_1) * ψ x_1)) - 790 * b⁻¹) … b
    exact (HasDerivAt.fun_sum fun i _ => d_int (tg i).smooth.continuous (tg i).compact (F := fun b x => del b Li (x i)) (F' := fun b x => ddel b Li (x i))
      (by unfold del ga; fun_prop) (by unfold ddel ga; fun_prop) (fun t x => d_del t _ _) b).fun_sub ((hasDerivAt_inv (by linarith)).const_mul 790)
  have mono := monotoneOn_of_hasDerivWithinAt_nonneg (convex_Icc 200000 B) (fun b hb => (d b hb.1).continuousAt.continuousWithinAt)
    (fun b hb => (d b (interior_subset hb).1).hasDerivWithinAt) fun b hb => by
    --> b : ℝ;  hb : b ∈ interior (Set.Icc 200000 B)
    --> ⊢ 0 ≤ (∑ i, ∫ (x : Config 14), ddel b Li (x i) * (reduce i f ψ (rm i x) * ψ x)) - 790 * -(b ^ 2)⁻¹
    obtain ⟨l, u⟩ := interior_subset hb
    --> l : 200000 ≤ b;  u : b ≤ B
    have b0 : 0 < b := by linarith
    have nd : Nice (del b Li) := nice_cga _ (by positivity)
    have sb : sob (del b Li) ≤ (1 + 3 * B ^ 2) * (B / √π) ^ 3 := by
      have g : ∫ y, gradSq (del b Li) y = 3 * b ^ 2 * ∫ y, del b Li y ^ 2 := grad_cga _ (by positivity)
      have n := integral_mono (nd.trial.pow 2).integrable (nd.trial.integrable.const_mul ((b / √π) ^ 3)) fun y => by
        --> y : Space  ⊢ del b Li y ^ 2 ≤ (b / √π) ^ 3 * del b Li y
        simp only [sq]
        --> ⊢ del b Li y * del b Li y ≤ (b / √π) ^ 3 * del b Li y
        exact mul_le_mul_of_nonneg_right (mul_le_of_le_one_right (by positivity) (exp_le_one_iff.2 (by rw [neg_mul, neg_nonpos]; positivity))) (del_pos b0).le
      --> n : ∫ (x : Space), del b Li x ^ 2 ≤ ∫ (x : Space), (b / √π) ^ 3 * del b Li x
      rw [integral_const_mul, int_del b0, mul_one] at n
      --> n : ∫ (x : Space), del b Li x ^ 2 ≤ (b / √π) ^ 3
      rw [sob, g, ← one_add_mul]; grw [n]; /-> ⊢ (1 + 3 * b ^ 2) * (b / √π) ^ 3 ≤ (1 + 3 * B ^ 2) * (B / √π) ^ 3 -/ gcongr
    obtain ⟨j, j1, j2⟩ := exists_nat_pow_near (show 1 ≤ b / 200000 by linarith) (show (1 : ℝ) < 1.1 by norm_num)
    --> j : ℕ;  j1 : 1.1 ^ j ≤ b / 200000;  j2 : b / 200000 < 1.1 ^ (j + 1)
    have hj : j < J := (pow_lt_pow_iff_right₀ (show (1 : ℝ) < 1.1 by norm_num)).1 (by linarith)
    have a0 : (0 : ℝ) < 200000 * 1.1 ^ j := by positivity
    have r := rho_mono hψ nd.trial.weight ((w_spk (inv_pos.2 a0)).const_mul 3) (.of_forall (del_le (inv_pos.2 a0)
      ((one_le_inv_mul₀ a0).2 (by linarith)) ((inv_mul_le_iff₀ a0).2 (by rw [pow_succ] at j2; /-> j2 : b / 200000 < 1.1 ^ j * 1.1  ⊢ b ≤ 200000 * 1.1 ^ j * 1.1 -/ linarith))))
    --> r : rho (del b Li) ψ ≤ rho (fun x => 3 * spk (200000 * 1.1 ^ j)⁻¹ x) ψ
    rw [rho_mul] at r
    --> r : rho (del b Li) ψ ≤ 3 * rho (spk (200000 * 1.1 ^ j)⁻¹) ψ
    have k1 := abs_le.1 (k _ _ hf nd (le_max_left _ _) (le_max_of_le_right sb))
    --> k1 : -1 ≤ KK f (del b Li) ψ + AA (del b Li) f ψ ∧ KK f (del b Li) ψ + AA (del b Li) f ψ ≤ 1
    have k2 := abs_le.1 (k _ _ nd hf (le_max_of_le_right sb) (le_max_left _ _))
    --> k2 : -1 ≤ KK (del b Li) f ψ + AA f (del b Li) ψ ∧ KK (del b Li) f ψ + AA f (del b Li) ψ ≤ 1
    rw [AA_comm] at k2
    --> k2 : -1 ≤ KK (del b Li) f ψ + AA (del b Li) f ψ ∧ KK (del b Li) f ψ + AA (del b Li) f ψ ≤ 1
    have := heat_step (b := b) st hf f0 f1 f2 (by linarith) (by linarith [ev j (mem_range.2 hj)]) (by linarith [k1.2, k2.1])
    --> this : -(790 / b ^ 2) ≤ ∑ i, ∫ (x : Config 14), ddel b Li (x i) * (reduce i f ψ (rm i x) * ψ x)
    rw [div_eq_mul_inv] at this; /-> this : -(790 * (b ^ 2)⁻¹) ≤ ∑ i, ∫ (x : Config 14), ddel b Li (x i) * (reduce i f ψ (rm i x) * ψ x) -/ linarith
  --> mono : MonotoneOn (fun b => gam (del b Li) f ψ - 790 * b⁻¹) (Set.Icc 200000 B)
  intro b hb
  --> b : ℝ;  hb : b ∈ Set.Icc 200000 B
  have := mono ⟨le_rfl, hb.1.trans hb.2⟩ hb hb.1
  --> this : (fun b => gam (del b Li) f ψ - 790 * b⁻¹) 200000 ≤ (fun b => gam (del b Li) f ψ - 790 * b⁻¹) b
  have p : 0 ≤ b⁻¹ := inv_nonneg.2 (by linarith [hb.1])
  simp only at this; norm_num at this ⊢; /-> this : gam (del 200000 Li) f ψ ≤ gam (del b Li) f ψ - 790 * b⁻¹ + 79 / 20000  ⊢ gam (del 200000 Li) f ψ ≤ gam (del b Li) f ψ + 79 / 20000 -/ linarith

theorem rho_cont (hψ : Test ψ) (hw : Continuous w) (i : Fin 14) : Integrable fun x => w (x i) * ψ x ^ 2 :=
  (hψ.pow 2).integrable_mul (by fun_prop)
theorem mixture (hψ : Test ψ) (ha : 0 < a) {L : ℝ} (L0 : 0 ≤ L) (h : ∀ b ∈ Set.Icc (0.001 / a) (1000 / a), L ≤ rho (del b Li) ψ) :
    0.99999 * L ≤ rho (spk a) ψ := by
  let m (b : ℝ) := 2 * a ^ 2 * b * exp (-a ^ 2 * b ^ 2)
  let F (t : ℝ) (y : Space) := ∫ b in (0 : ℝ)..t, m b * del b Li y
  have cF (t) : Continuous (F t) := intervalIntegral.continuous_parametric_intervalIntegral_of_continuous' (by unfold m del ga; fun_prop) _ _
  have d (t) : HasDerivAt (fun t => rho (F t) ψ + L * exp (-a ^ 2 * t ^ 2)) (m t * (rho (del t Li) ψ - L)) t := by
    refine ((HasDerivAt.fun_sum fun i _ => d_int (hψ.pow 2).smooth.continuous (hψ.pow 2).compact (F := fun t x => F t (x i)) (F' := fun t x => m t * del t Li (x i))
      (fun t => (cF t).comp (continuous_apply i)) (by unfold m del ga; /-> i : Fin 14;  x✝ : i ∈ univ  ⊢ Continuous fun p => 2 * a ^ 2 * p.1 * rexp (-a ^ 2 * p.1 ^ 2) * ((p.1 / √π) ^ 3 * rexp (-p.1 ^ 2 * ‖p.2 i - Li‖ ^ 2)) -/ fun_prop)
      (fun t x => (Continuous.integral_hasStrictDerivAt (f := fun b => m b * del b Li (x i)) (by unfold m del ga; fun_prop) 0 t).hasDerivAt) t).fun_add
      ((((hasDerivAt_id t).fun_pow 2).const_mul (-a ^ 2)).exp.const_mul L)).congr_deriv ?_
    --> ⊢ (∑ i, ∫ (x : Config 14), m t * del t Li (x i) * ψ x ^ 2) + L * (rexp (-a ^ 2 * id t ^ 2) * (-a ^ 2 * (↑2 * id t ^ (2 - 1) * 1))) = m t * (rho (del t Li) ψ - L)
    simp only [rho, mul_assoc (m t), integral_const_mul, ← mul_sum, id]; simp only [m]; push_cast; /-> ⊢ (2 * a ^ 2 * t * rexp (-a ^ 2 * t ^ 2) * ∑ i, ∫ (a : Config 14), del t Li (a i) * ψ a ^ 2) + L * (rexp (-a ^ 2 * t ^ 2) * (-a ^ 2 * (2 * t ^ 1 * 1))) = 2 * a ^ 2 * t * rexp (-a ^ 2 * t ^ 2) * ((∑ i, ∫ (x : Config 14), del t Li (x i) * ψ x ^ 2) - L) -/ ring
  have lo : 0 < 0.001 / a := by positivity
  have le : 0.001 / a ≤ 1000 / a := by gcongr; /-> ⊢ 1e-3 ≤ 1000 -/ norm_num
  have mono := monotoneOn_of_hasDerivWithinAt_nonneg (convex_Icc (0.001 / a) (1000 / a)) (fun b _ => (d b).continuousAt.continuousWithinAt)
    (fun b _ => (d b).hasDerivWithinAt) (fun b hb => mul_nonneg (by have := lo.trans_le (interior_subset hb).1; positivity) (sub_nonneg.2 (h b (interior_subset hb))))
    ⟨le_rfl, le⟩ ⟨le, le_rfl⟩ le
  --> mono : (fun t => rho (F t) ψ + L * rexp (-a ^ 2 * t ^ 2)) (1e-3 / a) ≤ (fun t => rho (F t) ψ + L * rexp (-a ^ 2 * t ^ 2)) (1000 / a)
  have r0 : 0 ≤ rho (F (0.001 / a)) ψ := sum_nonneg fun i _ => integral_nonneg fun x =>
    mul_nonneg (intervalIntegral.integral_nonneg lo.le fun b hb => by have := hb.1; unfold m del ga; positivity) (sq_nonneg _)
  have r1 : rho (F (1000 / a)) ψ ≤ rho (spk a) ψ := by
    refine sum_le_sum fun i _ => integral_mono (rho_cont hψ (cF _) i) (((w_spk ha).comp (.apply i)).mul_rapid (hψ.pow 2).rapid).integrable
      fun x => mul_le_mul_of_nonneg_right ?_ (sq_nonneg _)
    --> i : Fin 14;  x✝ : i ∈ univ;  x : Config 14  ⊢ F (1000 / a) (x i) ≤ spk a (x i)
    generalize x i = y
    --> y : Space  ⊢ F (1000 / a) y ≤ spk a y
    have s0 : 0 < ‖y - Li‖ ^ 2 + a ^ 2 := by positivity
    have e (b) : m b * del b Li y = 2 * a ^ 2 / √π ^ 3 * (b ^ (4 : ℝ) * exp (-(‖y - Li‖ ^ 2 + a ^ 2) * b ^ (2 : ℝ))) := by
      simp only [m, del, ga, rpow_ofNat]
      --> ⊢ 2 * a ^ 2 * b * rexp (-a ^ 2 * b ^ 2) * ((b / √π) ^ 3 * rexp (-b ^ 2 * ‖y - Li‖ ^ 2)) = …
      rw [show -(‖y - Li‖ ^ 2 + a ^ 2) * b ^ 2 = -a ^ 2 * b ^ 2 + -b ^ 2 * ‖y - Li‖ ^ 2 by ring, exp_add]; /-> ⊢ … = 2 * a ^ 2 / √π ^ 3 * (b ^ 4 * (rexp (-a ^ 2 * b ^ 2) * rexp (-b ^ 2 * ‖y - Li‖ ^ 2))) -/ ring
    simp only [F, e, spk, spike]
    --> ⊢ ∫ (b : ℝ) in 0..1000 / a, 2 * a ^ 2 / √π ^ 3 * (b ^ 4 * rexp (-(‖y - Li‖ ^ 2 + a ^ 2) * b ^ 2)) ≤ 3 * a ^ 2 / (4 * π * √(‖y - Li‖ ^ 2 + a ^ 2) ^ 5)
    generalize ‖y - Li‖ ^ 2 + a ^ 2 = s at s0
    --> s : ℝ;  s0 : 0 < s
    --> ⊢ ∫ (b : ℝ) in 0..1000 / a, 2 * a ^ 2 / √π ^ 3 * (b ^ 4 * rexp (-s * b ^ 2)) ≤ 3 * a ^ 2 / (4 * π * √s ^ 5)
    rw [intervalIntegral.integral_const_mul, intervalIntegral.integral_of_le (by positivity)]
    --> ⊢ 2 * a ^ 2 / √π ^ 3 * ∫ (x : ℝ) in Set.Ioc 0 (1000 / a), x ^ 4 * rexp (-s * x ^ 2) ∂volume ≤ 3 * a ^ 2 / (4 * π * √s ^ 5)
    refine (mul_le_mul_of_nonneg_left (setIntegral_mono_set (t := Set.Ioi 0) (by simpa only [rpow_two] using integrableOn_rpow_mul_exp_neg_mul_sq s0 (s := 4) (by norm_num))
      (.of_forall fun b => by simp only [rpow_ofNat, Pi.zero_apply]; exact mul_nonneg (Even.pow_nonneg (by decide) _) (exp_pos _).le) (.of_forall fun b hb => hb.1)) (by positivity)).trans_eq ?_
    --> ⊢ 2 * a ^ 2 / √π ^ 3 * ∫ (x : ℝ) in Set.Ioi 0, x ^ 4 * rexp (-s * x ^ 2) ∂volume = 3 * a ^ 2 / (4 * π * √s ^ 5)
    rw [integral_rpow_mul_exp_neg_mul_rpow (by norm_num) (by norm_num) s0,
      show ((4 : ℝ) + 1) / 2 = 1 / 2 + 1 + 1 by norm_num, Gamma_add_one (by norm_num), Gamma_add_one (by norm_num), Gamma_one_half_eq,
      show -((4 : ℝ) + 1) / 2 = -(1 / 2 * 5) by norm_num, rpow_neg s0.le, rpow_mul s0.le, ← sqrt_eq_rpow, rpow_ofNat, pow_succ (√π) 2, sq_sqrt pi_pos.le]
    --> ⊢ 2 * a ^ 2 / (π * √π) * ((√s ^ 5)⁻¹ * (1 / 2) * ((1 / 2 + 1) * (1 / 2 * √π))) = 3 * a ^ 2 / (4 * π * √s ^ 5)
    field_simp; /-> ⊢ (1 + 2) * 4 = 2 ^ 2 * 3 -/ norm_num
  have s (c : ℝ) : -a ^ 2 * (c / a) ^ 2 = -c ^ 2 := by field_simp
  simp only [s] at mono
  --> mono : rho (F (1e-3 / a)) ψ + L * rexp (-1e-3 ^ 2) ≤ rho (F (1000 / a)) ψ + L * rexp (-1000 ^ 2)
  have x1 := add_one_le_exp (-(0.001 : ℝ) ^ 2)
  --> x1 : -1e-3 ^ 2 + 1 ≤ rexp (-1e-3 ^ 2)
  have x2 : exp (-(1000 : ℝ) ^ 2) ≤ (1000 ^ 2 + 1)⁻¹ := by rw [exp_neg]; /-> ⊢ (rexp (1000 ^ 2))⁻¹ ≤ (1000 ^ 2 + 1)⁻¹ -/ exact inv_anti₀ (by positivity) (add_one_le_exp _)
  have y1 := mul_le_mul_of_nonneg_left x1 L0
  --> y1 : L * (-1e-3 ^ 2 + 1) ≤ L * rexp (-1e-3 ^ 2)
  have y2 := mul_le_mul_of_nonneg_left x2 L0
  --> y2 : L * rexp (-1000 ^ 2) ≤ L * (1000 ^ 2 + 1)⁻¹
  linarith

theorem conclude {U L lo hi κ : ℝ} (up : ∀ a ∈ Set.Ioc 0 (0.00001 : ℝ), ∀ᶠ ψ in nearGround SS, rho (spk a) ψ ≤ U) (hU : U ≤ 25)
    (hf : Nice f) (f0 : ∫ y, f y ^ 2 = 1) (f1 : ∫ y, gradSq f y ≤ 100) (f2 : ∫ y, lap f y ^ 2 ≤ 1000000) (k0 : 0 ≤ κ)
    (low : ∀ᶠ ψ in nearGround SS, L + 0.0079 * κ ≤ 2 * κ * gam (del 200000 Li) f ψ - κ ^ 2 * gam f f ψ)
    (L0 : 0 ≤ L) (hlo : lo ≤ 0.99999 * L) (hhi : U < hi) : Claim lo ∧ ¬Claim hi := by
  have main (a) (ha : a ∈ Set.Ioo 0 (0.000000001 : ℝ)) :
      SS.groundValue (mean fun x => ∑ i, spk a (x i)) ∈ Set.Icc lo U := by
    refine reg.groundValue_mem ?_
    --> ⊢ ∀ᶠ (ψ : Config 14 → ℝ) in nearGround SS, mean (fun x => ∑ i, spk a (x i)) ψ ∈ Set.Icc lo U
    filter_upwards [up a ⟨ha.1, by linarith [ha.2]⟩, low, nearGround_state (lt_add_one SS.groundEnergy),
      heat (fun a h => (up a h).mono fun _ h => h.trans hU) hf f0 f1 f2 (1000 / a)] with ψ u l ⟨st, _⟩ h
    --> ψ : Config 14 → ℝ;  u : rho (spk a) ψ ≤ U
    --> l : L + 79e-4 * κ ≤ 2 * κ * gam (del 200000 Li) f ψ - κ ^ 2 * gam f f ψ;  st : SS.IsState ψ
    --> right✝ : SS.energy ψ < SS.groundEnergy + 1
    --> h : ∀ b ∈ Set.Icc 200000 (1000 / a), gam (del 200000 Li) f ψ - 395e-5 ≤ gam (del b Li) f ψ
    have hψ := Energy.test st
    --> hψ : Test ψ
    have e : mean (fun x => ∑ i, spk a (x i)) ψ = rho (spk a) ψ := by
      simp only [mean, sum_mul]
      --> ⊢ ∫ (x : Fin 14 → Space), ∑ i, spk a (x i) * ψ x ^ 2 = rho (spk a) ψ
      exact integral_finsetSum _ fun i _ => (((w_spk ha.1).comp (.apply i)).mul_rapid (hψ.pow 2).rapid).integrable
    rw [e]
    --> ⊢ rho (spk a) ψ ∈ Set.Icc lo U
    refine ⟨hlo.trans (mixture hψ ha.1 L0 fun b hb => ?_), u⟩
    --> b : ℝ;  hb : b ∈ Set.Icc (1e-3 / a) (1000 / a)  ⊢ L ≤ rho (del b Li) ψ
    have b1 : 200000 ≤ b := ((le_div_iff₀ ha.1).2 (by linarith [ha.2])).trans hb.1
    have b0 : 0 < b := by linarith
    have wd := (trial_del (C := Li) b0).weight
    --> wd : Weight (del b Li)
    have wf := hf.trial.weight
    --> wf : Weight f
    have : 2 * κ * gam (del b Li) f ψ - κ ^ 2 * gam f f ψ ≤ gam (del b Li) (del b Li) ψ := by
      simp only [gam, mul_sum, ← sum_sub_distrib, ← Slice.one_rdm]
      --> ⊢ ∑ x, (2 * κ * (Slice.one x).rdm ψ (del b Li) f - κ ^ 2 * (Slice.one x).rdm ψ f f) ≤ ∑ x, (Slice.one x).rdm ψ (del b Li) (del b Li)
      refine sum_le_sum fun i _ => ((((Slice.one i).lifts_overlaps hψ.rapid wd wf).const_mul _).sub
        (((Slice.one i).lifts_overlaps hψ.rapid wf wf).const_mul _)).le ((Slice.one i).lifts_overlaps hψ.rapid wd wd) fun x => ?_
      --> i : Fin 14;  x✝ : i ∈ univ;  x : Config 14
      --> ⊢ 2 * κ * ((∫ (y : Space), del b Li y * (fun y => ψ ((Slice.one i).put x y)) y) * ∫ (y : Space), f y * (fun y => ψ ((Slice.one i).put x y)) y) - κ ^ 2 * ((∫ (y : Space), f y * (fun y => ψ ((Slice.one i).put x y)) y) * ∫ (y : Space), f y * (fun y => ψ ((Slice.one i).put x y)) y) ≤ (∫ (y : Space), del b Li y * (fun y => ψ ((Slice.one i).put x y)) y) * ∫ (y : Space), del b Li y * (fun y => ψ ((Slice.one i).put x y)) y
      exact (fun A B : ℝ => by nlinarith [sq_nonneg (A - κ * B)] : ∀ A B : ℝ, 2 * κ * (A * B) - κ ^ 2 * (B * B) ≤ A * A) _ _
    linarith [jensen (C := Li) b0 hψ, mul_le_mul_of_nonneg_left (h b ⟨b1, hb.2⟩) k0]
  have ev := eventually_of_mem (Ioo_mem_nhdsGT (show (0 : ℝ) < 0.000000001 by norm_num)) main
  --> ev : ∀ᶠ (x : ℝ) in 𝓝[>] 0, SS.groundValue (mean fun x_1 => ∑ i, spk x (x_1 i)) ∈ Set.Icc lo U
  have : quantity ∈ Set.Icc lo U := liminf_mem (ev.mono fun _ h => h.1) (ev.mono fun _ h => h.2).frequently
  exact ⟨this.1, fun h : hi ≤ quantity => by linarith [this.2]⟩
end W
end
end

-- Module Two
section
set_option maxHeartbeats 200000
/-! The short-range repulsion, with its commutator. -/
noncomputable section
namespace W
open QM Finset Real Function FockSpace

variable {N n M : ℕ} {φ P : ℕ → Space → ℝ} {f g : Space → ℝ}
def dd (p q : ℕ) : ℝ := if p = q then 1 else 0
structure Orth (M : ℕ) (φ : ℕ → Space → ℝ) : Prop where
  nice : ∀ p, Nice (φ p)
  ov : ∀ p ∈ range M, ∀ q ∈ range M, ∫ y, φ p y * φ q y = dd p q
theorem Orth.r (h : Orth M φ) (p) : Rapid (φ p) := (h.nice p).trial.rapid
def lin (n : ℕ) (c : ℕ → ℝ) (f : ℕ → Space → ℝ) (y : Space) : ℝ := ∑ a ∈ range n, c a * f a y
def S2 (M : ℕ) (f : ℕ → ℕ → ℝ) : ℝ := ∑ p ∈ range M, ∑ q ∈ range M, f p q
def S4 (M : ℕ) (f : ℕ → ℕ → ℕ → ℕ → ℝ) : ℝ := S2 M fun p q => S2 M (f p q)
def q4 (M : ℕ) (Z : ℕ → ℕ → ℕ → ℕ → ℝ) (c : ℕ → ℕ → ℝ) : ℝ := S4 M fun p q r s => c p q * Z p q r s * c r s
def Oi (M : ℕ) (P φ : ℕ → Space → ℝ) (i : Fin N) (ψ : Config N → ℝ) (x : Config N) : ℝ :=
  ∑ k ∈ range M, hop i (P k) (φ k) ψ x
def Qi (M : ℕ) (φ : ℕ → Space → ℝ) (i : Fin N) (ψ : Config N → ℝ) (x : Config N) : ℝ := ψ x - Oi M φ φ i ψ x
theorem rapid_Oi {ψ : Config N → ℝ} (hP : ∀ k, Rapid (P k)) (h : Orth M φ) (i) (hψ : Rapid ψ) : Rapid (Oi M P φ i ψ) :=
  .sum _ fun k _ => rapid_hop i (hP k) (h.r k) hψ
theorem rapid_Qi {ψ : Config N → ℝ} (h : Orth M φ) (i) (hψ : Rapid ψ) : Rapid (Qi M φ i ψ) := hψ.sub (rapid_Oi h.r h i hψ)
theorem ov_lin (h : Orth M φ) (c) {p} (hp : p ∈ range M) : ∫ y, φ p y * lin M c φ y = c p := by
  simp only [lin, mul_comm (φ p _)]
  --> ⊢ ∫ (y : Space), (∑ a ∈ range M, c a * φ a y) * φ p y = c p
  rw [Calculus.integral_sum_mul _ _ fun a _ => ((h.r a).mul_slow (h.r p).slow).integrable, sum_congr rfl fun a ha => by rw [h.ov a ha p hp]]
  --> ⊢ ∑ a ∈ range M, c a * dd a p = c p
  simp [dd, mem_range.1 hp]
section
variable {E ι κ : Type} [NormedAddCommGroup E] [NormedSpace ℝ E] [FiniteDimensional ℝ E] [MeasureSpace E] [BorelSpace E]
    [(volume : Measure E).IsAddHaarMeasure]
theorem int_bil {V : E → ℝ} (hV : Weight V) {s : Finset ι} {t : Finset κ} {u : ι → E → ℝ} {w : κ → E → ℝ}
    (hu : ∀ a ∈ s, Rapid (u a)) (hw : ∀ a ∈ t, Rapid (w a)) (c : ι → ℝ) (d : κ → ℝ) :
    ∫ x, V x * ((∑ a ∈ s, c a * u a x) * ∑ b ∈ t, d b * w b x) = ∑ a ∈ s, ∑ b ∈ t, c a * (∫ x, V x * (u a x * w b x)) * d b := by
  have := integral_sum_mul_sum (μ := volume) (u := fun a x => V x * u a x) s t c d fun a ha b hb => ((hV.mul_rapid (hu a ha)).mul_slow (hw b hb).slow).integrable
  --> this : ∫ (x : E), (∑ i ∈ s, c i * (V x * u i x)) * ∑ j ∈ t, d j * w j x = ∑ i ∈ s, ∑ j ∈ t, (c i * ∫ (x : E), V x * u i x * w j x) * d j
  simpa only [mul_left_comm (c _) (V _), ← mul_sum, mul_assoc (V _)] using this
end
theorem pauli_weight {up} {ψ : Config (n + 1) → ℝ} (hP : ∀ k, Rapid (P k)) (h : Orth M φ) (hψ : Rapid ψ) (pa : Pauli up ψ)
    {V : Space → ℝ} (hV : Weight V) (V0 : ∀ᵐ y, 0 ≤ V y) :
    ∑ i, ∫ x, V (x i) * Oi M P φ i ψ x ^ 2 ≤ 2 * (∑ k ∈ range M, ∫ y, V y * (P k y * P k y)) * ∫ x, ψ x ^ 2 := by
  have bil := fun c => int_bil hV (s := range M) (t := range M) (fun k _ => hP k) (fun k _ => hP k) c c
  --> bil : ∀ (c : ℕ → ℝ), ∫ (x : Space), V x * ((∑ a ∈ range M, c a * P a x) * ∑ b ∈ range M, c b * P b x) = ∑ a ∈ range M, ∑ b ∈ range M, (c a * ∫ (x : Space), V x * (P a x * P b x)) * c b
  have e (i) : ∫ x, V (x i) * Oi M P φ i ψ x ^ 2 = S2 M fun k l => (∫ y, V y * (P k y * P l y)) * rdm₁ ψ i (φ k) (φ l) := by
    have r (k) := hψ.reduce (h.r k).weight i
    --> r : ∀ (k : ℕ), Rapid (reduce i (φ k) ψ)
    rw [integral_insertNth ((hV.comp (.apply i)).mul_rapid ((rapid_Oi hP h i hψ).pow 2)).integrable i]
    --> ⊢ ∫ (z : Config n) (y : Space), V (i.insertNth y z i) * Oi M P φ i ψ (i.insertNth y z) ^ 2 = …
    simp only [S2, rdm₁_eq_reduce hψ (h.r _).weight (h.r _).weight, ← integral_const_mul, ← sum_product']
    --> ⊢ … = ∑ x ∈ range M ×ˢ range M, ∫ (a : Config n), (∫ (y : Space), V y * (P x.1 y * P x.2 y)) * (reduce i (φ x.1) ψ a * reduce i (φ x.2) ψ a)
    rw [← integral_finsetSum _ fun a _ => (((r a.1).mul_slow (r a.2).slow).integrable).const_mul _]
    --> ⊢ … = ∫ (a : Config n), ∑ i_1 ∈ range M ×ˢ range M, (∫ (y : Space), V y * (P i_1.1 y * P i_1.2 y)) * (reduce i (φ i_1.1) ψ a * reduce i (φ i_1.2) ψ a)
    congr 1; ext z
    --> z : Config n
    --> ⊢ ∫ (y : Space), … = ∑ i_1 ∈ range M ×ˢ range M, … * (reduce i (φ i_1.1) ψ z * reduce i (φ i_1.2) ψ z)
    have := bil fun k => reduce i (φ k) ψ z
    --> this : ∫ (x : Space), V x * ((∑ a ∈ range M, reduce i (φ a) ψ z * P a x) * ∑ b ∈ range M, reduce i (φ b) ψ z * P b x) = ∑ a ∈ range M, ∑ b ∈ range M, (reduce i (φ a) ψ z * ∫ (x : Space), V x * (P a x * P b x)) * reduce i (φ b) ψ z
    simp only [Oi, hop, Fin.insertNth_apply_same, Fin.update_insertNth, mul_comm (P _ _) (∫ _, _), sq, sum_product]
    --> ⊢ ∫ (y : Space), V y * ((∑ k ∈ range M, (∫ (y : Space), φ k y * ψ (i.insertNth y z)) * P k y) * ∑ k ∈ range M, (∫ (y : Space), φ k y * ψ (i.insertNth y z)) * P k y) = ∑ x ∈ range M, ∑ x_1 ∈ range M, (∫ (y : Space), V y * (P x y * P x_1 y)) * (reduce i (φ x) ψ z * reduce i (φ x_1) ψ z)
    exact this.trans (sum_congr rfl fun _ _ => sum_congr rfl fun _ _ => by ring)
  have b (s) := (sum_spinRdm₁_mem (n := M) (M := fun k l => ∫ y, V y * (P k y * P l y)) s pa hψ (fun k _ => h.r k) fun c =>
    (integral_nonneg_of_ae (V0.mono fun y hy => mul_nonneg hy (mul_self_nonneg _))).trans_eq (bil c)).2
  --> b : ∀ (s : ℕ), ∑ a ∈ range M, ∑ b ∈ range M, (∫ (y : Space), V y * (P a y * P b y)) * spinRdm₁ up ψ s (φ a) (φ b) ≤ (∑ a ∈ range M, ∑ b ∈ range M, (∫ (y : Space), V y * (P a y * P b y)) * ∫ (y : Space), φ a y * φ b y) * ∫ (x : Config (n + 1)), ψ x ^ 2
  rw [sum_by_spin up]
  --> ⊢ ∑ s ∈ range 2, ∑ i with spin up i = s, … ≤ …
  refine (sum_le_card_nsmul _ _ ((∑ k ∈ range M, ∫ y, V y * (P k y * P k y)) * ∫ x, ψ x ^ 2) fun s _ => le_trans (le_of_eq ?_) ((b s).trans_eq ?_)).trans_eq (by simp [mul_assoc])
  --> s : ℕ;  x✝ : s ∈ range 2
  --> ⊢ … = ∑ a ∈ range M, ∑ b ∈ range M, (∫ (y : Space), V y * (P a y * P b y)) * spinRdm₁ up ψ s (φ a) (φ b)
  · simp only [e, S2, spinRdm₁, mul_sum]; /-> ⊢ ∑ x with spin up x = s, ∑ x_1 ∈ range M, ∑ x_2 ∈ range M, (∫ (y : Space), V y * (P x_1 y * P x_2 y)) * rdm₁ ψ x (φ x_1) (φ x_2) = ∑ x ∈ range M, ∑ b ∈ range M, ∑ i with spin up i = s, (∫ (y : Space), V y * (P x y * P b y)) * rdm₁ ψ i (φ x) (φ b) -/ exact sum_comm_cycle.symm
  --> s : ℕ;  x✝ : s ∈ range 2
  --> ⊢ (∑ a ∈ range M, ∑ b ∈ range M, (∫ (y : Space), V y * (P a y * P b y)) * ∫ (y : Space), φ a y * φ b y) * ∫ (x : Config (n + 1)), ψ x ^ 2 = (∑ k ∈ range M, …) * ∫ (x : Config (n + 1)), ψ x ^ 2
  · congr 1; refine sum_congr rfl fun a ha => ?_
    --> a : ℕ;  ha : a ∈ range M  ⊢ … = ∫ (y : Space), V y * (P a y * P a y)
    rw [sum_congr rfl fun b hb => by rw [h.ov a ha b hb]]; /-> ⊢ ∑ b ∈ range M, (∫ (y : Space), V y * (P a y * P b y)) * dd a b = ∫ (y : Space), V y * (P a y * P a y) -/ simp [dd, mem_range.1 ha]
theorem rapid_slice {e : Fin n → Fin N} (he : Injective e) {ψ : Config N → ℝ} (hψ : Rapid ψ) (x) :
    Rapid fun y => ψ ((Slice.several e he).put x y) :=
  hψ.comp (.of_leftInverse ((Tempered.const x).add ((Tempered.clm (Slice.several e he).embed).comp (Tempered.id.sub (.const _))))
    (Slice.several e he).get.lipschitz fun y => Slice.get_put _ x y)
theorem pauli_outer {ψ : Config 14 → ℝ} (hP : ∀ k, Rapid (P k)) (h : Orth M φ) (hψ : Rapid ψ) (pa : Pauli 7 ψ)
    {R Λ : Space → ℝ} (hR : Weight R) (R0 : ∀ y ≠ 0, 0 ≤ R y) (hΛ : Weight Λ)
    (le : ∀ z, 2 * ∑ k ∈ range M, ∫ y, R (y - z) * (P k y * P k y) ≤ Λ z) (j : Fin 14) :
    ∑ i with i ≠ j, ∫ x, R (x i - x j) * Oi M P φ i (Qi M φ j ψ) x ^ 2 ≤ ∫ x, Λ (x j) * Qi M φ j ψ x ^ 2 := by
  have rq := rapid_Qi h j hψ
  --> rq : Rapid (Qi M φ j ψ)
  have an (y) : Pauli (if j.val < 7 then 6 else 7) fun z : Config 13 => Qi M φ j ψ (j.insertNth y z) := by
    intro a b ab s z
    --> a b : Fin 13;  ab : a ≠ b;  s : (↑a < if ↑j < 7 then 6 else 7) ↔ ↑b < if ↑j < 7 then 6 else 7
    --> z : Fin 13 → Space
    --> ⊢ (fun z => Qi M φ j ψ (j.insertNth y z)) (z ∘ ⇑(Equiv.swap a b)) = -(fun z => Qi M φ j ψ (j.insertNth y z)) z
    have k : ∀ (j : Fin 14) (a : Fin 13), (j.succAbove a).val < 7 ↔ a.val < if j.val < 7 then 6 else 7 := by decide
    have := fun y => anti_slice (i := j) pa y a b ab (by rwa [k, k]) z
    --> this : ∀ (y : Space), (fun z => ψ (j.insertNth y z)) (z ∘ ⇑(Equiv.swap a b)) = -(fun z => ψ (j.insertNth y z)) z
    simp only at this
    --> this : ∀ (y : Space), ψ (j.insertNth y (z ∘ ⇑(Equiv.swap a b))) = -ψ (j.insertNth y z)
    simp only [Qi, Oi, hop, Fin.insertNth_apply_same, Fin.update_insertNth, this, mul_neg, integral_neg, sum_neg_distrib]; /-> ⊢ -ψ (j.insertNth y z) - -∑ x ∈ range M, φ x y * ∫ (a : Space), φ x a * ψ (j.insertNth a z) = -(ψ (j.insertNth y z) - ∑ k ∈ range M, φ k y * ∫ (y : Space), φ k y * ψ (j.insertNth y z)) -/ ring
  generalize Qi M φ j ψ = Ξ at rq an
  --> Ξ : Config 14 → ℝ;  rq : Rapid Ξ
  --> an : ∀ (y : Space), Pauli (if ↑j < 7 then 6 else 7) fun z => Ξ (j.insertNth y z)
  --> ⊢ ∑ i with i ≠ j, ∫ (x : Config 14), R (x i - x j) * Oi M P φ i Ξ x ^ 2 ≤ ∫ (x : Config 14), Λ (x j) * Ξ x ^ 2
  have I (i) := ((hR.comp (.pair i j)).mul_rapid ((rapid_Oi hP h i rq).pow 2)).integrable
  --> I : ∀ (i : Fin 14), Integrable (fun x => R (x i - x j) * Oi M P φ i Ξ x ^ 2) volume
  rw [sum_filter, Fin.sum_univ_succAbove _ j]
  --> ⊢ ((if j ≠ j then ∫ (x : Config 14), R (x j - x j) * Oi M P φ j Ξ x ^ 2 else 0) + ∑ i, if j.succAbove i ≠ j then ∫ (x : Config 14), R (x (j.succAbove i) - x j) * Oi M P φ (j.succAbove i) Ξ x ^ 2 else 0) ≤ …
  simp only [ne_eq, not_true, if_false, Fin.succAbove_ne, not_false_eq_true, if_true, zero_add]
  --> ⊢ ∑ x, ∫ (x_1 : Config 14), R (x_1 (j.succAbove x) - x_1 j) * Oi M P φ (j.succAbove x) Ξ x_1 ^ 2 ≤ …
  rw [← integral_finsetSum _ fun a _ => I _]
  --> ⊢ ∫ (a : Config 14), ∑ i, R (a (j.succAbove i) - a j) * Oi M P φ (j.succAbove i) Ξ a ^ 2 ≤ …
  refine (Slice.several j.succAbove Fin.succAbove_right_injective).integral_le (integrable_finsetSum _ fun a _ => I _)
    ((hΛ.comp (.apply j)).mul_rapid (rq.pow 2)).integrable fun x => ?_
  --> x : Config (13 + 1)
  --> ⊢ ∫ (y : Config 13), ∑ i, R ((Slice.several j.succAbove ⋯).put x y (j.succAbove i) - (Slice.several j.succAbove ⋯).put x y j) * Oi M P φ (j.succAbove i) Ξ ((Slice.several j.succAbove ⋯).put x y) ^ 2 ≤ ∫ (y : Config 13), Λ ((Slice.several j.succAbove ⋯).put x y j) * Ξ ((Slice.several j.succAbove ⋯).put x y) ^ 2
  have rs := rapid_slice (Fin.succAbove_right_injective (p := j)) rq x
  --> rs : Rapid fun y => Ξ ((Slice.several j.succAbove ⋯).put x y)
  simp only [put_ins] at rs ⊢
  --> rs : Rapid fun y => Ξ (j.insertNth (x j) y)
  --> ⊢ ∫ (y : Config 13), ∑ x_1, R (j.insertNth (x j) y (j.succAbove x_1) - j.insertNth (x j) y j) * Oi M P φ (j.succAbove x_1) Ξ (j.insertNth (x j) y) ^ 2 ≤ ∫ (y : Config 13), Λ (j.insertNth (x j) y j) * Ξ (j.insertNth (x j) y) ^ 2
  generalize x j = y at rs
  --> y : Space;  rs : Rapid fun y_1 => Ξ (j.insertNth y y_1)
  --> ⊢ ∫ (y_1 : Config 13), ∑ x, R (j.insertNth y y_1 (j.succAbove x) - j.insertNth y y_1 j) * Oi M P φ (j.succAbove x) Ξ (j.insertNth y y_1) ^ 2 ≤ ∫ (y_1 : Config 13), Λ (j.insertNth y y_1 j) * Ξ (j.insertNth y y_1) ^ 2
  have e (a z) : Oi M P φ (j.succAbove a) Ξ (j.insertNth y z) = Oi M P φ a (fun z => Ξ (j.insertNth y z)) z := by
    simp only [Oi, hop, Fin.insertNth_apply_succAbove, Fin.insertNth_update]
  have w : Weight fun t => R (t - y) := hR.comp (Onto.id.sub_const y)
  simp only [e, Fin.insertNth_apply_same, Fin.insertNth_apply_succAbove]
  --> ⊢ ∫ (y_1 : Config 13), ∑ x, R (y_1 x - y) * Oi M P φ x (fun z => Ξ (j.insertNth y z)) y_1 ^ 2 ≤ ∫ (y_1 : Config 13), Λ y * Ξ (j.insertNth y y_1) ^ 2
  rw [integral_finsetSum _ fun a _ => ((w.comp (.apply a)).mul_rapid ((rapid_Oi hP h a rs).pow 2)).integrable, integral_const_mul]
  --> ⊢ ∑ i, ∫ (a : Fin 13 → Space), R (a i - y) * Oi M P φ i (fun y_1 => Ξ (j.insertNth y y_1)) a ^ 2 ≤ Λ y * ∫ (a : Config 13), Ξ (j.insertNth y a) ^ 2
  exact (pauli_weight hP h rs (an y) w ((volume.ae_ne y).mono fun t ht => R0 _ (sub_ne_zero.2 ht))).trans
    (mul_le_mul_of_nonneg_right (le y) (by positivity))

def cf (u : Config 2 → ℝ) (f g : Space → ℝ) : ℝ := ∫ y, f (y 0) * g (y 1) * u y
variable {u v : Config 2 → ℝ}
theorem i_cf (hf : Rapid f) (hg : Rapid g) (hu : Rapid u) : Integrable fun y : Config 2 => f (y 0) * g (y 1) * u y :=
  ((hf.pair hg).mul_slow hu.slow).integrable
theorem upd0 (y : Config 2) (t) : update y 0 t = ![t, y 1] := funext (Fin.forall_fin_two.2 ⟨rfl, rfl⟩)
theorem upd1 (y : Config 2) (t) : update y 1 t = ![y 0, t] := funext (Fin.forall_fin_two.2 ⟨rfl, rfl⟩)
theorem cf_iter (hf : Rapid f) (hg : Rapid g) (hu : Rapid u) :
    cf u f g = ∫ y, f y * ∫ z, g z * u ![y, z] ∧ cf u f g = ∫ z, g z * ∫ y, f y * u ![y, z] := by
  have := integral_two_particles (i_cf hf hg hu)
  --> this : ∫ (x : Config 2), f (x 0) * g (x 1) * u x = ∫ (y : Space) (z : Space), f (![y, z] 0) * g (![y, z] 1) * u ![y, z] ∧ ∫ (x : Config 2), f (x 0) * g (x 1) * u x = ∫ (z : Space) (y : Space), f (![y, z] 0) * g (![y, z] 1) * u ![y, z]
  exact ⟨this.1.trans (by simp [← integral_const_mul, mul_assoc]), this.2.trans (by simp [← integral_const_mul, mul_assoc, mul_left_comm])⟩
theorem cf_Oi (hP : ∀ k, Rapid (P k)) (h : Orth M φ) (hf : Rapid f) (hg : Rapid g) (hu : Rapid u) :
    cf (Oi M P φ 0 u) f g = ∑ k ∈ range M, (∫ y, f y * P k y) * cf u (φ k) g ∧
    cf (Oi M P φ 1 u) f g = ∑ k ∈ range M, (∫ y, g y * P k y) * cf u f (φ k) := by
  have r (i k) := rapid_hop i (hP k) (h.r k) hu
  --> r : ∀ (i : Fin 2) (k : ℕ), Rapid (hop i (P k) (φ k) u)
  have e (i) : cf (Oi M P φ i u) f g = ∑ k ∈ range M, cf (hop i (P k) (φ k) u) f g := by
    simp only [cf, Oi, mul_sum]; /-> ⊢ ∫ (y : Config 2), ∑ i_1 ∈ range M, f (y 0) * g (y 1) * hop i (P i_1) (φ i_1) u y = ∑ k ∈ range M, ∫ (y : Config 2), f (y 0) * g (y 1) * hop i (P k) (φ k) u y -/ exact integral_finsetSum _ fun k _ => i_cf hf hg (r i k)
  refine ⟨(e 0).trans (sum_congr rfl fun k _ => ?_), (e 1).trans (sum_congr rfl fun k _ => ?_)⟩
  --> k : ℕ;  x✝ : k ∈ range M
  --> ⊢ cf (hop 0 (P k) (φ k) u) f g = (∫ (y : Space), f y * P k y) * cf u (φ k) g
  · rw [(cf_iter hf hg (r 0 k)).2, (cf_iter (h.r k) hg hu).2, ← integral_const_mul]
    --> ⊢ ∫ (z : Space), g z * ∫ (y : Space), f y * hop 0 (P k) (φ k) u ![y, z] = ∫ (a : Space), (∫ (y : Space), f y * P k y) * (g a * ∫ (y : Space), φ k y * u ![y, a])
    congr 1; ext z; simp only [hop, upd0, Matrix.cons_val, ← mul_assoc, integral_mul_const]; /-> z : Space  ⊢ (g z * ∫ (a : Space), f a * P k a) * ∫ (y : Space), φ k y * u ![y, z] = (∫ (y : Space), f y * P k y) * g z * ∫ (y : Space), φ k y * u ![y, z] -/ ring
  --> k : ℕ;  x✝ : k ∈ range M
  --> ⊢ cf (hop 1 (P k) (φ k) u) f g = (∫ (y : Space), g y * P k y) * cf u f (φ k)
  · rw [(cf_iter hf hg (r 1 k)).1, (cf_iter hf (h.r k) hu).1, ← integral_const_mul]
    --> ⊢ ∫ (y : Space), f y * ∫ (z : Space), g z * hop 1 (P k) (φ k) u ![y, z] = ∫ (a : Space), (∫ (y : Space), g y * P k y) * (f a * ∫ (z : Space), φ k z * u ![a, z])
    congr 1; ext z; simp only [hop, upd1, Matrix.cons_val, ← mul_assoc, integral_mul_const]; /-> z : Space  ⊢ (f z * ∫ (a : Space), g a * P k a) * ∫ (y : Space), φ k y * u ![z, y] = (∫ (y : Space), g y * P k y) * f z * ∫ (z_1 : Space), φ k z_1 * u ![z, z_1] -/ ring
theorem OQ_two (h : Orth M φ) (hu : Rapid u) (y) :
    Oi M P φ 0 (Qi M φ 1 u) y = Oi M P φ 0 u y - S2 M (fun p q => cf u (φ p) (φ q) * (P p (y 0) * φ q (y 1))) ∧
    Oi M P φ 1 (Qi M φ 0 u) y = Oi M P φ 1 u y - S2 M (fun p q => cf u (φ p) (φ q) * (φ p (y 0) * P q (y 1))) := by
  have e (i j) : Oi M P φ i (Qi M φ j u) y = Oi M P φ i u y - S2 M fun k r => hop i (P k) (φ k) (hop j (φ r) (φ r) u) y := by
    simp only [Oi, Qi, S2, ← sum_sub_distrib]
    --> ⊢ ∑ k ∈ range M, hop i (P k) (φ k) (Qi M φ j u) y = ∑ x ∈ range M, (hop i (P x) (φ x) u y - ∑ x_1 ∈ range M, hop i (P x) (φ x) (hop j (φ x_1) (φ x_1) u) y)
    refine sum_congr rfl fun k _ => ?_
    --> k : ℕ;  x✝ : k ∈ range M
    --> ⊢ hop i (P k) (φ k) (Qi M φ j u) y = hop i (P k) (φ k) u y - ∑ x ∈ range M, hop i (P k) (φ k) (hop j (φ x) (φ x) u) y
    have I {v} (hv : Rapid v) := ((h.r k).mul_slow (hv.comp (.update y i)).slow).integrable
    --> I : ∀ {v : (Fin 2 → Space) → ℝ}, Rapid v → Integrable (fun x => φ k x * v (update y i x)) volume
    have J := fun r (_ : r ∈ range M) => I (rapid_hop j (h.r r) (h.r r) hu)
    --> J : ∀ r ∈ range M, Integrable (fun x => φ k x * hop j (φ r) (φ r) u (update y i x)) volume
    simp only [hop.eq_1 i (P k), ← mul_sum, ← mul_sub]
    --> ⊢ P k (y i) * ∫ (y_1 : Space), φ k y_1 * Qi M φ j u (update y i y_1) = P k (y i) * ((∫ (y_1 : Space), φ k y_1 * u (update y i y_1)) - ∑ i_1 ∈ range M, ∫ (y_1 : Space), φ k y_1 * hop j (φ i_1) (φ i_1) u (update y i y_1))
    rw [← integral_finsetSum _ J, ← integral_sub (I hu) (integrable_finsetSum _ J)]
    --> ⊢ … = P k (y i) * ∫ (a : Space), φ k a * u (update y i a) - ∑ i_1 ∈ range M, φ k a * hop j (φ i_1) (φ i_1) u (update y i a)
    simp only [Qi, Oi, mul_sub, mul_sum]
  rw [e, e]; unfold S2
  --> ⊢ Oi M P φ 0 u y - ∑ p ∈ range M, ∑ q ∈ range M, (fun k r => hop 0 (P k) (φ k) (hop 1 (φ r) (φ r) u) y) p q = Oi M P φ 0 u y - ∑ p ∈ range M, ∑ q ∈ range M, (fun p q => …) p q ∧ Oi M P φ 1 u y - ∑ p ∈ range M, ∑ q ∈ range M, (fun k r => hop 1 (P k) (φ k) (hop 0 (φ r) (φ r) u) y) p q = Oi M P φ 1 u y - ∑ p ∈ range M, ∑ q ∈ range M, (fun p q => …) p q
  refine ⟨?_, ?_⟩
  --> ⊢ Oi M P φ 0 u y - ∑ p ∈ range M, ∑ q ∈ range M, (fun k r => hop 0 (P k) (φ k) (hop 1 (φ r) (φ r) u) y) p q = Oi M P φ 0 u y - ∑ p ∈ range M, ∑ q ∈ range M, (fun p q => cf u (φ p) (φ q) * (P p (y 0) * φ q (y 1))) p q
  · congr 2; ext p; congr 1; ext q
    --> p q : ℕ
    --> ⊢ (fun k r => hop 0 (P k) (φ k) (hop 1 (φ r) (φ r) u) y) p q = (fun p q => cf u (φ p) (φ q) * (P p (y 0) * φ q (y 1))) p q
    simp only [(cf_iter (h.r p) (h.r q) hu).1, hop, upd0, upd1, Matrix.cons_val, mul_left_comm _ (φ q (y 1)), integral_const_mul]; /-> ⊢ φ q (y 1) * (P p (y 0) * ∫ (a : Space), φ p a * ∫ (y : Space), φ q y * u ![a, y]) = (∫ (y : Space), φ p y * ∫ (z : Space), φ q z * u ![y, z]) * (P p (y 0) * φ q (y 1)) -/ ring
  --> ⊢ Oi M P φ 1 u y - ∑ p ∈ range M, ∑ q ∈ range M, (fun k r => hop 1 (P k) (φ k) (hop 0 (φ r) (φ r) u) y) p q = Oi M P φ 1 u y - ∑ p ∈ range M, ∑ q ∈ range M, (fun p q => cf u (φ p) (φ q) * (φ p (y 0) * P q (y 1))) p q
  · rw [sum_comm]; congr 2; ext p; congr 1; ext q
    --> p q : ℕ
    --> ⊢ hop 1 (P q) (φ q) (hop 0 (φ p) (φ p) u) y = (fun p q => cf u (φ p) (φ q) * (φ p (y 0) * P q (y 1))) p q
    simp only [(cf_iter (h.r p) (h.r q) hu).2, hop, upd0, upd1, Matrix.cons_val, mul_left_comm _ (φ p (y 0)), integral_const_mul]; /-> ⊢ φ p (y 0) * (P q (y 1) * ∫ (a : Space), φ q a * ∫ (y : Space), φ p y * u ![y, a]) = φ p (y 0) * ((∫ (z : Space), φ q z * ∫ (y : Space), φ p y * u ![y, z]) * P q (y 1)) -/ ring
theorem II_two {K f' g'} (hK : Weight K) (hf : Rapid f) (hg : Rapid g) (hf' : Rapid f') (hg' : Rapid g') :
    ∫ y : Config 2, K (y 0 - y 1) * (f (y 0) * g (y 1) * (f' (y 0) * g' (y 1))) = II K (fun y => f y * f' y) fun y => g y * g' y := by
  rw [(integral_two_particles ((hK.comp (.pair 0 1)).mul_rapid ((hf.pair hg).mul_slow (hf'.pair hg').slow)).integrable).1, II]
  --> ⊢ ∫ (y : Space) (z : Space), K (![y, z] 0 - ![y, z] 1) * (f (![y, z] 0) * g (![y, z] 1) * (f' (![y, z] 0) * g' (![y, z] 1))) = ∫ (x : Space) (y : Space), f x * f' x * (g y * g' y) * K (x - y)
  congr 1; ext y; congr 1; ext z; simp only [Matrix.cons_val]; /-> y z : Space  ⊢ K (y - z) * (f y * g z * (f' y * g' z)) = f y * f' y * (g z * g' z) * K (y - z) -/ ring
def dO (M : ℕ) (O c : ℕ → ℕ → ℝ) (p q : ℕ) : ℝ := ∑ k ∈ range M, O p k * c k q + ∑ k ∈ range M, O q k * c p k
def RD (R : Space → ℝ) (P φ : ℕ → Space → ℝ) (p q r s : ℕ) : ℝ :=
  II R (fun y => P p y * P r y) (fun y => φ q y * φ s y) + II R (fun y => P p y * φ r y) (fun y => φ q y * P s y) +
  (II R (fun y => φ p y * P r y) (fun y => P q y * φ s y) + II R (fun y => φ p y * φ r y) fun y => P q y * P s y)
/-- `B` is a lower bound on the repulsion `R`, in terms of a pair function's coefficients. -/
def Baz (M : ℕ) (φ : ℕ → Space → ℝ) (R : Space → ℝ) (B : (ℕ → ℕ → ℝ) → ℝ) : Prop := ∀ u, Rapid u → ∀ c : ℕ → ℕ → ℝ,
  (∀ p ∈ range M, ∀ q ∈ range M, cf u (φ p) (φ q) = c p q) → B c ≤ ∫ y : Config 2, R (y 0 - y 1) * u y ^ 2
def PO (M : ℕ) (O : ℕ → ℕ → ℝ) (φ : ℕ → Space → ℝ) (k : ℕ) := lin M (O · k) φ
theorem rapid_PO (h : Orth M φ) (O k) : Rapid (PO M O φ k) := Rapid.sum (range M) fun a _ => (h.r a).const_mul (O a k)
theorem pair_le (h : Orth M φ) {R B} (hR : Weight R) (R0 : ∀ y ≠ 0, 0 ≤ R y) (hB : Baz M φ R B) (O) (eP : P = PO M O φ) {e : ℝ} (he : 0 < e)
    (hu : Rapid u) {c : ℕ → ℕ → ℝ} (hc : ∀ p q, cf u (φ p) (φ q) = c p q) :
    B (fun p q => c p q + dO M O c p q) + e * B (dO M O c) - (1 + e) * q4 M (RD R P φ) c ≤
    ∫ y : Config 2, R (y 0 - y 1) * ((u y ^ 2 / 2 + 2 * (u y * Oi M P φ 0 u y) + 2 * (1 + 1 / e) * Oi M P φ 0 (Qi M φ 1 u) y ^ 2) +
      (u y ^ 2 / 2 + 2 * (u y * Oi M P φ 1 u y) + 2 * (1 + 1 / e) * Oi M P φ 1 (Qi M φ 0 u) y ^ 2)) := by
  have hP (k) : Rapid (P k) := eP ▸ rapid_PO h O k
  have w : Weight fun y : Config 2 => R (y 0 - y 1) := hR.comp (.pair 0 1)
  have o (p) (hp : p ∈ range M) (k) : ∫ y, φ p y * P k y = O p k := eP ▸ ov_lin h _ hp
  have CO {v} (hv : Rapid v) (p q) := cf_Oi hP h (h.r p) (h.r q) hv
  --> CO : ∀ {v : Config 2 → ℝ}, Rapid v → ∀ (p q : ℕ), cf (Oi M P φ 0 v) (φ p) (φ q) = ∑ k ∈ range M, (∫ (y : Space), φ p y * P k y) * cf v (φ k) (φ q) ∧ cf (Oi M P φ 1 v) (φ p) (φ q) = ∑ k ∈ range M, (∫ (y : Space), φ q y * P k y) * cf v (φ p) (φ k)
  have L {a b} (ha : Rapid a) (hb : Rapid b) (t : ℝ) (p q) : cf (fun y => a y + t * b y) (φ p) (φ q) = cf a (φ p) (φ q) + t * cf b (φ p) (φ q) := by
    simp only [cf, mul_add, mul_left_comm _ t]
    --> ⊢ ∫ (y : Config 2), φ p (y 0) * φ q (y 1) * a y + t * (φ p (y 0) * φ q (y 1) * b y) = (∫ (y : Config 2), φ p (y 0) * φ q (y 1) * a y) + t * ∫ (y : Config 2), φ p (y 0) * φ q (y 1) * b y
    rw [integral_add (i_cf (h.r p) (h.r q) ha) ((i_cf (h.r p) (h.r q) hb).const_mul t), integral_const_mul]
  have Q (i p q) : cf (Qi M φ i u) (φ p) (φ q) = c p q - cf (Oi M φ φ i u) (φ p) (φ q) := by
    have := L hu (rapid_Oi h.r h i hu) (-1) p q
    --> this : cf (fun y => u y + -1 * Oi M φ φ i u y) (φ p) (φ q) = cf u (φ p) (φ q) + -1 * cf (Oi M φ φ i u) (φ p) (φ q)
    simp only [neg_one_mul, ← sub_eq_add_neg, hc] at this; /-> this : cf (fun y => u y - Oi M φ φ i u y) (φ p) (φ q) = c p q - cf (Oi M φ φ i u) (φ p) (φ q) -/ exact this
  have one (p) (hp : p ∈ range M) (x : ℕ → ℝ) : ∑ k ∈ range M, (∫ y, φ p y * φ k y) * x k = x p := by
    rw [sum_congr rfl fun k hk => by rw [h.ov p hp k hk]]; /-> ⊢ ∑ k ∈ range M, dd p k * x k = x p -/ simp [dd, mem_range.1 hp]
  have z0 (p q) (hq : q ∈ range M) : cf (Oi M P φ 0 (Qi M φ 1 u)) (φ p) (φ q) = 0 := by
    simp [(CO (rapid_Qi h 1 hu) p q).1, Q, (cf_Oi h.r h (h.r _) (h.r q) hu).2, one q hq, hc]
  have z1 (p q) (hp : p ∈ range M) : cf (Oi M P φ 1 (Qi M φ 0 u)) (φ p) (φ q) = 0 := by
    simp [(CO (rapid_Qi h 0 hu) p q).2, Q, (cf_Oi h.r h (h.r p) (h.r _) hu).1, one p hp, hc]
  have r0 := rapid_Oi hP h 0 hu
  --> r0 : Rapid (Oi M P φ 0 u)
  have r1 := rapid_Oi hP h 1 hu
  --> r1 : Rapid (Oi M P φ 1 u)
  have ra := rapid_Oi hP h 0 (rapid_Qi h 1 hu)
  --> ra : Rapid (Oi M P φ 0 (Qi M φ 1 u))
  have rb := rapid_Oi hP h 1 (rapid_Qi h 0 hu)
  --> rb : Rapid (Oi M P φ 1 (Qi M φ 0 u))
  have eD := OQ_two (P := P) h hu
  --> eD : ∀ (y : Config 2), (Oi M P φ 0 (Qi M φ 1 u) y = Oi M P φ 0 u y - S2 M fun p q => cf u (φ p) (φ q) * (P p (y 0) * φ q (y 1))) ∧ Oi M P φ 1 (Qi M φ 0 u) y = Oi M P φ 1 u y - S2 M fun p q => cf u (φ p) (φ q) * (φ p (y 0) * P q (y 1))
  generalize Oi M P φ 0 (Qi M φ 1 u) = a at ra z0 eD ⊢
  --> a : Config 2 → ℝ;  ra : Rapid a;  z0 : ∀ (p q : ℕ), q ∈ range M → cf a (φ p) (φ q) = 0
  --> eD : ∀ (y : Config 2), (a y = …) ∧ …
  --> ⊢ … ≤ ∫ (y : Config 2), R (y 0 - y 1) * (… + 2 * (1 + 1 / e) * a y ^ 2 + …)
  generalize Oi M P φ 1 (Qi M φ 0 u) = b at rb z1 eD ⊢
  --> b : Config 2 → ℝ;  rb : Rapid b;  z1 : ∀ (p q : ℕ), p ∈ range M → cf b (φ p) (φ q) = 0
  --> eD : ∀ (y : Config 2), … ∧ b y = …
  --> ⊢ … ≤ ∫ (y : Config 2), R (y 0 - y 1) * (… + (… + 2 * (1 + 1 / e) * b y ^ 2))
  have rs := r0.add (r1.const_mul 1)
  --> rs : Rapid fun x => Oi M P φ 0 u x + 1 * Oi M P φ 1 u x
  have rt := ra.add (rb.const_mul 1)
  --> rt : Rapid fun x => a x + 1 * b x
  have b1 := hB _ (hu.add (rs.const_mul 1)) (fun p q => c p q + dO M O c p q) fun p hp q hq => by
    --> p : ℕ;  hp : p ∈ range M;  q : ℕ;  hq : q ∈ range M
    --> ⊢ cf (fun x => u x + 1 * (Oi M P φ 0 u x + 1 * Oi M P φ 1 u x)) (φ p) (φ q) = c p q + dO M O c p q
    rw [L hu rs, L r0 r1, (CO hu p q).1, (CO hu p q).2]; /-> ⊢ cf u (φ p) (φ q) + 1 * (∑ k ∈ range M, (∫ (y : Space), φ p y * P k y) * cf u (φ k) (φ q) + 1 * ∑ k ∈ range M, (∫ (y : Space), φ q y * P k y) * cf u (φ p) (φ k)) = c p q + dO M O c p q -/ simp only [o p hp, o q hq, hc, one_mul, dO]
  --> b1 : (B fun p q => c p q + dO M O c p q) ≤ ∫ (y : Config 2), R (y 0 - y 1) * (u y + 1 * (Oi M P φ 0 u y + 1 * Oi M P φ 1 u y)) ^ 2
  have b2 := hB _ (rs.add (rt.const_mul (-(1 + 1 / e)))) (dO M O c) fun p hp q hq => by
    --> p : ℕ;  hp : p ∈ range M;  q : ℕ;  hq : q ∈ range M
    --> ⊢ cf (fun x => Oi M P φ 0 u x + 1 * Oi M P φ 1 u x + -(1 + 1 / e) * (a x + 1 * b x)) (φ p) (φ q) = dO M O c p q
    rw [L rs rt, L r0 r1, L ra rb, (CO hu p q).1, (CO hu p q).2]; /-> ⊢ ∑ k ∈ range M, (∫ (y : Space), φ p y * P k y) * cf u (φ k) (φ q) + 1 * ∑ k ∈ range M, (∫ (y : Space), φ q y * P k y) * cf u (φ p) (φ k) + -(1 + 1 / e) * (cf a (φ p) (φ q) + 1 * cf b (φ p) (φ q)) = dO M O c p q -/ simp only [o p hp, o q hq, hc, one_mul, dO, z0 p q hq, z1 p q hp, add_zero, mul_zero]
  --> b2 : B (dO M O c) ≤ ∫ (y : Config 2), R (y 0 - y 1) * (Oi M P φ 0 u y + 1 * Oi M P φ 1 u y + -(1 + 1 / e) * (a y + 1 * b y)) ^ 2
  have b3 : q4 M (RD R P φ) c = ∫ y : Config 2, R (y 0 - y 1) * (Oi M P φ 0 u y + Oi M P φ 1 u y - a y - b y) ^ 2 := by
    have rr := fun (t : ℕ × ℕ) (_ : t ∈ range M ×ˢ range M) => ((hP t.1).pair (h.r t.2)).add ((h.r t.1).pair (hP t.2))
    --> rr : ∀ t ∈ range M ×ˢ range M, Rapid fun x => P t.1 (x 0) * φ t.2 (x 1) + φ t.1 (x 0) * P t.2 (x 1)
    refine Eq.trans ?_ ((int_bil w rr rr (fun t => c t.1 t.2) fun t => c t.1 t.2).symm.trans ?_)
    --> ⊢ q4 M (RD R P φ) c = ∑ a ∈ range M ×ˢ range M, ∑ b ∈ range M ×ˢ range M, (c a.1 a.2 * ∫ (x : Config 2), R (x 0 - x 1) * ((P a.1 (x 0) * φ a.2 (x 1) + φ a.1 (x 0) * P a.2 (x 1)) * (P b.1 (x 0) * φ b.2 (x 1) + φ b.1 (x 0) * P b.2 (x 1)))) * c b.1 b.2
    · simp only [sum_product, q4, S4, S2]
      --> ⊢ ∑ x ∈ range M, ∑ q ∈ range M, ∑ x_1 ∈ range M, ∑ x_2 ∈ range M, c x q * RD R P φ x q x_1 x_2 * c x_1 x_2 = ∑ x ∈ range M, ∑ x_1 ∈ range M, ∑ x_2 ∈ range M, ∑ x_3 ∈ range M, (c x x_1 * ∫ (x_4 : Config 2), R (x_4 0 - x_4 1) * ((P x (x_4 0) * φ x_1 (x_4 1) + φ x (x_4 0) * P x_1 (x_4 1)) * (P x_2 (x_4 0) * φ x_3 (x_4 1) + φ x_2 (x_4 0) * P x_3 (x_4 1)))) * c x_2 x_3
      refine sum_congr rfl fun p _ => sum_congr rfl fun q _ => sum_congr rfl fun r _ => sum_congr rfl fun s _ => ?_
      --> p : ℕ;  x✝³ : p ∈ range M;  q : ℕ;  x✝² : q ∈ range M;  r : ℕ;  x✝¹ : r ∈ range M;  s : ℕ
      --> x✝ : s ∈ range M
      --> ⊢ c p q * RD R P φ p q r s * c r s = (c p q * ∫ (x : Config 2), R (x 0 - x 1) * ((P p (x 0) * φ q (x 1) + φ p (x 0) * P q (x 1)) * (P r (x 0) * φ s (x 1) + φ r (x 0) * P s (x 1)))) * c r s
      have I {f g f' g'} (hf : Rapid f) (hg : Rapid g) (hf' : Rapid f') (hg' : Rapid g') := (w.mul_rapid ((hf.pair hg).mul_slow (hf'.pair hg').slow)).integrable
      --> I : ∀ {f g f' g' : Space → ℝ}, Rapid f → Rapid g → Rapid f' → Rapid g' → Integrable (fun x => R (x 0 - x 1) * (f (x 0) * g (x 1) * (f' (x 0) * g' (x 1)))) volume
      have i1 := I (hP p) (h.r q) (hP r) (h.r s)
      --> i1 : Integrable (fun x => R (x 0 - x 1) * (P p (x 0) * φ q (x 1) * (P r (x 0) * φ s (x 1)))) volume
      have i2 := I (hP p) (h.r q) (h.r r) (hP s)
      --> i2 : Integrable (fun x => R (x 0 - x 1) * (P p (x 0) * φ q (x 1) * (φ r (x 0) * P s (x 1)))) volume
      have i3 := I (h.r p) (hP q) (hP r) (h.r s)
      --> i3 : Integrable (fun x => R (x 0 - x 1) * (φ p (x 0) * P q (x 1) * (P r (x 0) * φ s (x 1)))) volume
      have i4 := I (h.r p) (hP q) (h.r r) (hP s)
      --> i4 : Integrable (fun x => R (x 0 - x 1) * (φ p (x 0) * P q (x 1) * (φ r (x 0) * P s (x 1)))) volume
      simp (disch := first | exact hP _ | exact h.r _) only [RD, ← II_two hR]
      --> ⊢ c p q * (((∫ (y : Config 2), R (y 0 - y 1) * (P p (y 0) * φ q (y 1) * (P r (y 0) * φ s (y 1)))) + ∫ (y : Config 2), R (y 0 - y 1) * (P p (y 0) * φ q (y 1) * (φ r (y 0) * P s (y 1)))) + ((∫ (y : Config 2), R (y 0 - y 1) * (φ p (y 0) * P q (y 1) * (P r (y 0) * φ s (y 1)))) + ∫ (y : Config 2), R (y 0 - y 1) * (φ p (y 0) * P q (y 1) * (φ r (y 0) * P s (y 1))))) * c r s = …
      rw [← integral_add i1 i2, ← integral_add i3 i4, ← integral_add (i1.fun_add i2) (i3.fun_add i4)]
      --> ⊢ (c p q * ∫ (a : Config 2), R (a 0 - a 1) * (P p (a 0) * φ q (a 1) * (P r (a 0) * φ s (a 1))) + R (a 0 - a 1) * (P p (a 0) * φ q (a 1) * (φ r (a 0) * P s (a 1))) + (R (a 0 - a 1) * (φ p (a 0) * P q (a 1) * (P r (a 0) * φ s (a 1))) + R (a 0 - a 1) * (φ p (a 0) * P q (a 1) * (φ r (a 0) * P s (a 1))))) * c r s = …
      congr 3; ext y; /-> y : Config 2  ⊢ R (y 0 - y 1) * (P p (y 0) * φ q (y 1) * (P r (y 0) * φ s (y 1))) + R (y 0 - y 1) * (P p (y 0) * φ q (y 1) * (φ r (y 0) * P s (y 1))) + (R (y 0 - y 1) * (φ p (y 0) * P q (y 1) * (P r (y 0) * φ s (y 1))) + R (y 0 - y 1) * (φ p (y 0) * P q (y 1) * (φ r (y 0) * P s (y 1)))) = R (y 0 - y 1) * ((P p (y 0) * φ q (y 1) + φ p (y 0) * P q (y 1)) * (P r (y 0) * φ s (y 1) + φ r (y 0) * P s (y 1))) -/ ring
    --> ⊢ ∫ (x : Config 2), R (x 0 - x 1) * ((∑ a ∈ range M ×ˢ range M, c a.1 a.2 * (P a.1 (x 0) * φ a.2 (x 1) + φ a.1 (x 0) * P a.2 (x 1))) * ∑ b ∈ range M ×ˢ range M, c b.1 b.2 * (P b.1 (x 0) * φ b.2 (x 1) + φ b.1 (x 0) * P b.2 (x 1))) = …
    · congr 1; ext y
      --> y : Config 2
      --> ⊢ R (y 0 - y 1) * ((∑ a ∈ range M ×ˢ range M, c a.1 a.2 * (P a.1 (y 0) * φ a.2 (y 1) + φ a.1 (y 0) * P a.2 (y 1))) * ∑ b ∈ range M ×ˢ range M, c b.1 b.2 * (P b.1 (y 0) * φ b.2 (y 1) + φ b.1 (y 0) * P b.2 (y 1))) = …
      simp only [(eD y).1, (eD y).2, hc, sum_product, S2, mul_add (c _ _), sum_add_distrib]; ring
  generalize Oi M P φ 0 u = o0 at r0 rs b1 b2 b3 ⊢
  --> o0 : Config 2 → ℝ;  r0 : Rapid o0;  rs : Rapid fun x => o0 x + 1 * Oi M P φ 1 u x
  --> b1 : (B fun p q => c p q + dO M O c p q) ≤ ∫ (y : Config 2), R (y 0 - y 1) * (u y + 1 * (o0 y + 1 * Oi M P φ 1 u y)) ^ 2
  --> b2 : B (dO M O c) ≤ ∫ (y : Config 2), R (y 0 - y 1) * (o0 y + 1 * Oi M P φ 1 u y + -(1 + 1 / e) * (a y + 1 * b y)) ^ 2
  --> b3 : q4 M (RD R P φ) c = ∫ (y : Config 2), R (y 0 - y 1) * (o0 y + Oi M P φ 1 u y - a y - b y) ^ 2
  --> ⊢ … ≤ ∫ (y : Config 2), R (y 0 - y 1) * (u y ^ 2 / 2 + 2 * (u y * o0 y) + 2 * (1 + 1 / e) * a y ^ 2 + …)
  generalize Oi M P φ 1 u = o1 at r1 rs b1 b2 b3 ⊢
  --> o1 : Config 2 → ℝ;  r1 : Rapid o1;  rs : Rapid fun x => o0 x + 1 * o1 x
  --> b1 : (B fun p q => c p q + dO M O c p q) ≤ ∫ (y : Config 2), R (y 0 - y 1) * (u y + 1 * (o0 y + 1 * o1 y)) ^ 2
  --> b2 : B (dO M O c) ≤ ∫ (y : Config 2), R (y 0 - y 1) * (o0 y + 1 * o1 y + -(1 + 1 / e) * (a y + 1 * b y)) ^ 2
  --> b3 : q4 M (RD R P φ) c = ∫ (y : Config 2), R (y 0 - y 1) * (o0 y + o1 y - a y - b y) ^ 2
  --> ⊢ … ≤ ∫ (y : Config 2), R (y 0 - y 1) * (… + (u y ^ 2 / 2 + 2 * (u y * o1 y) + 2 * (1 + 1 / e) * b y ^ 2))
  have I {v} (hv : Rapid v) := (w.mul_rapid hv).integrable
  --> I : ∀ {v : Config 2 → ℝ}, Rapid v → Integrable (fun x => R (x 0 - x 1) * v x) volume
  have i1 := I ((hu.add (rs.const_mul 1)).pow 2)
  --> i1 : Integrable (fun x => R (x 0 - x 1) * (u x + 1 * (o0 x + 1 * o1 x)) ^ 2) volume
  have i2 := (I ((rs.add (rt.const_mul (-(1 + 1 / e)))).pow 2)).const_mul e
  --> i2 : Integrable (fun x => e * (R (x 0 - x 1) * (o0 x + 1 * o1 x + -(1 + 1 / e) * (a x + 1 * b x)) ^ 2)) volume
  have i3 := (I ((((r0.add r1).sub ra).sub rb).pow 2)).const_mul (1 + e)
  --> i3 : Integrable (fun x => (1 + e) * (R (x 0 - x 1) * (o0 x + o1 x - a x - b x) ^ 2)) volume
  refine le_trans ?_ (integral_mono_ae ((i1.add i2).sub i3) (I (by fun_prop)) ?_)
  --> ⊢ … ≤ ∫ (x : Config 2), (((fun x => R (x 0 - x 1) * (u x + 1 * (o0 x + 1 * o1 x)) ^ 2) + fun x => e * (R (x 0 - x 1) * (o0 x + 1 * o1 x + -(1 + 1 / e) * (a x + 1 * b x)) ^ 2)) - fun x => (1 + e) * (R (x 0 - x 1) * (o0 x + o1 x - a x - b x) ^ 2)) x
  · rw [integral_sub' (i1.add i2) i3, integral_add' i1 i2, integral_const_mul, integral_const_mul, b3]
    --> ⊢ … - (1 + e) * ∫ (y : Config 2), R (y 0 - y 1) * (o0 y + o1 y - a y - b y) ^ 2 ≤ ((∫ (a : Config 2), R (a 0 - a 1) * (u a + 1 * (o0 a + 1 * o1 a)) ^ 2) + e * ∫ (a_1 : Config 2), R (a_1 0 - a_1 1) * (o0 a_1 + 1 * o1 a_1 + -(1 + 1 / e) * (a a_1 + 1 * b a_1)) ^ 2) - (1 + e) * ∫ (a_1 : Config 2), R (a_1 0 - a_1 1) * (o0 a_1 + o1 a_1 - a a_1 - b a_1) ^ 2
    gcongr
  --> ⊢ (((fun x => R (x 0 - x 1) * (u x + 1 * (o0 x + 1 * o1 x)) ^ 2) + fun x => e * (R (x 0 - x 1) * (o0 x + 1 * o1 x + -(1 + 1 / e) * (a x + 1 * b x)) ^ 2)) - fun x => (1 + e) * (R (x 0 - x 1) * (o0 x + o1 x - a x - b x) ^ 2)) ≤ᵐ[volume] fun y => …
  filter_upwards [ae_distinct] with y hy
  --> y : Config 2;  hy : ∀ (i j : Fin 2), i ≠ j → y i ≠ y j
  --> ⊢ (((fun x => R (x 0 - x 1) * (u x + 1 * (o0 x + 1 * o1 x)) ^ 2) + fun x => e * (R (x 0 - x 1) * (o0 x + 1 * o1 x + -(1 + 1 / e) * (a x + 1 * b x)) ^ 2)) - fun x => (1 + e) * (R (x 0 - x 1) * (o0 x + o1 x - a x - b x) ^ 2)) y ≤ R (y 0 - y 1) * (u y ^ 2 / 2 + 2 * (u y * o0 y) + 2 * (1 + 1 / e) * a y ^ 2 + (u y ^ 2 / 2 + 2 * (u y * o1 y) + 2 * (1 + 1 / e) * b y ^ 2))
  have := mul_nonneg (R0 _ (sub_ne_zero.2 (hy 0 1 (by decide)))) (show 0 ≤ (1 + 1 / e) * (a y - b y) ^ 2 by positivity)
  --> this : 0 ≤ R (y 0 - y 1) * ((1 + 1 / e) * (a y - b y) ^ 2)
  refine sub_nonneg.1 (this.trans_eq ?_)
  --> ⊢ R (y 0 - y 1) * ((1 + 1 / e) * (a y - b y) ^ 2) = … - (((fun x => R (x 0 - x 1) * (u x + 1 * (o0 x + 1 * o1 x)) ^ 2) + fun x => e * (R (x 0 - x 1) * (o0 x + 1 * o1 x + -(1 + 1 / e) * (a x + 1 * b x)) ^ 2)) - fun x => (1 + e) * (R (x 0 - x 1) * (o0 x + o1 x - a x - b x) ^ 2)) y
  simp only [Pi.add_apply, Pi.sub_apply]; field_simp; /-> ⊢ R (y 0 - y 1) * (e + 1) * (a y - b y) ^ 2 * 2 = R (y 0 - y 1) * (e * u y * (u y + 2 ^ 2 * o0 y) + (e + 1) * a y ^ 2 * 2 ^ 2 + (e * u y * (u y + 2 ^ 2 * o1 y) + (e + 1) * b y ^ 2 * 2 ^ 2) - 2 * (e * (u y + (o0 y + o1 y)) ^ 2 + (e * (o0 y + o1 y) + -((e + 1) * (a y + b y))) ^ 2 - e * (1 + e) * (o0 y + o1 y - a y - b y) ^ 2)) -/ ring

def Gam (φ : ℕ → Space → ℝ) (ψ : Config 14 → ℝ) (p q r s : ℕ) : ℝ :=
  ∑ i, ∑ j with j ≠ i, rdm₂ ψ i j (fun y => φ p (y 0) * φ q (y 1)) fun y => φ r (y 0) * φ s (y 1)
theorem pair_swap (F : Fin 14 → Fin 14 → ℝ) : ∑ i, ∑ j with j ≠ i, F i j = ∑ j, ∑ i with i ≠ j, F i j := by
  simp only [sum_filter]; rw [sum_comm]; /-> ⊢ (∑ y, ∑ x, if y ≠ x then F x y else 0) = ∑ x, ∑ a, if a ≠ x then F a x else 0 -/ simp only [ne_comm]
theorem short_range {ψ} (st : SS.IsState ψ) (h : Orth M φ) {R B} (hR : Weight R) (R0 : ∀ y ≠ 0, 0 ≤ R y) (Rs : ∀ x y, R (x - y) = R (y - x))
    (hB : Baz M φ R B) (O) (eP : P = PO M O φ) {e : ℝ} (he : 0 < e) {Z}
    (hZ : ∀ c, q4 M Z c ≤ B (fun p q => c p q + dO M O c p q) + e * B (dO M O c) - (1 + e) * q4 M (RD R P φ) c)
    {Λ} (hΛ : Weight Λ) (le : ∀ z, 4 * (1 + 1 / e) * ∑ k ∈ range M, ∫ y, R (y - z) * (P k y * P k y) ≤ Λ z) :
    S4 M (fun p q r s => Z p q r s * Gam φ ψ p q r s) / 2 ≤
      (∑ i, ∑ j with j ≠ i, ∫ x, R (x i - x j) * (ψ x ^ 2 / 2 + 2 * (ψ x * Oi M P φ i ψ x))) + ∑ j, ∫ x, Λ (x j) * Qi M φ j ψ x ^ 2 := by
  have hψ := Energy.test st
  --> hψ : Test ψ
  have hP (k) : Rapid (P k) := eP ▸ rapid_PO h O k
  have I (i j : Fin 14) {v} (hv : Rapid v) := ((hR.comp (.pair i j)).mul_rapid hv).integrable
  --> I : ∀ (i j : Fin 14) {v : Config 14 → ℝ}, Rapid v → Integrable (fun x => R (x i - x j) * v x) volume
  have r1 (i) := ((hψ.rapid.pow 2).div_const 2).add (((rapid_Oi hP h i hψ.rapid).slow_mul hψ.slow).const_mul 2)
  --> r1 : ∀ (i : Fin 14), Rapid fun x => ψ x ^ 2 / 2 + 2 * (ψ x * Oi M P φ i ψ x)
  have r2 (i j) := ((rapid_Oi hP h i (rapid_Qi h j hψ.rapid)).pow 2).const_mul (2 * (1 + 1 / e))
  --> r2 : ∀ (i j : Fin 14), Rapid fun x => 2 * (1 + 1 / e) * Oi M P φ i (Qi M φ j ψ) x ^ 2
  let F (i j) := ∫ x, R (x i - x j) * (ψ x ^ 2 / 2 + 2 * (ψ x * Oi M P φ i ψ x) + 2 * (1 + 1 / e) * Oi M P φ i (Qi M φ j ψ) x ^ 2)
  have a1 : S4 M (fun p q r s => Z p q r s * Gam φ ψ p q r s) ≤ ∑ i, ∑ j with j ≠ i, (F i j + F j i) := by
    have : S4 M (fun p q r s => Z p q r s * Gam φ ψ p q r s) = ∑ a ∈ range M ×ˢ range M, ∑ b ∈ range M ×ˢ range M,
      Z a.1 a.2 b.1 b.2 * Gam φ ψ a.1 a.2 b.1 b.2 := by simp only [sum_product, S4, S2]
    simp only [this]; simp only [Gam, mul_sum]
    --> ⊢ (∑ x ∈ range M ×ˢ range M, ∑ b ∈ range M ×ˢ range M, ∑ x_1, ∑ i with i ≠ x_1, Z x.1 x.2 b.1 b.2 * rdm₂ ψ x_1 i (fun y => φ x.1 (y 0) * φ x.2 (y 1)) fun y => φ b.1 (y 0) * φ b.2 (y 1)) ≤ …
    refine sum_comm_cycle.trans_le (sum_le_sum fun i _ => sum_comm_cycle.trans_le (sum_le_sum fun j hj => ?_))
    --> i : Fin 14;  x✝ : i ∈ univ;  j : Fin 14;  hj : j ∈ {j | j ≠ i}
    --> ⊢ (∑ x ∈ range M ×ˢ range M, ∑ y ∈ range M ×ˢ range M, Z x.1 x.2 y.1 y.2 * rdm₂ ψ i j … fun y_1 => φ y.1 (y_1 0) * φ y.2 (y_1 1)) ≤ F i j + F j i
    have inj := Slice.injective_pair (mem_filter.1 hj).2.symm
    --> inj : Injective ![i, j]
    have i1 := I i j ((r1 i).add (r2 i j))
    --> i1 : Integrable (fun x => R (x i - x j) * (ψ x ^ 2 / 2 + 2 * (ψ x * Oi M P φ i ψ x) + 2 * (1 + 1 / e) * Oi M P φ i (Qi M φ j ψ) x ^ 2)) volume
    have i2 := I j i ((r1 j).add (r2 j i))
    --> i2 : Integrable (fun x => R (x j - x i) * (ψ x ^ 2 / 2 + 2 * (ψ x * Oi M P φ j ψ x) + 2 * (1 + 1 / e) * Oi M P φ j (Qi M φ i ψ) x ^ 2)) volume
    simp only [F, ← Slice.pair_rdm inj]
    rw [← integral_add i1 i2]
    --> ⊢ (∑ x ∈ range M ×ˢ range M, ∑ x_1 ∈ range M ×ˢ range M, Z x.1 x.2 x_1.1 x_1.2 * (Slice.several ![i, j] inj).rdm ψ … fun y => φ x_1.1 (y 0) * φ x_1.2 (y 1)) ≤ ∫ (a : Config 14), R (a i - a j) * (ψ a ^ 2 / 2 + 2 * (ψ a * Oi M P φ i ψ a) + 2 * (1 + 1 / e) * Oi M P φ i (Qi M φ j ψ) a ^ 2) + R (a j - a i) * (ψ a ^ 2 / 2 + 2 * (ψ a * Oi M P φ j ψ a) + 2 * (1 + 1 / e) * Oi M P φ j (Qi M φ i ψ) a ^ 2)
    have l := (Slice.several _ inj).lifts_matrix hψ.rapid (t := range M ×ˢ range M) (fun a _ => ((h.r a.1).pair (h.r a.2)).weight) fun a b => Z a.1 a.2 b.1 b.2
    have r := (Slice.several _ inj).fubini (i1.fun_add i2)
    rw [← l.2, ← r.2]
    refine integral_mono l.1 r.1 fun x => ?_
    --> x : Config 14  ⊢ (long)
    refine le_trans (le_of_eq ?_) (((hZ _).trans (pair_le h hR R0 hB O eP he ((Slice.several _ inj).test hψ x).rapid fun _ _ => rfl)).trans_eq ?_)
    --> ⊢ ((fun u => ∑ a ∈ range M ×ˢ range M, ∑ b ∈ range M ×ˢ range M, Z a.1 a.2 b.1 b.2 * ((∫ (y : Config (Nat.succ 0).succ), φ a.1 (y 0) * φ a.2 (y 1) * u y) * ∫ (y : Config (Nat.succ 0).succ), φ b.1 (y 0) * φ b.2 (y 1) * u y)) fun y => ψ ((Slice.several ![i, j] inj).put x y)) = q4 M Z fun x_1 x_2 => cf (fun y => ψ ((Slice.several ![i, j] inj).put x y)) (φ x_1) (φ x_2)
    · simp only [sum_product, q4, S4, S2, cf]
      exact sum_congr rfl fun p _ => sum_congr rfl fun q _ => sum_congr rfl fun r _ => sum_congr rfl fun s _ => by ring
    have ne := (mem_filter.1 hj).2
    --> ne : j ≠ i  ⊢ (long)
    have put (y : Config 2) : (Slice.several _ inj).put x y = update (update x i (y 0)) j (y 1) :=
      Slice.several_put_eq _ (Fin.forall_fin_two.2 ⟨by simp [ne.symm], by simp⟩) fun k hk => by
        --> y : Config 2;  k : Fin 14;  hk : ∀ (a : Fin (Nat.succ 0).succ), k ≠ ![i, j] a
        --> ⊢ update (update x i (y 0)) j (y 1) k = x k
        rw [update_of_ne (show k ≠ j from hk 1), update_of_ne (show k ≠ i from hk 0)]
    --> put : ∀ (y : Config 2), (Slice.several ![i, j] inj).put x y = update (update x i (y 0)) j (y 1)
    --> ⊢ (long)
    have up (a b t : Space) : update (update (update x i a) j b) i t = update (update x i t) j b := by rw [update_comm ne, update_idem]
    congr 1; ext y
    --> y : Config 2  ⊢ (long)
    simp only [put, Oi, Qi, hop, upd0, upd1, Matrix.cons_val, update_self, update_of_ne ne.symm, update_idem, up, Rs (y 1)]
    exact mul_add _ _ _
  simp only [sum_add_distrib] at a1
  --> a1 : … ≤ ∑ x, ∑ x_1 with x_1 ≠ x, F x x_1 + ∑ x, ∑ x_1 with x_1 ≠ x, F x_1 x
  rw [← pair_swap F] at a1
  --> a1 : … ≤ ∑ x, ∑ x_1 with x_1 ≠ x, F x x_1 + ∑ i, ∑ j with j ≠ i, F i j
  simp only [F, mul_add (R _) (_ + _), integral_add (I _ _ (r1 _)) (I _ _ (r2 _ _))] at a1
  --> a1 : … ≤ ∑ x, ∑ x_1 with x_1 ≠ x, ((∫ (a : Config 14), R (a x - a x_1) * (ψ a ^ 2 / 2 + 2 * (ψ a * Oi M P φ x ψ a))) + ∫ (a : Config 14), R (a x - a x_1) * (2 * (1 + 1 / e) * Oi M P φ x (Qi M φ x_1 ψ) a ^ 2)) + ∑ x, ∑ x_1 with x_1 ≠ x, ((∫ (a : Config 14), R (a x - a x_1) * (ψ a ^ 2 / 2 + 2 * (ψ a * Oi M P φ x ψ a))) + ∫ (a : Config 14), R (a x - a x_1) * (2 * (1 + 1 / e) * Oi M P φ x (Qi M φ x_1 ψ) a ^ 2))
  simp only [mul_left_comm (R _) (2 * (1 + 1 / e)), integral_const_mul, sum_add_distrib, ← mul_sum] at a1
  --> a1 : … ≤ ((∑ x, ∑ x_1 with x_1 ≠ x, ∫ (a : Config 14), …) + 2 * (1 + 1 / e) * ∑ i, ∑ i_1 with i_1 ≠ i, ∫ (a : Config 14), R (a i - a i_1) * Oi M P φ i (Qi M φ i_1 ψ) a ^ 2) + ((∑ x, ∑ x_1 with x_1 ≠ x, ∫ (a : Config 14), …) + 2 * (1 + 1 / e) * ∑ i, ∑ i_1 with i_1 ≠ i, ∫ (a : Config 14), R (a i - a i_1) * Oi M P φ i (Qi M φ i_1 ψ) a ^ 2)
  have k0 : 0 < 2 * (1 + 1 / e) := by positivity
  have a2 := sum_le_sum fun j (_ : j ∈ univ) => pauli_outer hP h hψ.rapid st.2.2.1 hR R0 (hΛ.const_mul (2 * (1 + 1 / e))⁻¹)
    (fun z => (le_inv_mul_iff₀ k0).2 (by linarith [le z])) j
  --> a2 : ∑ i, ∑ i_1 with i_1 ≠ i, ∫ (x : Config 14), R (x i_1 - x i) * Oi M P φ i_1 (Qi M φ i ψ) x ^ 2 ≤ ∑ i, ∫ (x : Config 14), (2 * (1 + 1 / e))⁻¹ * Λ (x i) * Qi M φ i ψ x ^ 2
  simp only [mul_assoc (_⁻¹), integral_const_mul, ← mul_sum] at a2
  --> a2 : … ≤ (2 * (1 + 1 / e))⁻¹ * ∑ i, ∫ (a : Config 14), Λ (a i) * Qi M φ i ψ a ^ 2
  rw [← pair_swap, le_inv_mul_iff₀ k0] at a2
  --> a2 : 2 * (1 + 1 / e) * ∑ i, ∑ j with j ≠ i, ∫ (x : Config 14), R (x i - x j) * Oi M P φ i (Qi M φ j ψ) x ^ 2 ≤ …
  linarith
end W
end
end

-- Module Base
def Base.Facts : Prop :=
  (∀ «i» : ℕ, «i» < Numerics.«nM» → (((0 : ℝ) < (Numerics.«GW» «i» «i»)) ∧ (((Numerics.«cst» «i») + (Numerics.«cln» «i»)) ≤ Numerics.«nB»))) ∧
  (((0 : ℕ) < Numerics.«nm») ∧ ((Numerics.«nm» ≤ Numerics.«nM») ∧ (Numerics.«nR» ≤ Numerics.«nB»))) ∧
  (∀ «k» : ℕ, «k» < Numerics.«nm» → (∀ «q» : ℕ, «q» < Numerics.«nM» → ((«q» < Numerics.«nm») ∨ ((Numerics.«UU» «k» «q») = (0 : ℝ))))) ∧
  (∀ «k» : ℕ, «k» < Numerics.«nm» → (∀ «a» : ℕ, «a» < Numerics.«nB» → ((«a» < Numerics.«nR») ∨ ((Numerics.«Cp» «k» «a») = (0 : ℝ))))) ∧
  (∀ «a» : ℕ, «a» < Numerics.«nR» → ((Numerics.«bi» «a») = (1 : ℕ))) ∧
  (∀ «w» : ℕ, «w» < (4 : ℕ) → (((0 : ℕ) < (Numerics.«meshn» «w»)) ∧ (((Numerics.«mesh» «w» (0 : ℕ)) = (0 : ℝ)) ∧ (((100000 : ℝ) ≤ (Numerics.«mesh» «w» (Numerics.«meshn» «w»))) ∧ (∀ «i» : ℕ, «i» < (Numerics.«meshn» «w») → ((0 : ℝ) ≤ (Numerics.«mesh» «w» «i»))))))) ∧
  True
section
set_option maxHeartbeats 200000
/-! The concrete basis. -/
noncomputable section
namespace W
open QM Finset Real Numerics

def CN (i : ℕ) : Space := !₂[co (cid i 0), co (cid i 1), co (cid i 2)]
theorem ev_gat (c a i x) : ev (gat c a i) x = c * ga a (CN i) x := rfl
theorem CN_one : CN 1 = Li := rfl
theorem nuclei_eq : nuclei = nucleiOf 6 ZN fun i k => co (cid i k) := by
  simp [nuclei, nucleiOf, List.range_succ, ZN, co, cid]
theorem vv_eq (y) : vv y = -∑ A ∈ range 6, ZN A / ‖y - CN A‖ := by rw [vv, nuclei_eq, sum_nucleiOf]; /-> ⊢ -∑ a ∈ range 6, (ZN a, !₂[co (cid a 0), co (cid a 1), co (cid a 2)]).1 / ‖y - (ZN a, !₂[co (cid a 0), co (cid a 1), co (cid a 2)]).2‖ = -∑ A ∈ range 6, ZN A / ‖y - CN A‖ -/ rfl
theorem posv_pos (x) : 0 < posv x := lt_max_of_lt_right (by norm_num)
theorem BG_pos (a) : 0 < BG a 1 := posv_pos _
theorem PG_pos (a) : 0 < PG a 1 := posv_pos _
theorem MG_pos (a) : 0 < MG a 1 := posv_pos _
theorem kb_pos (a) : 0 < kb a := posv_pos _
theorem kc_pos (a) : 0 < kc a := posv_pos _
theorem FT_nn (f t) : 0 ≤ FT f t 1 := abs_nonneg _
def be (a : ℕ) := ev (BG a)
def pg (a : ℕ) := ev (PG a)
def mg (a : ℕ) := ev (MG a)
def gs (n : ℕ) (g : ℕ → GG) (y : Space) : ℝ := ∑ t ∈ range n, ev (g t) y
def chi (p : ℕ) := gs (cln p) fun t => BG (cst p + t)
def phi (p : ℕ) := lin nM (UU p) chi
def fam (f : ℕ) := gs (flen f) (FT f)
def Um := gs nS fun t => MG (nT + t)
variable {n m : ℕ} {f g : ℕ → Space → ℝ}
theorem t_lin (h : ∀ a, Trial (f a)) (c) : Trial (lin n c f) := Trial.sum (range n) fun a _ => (h a).const_mul (c a)
theorem t_gs {g : ℕ → GG} (h : ∀ t, 0 < g t 1) : Trial (gs n g) := Trial.sum (range n) fun a _ => trial_ev (h a)
theorem t_be (a) : Trial (be a) := trial_ev (BG_pos a)
theorem t_pg (a) : Trial (pg a) := trial_ev (PG_pos a)
theorem t_mg (a) : Trial (mg a) := trial_ev (MG_pos a)
theorem t_chi (a) : Trial (chi a) := t_gs fun _ => BG_pos _
theorem t_phi (a) : Trial (phi a) := t_lin t_chi _
theorem t_Um : Trial Um := t_gs fun _ => MG_pos _
theorem t_fam (f) : Tempered (fam f) := Tempered.sum (range (flen f)) fun t _ => tempered_ev (FT_nn f t)
theorem pg_eq (k) : pg k = ga (PG k 1) (CN (pI k)) := funext fun x => one_mul _
theorem lin_lin (c : ℕ → ℝ) (A : ℕ → ℕ → ℝ) : lin n c (fun p => lin m (A p) f) = lin m (fun a => ∑ p ∈ range n, c p * A p a) f := by
  ext y; simp only [lin, mul_sum, sum_mul, mul_assoc]; /-> y : Space  ⊢ ∑ a ∈ range n, ∑ i ∈ range m, c a * (A a i * f i y) = ∑ x ∈ range m, ∑ x_1 ∈ range n, c x_1 * (A x_1 x * f x y) -/ exact sum_comm
theorem sum_cut {F : ℕ → ℝ} (le : m ≤ n) (h : ∀ a < n, ¬a < m → F a = 0) : ∑ a ∈ range n, F a = ∑ a ∈ range m, F a :=
  (sum_subset (range_mono le) fun a ha hb => h a (mem_range.1 ha) (mt mem_range.2 hb)).symm
theorem lin_cut {c : ℕ → ℝ} (le : m ≤ n) (h : ∀ a < n, a < m ∨ c a = 0) : lin n c f = lin m c f :=
  funext fun y => sum_cut le fun a ha hb => by simp [(h a ha).resolve_left hb]
/-- A symmetric bilinear form on trial functions. -/
structure Bil (B : (Space → ℝ) → (Space → ℝ) → ℝ) : Prop where
  symm : ∀ {u v}, Trial u → Trial v → B u v = B v u
  left : ∀ {n f v} (c), (∀ a, Trial (f a)) → Trial v → B (lin n c f) v = ∑ a ∈ range n, c a * B (f a) v
variable {B : (Space → ℝ) → (Space → ℝ) → ℝ} {u v w : Space → ℝ}
theorem Bil.right (h : Bil B) (c) (hf : ∀ a, Trial (f a)) (hv : Trial v) : B v (lin n c f) = ∑ a ∈ range n, c a * B v (f a) := by
  rw [h.symm hv (t_lin hf c), h.left c hf hv]; /-> ⊢ ∑ a ∈ range n, c a * B (f a) v = ∑ a ∈ range n, c a * B v (f a) -/ simp only [h.symm hv (hf _)]
theorem Bil.both (h : Bil B) (c d) (hf : ∀ a, Trial (f a)) (hg : ∀ a, Trial (g a)) :
    B (lin n c f) (lin m d g) = ∑ a ∈ range n, c a * ∑ b ∈ range m, d b * B (f a) (g b) := by
  rw [h.left c hf (t_lin hg d)]; /-> ⊢ ∑ a ∈ range n, c a * B (f a) (lin m d g) = ∑ a ∈ range n, c a * ∑ b ∈ range m, d b * B (f a) (g b) -/ simp only [h.right d hg (hf _)]
theorem gs_lin (g) : gs n g = lin n (fun _ => 1) fun t => ev (g t) := by ext y; /-> y : Space  ⊢ gs n g y = lin n (fun x => 1) (fun t => ev (g t)) y -/ simp [gs, lin]
theorem Bil.gs (h : Bil B) {f g : ℕ → GG} (hf : ∀ t, 0 < f t 1) (hg : ∀ t, 0 < g t 1) :
    B (gs n f) (gs m g) = ∑ a ∈ range n, ∑ b ∈ range m, B (ev (f a)) (ev (g b)) := by
  rw [gs_lin, gs_lin, h.both _ _ (fun t => trial_ev (hf t)) fun t => trial_ev (hg t)]; /-> ⊢ ∑ a ∈ range n, 1 * ∑ b ∈ range m, 1 * B (ev (f a)) (ev (g b)) = … -/ simp
theorem Bil.add (h : Bil B) (t : ℝ) (hu : Trial u) (hv : Trial v) (hw : Trial w) : B (fun y => u y + t * v y) w = B u w + t * B v w := by
  have := h.left (n := 2) (f := fun a => if a = 0 then u else v) (fun a => if a = 0 then 1 else t) (fun a => by split_ifs <;> assumption) hw
  --> this : B (lin 2 (fun a => if a = 0 then 1 else t) fun a => if a = 0 then u else v) w = ∑ a ∈ range 2, (if a = 0 then 1 else t) * B (if a = 0 then u else v) w
  unfold lin at this; /-> this : B (fun y => ∑ a ∈ range 2, (fun a => if a = 0 then 1 else t) a * (fun a => if a = 0 then u else v) a y) w = … -/ simpa [sum_range_succ] using this
theorem Bil.sq (h : Bil B) (t : ℝ) (hu : Trial u) (hv : Trial v) :
    B (fun y => u y + t * v y) (fun y => u y + t * v y) = B u u + 2 * t * B v u + t ^ 2 * B v v := by
  have hw := hu.add (hv.const_mul t)
  --> hw : Trial fun x => u x + t * v x
  rw [h.add t hu hv hw, h.symm hu hw, h.symm hv hw, h.add t hu hv hu, h.add t hu hv hv, h.symm hu hv]; /-> ⊢ B u u + t * B v u + t * (B v u + t * B v v) = B u u + 2 * t * B v u + t ^ 2 * B v v -/ ring
def PV (V f g : Space → ℝ) : ℝ := ∫ y, V y * (f y * g y)
def OV (f g : Space → ℝ) : ℝ := ∫ y, f y * g y
theorem bil_PV {V} (hV : Weight V) : Bil (PV V) where
  symm _ _ := by simp only [PV, mul_comm]
  left {n f v} c hf hv := by
    --> ⊢ PV V (lin n c f) v = ∑ a ∈ range n, c a * PV V (f a) v
    simp only [PV, mul_left_comm (V _)]
    --> ⊢ ∫ (y : Space), lin n c f y * (V y * v y) = ∑ x ∈ range n, c x * ∫ (y : Space), f x y * (V y * v y)
    exact Calculus.integral_sum_mul _ c fun a _ => ((hV.mul_rapid hv.rapid).slow_mul (hf a).slow).integrable
theorem bil_OV : Bil OV := by convert bil_PV (.const 1); ext; /-> x✝¹ x✝ : Space → ℝ  ⊢ OV x✝¹ x✝ = PV (fun x => 1) x✝¹ x✝ -/ simp [PV, OV]
theorem bil_TT : Bil TT := ⟨fun _ _ => form₁_comm, fun c hf hv => form₁_sum (.const 0) _ c (fun a _ => hf a) hv⟩
theorem bil_II {K} (hK : Weight K) (s : ∀ x y, K (x - y) = K (y - x)) : Bil (II K) where
  symm {u v} hu hv := by
    --> ⊢ II K u v = II K v u
    rw [II, integral_integral_swap (by simpa only [mul_comm (K _), Function.uncurry_def] using HermiteGaussian.integrable_pair hK hu.rapid hv.rapid), II]
    --> ⊢ ∫ (y : Space) (x : Space), u x * v y * K (x - y) = ∫ (x : Space) (y : Space), v x * u y * K (x - y)
    congr 1; ext x; congr 1; ext y; /-> x y : Space  ⊢ u y * v x * K (y - x) = v x * u y * K (x - y) -/ rw [s, mul_comm (u y)]
  left {n f v} c hf hv := by
    --> ⊢ II K (lin n c f) v = ∑ a ∈ range n, c a * II K (f a) v
    simpa [II, lin] using interaction_sum_sum hK (range n) (range 1) c (fun _ => 1) (fun a _ => (hf a).rapid) (fun _ _ => hv.rapid)
theorem OV_ev {g h : GG} (hg : 0 < g 1) (hh : 0 < h 1) : OV (ev g) (ev h) = ovG g h := ov_eq (add_pos hg hh)
theorem phi_be (h : Base.Facts) (p) : phi p = lin nB (Cp p) be := by
  ext y; simp only [phi, lin, Cp, chi, gs, sum_mul, mul_sum]
  --> y : Space
  --> ⊢ ∑ x ∈ range nM, ∑ i ∈ range (cln x), UU p x * ev (BG (cst x + i)) y = ∑ a ∈ range nB, ∑ x ∈ range nM, ∑ i ∈ range (cln x), (if cst x + i = a then UU p x else 0) * be a y
  rw [sum_comm (s := range nB)]; refine sum_congr rfl fun q hq => ?_
  --> q : ℕ;  hq : q ∈ range nM
  --> ⊢ ∑ i ∈ range (cln q), UU p q * ev (BG (cst q + i)) y = ∑ x ∈ range nB, ∑ i ∈ range (cln q), (if cst q + i = x then UU p q else 0) * be x y
  rw [sum_comm]; refine sum_congr rfl fun t ht => ?_
  --> t : ℕ;  ht : t ∈ range (cln q)
  --> ⊢ UU p q * ev (BG (cst q + t)) y = ∑ x ∈ range nB, (if cst q + t = x then UU p q else 0) * be x y
  have := (h.1 q (by simpa using hq)).2
  --> this : cst q + cln q ≤ nB
  simp [be, show cst q + t < nB by have := mem_range.1 ht; /-> this : t < cln q -/ omega]
theorem orth (h : Base.Facts) : Orth nM phi where
  nice p := phi_be h p ▸ nice_sum (fun a _ => BG_pos a) _
  ov p hp q hq := (orbitals_of_gramSchmidt (U := UU) (fun p _ => t_chi p) SC Cd GW
    (fun p _ q _ => (bil_OV.gs (fun _ => BG_pos _) fun _ => BG_pos _).trans (by simp only [OV_ev (BG_pos _) (BG_pos _)]; /-> ⊢ ∑ x ∈ range (cln p), ∑ x_1 ∈ range (cln q), ovG (BG (cst p + x)) (BG (cst q + x_1)) = SC p q -/ rfl))
    (fun j _ i hi => by rw [GW, if_pos hi]) (fun i p => by rw [UU]) fun i hi => (h.1 i (by simpa using hi)).1).overlap p (mem_range.1 hp) q (mem_range.1 hq)

def Cell (f : ℝ → ℝ) (lo : ℕ → ℝ → ℝ → ℝ) : Prop := (∀ r R x, 0 ≤ r → 0 < x → r ≤ x → x ≤ R → lo 0 r R ≤ x ^ 2 * f x) ∧ ∀ x ≥ 100000, lo 1 0 0 ≤ f x
theorem Cell.add {f g a b} (h : Cell f a) (k : Cell g b) : Cell (fun x => f x + g x) fun t r R => a t r R + b t r R :=
  ⟨fun r R x p q u v => (add_le_add (h.1 r R x p q u v) (k.1 r R x p q u v)).trans_eq (mul_add _ _ _).symm, fun x hx => add_le_add (h.2 x hx) (k.2 x hx)⟩
theorem Cell.zero : Cell (fun _ => 0) fun _ _ _ => 0 := by simp [Cell]
theorem Cell.sum {f : ℕ → ℝ → ℝ} {a : ℕ → ℕ → ℝ → ℝ → ℝ} (n) (h : ∀ j, Cell (f j) (a j)) : Cell (fun x => ∑ j ∈ range n, f j x) fun t r R => ∑ j ∈ range n, a j t r R := by
  induction n with
  --> ⊢ Cell (fun x => ∑ j ∈ range 0, f j x) fun t r R => ∑ j ∈ range 0, a j t r R
  | zero => exact .zero
  --> ih : Cell (fun x => ∑ j ∈ range n, f j x) fun t r R => ∑ j ∈ range n, a j t r R
  --> ⊢ Cell (fun x => ∑ j ∈ range (n + 1), f j x) fun t r R => ∑ j ∈ range (n + 1), a j t r R
  | succ n ih => simpa only [sum_range_succ] using ih.add (h n)
theorem Cell.ite {f a} (h : Cell f a) (p) [Decidable p] : Cell (fun x => if p then f x else 0) fun t r R => if p then a t r R else 0 := by
  split_ifs; /-> h✝ : p  ⊢ Cell (fun x => f x) fun t r R => a t r R -/ exacts [h, .zero]
theorem min_mul_le (c : ℝ) {a b x : ℝ} (h : a ≤ x) (k : x ≤ b) : min (c * a) (c * b) ≤ c * x := …  -- left out, as it's much like another proof
theorem cell (A B C D : ℝ) {a} (ha : 0 ≤ a) : Cell (fun x => (A / x ^ 2 + B / x + C + D * a * x ^ 2) * exp (-a * x ^ 2)) (rcell A B C D a) := by
  refine ⟨fun r R x r0 x0 l u => ?_, fun x hx => ?_⟩
  --> r R x : ℝ;  r0 : 0 ≤ r;  x0 : 0 < x;  l : r ≤ x;  u : x ≤ R
  --> ⊢ rcell A B C D a 0 r R ≤ x ^ 2 * (fun x => (A / x ^ 2 + B / x + C + D * a * x ^ 2) * rexp (-a * x ^ 2)) x
  · have R0 := x0.le.trans u
    --> R0 : 0 ≤ R
    have l2 : r * r ≤ x * x := by gcongr
    have u2 : x * x ≤ R * R := by gcongr
    simp only [rcell, if_true]
    --> ⊢ min ((A + min (B * r) (B * R) + min (C * (r * r)) (C * (R * R)) + min (D * a * (r * r * (r * r))) (D * a * (R * R * (R * R)))) * rexp (-a * (r * r))) ((A + min (B * r) (B * R) + min (C * (r * r)) (C * (R * R)) + min (D * a * (r * r * (r * r))) (D * a * (R * R * (R * R)))) * rexp (-a * (R * R))) ≤ x ^ 2 * (… * rexp (-a * x ^ 2))
    rw [min_comm]
    --> ⊢ min … ((A + min (B * r) (B * R) + min (C * (r * r)) (C * (R * R)) + min (D * a * (r * r * (r * r))) (D * a * (R * R * (R * R)))) * rexp (-a * (r * r))) ≤ …
    refine (min_mul_le _ (x := exp (-a * x ^ 2)) (exp_le_exp.2 (by nlinarith)) (exp_le_exp.2 (by nlinarith))).trans ?_
    --> ⊢ … * rexp (-a * x ^ 2) ≤ …
    grw [min_mul_le B l u, min_mul_le C l2 u2, min_mul_le (D * a) (mul_self_le_mul_self (by positivity) l2) (mul_self_le_mul_self (by positivity) u2)]
    --> ⊢ (A + B * x + C * (x * x) + D * a * (x * x * (x * x))) * rexp (-a * x ^ 2) ≤ …
    apply le_of_eq; /-> ⊢ (A + B * x + C * (x * x) + D * a * (x * x * (x * x))) * rexp (-a * x ^ 2) = x ^ 2 * ((A / x ^ 2 + B / x + C + D * a * x ^ 2) * rexp (-a * x ^ 2)) -/ field_simp
  --> x : ℝ;  hx : x ≥ 100000
  --> ⊢ rcell A B C D a 1 0 0 ≤ (fun x => (A / x ^ 2 + B / x + C + D * a * x ^ 2) * rexp (-a * x ^ 2)) x
  · have x0 : 0 < x := by linarith
    have x2 : 10000000000 ≤ x ^ 2 := by nlinarith
    have b : |A / x ^ 2 + B / x| ≤ (|A| + |B|) / 100000 := by
      grw [abs_add_le, abs_div, abs_div, abs_of_pos x0, abs_sq, add_div]; gcongr; /-> ⊢ 100000 ≤ x ^ 2 -/ linarith
    simp only [rcell, one_ne_zero, if_false]
    --> ⊢ (if a = 0 then C - (|A| + |B|) / 100000 else -(|A| + |B| + |C| + 2 * |D|) * rexp (-a * 5000000000)) ≤ …
    split_ifs with z
    --> z : a = 0  ⊢ C - (|A| + |B|) / 100000 ≤ (A / x ^ 2 + B / x + C + D * a * x ^ 2) * rexp (-a * x ^ 2)
    · simp only [z, neg_zero, zero_mul, mul_zero, exp_zero]; /-> ⊢ C - (|A| + |B|) / 100000 ≤ (A / x ^ 2 + B / x + C + 0) * 1 -/ linarith [(abs_le.1 b).1]
    --> z : ¬a = 0
    --> ⊢ -(|A| + |B| + |C| + 2 * |D|) * rexp (-a * 5000000000) ≤ (A / x ^ 2 + B / x + C + D * a * x ^ 2) * rexp (-a * x ^ 2)
    rw [neg_mul]; apply neg_le_of_abs_le
    --> ⊢ |…| ≤ (|A| + |B| + |C| + 2 * |D|) * rexp (-a * 5000000000)
    have y0 : 0 ≤ a * x ^ 2 := by positivity
    have e : |A / x ^ 2 + B / x + C + D * a * x ^ 2| ≤ (|A| + |B| + |C| + 2 * |D|) * exp (a * x ^ 2 / 2) := by
      grw [abs_add_le, abs_add_le, b, mul_assoc, abs_mul, abs_of_nonneg y0, ← add_one_le_exp]
      --> ⊢ (|A| + |B|) / 100000 + |C| + |D| * (a * x ^ 2) ≤ (|A| + |B| + |C| + 2 * |D|) * (a * x ^ 2 / 2 + 1)
      nlinarith [abs_nonneg A, abs_nonneg B, abs_nonneg C, abs_nonneg D]
    grw [abs_mul, e, abs_exp, mul_assoc, ← exp_add]; gcongr; /-> ⊢ a * x ^ 2 / 2 + -a * x ^ 2 ≤ -a * 5000000000 -/ nlinarith
theorem cell₀ (C : ℝ) {a} (ha : 0 ≤ a) : Cell (fun x => C * exp (-a * x ^ 2)) (rcell 0 0 C 0 a) := by simpa using cell 0 0 C 0 ha
theorem Cell.nonneg (h : Base.Facts) {f lo} (c : Cell f lo) (w) (hw : w < 4) (k : 0 ≤ lo 1 0 0 ∧ ∀ i < meshn w, 0 ≤ lo 0 (mesh w i) (mesh w (i + 1)))
    {x} (hx : 0 < x) : 0 ≤ f x := by
  rcases le_total 100000 x with l | l
  --> l : 100000 ≤ x
  · exact k.1.trans (c.2 x l)
  --> l : x ≤ 100000
  obtain ⟨n, z, top, nn⟩ := h.2.2.2.2.2.1 w hw
  --> n : 0 < meshn w;  z : mesh w 0 = 0;  top : 100000 ≤ mesh w (meshn w)
  --> nn : ∀ i < meshn w, 0 ≤ mesh w i
  obtain ⟨i, hi, a, b⟩ := exists_mesh_cell (mesh w) n (x := x) ⟨z ▸ hx.le, l.trans top⟩
  --> i : ℕ;  hi : i < meshn w;  a : mesh w i ≤ x;  b : x ≤ mesh w (i + 1)
  exact nonneg_of_mul_nonneg_right ((k.2 i hi).trans (c.1 _ _ x (nn i hi) hx a b)) (by positivity)
theorem minorant_bg {r0 a : ℝ} (c : ℝ) (ha : 0 ≤ a) : Minorant r0 n (fun x => c * exp (-a * x ^ 2)) (bgauss c a n) := by
  unfold bgauss; by_cases z : a = 0
  · intro r R x; simp [z, -mul_ite, -ite_pow]
  · simpa only [if_neg z] using minorant_gaussian c ha
theorem ae_off : ∀ᵐ y : Space, ∀ A, 0 < ‖y - CN A‖ :=
  ae_all_iff.2 fun A => (volume.ae_ne (CN A)).mono fun x h => by simpa [sub_eq_zero]
end W
end
end

-- Module Fk
section
set_option maxHeartbeats 200000
/-! Spin-summed representability conditions. -/
noncomputable section
namespace W
open QM Finset Real Function Numerics

variable {M : ℕ} {φ : ℕ → Space → ℝ} {ψ : Config 14 → ℝ}
abbrev T4 := ℕ → ℕ → ℕ → ℕ → ℝ
theorem S2_congr {f g : ℕ → ℕ → ℝ} (h : ∀ p ∈ range M, ∀ q ∈ range M, f p q = g p q) : S2 M f = S2 M g :=
  sum_congr rfl fun p hp => sum_congr rfl (h p hp)
theorem S4_congr {f g : T4} (h : ∀ p ∈ range M, ∀ q ∈ range M, ∀ r ∈ range M, ∀ s ∈ range M, f p q r s = g p q r s) : S4 M f = S4 M g :=
  S2_congr fun p hp q hq => S2_congr (h p hp q hq)
theorem S2_add (f g : ℕ → ℕ → ℝ) : S2 M (fun p q => f p q + g p q) = S2 M f + S2 M g := by simp only [S2, sum_add_distrib]
theorem S2_sub (f g : ℕ → ℕ → ℝ) : S2 M (fun p q => f p q - g p q) = S2 M f - S2 M g := by simp only [S2, sum_sub_distrib]
theorem S2_mul (c : ℝ) (f : ℕ → ℕ → ℝ) : S2 M (fun p q => c * f p q) = c * S2 M f := by simp only [S2, mul_sum]
theorem S4_add (f g : T4) : S4 M (fun p q r s => f p q r s + g p q r s) = S4 M f + S4 M g := by simp only [S4, S2_add]
theorem S4_sub (f g : T4) : S4 M (fun p q r s => f p q r s - g p q r s) = S4 M f - S4 M g := by simp only [S4, S2_sub]
theorem S4_mul (c : ℝ) (f : T4) : S4 M (fun p q r s => c * f p q r s) = c * S4 M f := by simp only [S4, S2_mul]
theorem S2_sw (f : ℕ → ℕ → ℝ) : S2 M f = S2 M fun p q => f q p := sum_comm
theorem sw1 (f : T4) : S4 M f = S4 M fun p q r s => f q p r s := S2_sw _
theorem sw2 (f : T4) : S4 M f = S4 M fun p q r s => f p r q s := by
  unfold S4 S2; /-> ⊢ ∑ p ∈ range M, ∑ q ∈ range M, (fun p q => ∑ p_1 ∈ range M, ∑ q_1 ∈ range M, f p q p_1 q_1) p q = ∑ p ∈ range M, ∑ q ∈ range M, (fun p q => ∑ p_1 ∈ range M, ∑ q_1 ∈ range M, (fun p q r s => f p r q s) p q p_1 q_1) p q -/ exact sum_congr rfl fun _ _ => sum_comm
theorem sw3 (f : T4) : S4 M f = S4 M fun p q r s => f p q s r := S2_congr fun _ _ _ _ => sum_comm
theorem swT (f : T4) : S4 M f = S4 M fun p q r s => f r s p q := by rw [sw2, sw1, sw3, sw2]
theorem S4_dd (Z : T4) (g : ℕ → ℕ → ℝ) : S4 M (fun p q r s => Z p q r s * (dd q s * g p r)) = S2 M fun p r => (∑ q ∈ range M, Z p q r q) * g p r := by
  rw [sw2]; refine S2_congr fun p _ r _ => ?_
  --> p : ℕ;  x✝¹ : p ∈ range M;  r : ℕ;  x✝ : r ∈ range M
  --> ⊢ S2 M ((fun p q r s => Z p r q s * (dd r s * g p q)) p r) = (∑ q ∈ range M, Z p q r q) * g p r
  rw [sum_mul]; /-> ⊢ S2 M ((fun p q r s => Z p r q s * (dd r s * g p q)) p r) = ∑ i ∈ range M, Z p i r i * g p r -/ exact sum_congr rfl fun q hq => by simp [dd, mem_range.1 hq]
theorem S2_dd (g : ℕ → ℕ → ℝ) : S2 M (fun p r => g p r * dd p r) = ∑ p ∈ range M, g p p :=
  sum_congr rfl fun q hq => by simp [dd, mem_range.1 hq]
theorem dd_comm (p q) : dd p q = dd q p := by simp only [dd, eq_comm]
def psd4 (M : ℕ) (Z : T4) : Prop := ∀ c, 0 ≤ q4 M Z c
theorem gram4 {Z} (h : psd4 M Z) (u : ℕ → ℕ → Fock) : 0 ≤ S4 M fun p q r s => Z p q r s * inner ℝ (u p q) (u r s) := by
  have fl (f : T4) : S4 M f = ∑ a ∈ range (M * M), ∑ b ∈ range (M * M), f (a / M) (a % M) (b / M) (b % M) := by
    rw [S4, S2, ← sum_range_div_mod]; /-> ⊢ ∑ p ∈ range (M * M), S2 M (f (p / M) (p % M)) = … -/ exact sum_congr rfl fun _ _ => (sum_range_div_mod _ _ _).symm
  rw [fl]
  --> ⊢ 0 ≤ ∑ a ∈ range (M * M), ∑ b ∈ range (M * M), Z (a / M) (a % M) (b / M) (b % M) * inner ℝ (u (a / M) (a % M)) (u (b / M) (b % M))
  refine Fock.sum_inner_nonneg (fun x => ?_) _
  --> x : ℕ → ℝ
  simpa only [q4, fl, Nat.div_add_mod] using h fun p q => x (M * p + q)
def gm (φ : ℕ → Space → ℝ) (ψ : Config 14 → ℝ) (p q : ℕ) := gam (φ p) (φ q) ψ

theorem integer_count {σ cnt} (m : SpinOrbitals σ cnt) (I : Finset ℕ) (k : ℤ) (u : Fock) :
    0 ≤ k * (k - 1) * inner ℝ u u - 2 * (k - 1) * ∑ p ∈ I, inner ℝ (m.a p u) (m.a p u) +
      ∑ p ∈ I, ∑ q ∈ I, inner ℝ (m.a q (m.a p u)) (m.a q (m.a p u)) := by
  induction I using Finset.induction generalizing k u with
  | empty =>
    --> ⊢ 0 ≤ ↑k * (↑k - 1) * inner ℝ u u - 2 * (↑k - 1) * ∑ p ∈ ∅, inner ℝ ((m.a p) u) ((m.a p) u) + ∑ p ∈ ∅, ∑ q ∈ ∅, …
    have : (0 : ℝ) ≤ k * (k - 1) := by exact_mod_cast (show 0 ≤ k * (k - 1) by rcases le_or_gt k 0 with h | h <;> nlinarith)
    simpa only [sum_empty, mul_zero, sub_zero, add_zero] using mul_nonneg this real_inner_self_nonneg
  | insert r I hr ih =>
    --> r : ℕ;  hr : r ∉ I
    --> ih : ∀ (k : ℤ) (u : Fock), 0 ≤ ↑k * (↑k - 1) * inner ℝ u u - 2 * (↑k - 1) * ∑ p ∈ I, inner ℝ ((m.a p) u) ((m.a p) u) + ∑ p ∈ I, ∑ q ∈ I, inner ℝ ((m.a q) ((m.a p) u)) ((m.a q) ((m.a p) u))
    --> ⊢ 0 ≤ ↑k * (↑k - 1) * inner ℝ u u - 2 * (↑k - 1) * ∑ p ∈ insert r I, inner ℝ ((m.a p) u) ((m.a p) u) + ∑ p ∈ insert r I, ∑ q ∈ insert r I, …
    have h1 := ih (k - 1) (m.a r u)
    --> h1 : 0 ≤ ↑(k - 1) * (↑(k - 1) - 1) * inner ℝ ((m.a r) u) ((m.a r) u) - 2 * (↑(k - 1) - 1) * ∑ p ∈ I, inner ℝ ((m.a p) ((m.a r) u)) ((m.a p) ((m.a r) u)) + ∑ p ∈ I, ∑ q ∈ I, inner ℝ ((m.a q) ((m.a p) ((m.a r) u))) ((m.a q) ((m.a p) ((m.a r) u)))
    have h2 := ih k (m.c r u)
    --> h2 : 0 ≤ ↑k * (↑k - 1) * inner ℝ ((m.c r) u) ((m.c r) u) - 2 * (↑k - 1) * ∑ p ∈ I, inner ℝ ((m.a p) ((m.c r) u)) ((m.a p) ((m.c r) u)) + ∑ p ∈ I, ∑ q ∈ I, inner ℝ ((m.a q) ((m.a p) ((m.c r) u))) ((m.a q) ((m.a p) ((m.c r) u)))
    have ac (p) (hp : p ∈ I) (v) : m.a p (m.c r v) = -m.c r (m.a p v) := by
      rw [m.ac]; /-> ⊢ SpinOrbitals.δ p r • v - (m.c r) ((m.a p) v) = -(m.c r) ((m.a p) v) -/ simp [SpinOrbitals.δ, show p ≠ r by rintro rfl; exact hr hp]
    have aa (p) (_ : p ∈ I) (v) := m.aa p r v
    --> aa : ∀ p ∈ I, ∀ (v : Fock), (m.a p) ((m.a r) v) = -(m.a r) ((m.a p) v)
    have z : inner ℝ (m.a r (m.a r u)) (m.a r (m.a r u)) = 0 := by
      have := congrArg (inner ℝ (m.a r (m.a r u))) (m.aa r r u); rw [inner_neg_right] at this; /-> this : inner ℝ ((m.a r) ((m.a r) u)) ((m.a r) ((m.a r) u)) = -inner ℝ ((m.a r) ((m.a r) u)) ((m.a r) ((m.a r) u)) -/ linarith
    simp only [sum_insert hr, sum_add_distrib]
    --> ⊢ 0 ≤ ↑k * (↑k - 1) * inner ℝ u u - 2 * (↑k - 1) * (inner ℝ ((m.a r) u) ((m.a r) u) + ∑ p ∈ I, inner ℝ ((m.a p) u) ((m.a p) u)) + (inner ℝ ((m.a r) ((m.a r) u)) ((m.a r) ((m.a r) u)) + ∑ q ∈ I, inner ℝ ((m.a q) ((m.a r) u)) ((m.a q) ((m.a r) u)) + (∑ x ∈ I, inner ℝ ((m.a r) ((m.a x) u)) ((m.a r) ((m.a x) u)) + ∑ x ∈ I, ∑ q ∈ I, inner ℝ ((m.a q) ((m.a x) u)) ((m.a q) ((m.a x) u))))
    simp +contextual only [ac, aa, map_neg, inner_neg_neg, m.inner_c, SpinOrbitals.δ, if_true, one_mul, sum_sub_distrib] at h1 h2 ⊢
    --> h1 : 0 ≤ … - 2 * (↑(k - 1) - 1) * ∑ x ∈ I, inner ℝ ((m.a r) ((m.a x) u)) ((m.a r) ((m.a x) u)) + ∑ x ∈ I, ∑ x_1 ∈ I, inner ℝ ((m.a r) ((m.a x_1) ((m.a x) u))) ((m.a r) ((m.a x_1) ((m.a x) u)))
    --> h2 : 0 ≤ ↑k * (↑k - 1) * (inner ℝ u u - inner ℝ ((m.a r) u) ((m.a r) u)) - 2 * (↑k - 1) * (∑ x ∈ I, inner ℝ ((m.a x) u) ((m.a x) u) - ∑ x ∈ I, inner ℝ ((m.a r) ((m.a x) u)) ((m.a r) ((m.a x) u))) + (∑ x ∈ I, ∑ x_1 ∈ I, inner ℝ ((m.a x_1) ((m.a x) u)) ((m.a x_1) ((m.a x) u)) - ∑ x ∈ I, ∑ x_1 ∈ I, inner ℝ ((m.a r) ((m.a x_1) ((m.a x) u))) ((m.a r) ((m.a x_1) ((m.a x) u))))
    --> ⊢ 0 ≤ … + (… + … + (∑ x ∈ I, inner ℝ ((m.a r) ((m.a x) u)) ((m.a r) ((m.a x) u)) + …))
    push_cast at h1; /-> h1 : 0 ≤ (↑k - 1) * (↑k - 1 - 1) * inner ℝ ((m.a r) u) ((m.a r) u) - 2 * (↑k - 1 - 1) * … + … -/ linarith

theorem conditions (st : SS.IsState ψ) (h : Orth M φ) {T Q : T4} {X Y : ℕ → ℕ → ℝ} (hT : psd4 M T) (hQ : psd4 M Q) (hX : psd M X) (hY : psd M Y) :
    let γ := gm φ ψ; let Γ := Gam φ ψ; let Ξ := fun p r => 13 * γ p r - ∑ q ∈ range M, Γ p q r q; let NQ := 14 - ∑ p ∈ range M, γ p p
    (∀ p ∈ range M, ∀ q ∈ range M, ∀ r ∈ range M, ∀ s ∈ range M, Γ q p s r = Γ p q r s) ∧
    0 ≤ S4 M (fun p q r s => T p q r s * (3 * (dd q s * γ p r) - 2 * Γ p s r q - Γ p s q r)) ∧
    0 ≤ S4 M (fun p q r s => Q p q r s * (4 * (dd q s * dd p r) - 2 * (dd q r * dd p s) - 2 * (dd p r * γ q s) - 2 * (dd q s * γ p r)
      + dd p s * γ q r + dd q r * γ p s + Γ p q r s)) ∧
    0 ≤ S2 M (fun p r => X p r * Ξ p r) ∧ 0 ≤ S2 M (fun p r => Y p r * (2 * NQ * dd p r - Ξ p r)) ∧ ∑ p ∈ range M, Ξ p p ≤ 13 * NQ := by
  intro γ Γ Ξ NQ
  --> γ : ℕ → ℕ → ℝ;  Γ : ℕ → ℕ → ℕ → ℕ → ℝ;  Ξ : ℕ → ℕ → ℝ;  NQ : ℝ  ⊢ (long)
  obtain ⟨m, m1, m2⟩ := exists_spinOrbitals (n := 2 * M) (· % 2) (f := fun p => φ (p / 2)) (by norm_num : 7 ≤ 14) st.2.2.1 (Energy.test st).rapid st.2.2.2
    (fun p _ => h.r _) (psd_congr (A := fun _ _ => 0) (fun x => by simp) fun p hp q hq => by
      --> p : ℕ;  hp : p < 2 * M;  q : ℕ;  hq : q < 2 * M
      --> ⊢ 0 = SpinOrbitals.δ p q - SpinOrbitals.δ (p % 2) (q % 2) * ∫ (y : Space), φ (p / 2) y * φ (q / 2) y
      rw [h.ov _ (mem_range.2 (by omega)) _ (mem_range.2 (by omega))]; simp only [dd, SpinOrbitals.δ]
      --> ⊢ 0 = (if p = q then 1 else 0) - (if p % 2 = q % 2 then 1 else 0) * if p / 2 = q / 2 then 1 else 0
      split_ifs <;> first | omega | norm_num)
  --> m : SpinOrbitals (fun x => x % 2) (spinCount 14 7)
  --> m1 : ∀ p < 2 * M, ∀ q < 2 * M, p % 2 = q % 2 → m.γ p q = spinRdm₁ 7 ψ (p % 2) (φ (p / 2)) (φ (q / 2))
  --> m2 : ∀ p < 2 * M, ∀ q < 2 * M, ∀ r < 2 * M, ∀ s < 2 * M, p % 2 = r % 2 → q % 2 = s % 2 → m.Γ p q r s = spinRdm₂ 7 ψ (p % 2) (q % 2) (φ (p / 2)) (φ (q / 2)) (φ (r / 2)) (φ (s / 2))
  --> ⊢ (long)
  let U (p : ℕ) := 2 * p
  let D (p : ℕ) := 2 * p + 1
  have ix (p) : U p % 2 = 0 ∧ D p % 2 = 1 ∧ U p / 2 = p ∧ D p / 2 = p := by simp only [U, D]; /-> ⊢ 2 * p % 2 = 0 ∧ (2 * p + 1) % 2 = 1 ∧ 2 * p / 2 = p ∧ (2 * p + 1) / 2 = p -/ omega
  have lt {p} (hp : p ∈ range M) : U p < 2 * M ∧ D p < 2 * M := by have := mem_range.1 hp; simp only [U, D]; /-> this : p < M  ⊢ 2 * p < 2 * M ∧ 2 * p + 1 < 2 * M -/ omega
  have de (p q) : SpinOrbitals.δ (U p) (U q) = dd p q ∧ SpinOrbitals.δ (D p) (D q) = dd p q ∧ SpinOrbitals.δ (U p) (D q) = 0 ∧ SpinOrbitals.δ (D p) (U q) = 0 := by
    simp only [U, D, SpinOrbitals.δ, dd]; /-> ⊢ ((if 2 * p = 2 * q then 1 else 0) = if p = q then 1 else 0) ∧ ((if 2 * p + 1 = 2 * q + 1 then 1 else 0) = if p = q then 1 else 0) ∧ (if 2 * p = 2 * q + 1 then 1 else 0) = 0 ∧ (if 2 * p + 1 = 2 * q then 1 else 0) = 0 -/ grind
  have g1 (p) (hp : p ∈ range M) (q) (hq : q ∈ range M) : γ p q = m.γ (U p) (U q) + m.γ (D p) (D q) := by
    simp (disch := simp only [ix, lt hp, lt hq]) only [m1, ix]
    --> ⊢ γ p q = spinRdm₁ 7 ψ 0 (φ p) (φ q) + spinRdm₁ 7 ψ 1 (φ p) (φ q)
    simp only [γ, gm, gam]; rw [sum_by_spin 7, sum_range_succ, sum_range_one]; /-> ⊢ ∑ i with spin 7 i = 0, rdm₁ ψ i (φ p) (φ q) + ∑ i with spin 7 i = 1, rdm₁ ψ i (φ p) (φ q) = … -/ rfl
  have g2 (p) (hp : p ∈ range M) (q) (hq : q ∈ range M) (r) (hr : r ∈ range M) (s) (hs : s ∈ range M) : Γ p q r s =
      m.Γ (U p) (U q) (U r) (U s) + m.Γ (U p) (D q) (U r) (D s) + (m.Γ (D p) (U q) (D r) (U s) + m.Γ (D p) (D q) (D r) (D s)) := by
    simp (disch := simp only [ix, lt hp, lt hq, lt hr, lt hs]) only [m2, ix]
    --> ⊢ Γ p q r s = spinRdm₂ 7 ψ 0 0 (φ p) (φ q) (φ r) (φ s) + spinRdm₂ 7 ψ 0 1 (φ p) (φ q) (φ r) (φ s) + (spinRdm₂ 7 ψ 1 0 (φ p) (φ q) (φ r) (φ s) + spinRdm₂ 7 ψ 1 1 (φ p) (φ q) (φ r) (φ s))
    have k (i : Fin 14) (F : Fin 14 → ℝ) : ∑ j with j ≠ i, F j = ∑ j with spin 7 j = 0 ∧ j ≠ i, F j + ∑ j with spin 7 j = 1 ∧ j ≠ i, F j := by
      rw [sum_filter, sum_by_spin 7, sum_range_succ, sum_range_one]; /-> ⊢ ((∑ i_1 with spin 7 i_1 = 0, if i_1 ≠ i then F i_1 else 0) + ∑ i_1 with spin 7 i_1 = 1, if i_1 ≠ i then F i_1 else 0) = … -/ simp only [← sum_filter, filter_filter]
    simp only [Γ, Gam, k]; rw [sum_by_spin 7, sum_range_succ, sum_range_one]; simp only [sum_add_distrib, spinRdm₂]
  have sU (f : ℕ → ℝ) : ∑ r ∈ (range M).image U, f r = ∑ r ∈ range M, f (U r) := sum_image fun a _ b _ e => by simp only [U] at e; /-> f : ℕ → ℝ;  a : ℕ;  x✝¹ : a ∈ ↑(range M);  b : ℕ;  x✝ : b ∈ ↑(range M);  e : 2 * a = 2 * b  ⊢ a = b -/ omega
  have sD (f : ℕ → ℝ) : ∑ r ∈ (range M).image D, f r = ∑ r ∈ range M, f (D r) := sum_image fun a _ b _ e => by simp only [D] at e; /-> f : ℕ → ℝ;  a : ℕ;  x✝¹ : a ∈ ↑(range M);  b : ℕ;  x✝ : b ∈ ↑(range M);  e : 2 * a + 1 = 2 * b + 1  ⊢ a = b -/ omega
  have iU : ∀ r ∈ (range M).image U, r % 2 = 0 := forall_mem_image.2 fun p _ => (ix p).1
  have iD : ∀ r ∈ (range M).image D, r % 2 = 1 := forall_mem_image.2 fun p _ => (ix p).2.1
  clear_value U D
  have both (p q r s) : m.Γ q p s r = m.Γ p q r s := by rw [m.Γ_swap_left, m.Γ_swap_right, neg_neg]
  have sy (p) (hp : p < M) (r) (hr : r < M) : Ξ p r = Ξ r p := by
    rw [← mem_range] at hp hr
    --> hp : p ∈ range M;  hr : r ∈ range M
    simp +contextual only [Ξ, g1, g2, hp, hr, m.γ_comm (U p), m.γ_comm (D p), m.Γ_comm (U p) _ (U r), m.Γ_comm (D p) _ (D r)]
  have eΞ (p) (hp : p < M) (r) (hr : r < M) : Ξ p r = 13 * (m.γ (U p) (U r) + m.γ (D p) (D r)) - ∑ q ∈ range M,
      (m.Γ (U p) (U q) (U r) (U q) + m.Γ (U p) (D q) (U r) (D q) + (m.Γ (D p) (U q) (D r) (U q) + m.Γ (D p) (D q) (D r) (D q))) := by
    rw [← mem_range] at hp hr
    --> hp : p ∈ range M;  hr : r ∈ range M
    simp +contextual only [Ξ, g1, g2, hp, hr]
  have eN : NQ = 14 - ∑ p ∈ range M, (m.γ (U p) (U p) + m.γ (D p) (D p)) := by simp +contextual only [NQ, g1]
  have sc : spinCount 14 7 0 = 7 ∧ spinCount 14 7 1 = 7 ∧ SpinOrbitals.δ 0 0 = 1 ∧ SpinOrbitals.δ 1 1 = 1 ∧ SpinOrbitals.δ 0 1 = 0 ∧ SpinOrbitals.δ 1 0 = 0 := by
    simp [spinCount, SpinOrbitals.δ]
  refine ⟨fun p hp q hq r hr s hs => ?_, ?_, ?_, psd_trace hX ?_ sy, psd_trace hY ?_ fun p hp r hr => by rw [sy p hp r hr, dd_comm], ?_⟩
  --> p : ℕ;  hp : p ∈ range M;  q : ℕ;  hq : q ∈ range M;  r : ℕ;  hr : r ∈ range M;  s : ℕ
  --> hs : s ∈ range M  ⊢ Γ q p s r = Γ p q r s
  · rw [g2 p hp q hq r hr s hs, g2 q hq p hp s hs r hr]
    --> ⊢ m.Γ (U q) (U p) (U s) (U r) + m.Γ (U q) (D p) (U s) (D r) + (m.Γ (D q) (U p) (D s) (U r) + m.Γ (D q) (D p) (D s) (D r)) = m.Γ (U p) (U q) (U r) (U s) + m.Γ (U p) (D q) (U r) (D s) + (m.Γ (D p) (U q) (D r) (U s) + m.Γ (D p) (D q) (D r) (D s))
    linarith [both (U p) (U q) (U r) (U s), both (U p) (D q) (U r) (D s), both (D p) (U q) (D r) (U s), both (D p) (D q) (D r) (D s)]
  --> ⊢ 0 ≤ S4 M fun p q r s => T p q r s * (3 * (dd q s * γ p r) - 2 * Γ p s r q - Γ p s q r)
  · have a := gram4 hT fun p q => m.c (U q) (m.a (D p) m.Ψ)
    --> a : 0 ≤ S4 M fun p q r s => T p q r s * inner ℝ ((m.c (U q)) ((m.a (D p)) m.Ψ)) ((m.c (U s)) ((m.a (D r)) m.Ψ))
    have b := gram4 hT fun p q => m.c (D q) (m.a (U p) m.Ψ)
    --> b : 0 ≤ S4 M fun p q r s => T p q r s * inner ℝ ((m.c (D q)) ((m.a (U p)) m.Ψ)) ((m.c (D s)) ((m.a (U r)) m.Ψ))
    have c := gram4 hT fun p q => m.c (U q) (m.a (U p) m.Ψ) - m.c (D q) (m.a (D p) m.Ψ)
    --> c : 0 ≤ S4 M fun p q r s => T p q r s * inner ℝ ((m.c (U q)) ((m.a (U p)) m.Ψ) - (m.c (D q)) ((m.a (D p)) m.Ψ)) ((m.c (U s)) ((m.a (U r)) m.Ψ) - (m.c (D s)) ((m.a (D r)) m.Ψ))
    refine (add_nonneg (add_nonneg (add_nonneg a b) (add_nonneg a b)) c).trans_eq ?_
    simp only [← S4_add]
    refine S4_congr fun p hp q hq r hr s hs => ?_
    --> p : ℕ;  hp : p ∈ range M;  q : ℕ;  hq : q ∈ range M;  r : ℕ;  hr : r ∈ range M;  s : ℕ
    --> hs : s ∈ range M  ⊢ (long)
    simp only [inner_sub_left, inner_sub_right, m.G, de, g1 p hp r hr, g2 p hp s hs r hr q hq, g2 p hp s hs q hq r hr, ← mul_add]
    congr 1
    linarith [m.Γ_swap_right (U p) (U s) (U q) (U r), m.Γ_swap_right (U p) (D s) (U q) (D r), m.Γ_swap_right (D p) (U s) (D q) (U r), m.Γ_swap_right (D p) (D s) (D q) (D r)]
  --> ⊢ 0 ≤ S4 M fun p q r s => Q p q r s * (4 * (dd q s * dd p r) - 2 * (dd q r * dd p s) - 2 * (dd p r * γ q s) - 2 * (dd q s * γ p r) + dd p s * γ q r + dd q r * γ p s + Γ p q r s)
  · have a (A B : ℕ → ℕ) := gram4 hQ fun p q => m.c (A p) (m.c (B q) m.Ψ)
    --> a : ∀ (A B : ℕ → ℕ), 0 ≤ S4 M fun p q r s => Q p q r s * inner ℝ ((m.c (A p)) ((m.c (B q)) m.Ψ)) ((m.c (A r)) ((m.c (B s)) m.Ψ))
    refine (add_nonneg (add_nonneg (a U U) (a U D)) (add_nonneg (a D U) (a D D))).trans_eq ?_
    simp only [← S4_add]
    --> ⊢ (S4 M fun p q r s => Q p q r s * inner ℝ ((m.c (U p)) ((m.c (U q)) m.Ψ)) ((m.c (U r)) ((m.c (U s)) m.Ψ)) + Q p q r s * inner ℝ ((m.c (U p)) ((m.c (D q)) m.Ψ)) ((m.c (U r)) ((m.c (D s)) m.Ψ)) + (Q p q r s * inner ℝ ((m.c (D p)) ((m.c (U q)) m.Ψ)) ((m.c (D r)) ((m.c (U s)) m.Ψ)) + Q p q r s * inner ℝ ((m.c (D p)) ((m.c (D q)) m.Ψ)) ((m.c (D r)) ((m.c (D s)) m.Ψ)))) = …
    refine S4_congr fun p hp q hq r hr s hs => ?_
    --> p : ℕ;  hp : p ∈ range M;  q : ℕ;  hq : q ∈ range M;  r : ℕ;  hr : r ∈ range M;  s : ℕ
    --> hs : s ∈ range M  ⊢ (long)
    have g (p hp q hq) := (g1 p hp q hq).trans (congrArg₂ (· + ·) (m.γ_comm _ _) (m.γ_comm _ _))
    --> g : ∀ p ∈ range M, ∀ q ∈ range M, γ p q = m.γ (U q) (U p) + m.γ (D q) (D p)  ⊢ (long)
    simp only [m.Q, de, g p hp r hr, g q hq s hs, g q hq r hr, g p hp s hs, g2 p hp q hq r hr s hs, m.Γ_comm (U r) _ (U p), m.Γ_comm (D r) _ (D p)]; ring
  --> ⊢ psd M Ξ
  · refine psd_congr (psd_add (psd_add (m.psd_contraction 0 iU M U) (m.psd_contraction 1 iD M U)) (psd_add (m.psd_contraction 0 iU M D) (m.psd_contraction 1 iD M D))) fun p hp r hr => ?_
    --> p : ℕ;  hp : p < M;  r : ℕ;  hr : r < M  ⊢ (long)
    simp only [eΞ p hp r hr, sU, sD, ix, sc, sum_add_distrib]; push_cast; ring
  --> ⊢ psd M fun p q => 2 * NQ * dd p q - Ξ p q
  · have a (A : ℕ → ℕ) := psd_add (m.psd_outside 0 iU M fun p => m.c (A p) m.Ψ) (m.psd_outside 1 iD M fun p => m.c (A p) m.Ψ)
    --> a : ∀ (A : ℕ → ℕ), psd M fun i j => inner ℝ ((m.c (A i)) m.Ψ) ((m.total 0) ((m.c (A j)) m.Ψ)) - ∑ r ∈ image U (range M), inner ℝ ((m.a r) ((m.c (A i)) m.Ψ)) ((m.a r) ((m.c (A j)) m.Ψ)) + (inner ℝ ((m.c (A i)) m.Ψ) ((m.total 1) ((m.c (A j)) m.Ψ)) - ∑ r ∈ image D (range M), inner ℝ ((m.a r) ((m.c (A i)) m.Ψ)) ((m.a r) ((m.c (A j)) m.Ψ)))
    refine psd_congr (psd_add (a U) (a D)) fun p hp r hr => ?_
    --> p : ℕ;  hp : p < M;  r : ℕ;  hr : r < M  ⊢ (long)
    have e1 (s p r) : inner ℝ (m.c p m.Ψ) (m.total s (m.c r m.Ψ)) = (spinCount 14 7 s + SpinOrbitals.δ (r % 2) s) * (SpinOrbitals.δ p r - m.γ p r) := by
      rw [m.total_c, m.total_Ψ, map_smul, ← add_smul, real_inner_smul_right, m.inner_c, m.normal, mul_one, m.γ_comm]; /-> ⊢ … * (SpinOrbitals.δ p r - inner ℝ ((m.a r) m.Ψ) ((m.a p) m.Ψ)) = (↑(spinCount 14 7 s) + SpinOrbitals.δ (r % 2) s) * (SpinOrbitals.δ p r - m.γ r p) -/ rfl
    have e2 (q p r) : inner ℝ (m.a q (m.c p m.Ψ)) (m.a q (m.c r m.Ψ)) = SpinOrbitals.δ q p * (SpinOrbitals.δ q r - m.γ q r) - SpinOrbitals.δ q r * m.γ p q
        + SpinOrbitals.δ p r * m.γ q q - m.Γ p q r q := by
      simp only [m.ac, inner_sub_left, inner_sub_right, real_inner_smul_left, real_inner_smul_right, m.G, m.normal]
      --> ⊢ SpinOrbitals.δ q r * (SpinOrbitals.δ q p * 1) - SpinOrbitals.δ q r * inner ℝ ((m.c p) ((m.a q) m.Ψ)) m.Ψ - (SpinOrbitals.δ q p * inner ℝ m.Ψ ((m.c r) ((m.a q) m.Ψ)) - (SpinOrbitals.δ p r * m.γ q q - m.Γ q r q p)) = …
      rw [m.adjoint, m.adjoint', both r q p q, m.Γ_comm, m.γ_comm q r, m.γ_comm p q]; simp only [SpinOrbitals.γ]; /-> ⊢ … - SpinOrbitals.δ q r * inner ℝ ((m.a q) m.Ψ) ((m.a p) m.Ψ) - (SpinOrbitals.δ q p * inner ℝ ((m.a r) m.Ψ) ((m.a q) m.Ψ) - (SpinOrbitals.δ p r * inner ℝ ((m.a q) m.Ψ) ((m.a q) m.Ψ) - m.Γ p q r q)) = SpinOrbitals.δ q p * (SpinOrbitals.δ q r - inner ℝ ((m.a r) m.Ψ) ((m.a q) m.Ψ)) - SpinOrbitals.δ q r * inner ℝ ((m.a q) m.Ψ) ((m.a p) m.Ψ) + SpinOrbitals.δ p r * inner ℝ ((m.a q) m.Ψ) ((m.a q) m.Ψ) - m.Γ p q r q -/ ring
    have e3 {p} (hp : p < M) (f : ℕ → ℝ) : ∑ q ∈ range M, dd q p * f q = f p := by simp [dd, hp]
    simp only [eΞ p hp r hr, eN, e1, e2, sU, sD]
    simp only [ix, sc, de, sum_add_distrib, sum_sub_distrib, zero_mul, sum_const_zero, e3 hp, e3 hr, ← mul_sum]; push_cast; ring
  --> ⊢ ∑ p ∈ range M, Ξ p p ≤ 13 * NQ
  · have := integer_count m ((range M).image U ∪ (range M).image D) 14 m.Ψ
    --> this : 0 ≤ ↑14 * (↑14 - 1) * inner ℝ m.Ψ m.Ψ - 2 * (↑14 - 1) * ∑ p ∈ image U (range M) ∪ image D (range M), inner ℝ ((m.a p) m.Ψ) ((m.a p) m.Ψ) + ∑ p ∈ image U (range M) ∪ image D (range M), ∑ q ∈ image U (range M) ∪ image D (range M), inner ℝ ((m.a q) ((m.a p) m.Ψ)) ((m.a q) ((m.a p) m.Ψ))
    have dj : Disjoint ((range M).image U) ((range M).image D) := disjoint_left.2 fun r a b => by have := iU r a; have := iD r b; /-> r : ℕ;  a : r ∈ image U (range M);  b : r ∈ image D (range M);  this✝ : r % 2 = 0;  this : r % 2 = 1  ⊢ False -/ omega
    simp only [sum_union dj, sU, sD, m.normal, sum_add_distrib] at this
    rw [sum_congr rfl fun p hp => eΞ p (mem_range.1 hp) p (mem_range.1 hp), eN]
    --> ⊢ ∑ p ∈ range M, (13 * (m.γ (U p) (U p) + m.γ (D p) (D p)) - ∑ q ∈ range M, (m.Γ (U p) (U q) (U p) (U q) + m.Γ (U p) (D q) (U p) (D q) + (m.Γ (D p) (U q) (D p) (U q) + m.Γ (D p) (D q) (D p) (D q)))) ≤ 13 * (14 - ∑ p ∈ range M, (m.γ (U p) (U p) + m.γ (D p) (D p)))
    simp only [sum_add_distrib, sum_sub_distrib, ← mul_sum, SpinOrbitals.γ, SpinOrbitals.Γ]; push_cast at this; linarith

def DW (X Y : ℕ → ℕ → ℝ) (n : ℝ) (p r : ℕ) : ℝ := X p r - Y p r - n * dd p r
def A2 (G T Q : T4) (W : ℕ → ℕ → ℝ) : T4 := fun p q r s => G p r s q - 2 * T p s r q - T p r s q + Q p q r s - dd q s * W p r
def A1 (M : ℕ) (G T Q : T4) (W : ℕ → ℕ → ℝ) (t : ℝ) (p r : ℕ) : ℝ :=
  ∑ q ∈ range M, (G p q r q + 3 * T p q r q - 2 * Q q p q r - 2 * Q p q r q + Q q p r q + Q p q q r) + 13 * W p r - t * dd p r
theorem dual_le (st : SS.IsState ψ) (h : Orth M φ) (G : T4) {T Q : T4} {X Y : ℕ → ℕ → ℝ} (hT : psd4 M T) (hQ : psd4 M Q) (hX : psd M X) (hY : psd M Y)
    {n t : ℝ} (hn : 0 ≤ n) (ht : t = 2 * ∑ p ∈ range M, Y p p + 13 * n) :
    S4 M (fun p q r s => G p q r s * (dd q s * gm φ ψ p r + Gam φ ψ p s q r)) ≤
      S2 M (fun p q => 4 * Q p q p q - 2 * Q p q q p) + 14 * t + S2 M (fun p r => A1 M G T Q (DW X Y n) t p r * gm φ ψ p r) +
      S4 M (fun p q r s => (A2 G T Q (DW X Y n) p q r s + A2 G T Q (DW X Y n) q p s r) * Gam φ ψ p q r s) / 2 := by
  obtain ⟨sy, cT, cQ, cX, cY, cN⟩ := conditions st h hT hQ hX hY
  --> sy : ∀ p ∈ range M, ∀ q ∈ range M, ∀ r ∈ range M, ∀ s ∈ range M, Gam φ ψ q p s r = Gam φ ψ p q r s
  --> cT : 0 ≤ S4 M fun p q r s => T p q r s * (3 * (dd q s * gm φ ψ p r) - 2 * Gam φ ψ p s r q - Gam φ ψ p s q r)
  --> cQ : 0 ≤ S4 M fun p q r s => Q p q r s * (4 * (dd q s * dd p r) - 2 * (dd q r * dd p s) - 2 * (dd p r * gm φ ψ q s) - 2 * (dd q s * gm φ ψ p r) + dd p s * gm φ ψ q r + dd q r * gm φ ψ p s + Gam φ ψ p q r s)
  --> cX : 0 ≤ S2 M fun p r => X p r * (fun p r => 13 * gm φ ψ p r - ∑ q ∈ range M, Gam φ ψ p q r q) p r
  --> cY : 0 ≤ S2 M fun p r => Y p r * (2 * (14 - ∑ p ∈ range M, gm φ ψ p p) * dd p r - (fun p r => 13 * gm φ ψ p r - ∑ q ∈ range M, Gam φ ψ p q r q) p r)
  --> cN : ∑ p ∈ range M, (fun p r => 13 * gm φ ψ p r - ∑ q ∈ range M, Gam φ ψ p q r q) p p ≤ 13 * (14 - ∑ p ∈ range M, gm φ ψ p p)
  dsimp only at sy cT cQ cX cY cN
  --> cX : 0 ≤ S2 M fun p r => X p r * (13 * gm φ ψ p r - ∑ q ∈ range M, Gam φ ψ p q r q)
  --> cY : 0 ≤ S2 M fun p r => Y p r * (… - (13 * gm φ ψ p r - ∑ q ∈ range M, Gam φ ψ p q r q))
  --> cN : ∑ p ∈ range M, (13 * gm φ ψ p p - ∑ q ∈ range M, Gam φ ψ p q p q) ≤ 13 * (14 - ∑ p ∈ range M, gm φ ψ p p)
  generalize gm φ ψ = γ at *
  --> γ : ℕ → ℕ → ℝ
  --> cT : 0 ≤ S4 M fun p q r s => T p q r s * (3 * (dd q s * γ p r) - 2 * Gam φ ψ p s r q - Gam φ ψ p s q r)
  --> cQ : 0 ≤ S4 M fun p q r s => Q p q r s * (… - 2 * (dd p r * γ q s) - 2 * (dd q s * γ p r) + dd p s * γ q r + dd q r * γ p s + Gam φ ψ p q r s)
  --> cX : 0 ≤ S2 M fun p r => X p r * (13 * γ p r - ∑ q ∈ range M, Gam φ ψ p q r q)
  --> cY : 0 ≤ S2 M fun p r => Y p r * (2 * (14 - ∑ p ∈ range M, γ p p) * dd p r - (13 * γ p r - ∑ q ∈ range M, Gam φ ψ p q r q))
  --> cN : ∑ p ∈ range M, (13 * γ p p - ∑ q ∈ range M, Gam φ ψ p q p q) ≤ 13 * (14 - ∑ p ∈ range M, γ p p)
  --> ⊢ (S4 M fun p q r s => G p q r s * (dd q s * γ p r + Gam φ ψ p s q r)) ≤ (… + S2 M fun p r => A1 M G T Q (DW X Y n) t p r * γ p r) + …
  generalize Gam φ ψ = Γ at *
  --> Γ : ℕ → ℕ → ℕ → ℕ → ℝ
  --> sy : ∀ p ∈ range M, ∀ q ∈ range M, ∀ r ∈ range M, ∀ s ∈ range M, Γ q p s r = Γ p q r s
  --> cT : 0 ≤ S4 M fun p q r s => T p q r s * (3 * (dd q s * γ p r) - 2 * Γ p s r q - Γ p s q r)
  --> cQ : 0 ≤ S4 M fun p q r s => Q p q r s * (… + Γ p q r s)
  --> cX : 0 ≤ S2 M fun p r => X p r * (13 * γ p r - ∑ q ∈ range M, Γ p q r q)
  --> cY : 0 ≤ S2 M fun p r => Y p r * (… - (13 * γ p r - ∑ q ∈ range M, Γ p q r q))
  --> cN : ∑ p ∈ range M, (13 * γ p p - ∑ q ∈ range M, Γ p q p q) ≤ 13 * (14 - ∑ p ∈ range M, γ p p)
  --> ⊢ (S4 M fun p q r s => G p q r s * (dd q s * γ p r + Γ p s q r)) ≤ … + (S4 M fun p q r s => … * Γ p q r s) / 2
  have e0 (A : T4) : S4 M (fun p q r s => (A p q r s + A q p s r) * Γ p q r s) / 2 = S4 M fun p q r s => A p q r s * Γ p q r s := by
    simp only [add_mul, S4_add]
    --> ⊢ ((S4 M …) + S4 M fun p q r s => A q p s r * Γ p q r s) / 2 = S4 M fun p q r s => A p q r s * Γ p q r s
    have : S4 M (fun p q r s => A q p s r * Γ p q r s) = S4 M fun p q r s => A p q r s * Γ p q r s := by
      rw [sw1, sw3]; /-> ⊢ (S4 M fun p q r s => A p q r s * Γ q p s r) = S4 M fun p q r s => A p q r s * Γ p q r s -/ exact S4_congr fun p hp q hq r hr s hs => by rw [sy p hp q hq r hr s hs]
    rw [this]; /-> ⊢ (… + …) / 2 = S4 M fun p q r s => A p q r s * Γ p q r s -/ ring
  have e1 (A : T4) : S4 M (fun p q r s => A p q r s * Γ p s q r) = S4 M fun p q r s => A p r s q * Γ p q r s := by rw [sw3, sw2]
  have e2 (A : T4) : S4 M (fun p q r s => A p q r s * Γ p s r q) = S4 M fun p q r s => A p s r q * Γ p q r s := by rw [sw3, sw2, sw3]
  have d1 (g : ℕ → ℕ → ℝ) : S4 M (fun p q r s => Q p q r s * (dd q r * g p s)) = S2 M fun p r => (∑ q ∈ range M, Q p q q r) * g p r := by rw [sw3, S4_dd]
  have d2 (g : ℕ → ℕ → ℝ) : S4 M (fun p q r s => Q p q r s * (dd p s * g q r)) = S2 M fun p r => (∑ q ∈ range M, Q q p r q) * g p r := by rw [sw1, S4_dd]
  have d3 (g : ℕ → ℕ → ℝ) : S4 M (fun p q r s => Q p q r s * (dd p r * g q s)) = S2 M fun p r => (∑ q ∈ range M, Q q p q r) * g p r := by rw [sw1, sw3, S4_dd]
  have cW : 0 ≤ t * (14 - ∑ p ∈ range M, γ p p) + S2 M fun p r => DW X Y n p r * (13 * γ p r - ∑ q ∈ range M, Γ p q r q) := by
    obtain ⟨Ξ, e⟩ : ∃ Ξ : ℕ → ℕ → ℝ, ∀ p r, 13 * γ p r - ∑ q ∈ range M, Γ p q r q = Ξ p r := ⟨_, fun _ _ => rfl⟩
    simp only [e] at cX cY cN ⊢
    --> cX : 0 ≤ S2 M fun p r => X p r * Ξ p r
    --> cY : 0 ≤ S2 M fun p r => Y p r * (2 * (14 - ∑ p ∈ range M, γ p p) * dd p r - Ξ p r)
    --> cN : ∑ x ∈ range M, Ξ x x ≤ 13 * (14 - ∑ p ∈ range M, γ p p)
    --> ⊢ 0 ≤ t * (14 - ∑ p ∈ range M, γ p p) + S2 M fun p r => DW X Y n p r * Ξ p r
    generalize 14 - ∑ p ∈ range M, γ p p = NQ at *
    --> NQ : ℝ;  cY : 0 ≤ S2 M fun p r => Y p r * (2 * NQ * dd p r - Ξ p r)
    --> cN : ∑ x ∈ range M, Ξ x x ≤ 13 * NQ  ⊢ 0 ≤ t * NQ + S2 M fun p r => DW X Y n p r * Ξ p r
    simp only [mul_sub, S2_sub, mul_left_comm (Y _ _) (2 * NQ), S2_mul, S2_dd] at cY
    --> cY : 0 ≤ 2 * NQ * ∑ p ∈ range M, Y p p - S2 M fun p q => Y p q * Ξ p q
    simp only [DW, sub_mul, S2_sub, mul_assoc, S2_mul, mul_comm (dd _ _), S2_dd, ht]
    --> ⊢ 0 ≤ (2 * ∑ p ∈ range M, Y p p + 13 * n) * NQ + (((S2 M fun p q => X p q * Ξ p q) - S2 M fun p q => Y p q * Ξ p q) - n * ∑ p ∈ range M, Ξ p p)
    linarith [mul_le_mul_of_nonneg_left cN hn]
  generalize DW X Y n = W at cW
  --> W : ℕ → ℕ → ℝ
  --> cW : 0 ≤ t * (14 - ∑ p ∈ range M, γ p p) + S2 M fun p r => W p r * (13 * γ p r - ∑ q ∈ range M, Γ p q r q)
  --> ⊢ … ≤ (… + S2 M fun p r => A1 M G T Q W t p r * γ p r) + (S4 M fun p q r s => (A2 G T Q W p q r s + A2 G T Q W q p s r) * Γ p q r s) / 2
  have d4 : S4 M (fun p q r s => dd q s * (W p r * Γ p q r s)) = S2 M fun p r => W p r * ∑ q ∈ range M, Γ p q r q := by
    simp only [mul_comm (W _ _) (∑ _ ∈ _, _), ← S4_dd]; /-> ⊢ (S4 M fun p q r s => dd q s * (W p r * Γ p q r s)) = S4 M fun p q r s => Γ p q r s * (dd q s * W p r) -/ exact S4_congr fun _ _ _ _ _ _ _ _ => by ring
  rw [e0]
  --> ⊢ … ≤ … + S4 M fun p q r s => A2 G T Q W p q r s * Γ p q r s
  simp only [mul_sub, mul_add, S4_sub, S4_add, S2_sub, mul_left_comm (T _ _ _ _) 3, mul_left_comm (T _ _ _ _) 2, mul_left_comm (Q _ _ _ _) 4, mul_left_comm (Q _ _ _ _) 2,
    mul_left_comm (W _ _) 13, S2_mul, S4_mul] at cT cQ cW ⊢
  --> cT : 0 ≤ ((3 * S4 M fun p q r s => T p q r s * (dd q s * γ p r)) - 2 * S4 M fun p q r s => T p q r s * Γ p s r q) - S4 M fun p q r s => T p q r s * Γ p s q r
  --> cQ : 0 ≤ ((((((4 * S4 M fun p q r s => Q p q r s * (dd q s * dd p r)) - 2 * S4 M fun p q r s => Q p q r s * (dd q r * dd p s)) - 2 * S4 M fun p q r s => Q p q r s * (dd p r * γ q s)) - 2 * S4 M fun p q r s => Q p q r s * (dd q s * γ p r)) + S4 M fun p q r s => Q p q r s * (dd p s * γ q r)) + S4 M fun p q r s => Q p q r s * (dd q r * γ p s)) + S4 M fun p q r s => Q p q r s * Γ p q r s
  --> cW : 0 ≤ t * 14 - t * ∑ p ∈ range M, γ p p + ((13 * S2 M fun p q => W p q * γ p q) - S2 M fun p q => W p q * ∑ q_1 ∈ range M, Γ p q_1 q q_1)
  --> ⊢ ((S4 M fun p q r s => G p q r s * (dd q s * γ p r)) + S4 M fun p q r s => G p q r s * Γ p s q r) ≤ (((4 * S2 M fun p q => Q p q p q) - 2 * S2 M fun p q => Q p q q p) + 14 * t + …) + …
  rw [S4_dd, e1, e2] at cT
  --> cT : 0 ≤ ((3 * S2 M fun p r => (∑ q ∈ range M, T p q r q) * γ p r) - 2 * S4 M fun p q r s => T p s r q * Γ p q r s) - S4 M fun p q r s => T p r s q * Γ p q r s
  rw [S4_dd, S4_dd, d1, d1, d2, d3, S2_dd, S2_dd] at cQ
  --> cQ : 0 ≤ ((((4 * ∑ p ∈ range M, ∑ q ∈ range M, Q p q p q - 2 * ∑ p ∈ range M, ∑ q ∈ range M, Q p q q p - 2 * S2 M fun p r => (∑ q ∈ range M, Q q p q r) * γ p r) - 2 * S2 M fun p r => (∑ q ∈ range M, Q p q r q) * γ p r) + S2 M fun p r => (∑ q ∈ range M, Q q p r q) * γ p r) + S2 M fun p r => (∑ q ∈ range M, Q p q q r) * γ p r) + …
  rw [S4_dd, e1]
  --> ⊢ ((S2 M fun p r => (∑ q ∈ range M, G p q r q) * γ p r) + S4 M fun p q r s => G p r s q * Γ p q r s) ≤ …
  simp only [A1, A2, sum_add_distrib, sum_sub_distrib, ← mul_sum, add_mul, sub_mul, mul_assoc, S2_add, S2_sub, S2_mul, S4_add, S4_sub, S4_mul, d4]
  simp only [mul_comm (dd _ _), S2_dd]
  simp only [S2] at cT cQ cW ⊢
  --> cT : 0 ≤ (3 * ∑ x ∈ range M, ∑ x_1 ∈ range M, (∑ q ∈ range M, T x q x_1 q) * γ x x_1 - …) - …
  --> cQ : 0 ≤ … - 2 * ∑ x ∈ range M, ∑ x_1 ∈ range M, (∑ q ∈ range M, Q q x q x_1) * γ x x_1 - 2 * ∑ x ∈ range M, ∑ x_1 ∈ range M, (∑ q ∈ range M, Q x q x_1 q) * γ x x_1 + ∑ x ∈ range M, ∑ x_1 ∈ range M, (∑ q ∈ range M, Q q x x_1 q) * γ x x_1 + ∑ x ∈ range M, ∑ x_1 ∈ range M, (∑ q ∈ range M, Q x q q x_1) * γ x x_1 + …
  --> cW : 0 ≤ t * 14 - t * ∑ p ∈ range M, γ p p + (13 * ∑ x ∈ range M, ∑ x_1 ∈ range M, W x x_1 * γ x x_1 - ∑ x ∈ range M, ∑ x_1 ∈ range M, W x x_1 * ∑ q ∈ range M, Γ x q x_1 q)
  --> ⊢ (long)
  linarith
end W
end
end

-- Module Pair
def Pair.Facts : Prop :=
  (∀ «p» : ℕ, «p» < Numerics.«nM» → (∀ «q» : ℕ, «q» < Numerics.«nM» → (((Numerics.«TI» «p» «q») < Numerics.«nI») ∧ (((Numerics.«TI» «p» «q») = (Numerics.«TI» «q» «p»)) ∧ (((Numerics.«PI» (Numerics.«TI» «p» «q»)) = (max «p» «q»)) ∧ ((Numerics.«PJ» (Numerics.«TI» «p» «q»)) = … (the rest restates the numerics in Lean)
section
set_option maxHeartbeats 300000
/-! The two-electron integrals, and Bazley's bound. -/
noncomputable section
namespace W
open QM Finset Real Numerics

def Kr (r : ℝ) : ℝ := ∑ k ∈ range nK, kc k * exp (-kb k * r ^ 2)
def Kf (x : Space) : ℝ := Kr ‖x‖
def Rf (x : Space) : ℝ := 1 / ‖x‖ - Kf x
theorem t_Kf : Tempered Kf := Tempered.sum (range nK) fun k _ => (Tempered.const (kc k)).mul (Tempered.gaussian .id (kb_pos k).le)
theorem w_Rf : Weight Rf := HermiteGaussian.weight_coulomb.sub t_Kf.weight
theorem Kf_symm (x y) : Kf (x - y) = Kf (y - x) := by simp only [Kf, norm_sub_rev]
theorem Rf_symm (x y) : Rf (x - y) = Rf (y - x) := by simp only [Rf, Kf, norm_sub_rev]
theorem omega_ok (hb : Base.Facts) (h : Pair.Facts) (y : Space) (hy : y ≠ 0) : 0 < omega ‖y‖ ∧ 1 / omega ‖y‖ ≤ Rf y := by
  obtain ⟨o1, o2, o3, o4, s, l⟩ := h.2.1
  --> o1 : om 1 = 1;  o2 : 0 < om 2;  o3 : 0 ≤ om 3;  o4 : 0 ≤ om 4
  --> s : ∑ k ∈ range nK, kc k / kb k ≤ 50000;  l : 1e-3 ≤ om 2
  have x0 := norm_pos_iff.2 hy
  --> x0 : 0 < ‖y‖
  rw [Rf, Kf]; generalize ‖y‖ = x at x0
  --> x : ℝ;  x0 : 0 < x  ⊢ 0 < omega x ∧ 1 / omega x ≤ 1 / x - Kr x
  refine ⟨by rw [omega, o1]; positivity, ?_⟩
  --> ⊢ 1 / omega x ≤ 1 / x - Kr x
  rcases le_total 100000 x with t | t
  --> t : 100000 ≤ x
  · have a : Kr x ≤ 50000 / x ^ 2 := by
      grw [← s]; rw [sum_div]; refine sum_le_sum fun k _ => ?_
      --> k : ℕ;  x✝ : k ∈ range nK  ⊢ kc k * rexp (-kb k * x ^ 2) ≤ kc k / kb k / x ^ 2
      have := kb_pos k; have := kc_pos k
      --> this✝ : 0 < kb k;  this : 0 < kc k
      rw [neg_mul, exp_neg, ← div_eq_mul_inv, div_div]; gcongr; /-> ⊢ kb k * x ^ 2 ≤ rexp (kb k * x ^ 2) -/ linarith [add_one_le_exp (kb k * x ^ 2)]
    have b : 1 / omega x ≤ 1 / (0.001 * x ^ 2) := one_div_le_one_div_of_le (by positivity) (by rw [omega, o1]; grw [← l, ← o3, ← o4]; /-> ⊢ 1e-3 * x ^ 2 ≤ 1 * x + 1e-3 * x ^ 2 + 0 * x ^ 3 + 0 * x ^ 4 -/ linarith)
    grw [a, b]; field_simp; /-> ⊢ 1 ≤ 1e-3 * (x - 50000) -/ linarith
  --> t : x ≤ 100000
  obtain ⟨n, z, top, nn⟩ := hb.2.2.2.2.2.1 3 (by norm_num)
  --> n : 0 < meshn 3;  z : mesh 3 0 = 0;  top : 100000 ≤ mesh 3 (meshn 3)
  --> nn : ∀ i < meshn 3, 0 ≤ mesh 3 i
  obtain ⟨i, hi, a, b⟩ := exists_mesh_cell (mesh 3) n (x := x) ⟨z ▸ x0.le, t.trans top⟩
  --> i : ℕ;  hi : i < meshn 3;  a : mesh 3 i ≤ x;  b : x ≤ mesh 3 (i + 1)
  have r0 := nn i hi
  --> r0 : 0 ≤ mesh 3 i
  have c := h.2.2.1 i hi
  --> c : (∑ k ∈ range nK, kc k * rexp (-kb k * mesh 3 i ^ 2)) * (1 + om 2 * mesh 3 (i + 1) + om 3 * mesh 3 (i + 1) ^ 2 + om 4 * mesh 3 (i + 1) ^ 3) ≤ om 2 + om 3 * mesh 3 i + om 4 * mesh 3 i ^ 2
  have k : Kr x ≤ Kr (mesh 3 i) := sum_le_sum fun k _ => mul_le_mul_of_nonneg_left (exp_le_exp.2 (mul_le_mul_of_nonpos_left (by gcongr) (neg_nonpos.2 (kb_pos k).le))) (kc_pos k).le
  have k0 : 0 ≤ Kr (mesh 3 i) := sum_nonneg fun k _ => (mul_pos (kc_pos k) (exp_pos _)).le
  have : Kr x ≤ (om 2 + om 3 * x + om 4 * x ^ 2) / (1 + om 2 * x + om 3 * x ^ 2 + om 4 * x ^ 3) :=
    (le_div_iff₀ (by positivity)).2 (le_trans (mul_le_mul k (by gcongr) (by positivity) k0) (c.trans (by gcongr)))
  grw [this]; rw [omega, o1]; apply le_of_eq; field_simp; /-> ⊢ 1 = 1 + x * om 2 + x ^ 2 * om 3 + x ^ 3 * om 4 - x * (om 2 + x * om 3 + x ^ 2 * om 4) -/ ring
variable {n m : ℕ} {f g : ℕ → Space → ℝ} {B : (Space → ℝ) → (Space → ℝ) → ℝ} {u v : Space → ℝ}
def pm (u v : Space → ℝ) (y : Space) : ℝ := u y * v y
theorem pm_comm (u v) : pm u v = pm v u := funext fun _ => mul_comm _ _
theorem t_pm (hu : Trial u) (hv : Trial v) : Trial (pm u v) := hu.mul_tempered hv.tempered
theorem pm_lin (c d) : pm (lin n c f) (lin m d g) = lin n c fun a => lin m d fun b => pm (f a) (g b) := by
  ext y; simp only [pm, lin]; rw [sum_mul]; simp only [mul_sum]; /-> y : Space  ⊢ ∑ x ∈ range n, ∑ i ∈ range m, c x * f x y * (d i * g i y) = ∑ x ∈ range n, ∑ i ∈ range m, c x * (d i * (f x y * g i y)) -/ exact sum_congr rfl fun _ _ => sum_congr rfl fun _ _ => by ring
theorem Bil.four (h : Bil B) (hf : ∀ a, Trial (f a)) (n1 n2 n3 n4 c1 c2 c3 c4) (o1 o2 o3 o4 : ℕ → ℕ) :
    B (pm (lin n1 c1 fun a => f (o1 a)) (lin n2 c2 fun a => f (o2 a))) (pm (lin n3 c3 fun a => f (o3 a)) (lin n4 c4 fun a => f (o4 a))) =
    ∑ a ∈ range n1, c1 a * ∑ b ∈ range n2, c2 b * ∑ c ∈ range n3, c3 c * ∑ d ∈ range n4, c4 d * B (pm (f (o1 a)) (f (o2 b))) (pm (f (o3 c)) (f (o4 d))) := by
  have t (a b) := t_pm (hf a) (hf b)
  --> t : ∀ (a b : ℕ), Trial (pm (f a) (f b))
  have r := t_lin (n := n3) (fun a => t_lin (n := n4) (fun b => t (o3 a) (o4 b)) c4) c3
  --> r : Trial (lin n3 c3 fun a => lin n4 c4 fun b => pm (f (o3 a)) (f (o4 b)))
  rw [pm_lin, pm_lin, h.left _ (fun _ => t_lin (fun _ => t _ _) _) r]
  --> ⊢ ∑ a ∈ range n1, c1 a * B (lin n2 c2 fun x => pm (f (o1 a)) (f (o2 x))) (lin n3 c3 fun a => lin n4 c4 fun b => pm (f (o3 a)) (f (o4 b))) = …
  refine sum_congr rfl fun a _ => congrArg _ ?_
  --> a : ℕ;  x✝ : a ∈ range n1
  --> ⊢ B (lin n2 c2 fun x => pm (f (o1 a)) (f (o2 x))) (lin n3 c3 fun a => lin n4 c4 fun b => pm (f (o3 a)) (f (o4 b))) = ∑ b ∈ range n2, c2 b * ∑ c ∈ range n3, c3 c * ∑ d ∈ range n4, c4 d * B (pm (f (o1 a)) (f (o2 b))) (pm (f (o3 c)) (f (o4 d)))
  rw [h.left _ (fun _ => t _ _) r]
  --> ⊢ ∑ a_1 ∈ range n2, c2 a_1 * B (pm (f (o1 a)) (f (o2 a_1))) … = …
  refine sum_congr rfl fun b _ => congrArg _ ?_
  --> b : ℕ;  x✝ : b ∈ range n2  ⊢ B (pm (f (o1 a)) (f (o2 b))) … = …
  rw [h.right _ (fun _ => t_lin (fun _ => t _ _) _) (t _ _)]
  --> ⊢ ∑ a_1 ∈ range n3, c3 a_1 * B (pm (f (o1 a)) (f (o2 b))) (lin n4 c4 fun x => pm (f (o3 a_1)) (f (o4 x))) = …
  exact sum_congr rfl fun c _ => congrArg _ (h.right _ (fun _ => t _ _) (t _ _))
theorem Bil.four' (h : Bil B) (hf : ∀ a, Trial (f a)) (n1 n2 n3 n4 c1 c2 c3 c4) :
    B (pm (lin n1 c1 f) (lin n2 c2 f)) (pm (lin n3 c3 f) (lin n4 c4 f)) =
    ∑ a ∈ range n1, c1 a * ∑ b ∈ range n2, c2 b * ∑ c ∈ range n3, c3 c * ∑ d ∈ range n4, c4 d * B (pm (f a) (f b)) (pm (f c) (f d)) :=
  h.four hf n1 n2 n3 n4 c1 c2 c3 c4 id id id id
theorem pm_ev {g h : GG} (hp : 0 < g 1 + h 1) : pm (ev g) (ev h) = ev (mulG g h) := funext fun x => (ev_mul hp x).symm
def KW (w : ℕ) : Space → ℝ := if w = 0 then fun x => omega ‖x‖ else Rf
theorem bil_KW (w) : Bil (II (KW w)) := by
  unfold KW; split_ifs
  --> h✝ : w = 0  ⊢ Bil (II fun x => omega ‖x‖)
  exacts [bil_II weight_omega.weight fun x y => by rw [norm_sub_rev], bil_II w_Rf Rf_symm]
theorem er1_eq (w a b c d) : II (KW w) (pm (be a) (be b)) (pm (be c) (be d)) = er1 w a b c d := by
  have p (a b) := add_pos (BG_pos a) (BG_pos b)
  --> p : ∀ (a b : ℕ), 0 < BG a 1 + BG b 1
  have q (a b) : 0 < mulG (BG a) (BG b) 1 := p a b
  unfold KW er1; split_ifs
  --> h✝ : w = 0
  --> ⊢ II (fun x => omega ‖x‖) (pm (be a) (be b)) (pm (be c) (be d)) = comg (PD a b 0) (PD a b 1) (PD a b 2) (PD a b 3) (PD a b 4) (PD c d 0) (PD c d 1) (PD c d 2) (PD c d 3) (PD c d 4)
  · simp only [be, pm_ev (p _ _)]; /-> ⊢ II (fun x => omega ‖x‖) (ev (mulG (BG a) (BG b))) (ev (mulG (BG c) (BG d))) = … -/ exact om_eq (q a b) (q c d)
  --> h✝ : ¬w = 0
  --> ⊢ II Rf (pm (be a) (be b)) (pm (be c) (be d)) = ccou (PD a b 0) (PD a b 1) (PD a b 2) (PD a b 3) (PD a b 4) (PD c d 0) (PD c d 1) (PD c d 2) (PD c d 3) (PD c d 4) - ∑ k ∈ range nK, kc k * cker (PD a b 0) (PD a b 1) (PD a b 2) (PD a b 3) (PD a b 4) (PD c d 0) (PD c d 1) (PD c d 2) (PD c d 3) (PD c d 4) (kb k)
  have I {K} (h : Weight K) := ((h.comp (.pair (0 : Fin 2) 1)).mul_rapid (((t_be a).pair (t_be c)).rapid.mul_slow ((t_be b).pair (t_be d)).slow)).integrable
  --> I : ∀ {K : Space → ℝ}, Weight K → Integrable (fun x => K (x 0 - x 1) * (be a (x 0) * be c (x 1) * (be b (x 0) * be d (x 1)))) volume
  have E {K} (h : Weight K) := II_two h (t_be a).rapid (t_be c).rapid (t_be b).rapid (t_be d).rapid
  --> E : ∀ {K : Space → ℝ}, Weight K → ∫ (y : Config 2), K (y 0 - y 1) * (be a (y 0) * be c (y 1) * (be b (y 0) * be d (y 1))) = II K (fun y => be a y * be b y) fun y => be c y * be d y
  have wk (k) : Weight fun x : Space => exp (-kb k * ‖x‖ ^ 2) := (Tempered.gaussian .id (kb_pos k).le).weight
  have : II Rf (pm (be a) (be b)) (pm (be c) (be d)) = II (fun x => 1 / ‖x‖) (pm (be a) (be b)) (pm (be c) (be d)) -
      ∑ k ∈ range nK, kc k * II (fun x => exp (-kb k * ‖x‖ ^ 2)) (pm (be a) (be b)) (pm (be c) (be d)) := by
    unfold pm
    --> ⊢ (II Rf (fun y => be a y * be b y) fun y => be c y * be d y) = (II (fun x => 1 / ‖x‖) (fun y => be a y * be b y) fun y => be c y * be d y) - ∑ k ∈ range nK, kc k * II (fun x => rexp (-kb k * ‖x‖ ^ 2)) (fun y => be a y * be b y) fun y => be c y * be d y
    simp only [← E w_Rf, ← E HermiteGaussian.weight_coulomb, ← E (wk _), ← integral_const_mul]
    --> ⊢ ∫ (y : Config 2), Rf (y 0 - y 1) * (be a (y 0) * be c (y 1) * (be b (y 0) * be d (y 1))) = (∫ (y : Config 2), 1 / ‖y 0 - y 1‖ * (be a (y 0) * be c (y 1) * (be b (y 0) * be d (y 1)))) - ∑ x ∈ range nK, ∫ (a_1 : Config 2), kc x * (rexp (-kb x * ‖a_1 0 - a_1 1‖ ^ 2) * (be a (a_1 0) * be c (a_1 1) * (be b (a_1 0) * be d (a_1 1))))
    rw [← integral_finsetSum _ fun k _ => (I (wk k)).const_mul _, ← integral_sub (I HermiteGaussian.weight_coulomb) (integrable_finsetSum _ fun k _ => (I (wk k)).const_mul _)]
    --> ⊢ … = ∫ (a_1 : Config 2), 1 / ‖a_1 0 - a_1 1‖ * … - ∑ i ∈ range nK, kc i * (rexp (-kb i * ‖a_1 0 - a_1 1‖ ^ 2) * (be a (a_1 0) * be c (a_1 1) * (be b (a_1 0) * be d (a_1 1))))
    simp only [Rf, Kf, Kr, sub_mul, sum_mul, mul_assoc]
  rw [this]; simp only [be, pm_ev (p _ _), cou_eq (q a b) (q c d), ker_eq (q a b) (q c d) (kb_pos _).le]; /-> ⊢ couG (mulG (BG a) (BG b)) (mulG (BG c) (BG d)) - ∑ x ∈ range nK, kc x * kerG (mulG (BG a) (BG b)) (mulG (BG c) (BG d)) (kb x) = … -/ rfl
def pdn (I : ℕ) := pm (chi (PI I)) (chi (PJ I))
theorem er2_eq (w I J) : er2 w I J = II (KW w) (pdn I) (pdn J) := by
  simp only [pdn, chi, gs_lin]
  --> ⊢ er2 w I J = II (KW w) (pm (lin (cln (PI I)) (fun x => 1) fun t => ev (BG (cst (PI I) + t))) (lin (cln (PJ I)) (fun x => 1) fun t => ev (BG (cst (PJ I) + t)))) (pm (lin (cln (PI J)) (fun x => 1) fun t => ev (BG (cst (PI J) + t))) (lin (cln (PJ J)) (fun x => 1) fun t => ev (BG (cst (PJ J) + t))))
  refine Eq.trans ?_ ((bil_KW w).four t_be _ _ _ _ _ _ _ _ (cst (PI I) + ·) (cst (PJ I) + ·) (cst (PI J) + ·) (cst (PJ J) + ·)).symm
  --> ⊢ er2 w I J = ∑ a ∈ range (cln (PI I)), 1 * ∑ b ∈ range (cln (PJ I)), 1 * ∑ c ∈ range (cln (PI J)), 1 * ∑ d ∈ range (cln (PJ J)), 1 * II (KW w) (pm (be (cst (PI I) + a)) (be (cst (PJ I) + b))) (pm (be (cst (PI J) + c)) (be (cst (PJ J) + d)))
  simp only [one_mul, er1_eq, er2]
theorem pdn_TI (h : Pair.Facts) {a b} (ha : a ∈ range nM) (hb : b ∈ range nM) : pdn (TI a b) = pm (chi a) (chi b) := by
  obtain ⟨-, -, x, y⟩ := h.1 a (mem_range.1 ha) b (mem_range.1 hb)
  --> x : PI (TI a b) = max a b;  y : PJ (TI a b) = min a b
  rw [pdn, x, y]; /-> ⊢ pm (chi (max a b)) (chi (min a b)) = pm (chi a) (chi b) -/ rcases le_total a b with l | l <;> simp [l, pm_comm]
theorem er2_sym (w I J) : er2 w (max I J) (min I J) = II (KW w) (pdn I) (pdn J) := by
  rw [er2_eq]; rcases le_total I J with l | l <;> simp only [l, max_eq_left, max_eq_right, min_eq_left, min_eq_right]
  --> l : I ≤ J  ⊢ II (KW w) (pdn J) (pdn I) = II (KW w) (pdn I) (pdn J)
  exact (bil_KW w).symm (t_pm (t_chi _) (t_chi _)) (t_pm (t_chi _) (t_chi _))
theorem S2_tri (n) (F : ℕ → ℕ → ℝ) : S2 n F = ∑ a ∈ range n, ∑ b ∈ range (a + 1), hw a b * (F a b + F b a) := by
  induction n with
  | zero => rfl
  | succ n ih =>
    rw [sum_range_succ, ← ih, sum_range_succ, sum_congr rfl fun b hb => by rw [hw, if_neg (mem_range.1 hb).ne', one_mul]]
    simp only [S2, sum_range_succ, sum_add_distrib, hw, if_true]; ring
theorem sgn_sq (e) : sgn e * sgn e = 1 := by unfold sgn; split_ifs <;> norm_num
theorem LL_sym (h : Pair.Facts) (e l) {p q} (hp : p ∈ range nM) (hq : q ∈ range nM) : LL e l q p = sgn e * LL e l p q := by
  simp only [LL, (h.1 p (mem_range.1 hp) q (mem_range.1 hq)).2.1, sgn]; /-> ⊢ (Ld e l (TI q p) * if p < q then 1 else if q < p then if e = 0 then 1 else -1 else (1 + if e = 0 then 1 else -1) / 2) = (if e = 0 then 1 else -1) * (Ld e l (TI q p) * if q < p then 1 else if p < q then if e = 0 then 1 else -1 else (1 + if e = 0 then 1 else -1) / 2) -/ split_ifs <;> first | omega | ring
def BB (c : ℕ → ℕ → ℝ) : ℝ := ∑ e ∈ range 2, ∑ l ∈ range (nLr e), S2 nM (fun p q => LL e l p q * c p q) ^ 2
theorem bazley (hb : Base.Facts) (h : Pair.Facts) : Baz nM phi Rf BB := by
  let X (e l a b) := ∑ p ∈ range nM, UU p a * ∑ q ∈ range nM, LL e l p q * UU q b
  have sX (e l a b) : X e l b a = sgn e * X e l a b := by
    simp only [X, mul_sum]; rw [sum_comm]; /-> ⊢ ∑ y ∈ range nM, ∑ x ∈ range nM, UU x b * (LL e l x y * UU y a) = ∑ x ∈ range nM, ∑ i ∈ range nM, sgn e * (UU x a * (LL e l x i * UU i b)) -/ exact sum_congr rfl fun p hp => sum_congr rfl fun q hq => by rw [LL_sym h e l hp hq]; /-> p : ℕ;  hp : p ∈ range nM;  q : ℕ;  hq : q ∈ range nM  ⊢ UU q b * (sgn e * LL e l p q * UU p a) = sgn e * (UU p a * (LL e l p q * UU q b)) -/ ring
  let G (e l) (y : Config 2) := ∑ t ∈ range nM ×ˢ range nM, LL e l t.1 t.2 * (phi t.1 (y 0) * phi t.2 (y 1))
  have rG (e l) : Rapid (G e l) := Rapid.sum _ fun t _ => ((t_phi _).pair (t_phi _)).rapid.const_mul _
  have eG (e l y) : G e l y = ∑ t ∈ range nM ×ˢ range nM, X e l t.1 t.2 * (chi t.1 (y 0) * chi t.2 (y 1)) := by
    simp only [G, X, sum_product, phi, lin, sum_mul_sum]; simp only [mul_sum, sum_mul]
    --> ⊢ ∑ x ∈ range nM, ∑ x_1 ∈ range nM, ∑ x_2 ∈ range nM, ∑ i ∈ range nM, LL e l x x_1 * (UU x x_2 * chi x_2 (y 0) * (UU x_1 i * chi i (y 1))) = ∑ x ∈ range nM, ∑ x_1 ∈ range nM, ∑ x_2 ∈ range nM, ∑ i ∈ range nM, UU x_2 x * (LL e l x_2 i * UU i x_1) * (chi x (y 0) * chi x_1 (y 1))
    exact (swT (M := nM) _).trans (S4_congr (g := fun a b p q => UU p a * (LL e l p q * UU q b) * (chi a (y 0) * chi b (y 1))) fun _ _ _ _ _ _ _ _ => by ring)
  let O (a b c d) := II (KW 0) (pm (chi a) (chi c)) (pm (chi b) (chi d))
  have sO (a b c d) : O b a d c = O a b c d := (bil_KW 0).symm (t_pm (t_chi _) (t_chi _)) (t_pm (t_chi _) (t_chi _))
  let Y (e l a b) := S2 nM fun c d => O a b c d * X e l c d
  have sY (e l a b) : Y e l b a = sgn e * Y e l a b := by
    simp only [Y]; rw [S2_sw, ← S2_mul]; /-> ⊢ (S2 nM fun p q => O b a q p * X e l q p) = S2 nM fun p q => sgn e * (O a b p q * X e l p q) -/ exact S2_congr fun c _ d _ => by rw [sO, sX]; /-> c : ℕ;  x✝¹ : c ∈ range nM;  d : ℕ;  x✝ : d ∈ range nM  ⊢ O a b c d * (sgn e * X e l c d) = sgn e * (O a b c d * X e l c d) -/ ring
  have w : Weight fun y : Config 2 => omega ‖y 0 - y 1‖ := weight_omega.weight.comp (.pair 0 1)
  have gr (e l e' l') : ∫ y : Config 2, omega ‖y 0 - y 1‖ * (G e l y * G e' l' y) =
      ∑ a ∈ range nM, ∑ b ∈ range (a + 1), (1 + sgn e * sgn e') * (hw a b * X e l a b * Y e' l' a b) := by
    simp only [eG]
    --> ⊢ ∫ (y : Config 2), omega ‖y 0 - y 1‖ * ((∑ t ∈ range nM ×ˢ range nM, X e l t.1 t.2 * (chi t.1 (y 0) * chi t.2 (y 1))) * ∑ t ∈ range nM ×ˢ range nM, X e' l' t.1 t.2 * (chi t.1 (y 0) * chi t.2 (y 1))) = …
    rw [int_bil w (fun t _ => ((t_chi _).pair (t_chi _)).rapid) fun t _ => ((t_chi _).pair (t_chi _)).rapid]
    --> ⊢ ∑ a ∈ range nM ×ˢ range nM, ∑ b ∈ range nM ×ˢ range nM, (X e l a.1 a.2 * ∫ (x : Config 2), omega ‖x 0 - x 1‖ * (chi a.1 (x 0) * chi a.2 (x 1) * (chi b.1 (x 0) * chi b.2 (x 1)))) * X e' l' b.1 b.2 = …
    refine Eq.trans ?_ ((S2_tri nM fun a b => X e l a b * Y e' l' a b).trans (sum_congr rfl fun a _ => sum_congr rfl fun b _ => by rw [sX e l a b, sY e' l' a b]; /-> a : ℕ;  x✝¹ : a ∈ range nM;  b : ℕ;  x✝ : b ∈ range (a + 1)  ⊢ hw a b * (X e l a b * Y e' l' a b + sgn e * X e l a b * (sgn e' * Y e' l' a b)) = … -/ ring))
    --> ⊢ … = S2 nM fun a b => X e l a b * Y e' l' a b
    simp only [sum_product, Y, S2, mul_sum, II_two (K := fun x => omega ‖x‖) weight_omega.weight (t_chi _).rapid (t_chi _).rapid (t_chi _).rapid (t_chi _).rapid]
    --> ⊢ ∑ x ∈ range nM, ∑ x_1 ∈ range nM, ∑ x_2 ∈ range nM, ∑ x_3 ∈ range nM, (X e l x x_1 * II (fun x => omega ‖x‖) (fun y => chi x y * chi x_2 y) fun y => chi x_1 y * chi x_3 y) * X e' l' x_2 x_3 = ∑ x ∈ range nM, ∑ x_1 ∈ range nM, ∑ x_2 ∈ range nM, ∑ i ∈ range nM, X e l x x_1 * (O x x_1 x_2 i * X e' l' x_2 i)
    simp only [mul_assoc]; /-> ⊢ ∑ x ∈ range nM, ∑ x_1 ∈ range nM, ∑ x_2 ∈ range nM, ∑ x_3 ∈ range nM, X e l x x_1 * ((II (fun x => omega ‖x‖) (fun y => chi x y * chi x_2 y) fun y => chi x_1 y * chi x_3 y) * X e' l' x_2 x_3) = … -/ rfl
  have ix {a b} (ha : a ∈ range nM) (hb : b ∈ range (a + 1)) : b ∈ range nM ∧ PI (TI a b) = a ∧ PJ (TI a b) = b := by
    simp only [mem_range] at *; have := h.1 a ha b (by omega); /-> ha : a < nM;  hb : b < a + 1;  this : TI a b < nI ∧ TI a b = TI b a ∧ PI (TI a b) = max a b ∧ PJ (TI a b) = min a b  ⊢ b < nM ∧ PI (TI a b) = a ∧ PJ (TI a b) = b -/ omega
  have eO {a b c d} (ha : a ∈ range nM) (hb : b ∈ range nM) (hc : c ∈ range nM) (hd : d ∈ range nM) : Om a c b d = O a b c d := by
    rw [Om, EK, if_pos min_le_max, er2_sym, pdn_TI h ha hc, pdn_TI h hb hd]
  intro u hu c hc
  --> u : Config 2 → ℝ;  hu : Rapid u;  c : ℕ → ℕ → ℝ
  --> hc : ∀ p ∈ range nM, ∀ q ∈ range nM, cf u (phi p) (phi q) = c p q
  --> ⊢ BB c ≤ ∫ (y : Config 2), Rf (y 0 - y 1) * u y ^ 2
  let t (e l) := S2 nM fun p q => LL e l p q * c p q
  let H (e) (y : Config 2) := ∑ l ∈ range (nLr e), t e l * G e l y
  have rH (e) : Rapid (H e) := Rapid.sum _ fun l _ => (rG e l).const_mul _
  have n1 (e) (he : e < 2) : ∫ y : Config 2, omega ‖y 0 - y 1‖ * (H e y * H e y) ≤ ∑ l ∈ range (nLr e), t e l ^ 2 := by
    have := quad_le (h.2.2.2.1 e he) (t e)
    --> this : quad (nLr e) (fun i j => ∑ a ∈ range nM, ∑ b ∈ range (a + 1), LX e i (TI a b) * OX e (TI a b) j) (t e) ≤ quad (nLr e) dlt (t e)
    unfold dlt at this
    --> this : … ≤ quad (nLr e) (fun p q => if p = q then 1 else 0) (t e)
    simp only [quad_diagonal, one_mul] at this
    --> this : … ≤ ∑ x ∈ range (nLr e), t e x ^ 2
    let r (l l' a c) := ∑ b ∈ range (a + 1), ∑ d ∈ range (c + 1), 2 * hw a b * hw c d * X e l a b * (O a b c d + sgn e * O a b d c) * X e l' c d
    have sr (l l' a c) : r l' l c a = r l l' a c := by
      have u (a b c d) : O c d a b = O a b c d := by simp only [O, pm_comm (chi c), pm_comm (chi d)]
      simp only [r]; rw [sum_comm]; /-> ⊢ ∑ y ∈ range (a + 1), ∑ x ∈ range (c + 1), 2 * hw c x * hw a y * X e l' c x * (O c x a y + sgn e * O c x y a) * X e l a y = ∑ b ∈ range (a + 1), ∑ d ∈ range (c + 1), 2 * hw a b * hw c d * X e l a b * (O a b c d + sgn e * O a b d c) * X e l' c d -/ exact sum_congr rfl fun b _ => sum_congr rfl fun d _ => by rw [u a b c d, u b a c d, sO a b d c]; /-> b : ℕ;  x✝¹ : b ∈ range (a + 1);  d : ℕ;  x✝ : d ∈ range (c + 1)  ⊢ 2 * hw c d * hw a b * X e l' c d * (O a b c d + sgn e * O a b d c) * X e l a b = … -/ ring
    have g1 (l l') : ∫ y : Config 2, omega ‖y 0 - y 1‖ * (G e l y * G e l' y) = S2 nM (r l l') := by
      rw [gr]; refine sum_congr rfl fun a _ => ?_
      --> a : ℕ;  x✝ : a ∈ range nM
      --> ⊢ ∑ b ∈ range (a + 1), (1 + sgn e * sgn e) * (hw a b * X e l a b * Y e l' a b) = ∑ q ∈ range nM, r l l' a q
      simp only [r, Y, S2_tri, mul_sum]; rw [sum_comm]
      --> ⊢ ∑ y ∈ range nM, ∑ x ∈ range (a + 1), ∑ i ∈ range (y + 1), (1 + sgn e * sgn e) * (hw a x * X e l a x * (hw y i * (O a x y i * X e l' y i + O a x i y * X e l' i y))) = ∑ x ∈ range nM, ∑ b ∈ range (a + 1), ∑ d ∈ range (x + 1), 2 * hw a b * hw x d * X e l a b * (O a b x d + sgn e * O a b d x) * X e l' x d
      exact sum_congr rfl fun c _ => sum_congr rfl fun b _ => sum_congr rfl fun d _ => by rw [sgn_sq, sX e l' c d]; /-> hc : ∀ p ∈ range nM, ∀ q ∈ range nM, cf u (phi p) (phi q) = c✝ p q;  c : ℕ;  x✝² : c ∈ range nM;  b : ℕ;  x✝¹ : b ∈ range (a + 1);  d : ℕ;  x✝ : d ∈ range (c + 1)  ⊢ (1 + 1) * (hw a b * X e l a b * (hw c d * (O a b c d * X e l' c d + O a b d c * (sgn e * X e l' c d)))) = 2 * hw a b * hw c d * X e l a b * (O a b c d + sgn e * O a b d c) * X e l' c d -/ ring
    have g2 (l) (hl : l < nLr e) (l') (hl' : l' < nLr e) : ∑ a ∈ range nM, ∑ b ∈ range (a + 1), LX e l (TI a b) * OX e (TI a b) l' =
        2 * ∑ a ∈ range nM, ∑ c ∈ range (a + 1), hw a c * r l l' a c := by
      have eX {l a b} (hl : l < nLr e) (ha : a ∈ range nM) (hb : b ∈ range (a + 1)) : LX e l (TI a b) = X e l a b := by
        simp only [LX, LU, if_pos hl, (ix ha hb).2, X]
      simp only [r, mul_sum]; refine sum_congr rfl fun a ha => ?_
      --> a : ℕ;  ha : a ∈ range nM
      --> ⊢ … = ∑ x ∈ range (a + 1), ∑ x_1 ∈ range (a + 1), ∑ i ∈ range (x + 1), 2 * (hw a x * (2 * hw a x_1 * hw x i * X e l a x_1 * (O a x_1 x i + sgn e * O a x_1 i x) * X e l' x i))
      rw [sum_comm]; refine sum_congr rfl fun b hb => ?_
      --> b : ℕ;  hb : b ∈ range (a + 1)
      --> ⊢ LX e l (TI a b) * OX e (TI a b) l' = ∑ x ∈ range (a + 1), ∑ i ∈ range (x + 1), 2 * (hw a x * (2 * hw a b * hw x i * X e l a b * (O a b x i + sgn e * O a b i x) * X e l' x i))
      simp only [OX, if_pos hl', (ix ha hb).2, mul_sum]
      --> ⊢ ∑ x ∈ range (a + 1), ∑ i ∈ range (x + 1), LX e l (TI a b) * (4 * hw a b * (hw a x * (LX e l' (TI x i) * OS e (TI a b) (TI x i)))) = …
      refine sum_congr rfl fun c hc => sum_congr rfl fun d hd => ?_
      --> hc✝ : ∀ p ∈ range nM, ∀ q ∈ range nM, cf u (phi p) (phi q) = c✝ p q;  c : ℕ;  hc : c ∈ range (a + 1)
      --> d : ℕ;  hd : d ∈ range (c + 1)
      --> ⊢ LX e l (TI a b) * (4 * hw a b * (hw a c * (LX e l' (TI c d) * OS e (TI a b) (TI c d)))) = 2 * (hw a c * (2 * hw a b * hw c d * X e l a b * (O a b c d + sgn e * O a b d c) * X e l' c d))
      replace hc := (ix ha hc).1
      --> hc : c ∈ range nM
      simp only [OS, (ix ha hb).2, (ix hc hd).2]
      --> ⊢ LX e l (TI a b) * (4 * hw a b * (hw a c * (LX e l' (TI c d) * (hw c d * (Om a c b d + sgn e * Om a d b c))))) = …
      rw [eX hl ha hb, eX hl' hc hd, eO ha (ix ha hb).1 hc (ix hc hd).1, eO ha (ix ha hb).1 (ix hc hd).1 hc]; /-> ⊢ X e l a b * (4 * hw a b * (hw a c * (X e l' c d * (hw c d * (O a b c d + sgn e * O a b d c))))) = … -/ ring
    refine le_trans (le_of_eq ((int_bil w (fun l _ => rG e l) (fun l _ => rG e l) _ _).trans ?_)) this
    --> ⊢ ∑ a ∈ range (nLr e), ∑ b ∈ range (nLr e), (t e a * ∫ (x : Config 2), omega ‖x 0 - x 1‖ * (G e a x * G e b x)) * t e b = quad (nLr e) (fun i j => ∑ a ∈ range nM, ∑ b ∈ range (a + 1), LX e i (TI a b) * OX e (TI a b) j) (t e)
    refine (S2_tri _ _).trans (Eq.trans (sum_congr rfl fun l hl => sum_congr rfl fun l' hl' => congrArg _ ?_) (S2_tri _ _).symm)
    --> l : ℕ;  hl : l ∈ range (nLr e);  l' : ℕ;  hl' : l' ∈ range (l + 1)
    --> ⊢ (t e l * ∫ (x : Config 2), omega ‖x 0 - x 1‖ * (G e l x * G e l' x)) * t e l' + (t e l' * ∫ (x : Config 2), omega ‖x 0 - x 1‖ * (G e l' x * G e l x)) * t e l = t e l * … l l' * t e l' + t e l' * (fun i j => ∑ a ∈ range nM, ∑ b ∈ range (a + 1), LX e i (TI a b) * OX e (TI a b) j) l' l * t e l
    rw [mem_range] at hl hl'
    --> hl : l < nLr e;  hl' : l' < l + 1
    beta_reduce; rw [g2 l hl l' (by omega), g2 l' (by omega) l hl, g1, g1, S2_tri _ (r l l'), S2_tri _ (r l' l)]
    --> ⊢ (t e l * ∑ a ∈ range nM, ∑ b ∈ range (a + 1), hw a b * (r l l' a b + r l l' b a)) * t e l' + (t e l' * ∑ a ∈ range nM, ∑ b ∈ range (a + 1), hw a b * (r l' l a b + r l' l b a)) * t e l = t e l * (2 * ∑ a ∈ range nM, ∑ c ∈ range (a + 1), hw a c * r l l' a c) * t e l' + t e l' * (2 * ∑ a ∈ range nM, ∑ c ∈ range (a + 1), hw a c * r l' l a c) * t e l
    simp only [sr l l', mul_add, sum_add_distrib]; ring
  have n2 : ∫ y : Config 2, omega ‖y 0 - y 1‖ * (H 0 y * H 1 y) = 0 := by
    refine (int_bil w (fun l _ => rG 0 l) (fun l _ => rG 1 l) _ _).trans ?_
    --> ⊢ ∑ a ∈ range (nLr 0), ∑ b ∈ range (nLr 1), (t 0 a * ∫ (x : Config 2), omega ‖x 0 - x 1‖ * (G 0 a x * G 1 b x)) * t 1 b = 0
    simp [gr, sgn]
  have n3 (e) : ∫ y, H e y * u y = ∑ l ∈ range (nLr e), t e l ^ 2 := by
    refine (Calculus.integral_sum_mul _ _ fun l _ => ((rG e l).mul_slow hu.slow).integrable).trans (sum_congr rfl fun l _ => ?_)
    --> l : ℕ;  x✝ : l ∈ range (nLr e)  ⊢ t e l * ∫ (x : Config 2), G e l x * u x = t e l ^ 2
    rw [sq]; congr 1
    --> ⊢ ∫ (x : Config 2), G e l x * u x = t e l
    refine (Calculus.integral_sum_mul _ _ fun t _ => i_cf (t_phi _).rapid (t_phi _).rapid hu).trans ?_
    --> ⊢ ∑ i ∈ range nM ×ˢ range nM, LL e l i.1 i.2 * ∫ (x : Config 2), phi i.1 (x 0) * phi i.2 (x 1) * u x = t e l
    rw [sum_product]; /-> ⊢ ∑ x ∈ range nM, ∑ y ∈ range nM, LL e l (x, y).1 (x, y).2 * ∫ (x_1 : Config 2), phi (x, y).1 (x_1 0) * phi (x, y).2 (x_1 1) * u x_1 = t e l -/ exact sum_congr rfl fun p hp => sum_congr rfl fun q hq => congrArg _ (hc p hp q hq)
  have I (e e') := (w.mul_rapid ((rH e).mul_slow (rH e').slow)).integrable
  --> I : ∀ (e e' : ℕ), Integrable (fun x => omega ‖x 0 - x 1‖ * (H e x * H e' x)) volume
  have J (e) := ((rH e).mul_slow hu.slow).integrable
  --> J : ∀ (e : ℕ), Integrable (fun x => H e x * u x) volume
  have K := ((w_Rf.comp (.pair (0 : Fin 2) 1)).mul_rapid (hu.pow 2)).integrable
  --> K : Integrable (fun x => Rf (x 0 - x 1) * u x ^ 2) volume
  have := integral_mono_ae (((J 0).fun_add (J 1)).const_mul 2) ((((I 0 0).fun_add (I 1 1)).fun_add ((I 0 1).const_mul 2)).fun_add K) (by
    --> ⊢ (fun x => 2 * (H 0 x * u x + H 1 x * u x)) ≤ᵐ[volume] fun i => omega ‖i 0 - i 1‖ * (H 0 i * H 0 i) + omega ‖i 0 - i 1‖ * (H 1 i * H 1 i) + 2 * (omega ‖i 0 - i 1‖ * (H 0 i * H 1 i)) + Rf (i 0 - i 1) * u i ^ 2
    filter_upwards [ae_distinct] with y hy
    --> y : Config 2;  hy : ∀ (i j : Fin 2), i ≠ j → y i ≠ y j
    --> ⊢ 2 * (H 0 y * u y + H 1 y * u y) ≤ omega ‖y 0 - y 1‖ * (H 0 y * H 0 y) + omega ‖y 0 - y 1‖ * (H 1 y * H 1 y) + 2 * (omega ‖y 0 - y 1‖ * (H 0 y * H 1 y)) + Rf (y 0 - y 1) * u y ^ 2
    obtain ⟨p, l⟩ := omega_ok hb h _ (sub_ne_zero.2 (hy 0 1 (by decide)))
    --> p : 0 < omega ‖y 0 - y 1‖;  l : 1 / omega ‖y 0 - y 1‖ ≤ Rf (y 0 - y 1)
    grw [← l]; generalize omega _ = o at p
    --> o : ℝ;  p : 0 < o
    --> ⊢ 2 * (H 0 y * u y + H 1 y * u y) ≤ o * (H 0 y * H 0 y) + o * (H 1 y * H 1 y) + 2 * (o * (H 0 y * H 1 y)) + 1 / o * u y ^ 2
    refine sub_nonneg.1 ((show 0 ≤ (o * (H 0 y + H 1 y) - u y) ^ 2 / o by positivity).trans_eq ?_); field_simp; /-> ⊢ (o * (H 0 y + H 1 y) - u y) ^ 2 = o ^ 2 * (H 0 y ^ 2 + H 1 y ^ 2 + H 0 y * H 1 y * 2) + u y ^ 2 - o * (H 0 y + H 1 y) * u y * 2 -/ ring)
  --> this : ∫ (x : Config 2), 2 * (H 0 x * u x + H 1 x * u x) ≤ ∫ (x : Config 2), omega ‖x 0 - x 1‖ * (H 0 x * H 0 x) + omega ‖x 0 - x 1‖ * (H 1 x * H 1 x) + 2 * (omega ‖x 0 - x 1‖ * (H 0 x * H 1 x)) + Rf (x 0 - x 1) * u x ^ 2
  rw [integral_add (((I 0 0).fun_add (I 1 1)).fun_add ((I 0 1).const_mul 2)) K, integral_add ((I 0 0).fun_add (I 1 1)) ((I 0 1).const_mul 2), integral_add (I 0 0) (I 1 1),
    integral_const_mul, integral_const_mul, integral_add (J 0) (J 1), n2, n3, n3] at this
  --> this : 2 * (∑ l ∈ range (nLr 0), t 0 l ^ 2 + ∑ l ∈ range (nLr 1), t 1 l ^ 2) ≤ ((∫ (a : Config 2), omega ‖a 0 - a 1‖ * (H 0 a * H 0 a)) + ∫ (a : Config 2), omega ‖a 0 - a 1‖ * (H 1 a * H 1 a)) + 2 * 0 + ∫ (a : Config 2), Rf (a 0 - a 1) * u a ^ 2
  rw [BB, sum_range_succ, sum_range_one]; /-> ⊢ ∑ l ∈ range (nLr 0), (S2 nM fun p q => LL 0 l p q * c p q) ^ 2 + ∑ l ∈ range (nLr 1), (S2 nM fun p q => LL 1 l p q * c p q) ^ 2 ≤ … -/ linarith only [this, n1 0 (by norm_num), n1 1 (by norm_num)]

def PP (b : ℕ) := PO nM (OO b) phi
theorem t_PP (b k) : Trial (PP b k) := t_lin t_phi _
theorem PP_zero (b) {k} (hk : ¬k < nm) (y) : PP b k y = 0 := by simp [PP, PO, lin, OO, hk]
theorem PP_chi (hb : Base.Facts) (b k) : PP b k = lin nm (PU b k) chi :=
  (lin_lin _ UU).trans (lin_cut hb.2.1.2.1 fun q hq => or_iff_not_imp_left.2 fun l => sum_eq_zero fun a _ => by
    --> ⊢ OO b a k * UU a q = 0
    unfold OO; split_ifs with t
    --> t : a < nm ∧ k < nm  ⊢ Od b a k * UU a q = 0
    · simp [(hb.2.2.1 a t.1 q hq).resolve_left l]
    --> t : ¬(a < nm ∧ k < nm)  ⊢ 0 * UU a q = 0
    · simp)
theorem PP_be (hb : Base.Facts) (b k) : PP b k = lin nB (PB b k) be := by rw [PP, PO, funext (phi_be hb)]; /-> ⊢ (lin nM (fun x => OO b x k) fun x => lin nB (Cp x) be) = lin nB (PB b k) be -/ exact lin_lin _ Cp
theorem PP_rad (hb : Base.Facts) (b k) : PP b k = lin nR (PB b k) be :=
  (PP_be hb b k).trans (lin_cut hb.2.1.2.2 fun q hq => or_iff_not_imp_left.2 fun l => sum_eq_zero fun a _ => by
    --> ⊢ OO b a k * Cp a q = 0
    unfold OO; split_ifs with t
    --> t : a < nm ∧ k < nm  ⊢ Od b a k * Cp a q = 0
    · simp [(hb.2.2.2.1 a t.1 q hq).resolve_left l]
    --> t : ¬(a < nm ∧ k < nm)  ⊢ 0 * Cp a q = 0
    · simp)
theorem RD_eq (hb : Base.Facts) (h : Pair.Facts) (b) : RD Rf (PP b) phi = RDn b := by
  have lt {a} (ha : a ∈ range nm) : a ∈ range nM := range_mono hb.2.1.2.1 ha
  have J (k l q s) : II (KW 1) (pm (PP b k) (PP b l)) (pm (phi q) (phi s)) = if k < nm ∧ l < nm then RJ b k l q s else 0 := by
    split_ifs with t
    --> t : k < nm ∧ l < nm  ⊢ II (KW 1) (pm (PP b k) (PP b l)) (pm (phi q) (phi s)) = RJ b k l q s
    · simp only [PP_chi hb, phi, (bil_KW 1).four' t_chi, RJ, RJ2, RJ1, RJ0, er2_eq]
      --> ⊢ ∑ a ∈ range nm, PU b k a * ∑ b_1 ∈ range nm, PU b l b_1 * ∑ c ∈ range nM, UU q c * ∑ d ∈ range nM, UU s d * II (KW 1) (pm (chi a) (chi b_1)) (pm (chi c) (chi d)) = ∑ x ∈ range nm, PU b k x * ∑ x_1 ∈ range nm, PU b l x_1 * ∑ x_2 ∈ range nM, UU q x_2 * ∑ x_3 ∈ range nM, UU s x_3 * II (KW 1) (pdn (TI x x_1)) (pdn (TI x_2 x_3))
      simp +contextual only [pdn_TI h, lt]
    --> t : ¬(k < nm ∧ l < nm)  ⊢ II (KW 1) (pm (PP b k) (PP b l)) (pm (phi q) (phi s)) = 0
    · rcases not_and_or.1 t with t | t <;> simp [II, pm, PP_zero b t]
  have X (k q l s) : II (KW 1) (pm (PP b k) (phi q)) (pm (PP b l) (phi s)) = if k < nm ∧ l < nm then RX b k q l s else 0 := by
    split_ifs with t
    --> t : k < nm ∧ l < nm  ⊢ II (KW 1) (pm (PP b k) (phi q)) (pm (PP b l) (phi s)) = RX b k q l s
    · simp only [PP_chi hb, phi, (bil_KW 1).four' t_chi, RX, RX1, RX0, min_le_max, if_true, er2_sym]
      --> ⊢ ∑ a ∈ range nm, PU b k a * ∑ b_1 ∈ range nM, UU q b_1 * ∑ c ∈ range nm, PU b l c * ∑ d ∈ range nM, UU s d * II (KW 1) (pm (chi a) (chi b_1)) (pm (chi c) (chi d)) = ∑ x ∈ range nm, PU b k x * ∑ x_1 ∈ range nM, UU q x_1 * ∑ x_2 ∈ range nm, PU b l x_2 * ∑ x_3 ∈ range nM, UU s x_3 * II (KW 1) (pdn (TI x x_1)) (pdn (TI x_2 x_3))
      simp +contextual only [pdn_TI h, lt]
    --> t : ¬(k < nm ∧ l < nm)  ⊢ II (KW 1) (pm (PP b k) (phi q)) (pm (PP b l) (phi s)) = 0
    · rcases not_and_or.1 t with t | t <;> simp [II, pm, PP_zero b t]
  ext p q r s
  --> p q r s : ℕ  ⊢ RD Rf (PP b) phi p q r s = RDn b p q r s
  rw [RDn, ← J, ← J, ← X, ← X, pm_comm (PP b s), pm_comm (PP b r) (phi p), (bil_KW 1).symm (t_pm (t_PP b q) (t_PP b s)) (t_pm (t_phi p) (t_phi r))]; /-> ⊢ RD Rf (PP b) phi p q r s = II (KW 1) (pm (PP b p) (PP b r)) (pm (phi q) (phi s)) + II (KW 1) (pm (PP b p) (phi r)) (pm (phi q) (PP b s)) + (II (KW 1) (pm (phi p) (PP b r)) (pm (PP b q) (phi s)) + II (KW 1) (pm (phi p) (phi r)) (pm (PP b q) (PP b s))) -/ rfl
theorem lam_ok (hb : Base.Facts) (h : Pair.Facts) (b) (lb : b < 2) (z) :
    4 * (1 + 1 / epsB b) * ∑ k ∈ range nM, ∫ y, Rf (y - z) * (PP b k y * PP b k y) ≤ fam (1 + b) z := by
  obtain ⟨⟨n0, z0, z1, li⟩, ck, -⟩ := h.2.2.2.2.2
  --> n0 : 0 < nlm;  z0 : lmesh 0 = 0;  z1 : lmesh nlm = 0
  --> li : ∀ b < 2, ∀ t < flen (1 + b), fi (1 + b) t = 1
  --> ck : ∀ b < 2, ∀ i < nlm, 0 ≤ lcell b (lmesh i) (lmesh (i + 1)) 0 + ∑ k ∈ range 3, min 0 (lcell b (lmesh i) (lmesh (i + 1)) (k + 1))
  let F (w a x : ℝ) := -w * softCoulomb √a x + ∑ k ∈ range nK, w * kc k / √(1 + kb k * (1 / a)) ^ 3 * exp (-(kb k / (1 + kb k * (1 / a))) * x ^ 2)
  have p (a c) := add_pos (BG_pos a) (BG_pos c)
  --> p : ∀ (a c : ℕ), 0 < BG a 1 + BG c 1
  have mi := (Minorant.sum (r₀ := lmesh 0) (n := 3) (J := flen (1 + b)) fun t _ => minorant_bg (FT (1 + b) t 0) (FT_nn (1 + b) t)).add
    (.sum (J := nR) fun a _ => .sum (J := a + 1) fun c _ => (minorant_soft (-(2 * hw a c * lamw b a c)) √(BG a 1 + BG c 1)).add (.sum (J := nK) fun k _ =>
      minorant_gaussian (2 * hw a c * lamw b a c * kc k / √(1 + kb k * (1 / (BG a 1 + BG c 1))) ^ 3) (a := kb k / (1 + kb k * (1 / (BG a 1 + BG c 1))))
        (by have := kb_pos k; have := p a c; /-> a : ℕ;  x✝² : a < nR;  c : ℕ;  x✝¹ : c < a + 1;  k : ℕ;  x✝ : k < nK;  this✝ : 0 < kb k;  this : 0 < BG a 1 + BG c 1  ⊢ 0 ≤ kb k / (1 + kb k * (1 / (BG a 1 + BG c 1))) -/ positivity)))
  have le : ∀ x ∈ closure (Set.Ioi (0 : ℝ)), 0 ≤ ∑ t ∈ range (flen (1 + b)), FT (1 + b) t 0 * exp (-FT (1 + b) t 1 * x ^ 2) +
      ∑ a ∈ range nR, ∑ c ∈ range (a + 1), F (2 * hw a c * lamw b a c) (BG a 1 + BG c 1) x := fun x =>
    le_on_closure (f := fun _ => (0 : ℝ)) (s := Set.Ioi 0) (fun x (hx : 0 < x) => mi.le (ck b lb) n0 z0.ge hx (z0 ▸ hx.le) (.inl z1)) continuousOn_const (Continuous.continuousOn (by fun_prop)) (x := x)
  have w : Weight fun y => Rf (y - z) := w_Rf.comp (Onto.id.sub_const z)
  have one (c : ℝ) {a} (ha : 0 < a) : c * ∫ y, Rf (y - z) * ga a Li y = -F (c * √(π / a) ^ 3) a ‖z - Li‖ := by
    have I := fun k (_ : k ∈ range nK) => (((trial_ga (C := Li) ha).tempered_mul (tempered_ga (C := z) (kb_pos k).le)).const_mul (kc k)).integrable
    --> I : ∀ k ∈ range nK, Integrable (fun x => kc k * (ga (kb k) z x * ga a Li x)) volume
    simp only [Rf, Kf, Kr, sub_mul, sum_mul, mul_assoc (kc _)]
    --> ⊢ c * ∫ (y : Space), 1 / ‖y - z‖ * ga a Li y - ∑ x ∈ range nK, kc x * (rexp (-kb x * ‖y - z‖ ^ 2) * ga a Li y) = -F (c * √(π / a) ^ 3) a ‖z - Li‖
    simp only [ga.eq_1 (kb _)] at I
    --> I : ∀ k ∈ range nK, Integrable (fun x => kc k * (rexp (-kb k * ‖x - z‖ ^ 2) * ga a Li x)) volume
    rw [integral_sub ((Hardy.weight z).1.mul_rapid (trial_ga ha).rapid).integrable (integrable_finsetSum _ I), integral_finsetSum _ I, ga_coulomb ha, soft_eq (by positivity) (norm_nonneg _)]
    --> ⊢ c * (√(π / a) ^ 3 * (2 / √π / √(1 / a) * boys 0 (‖Li - z‖ ^ 2 / (1 / a))) - ∑ i ∈ range nK, ∫ (a_1 : Space), kc i * (rexp (-kb i * ‖a_1 - z‖ ^ 2) * ga a Li a_1)) = -F (c * √(π / a) ^ 3) a ‖z - Li‖
    simp only [integral_const_mul, ga_ga ha (kb_pos _).le, F, norm_sub_rev Li, neg_add, mul_sub, mul_sum, softCoulomb_eq_boys, sq_sqrt ha.le]
    --> ⊢ c * (√(π / a) ^ 3 * (2 / √π / √(1 / a) * boys 0 (‖z - Li‖ ^ 2 / (1 / a)))) - ∑ i ∈ range nK, c * (kc i * (√(π / a) ^ 3 * (rexp (-(kb i / (1 + kb i * (1 / a))) * ‖z - Li‖ ^ 2) / √(1 + kb i * (1 / a)) ^ 3))) = -(-(c * √(π / a) ^ 3) * (2 * √a / √π * boys 0 (a * ‖z - Li‖ ^ 2))) + -∑ k ∈ range nK, c * √(π / a) ^ 3 * kc k / √(1 + kb k * (1 / a)) ^ 3 * rexp (-(kb k / (1 + kb k * (1 / a))) * ‖z - Li‖ ^ 2)
    refine congrArg₂ (· + -·) ?_ (sum_congr rfl fun _ _ => by ring)
    --> ⊢ c * (√(π / a) ^ 3 * (2 / √π / √(1 / a) * boys 0 (‖z - Li‖ ^ 2 / (1 / a)))) = -(-(c * √(π / a) ^ 3) * (2 * √a / √π * boys 0 (a * ‖z - Li‖ ^ 2)))
    rw [show ‖z - Li‖ ^ 2 / (1 / a) = a * ‖z - Li‖ ^ 2 by field_simp, sqrt_div zero_le_one, sqrt_one]; /-> ⊢ c * (√(π / a) ^ 3 * (2 / √π / (1 / √a) * boys 0 (a * ‖z - Li‖ ^ 2))) = … -/ field_simp
  have := le ‖z - Li‖ (by simp)
  --> this : 0 ≤ ∑ t ∈ range (flen (1 + b)), FT (1 + b) t 0 * rexp (-FT (1 + b) t 1 * ‖z - Li‖ ^ 2) + ∑ a ∈ range nR, ∑ c ∈ range (a + 1), F (2 * hw a c * lamw b a c) (BG a 1 + BG c 1) ‖z - Li‖
  have e1 : fam (1 + b) z = ∑ t ∈ range (flen (1 + b)), FT (1 + b) t 0 * exp (-FT (1 + b) t 1 * ‖z - Li‖ ^ 2) := by
    rw [fam, gs]; refine sum_congr rfl fun t ht => ?_
    --> t : ℕ;  ht : t ∈ range (flen (1 + b))
    --> ⊢ ev (FT (1 + b) t) z = FT (1 + b) t 0 * rexp (-FT (1 + b) t 1 * ‖z - Li‖ ^ 2)
    show FT (1 + b) t 0 * ga (FT (1 + b) t 1) (CN (fi (1 + b) t)) z = _
    --> ⊢ FT (1 + b) t 0 * ga (FT (1 + b) t 1) (CN (fi (1 + b) t)) z = …
    rw [li b lb t (mem_range.1 ht)]; /-> ⊢ FT (1 + b) t 0 * ga (FT (1 + b) t 1) (CN 1) z = FT (1 + b) t 0 * rexp (-FT (1 + b) t 1 * ‖z - Li‖ ^ 2) -/ rfl
  have e2 : 4 * (1 + 1 / epsB b) * ∑ k ∈ range nM, ∫ y, Rf (y - z) * (PP b k y * PP b k y) = -S2 nR fun a c => F (lamw b a c) (BG a 1 + BG c 1) ‖z - Li‖ := by
    simp only [PP_rad hb, lin, int_bil w (fun a _ => (t_be a).rapid) fun a _ => (t_be a).rapid]
    --> ⊢ 4 * (1 + 1 / epsB b) * ∑ x ∈ range nM, ∑ a ∈ range nR, ∑ b_1 ∈ range nR, (PB b x a * ∫ (x : Space), Rf (x - z) * (be a x * be b_1 x)) * PB b x b_1 = …
    rw [← sum_comm_cycle, S2, mul_sum, ← sum_neg_distrib]; refine sum_congr rfl fun a ha => ?_
    --> a : ℕ;  ha : a ∈ range nR
    --> ⊢ 4 * (1 + 1 / epsB b) * ∑ y ∈ range nR, ∑ z_1 ∈ range nM, (PB b z_1 a * ∫ (x : Space), Rf (x - z) * (be a x * be y x)) * PB b z_1 y = -∑ q ∈ range nR, F (lamw b a q) (BG a 1 + BG q 1) ‖z - Li‖
    rw [mul_sum, ← sum_neg_distrib]; refine sum_congr rfl fun c hc => ?_
    --> c : ℕ;  hc : c ∈ range nR
    --> ⊢ 4 * (1 + 1 / epsB b) * ∑ z_1 ∈ range nM, (PB b z_1 a * ∫ (x : Space), Rf (x - z) * (be a x * be c x)) * PB b z_1 c = -F (lamw b a c) (BG a 1 + BG c 1) ‖z - Li‖
    have e {a} (ha : a ∈ range nR) (y) : be a y = BG a 0 * ga (BG a 1) Li y := by
      show BG a 0 * ga (BG a 1) (CN (bi a)) y = _
      --> ⊢ BG a 0 * ga (BG a 1) (CN (bi a)) y = BG a 0 * ga (BG a 1) Li y
      rw [hb.2.2.2.2.1 a (mem_range.1 ha)]; /-> ⊢ BG a 0 * ga (BG a 1) (CN 1) y = BG a 0 * ga (BG a 1) Li y -/ rfl
    have this (y) : Rf (y - z) * (be a y * be c y) = BG a 0 * BG c 0 * (Rf (y - z) * ga (BG a 1 + BG c 1) Li y) := by
      simp only [e ha, e hc, ga, neg_add, add_mul, exp_add]; /-> ⊢ Rf (y - z) * (BG a 0 * rexp (-BG a 1 * ‖y - Li‖ ^ 2) * (BG c 0 * rexp (-BG c 1 * ‖y - Li‖ ^ 2))) = BG a 0 * BG c 0 * (Rf (y - z) * (rexp (-BG a 1 * ‖y - Li‖ ^ 2) * rexp (-BG c 1 * ‖y - Li‖ ^ 2))) -/ ring
    rw [lamw, ← mul_assoc _ _ (√_ ^ 3), ← one _ (p a c)]
    --> ⊢ … = (4 * (1 + 1 / epsB b) * ∑ k ∈ range nM, PB b k a * PB b k c) * (BG a 0 * BG c 0) * ∫ (y : Space), Rf (y - z) * ga (BG a 1 + BG c 1) Li y
    simp only [this, integral_const_mul, mul_right_comm (PB b _ a), ← sum_mul]; /-> ⊢ 4 * (1 + 1 / epsB b) * ((∑ i ∈ range nM, PB b i a * PB b i c) * (BG a 0 * BG c 0 * ∫ (a_1 : Space), Rf (a_1 - z) * ga (BG a 1 + BG c 1) Li a_1)) = … -/ ring
  rw [e1, e2, S2_tri, neg_le_iff_add_nonneg]
  --> ⊢ 0 ≤ ∑ t ∈ range (flen (1 + b)), FT (1 + b) t 0 * rexp (-FT (1 + b) t 1 * ‖z - Li‖ ^ 2) + ∑ a ∈ range nR, ∑ b_1 ∈ range (a + 1), hw a b_1 * (F (lamw b a b_1) (BG a 1 + BG b_1 1) ‖z - Li‖ + F (lamw b b_1 a) (BG b_1 1 + BG a 1) ‖z - Li‖)
  refine this.trans_eq (congrArg _ (sum_congr rfl fun a _ => sum_congr rfl fun c _ => ?_))
  --> a : ℕ;  x✝¹ : a ∈ range nR;  c : ℕ;  x✝ : c ∈ range (a + 1)
  --> ⊢ F (2 * hw a c * lamw b a c) (BG a 1 + BG c 1) ‖z - Li‖ = hw a c * (F (lamw b a c) (BG a 1 + BG c 1) ‖z - Li‖ + F (lamw b c a) (BG c 1 + BG a 1) ‖z - Li‖)
  rw [add_comm (BG c 1), show lamw b c a = lamw b a c by simp only [lamw, add_comm (BG c 1), mul_comm (BG c 0), mul_comm (PB b _ c)]]
  --> ⊢ … = hw a c * (… + F (lamw b a c) (BG a 1 + BG c 1) ‖z - Li‖)
  simp only [F, mul_assoc, mul_div_assoc, ← mul_sum]; ring
end W
end
end

-- Module Ons
section
set_option maxHeartbeats 200000
/-! The long-range repulsion: Onsager's inequality, with its fluctuations. -/
noncomputable section
namespace W
open QM Finset Real Function FockSpace Fock

variable {M : ℕ} {φ P : ℕ → Space → ℝ} {ψ χ : Config 14 → ℝ} {f g : Space → ℝ}
theorem hop_adj (i : Fin 14) (hf : Rapid f) (hg : Rapid g) (hψ : Rapid ψ) (hχ : Rapid χ) :
    ∫ x, hop i f g ψ x * χ x = ∫ x, ψ x * hop i g f χ x := …  -- left out, as it's proved elsewhere
def ex (f g : Space → ℝ) (ψ : Config 14 → ℝ) (x : Config 14) : ℝ := ∑ i, hop i f g ψ x
theorem rapid_ex (hf : Rapid f) (hg : Rapid g) (hψ : Rapid ψ) : Rapid (ex f g ψ) := .sum _ fun i _ => rapid_hop i hf hg hψ
theorem ip_sum {ι : Type} (hχ : Rapid χ) (s : Finset ι) {u : ι → Config 14 → ℝ} (hu : ∀ a, Rapid (u a)) :
    ∫ x, χ x * ∑ a ∈ s, u a x = ∑ a ∈ s, ∫ x, χ x * u a x := by
  simp only [mul_sum]; /-> ⊢ ∫ (x : Config 14), ∑ i ∈ s, χ x * u i x = ∑ a ∈ s, ∫ (x : Config 14), χ x * u a x -/ exact integral_finsetSum _ fun a _ => (hχ.mul_slow (hu a).slow).integrable
theorem ip_ex (hf : Rapid f) (hg : Rapid g) (hψ : Rapid ψ) : ∫ x, ψ x * ex f g ψ x = gam f g ψ :=
  (ip_sum hψ _ fun i => rapid_hop i hf hg hψ).trans (by simp only [gam, rdm_hop, mul_comm])
theorem ex_ex (h : Orth M φ) (hψ : Rapid ψ) (p r) {q s} (hq : q ∈ range M) (hs : s ∈ range M) :
    ∫ x, ex (φ q) (φ p) ψ x * ex (φ s) (φ r) ψ x = dd q s * gm φ ψ p r + Gam φ ψ p s q r := by
  simp only [ex.eq_1 (φ q), sum_mul]
  --> ⊢ ∫ (x : Config 14), ∑ i, hop i (φ q) (φ p) ψ x * ex (φ s) (φ r) ψ x = dd q s * gm φ ψ p r + Gam φ ψ p s q r
  rw [integral_finsetSum _ fun i _ => ((rapid_hop i (h.r q) (h.r p) hψ).mul_slow (rapid_ex (h.r s) (h.r r) hψ).slow).integrable, gm, gam, Gam, mul_sum, ← sum_add_distrib]
  --> ⊢ ∑ i, ∫ (a : Config 14), hop i (φ q) (φ p) ψ a * ex (φ s) (φ r) ψ a = ∑ x, (dd q s * rdm₁ ψ x (φ p) (φ r) + ∑ j with j ≠ x, rdm₂ ψ x j (fun y => φ p (y 0) * φ s (y 1)) fun y => φ q (y 0) * φ r (y 1))
  refine sum_congr rfl fun i _ => ?_
  --> i : Fin 14;  x✝ : i ∈ univ
  --> ⊢ … = dd q s * rdm₁ ψ i (φ p) (φ r) + ∑ j with j ≠ i, rdm₂ ψ i j (fun y => φ p (y 0) * φ s (y 1)) fun y => φ q (y 0) * φ r (y 1)
  have R (j) := rapid_hop j (h.r s) (h.r r) hψ
  --> R : ∀ (j : Fin 14), Rapid (hop j (φ s) (φ r) ψ)
  refine (ip_sum (rapid_hop i (h.r q) (h.r p) hψ) _ R).trans ?_
  --> ⊢ ∑ a, ∫ (x : Config 14), hop i (φ q) (φ p) ψ x * hop a (φ s) (φ r) ψ x = …
  simp only [hop_adj i (h.r q) (h.r p) hψ (R _), integral_hop_hop hψ (h.r p) (h.r r), h.ov q hq s hs, integral_hop_hop hψ (h.r q) (h.r r), sum_ite, filter_eq', mem_univ, if_true, sum_singleton]
def fl (g : Space → ℝ) (c : ℝ) (ψ : Config 14 → ℝ) (x : Config 14) : ℝ := (∑ i, g (x i) - c) * ψ x
theorem rapid_fl (hg : Slow g) (c) (hψ : Rapid ψ) : Rapid (fl g c ψ) := hψ.slow_mul ((Slow.sum _ fun i _ => hg.comp (.apply i)).sub (.const c))
theorem uncertainty {p q} (hg : Slow g) (c) (hp : Rapid p) (hq : Rapid q) (hψ : Rapid ψ) :
    (∫ x, fl g c ψ x * ex q p ψ x) - gam (fun y => g y * q y) p ψ = (∫ x, fl g c ψ x * ex p q ψ x) - gam (fun y => g y * p y) q ψ := by
  have rf := rapid_fl hg c hψ
  --> rf : Rapid (fl g c ψ)
  unfold ex
  --> ⊢ (∫ (x : Config 14), fl g c ψ x * ∑ i, hop i q p ψ x) - gam (fun y => g y * q y) p ψ = (∫ (x : Config 14), fl g c ψ x * ∑ i, hop i p q ψ x) - gam (fun y => g y * p y) q ψ
  rw [ip_sum rf _ fun i => rapid_hop i hq hp hψ, ip_sum rf _ fun i => rapid_hop i hp hq hψ, gam, gam, ← sum_sub_distrib, ← sum_sub_distrib]
  --> ⊢ ∑ x, ((∫ (x_1 : Config 14), fl g c ψ x_1 * hop x q p ψ x_1) - rdm₁ ψ x (fun y => g y * q y) p) = ∑ x, ((∫ (x_1 : Config 14), fl g c ψ x_1 * hop x p q ψ x_1) - rdm₁ ψ x (fun y => g y * p y) q)
  refine sum_congr rfl fun i _ => ?_
  --> i : Fin 14;  x✝ : i ∈ univ
  --> ⊢ (∫ (x : Config 14), fl g c ψ x * hop i q p ψ x) - rdm₁ ψ i (fun y => g y * q y) p = (∫ (x : Config 14), fl g c ψ x * hop i p q ψ x) - rdm₁ ψ i (fun y => g y * p y) q
  let b (x : Config 14) := ∑ a, g (x (i.succAbove a)) - c
  have rb : Rapid fun x => b x * ψ x := hψ.slow_mul ((Slow.sum _ fun a _ => hg.comp (.apply (i.succAbove a))).sub (.const c))
  have k {p q} (hp : Rapid p) (hq : Rapid q) : (∫ x, fl g c ψ x * hop i q p ψ x) - rdm₁ ψ i (fun y => g y * q y) p = ∫ x, hop i q p ψ x * (b x * ψ x) := by
    rw [rdm_hop, ← integral_sub (rf.mul_slow (rapid_hop i hq hp hψ).slow).integrable ((rapid_hop i (hq.slow_mul hg) hp hψ).mul_slow hψ.slow).integrable]
    --> ⊢ ∫ (a : Config 14), fl g c ψ a * hop i q p ψ a - hop i (fun x => g x * q x) p ψ a * ψ a = …
    congr 1; ext x; simp only [fl, hop, b, Fin.sum_univ_succAbove (n := 13) _ i]; /-> x : Config 14  ⊢ (g (x i) + ∑ i_1, g (x (i.succAbove i_1)) - c) * ψ x * (q (x i) * ∫ (y : Space), p y * ψ (update x i y)) - (g (x i) * q (x i) * ∫ (y : Space), p y * ψ (update x i y)) * ψ x = (q (x i) * ∫ (y : Space), p y * ψ (update x i y)) * ((∑ i_1, g (x (i.succAbove i_1)) - c) * ψ x) -/ ring
  rw [k hp hq, k hq hp, hop_adj i hq hp hψ rb]
  --> ⊢ ∫ (x : Config 14), ψ x * hop i p q (fun x => b x * ψ x) x = ∫ (x : Config 14), hop i p q ψ x * (b x * ψ x)
  congr 1; ext x
  --> x : Config 14  ⊢ ψ x * hop i p q (fun x => b x * ψ x) x = hop i p q ψ x * (b x * ψ x)
  have : ∀ y, b (update x i y) = b x := fun y => by simp [b]
  simp only [hop, this, mul_left_comm _ (b x), integral_const_mul]; /-> ⊢ b x * (ψ x * (p (x i) * ∫ (a : Space), q a * ψ (update x i a))) = b x * ((p (x i) * ∫ (y : Space), q y * ψ (update x i y)) * ψ x) -/ ring
theorem residual_le (st : SS.IsState ψ) (hχ : Rapid χ) (pχ : Pauli 7 χ) (hf : Rapid f) (hg : Rapid g) {t : ℝ} (ht : 0 < t) :
    0 ≤ 2 * t * (∫ x, χ x * χ x) + 2 * (∫ x, χ x * ex f g ψ x) + (∫ y, f y * f y) / t * gam g g ψ := by
  have hψ := (Energy.test st).rapid
  --> hψ : Rapid ψ
  have k (s) : 0 ≤ t * (∫ x, χ x * χ x) + 2 * (∫ x, χ x * excite 7 s f g ψ x) + (∫ y, f y * f y) / t * spinRdm₁ 7 ψ s g g := by
    rw [← inner_embed pχ hχ hχ, ← inner_embed pχ hχ (rapid_excite s hf hg hψ), ← create_destroy_embed s hψ hf hg, ← inner_destroy₁ s st.2.2.1 hψ hg hg]
    --> ⊢ 0 ≤ t * inner ℝ (embed 7 χ) (embed 7 χ) + 2 * inner ℝ (embed 7 χ) ((create s f) ((destroy s g) (embed 7 ψ))) + (∫ (y : Space), f y * f y) / t * inner ℝ ((destroy s g) (embed 7 ψ)) ((destroy s g) (embed 7 ψ))
    generalize destroy s g (embed 7 ψ) = v; generalize embed 7 χ = u
    --> v u : Fock
    --> ⊢ 0 ≤ t * inner ℝ u u + 2 * inner ℝ u ((create s f) v) + (∫ (y : Space), f y * f y) / t * inner ℝ v v
    have a := real_inner_self_nonneg (x := t • u + create s f v)
    --> a : 0 ≤ inner ℝ (t • u + (create s f) v) (t • u + (create s f) v)
    rw [real_inner_add_add_self, inner_create s v, destroy_create s s _ hf hf, inner_sub_right, ← inner_destroy s v] at a
    --> a : 0 ≤ inner ℝ (t • u) (t • u) + 2 * inner ℝ (t • u) ((create s f) v) + (inner ℝ v ((if s = s then ∫ (y : Space), f y * f y else 0) • v) - inner ℝ ((destroy s f) v) ((destroy s f) v))
    simp only [real_inner_smul_left, real_inner_smul_right, if_true] at a
    --> a : 0 ≤ t * (t * inner ℝ u u) + 2 * (t * inner ℝ u ((create s f) v)) + ((∫ (y : Space), f y * f y) * inner ℝ v v - …)
    have b := real_inner_self_nonneg (x := destroy s f v)
    --> b : 0 ≤ inner ℝ ((destroy s f) v) ((destroy s f) v)
    refine (div_nonneg (add_nonneg a b) ht.le).trans_eq ?_
    --> ⊢ (t * (t * inner ℝ u u) + 2 * (t * inner ℝ u ((create s f) v)) + ((∫ (y : Space), f y * f y) * inner ℝ v v - inner ℝ ((destroy s f) v) ((destroy s f) v)) + inner ℝ ((destroy s f) v) ((destroy s f) v)) / t = …
    field_simp; /-> ⊢ t * (t * inner ℝ u u + 2 * inner ℝ u ((create s f) v)) + ((∫ (y : Space), f y ^ 2) * inner ℝ v v - …) + … = t * (t * inner ℝ u u + 2 * inner ℝ u ((create s f) v)) + (∫ (y : Space), f y ^ 2) * inner ℝ v v -/ ring
  have e : ∫ x, χ x * ex f g ψ x = ∑ s ∈ range 2, ∫ x, χ x * excite 7 s f g ψ x := by
    rw [← ip_sum hχ _ fun s => rapid_excite s hf hg hψ]; congr 1; ext x; congr 1; /-> x : Config 14  ⊢ ex f g ψ x = ∑ a ∈ range 2, excite 7 a f g ψ x -/ exact sum_by_spin 7 _
  rw [e, gam, sum_by_spin 7]; simp only [sum_range_succ, sum_range_zero]
  --> ⊢ 0 ≤ … + 2 * ((0 + ∫ (x : Config 14), χ x * excite 7 0 f g ψ x) + ∫ (x : Config 14), χ x * excite 7 1 f g ψ x) + (∫ (y : Space), f y * f y) / t * (0 + ∑ i with spin 7 i = 0, rdm₁ ψ i g g + ∑ i with spin 7 i = 1, rdm₁ ψ i g g)
  simp only [spinRdm₁] at k; /-> k : ∀ (s : ℕ), 0 ≤ … + (∫ (y : Space), f y * f y) / t * ∑ i with spin 7 i = s, rdm₁ ψ i g g -/ linarith [k 0, k 1]

def exs (M : ℕ) (φ : ℕ → Space → ℝ) (E : ℕ → ℕ → ℝ) (ψ : Config 14 → ℝ) (x : Config 14) : ℝ := S2 M fun p q => E p q * ex (φ q) (φ p) ψ x
theorem rapid_exs (h : Orth M φ) (E) (hψ : Rapid ψ) : Rapid (exs M φ E ψ) :=
  Rapid.sum (range M) fun p _ => Rapid.sum (range M) fun q _ => (rapid_ex (h.r q) (h.r p) hψ).const_mul (E p q)
theorem ip_exs (h : Orth M φ) (E) (hψ : Rapid ψ) (hχ : Rapid χ) : ∫ x, χ x * exs M φ E ψ x = S2 M fun p q => E p q * ∫ x, χ x * ex (φ q) (φ p) ψ x := by
  simp only [exs, S2, ← sum_product']
  --> ⊢ ∫ (x : Config 14), χ x * ∑ x_1 ∈ range M ×ˢ range M, E x_1.1 x_1.2 * ex (φ x_1.2) (φ x_1.1) ψ x = ∑ x ∈ range M ×ˢ range M, E x.1 x.2 * ∫ (x_1 : Config 14), χ x_1 * ex (φ x.2) (φ x.1) ψ x_1
  rw [ip_sum hχ _ fun a : ℕ × ℕ => (rapid_ex (h.r a.2) (h.r a.1) hψ).const_mul _]; /-> ⊢ ∑ a ∈ range M ×ˢ range M, ∫ (x : Config 14), χ x * (E a.1 a.2 * ex (φ a.2) (φ a.1) ψ x) = … -/ simp only [mul_left_comm (χ _), integral_const_mul]
def resid (M : ℕ) (φ : ℕ → Space → ℝ) (g p : Space → ℝ) (E : ℕ → ℝ) : ℝ := ∫ y, (g y * p y - lin M E φ y) * (g y * p y - lin M E φ y)
theorem one_mode (st : SS.IsState ψ) (h : Orth M φ) (hP : ∀ k, Rapid (P k)) (hg : Slow g) (c) (E Y : ℕ → ℕ → ℝ) (aY : ∀ p q, Y q p = -Y p q) {t : ℕ → ℝ} (ht : ∀ k ∈ range M, 0 < t k) :
    (1 / 2 - 2 * ∑ k ∈ range M, t k) * (∫ x, fl g c ψ x * fl g c ψ x) + 2 * (∫ x, fl g c ψ x * exs M φ (fun p q => E p q + Y p q) ψ x) ≤
    (∫ x, fl g c ψ x * fl g c ψ x) / 2 + 2 * (∫ x, fl g c ψ x * ∑ i, g (x i) * Oi M P φ i ψ x) +
      2 * S2 M (fun p q => Y p q * gam (fun y => g y * φ q y) (φ p) ψ) + ∑ k ∈ range M, resid M φ g (P k) (E k) / t k * gm φ ψ k k := by
  have hψ := (Energy.test st).rapid
  --> hψ : Rapid ψ
  have rf := rapid_fl hg c hψ
  --> rf : Rapid (fl g c ψ)
  have rr (k) : Rapid fun y => g y * P k y - lin M (E k) φ y := ((hP k).slow_mul hg).sub (Rapid.sum (range M) fun a _ => (h.r a).const_mul (E k a))
  have pf : Pauli 7 (fl g c ψ) := fun a b ab s x => by
    --> a b : Fin 14;  ab : a ≠ b;  s : ↑a < 7 ↔ ↑b < 7;  x : Fin 14 → Space
    --> ⊢ fl g c ψ (x ∘ ⇑(Equiv.swap a b)) = -fl g c ψ x
    simp only [fl, st.2.2.1 a b ab s x, comp_apply, mul_neg]; /-> ⊢ -((∑ x_1, g (x ((Equiv.swap a b) x_1)) - c) * ψ x) = -((∑ i, g (x i) - c) * ψ x) -/ rw [Equiv.sum_comp (Equiv.swap a b) fun i => g (x i)]
  have a1 := sum_nonneg fun k hk => residual_le st rf pf (rr k) (h.r k) (ht k hk)
  --> a1 : 0 ≤ ∑ i ∈ range M, (((2 * t i * ∫ (x : Config 14), fl g c ψ x * fl g c ψ x) + 2 * ∫ (x : Config 14), fl g c ψ x * ex (fun y => g y * P i y - lin M (E i) φ y) (φ i) ψ x) + (∫ (y : Space), (g y * P i y - lin M (E i) φ y) * (g y * P i y - lin M (E i) φ y)) / t i * gam (φ i) (φ i) ψ)
  simp only [sum_add_distrib, ← sum_mul, ← mul_sum] at a1
  --> a1 : 0 ≤ (((2 * ∑ i ∈ range M, t i) * …) + 2 * ∑ i ∈ range M, …) + ∑ x ∈ range M, (∫ (y : Space), (g y * P x y - lin M (E x) φ y) * (g y * P x y - lin M (E x) φ y)) / t x * gam (φ x) (φ x) ψ
  have a2 : ∑ k ∈ range M, ∫ x, fl g c ψ x * ex (fun y => g y * P k y - lin M (E k) φ y) (φ k) ψ x =
      (∫ x, fl g c ψ x * ∑ i, g (x i) * Oi M P φ i ψ x) - ∫ x, fl g c ψ x * exs M φ E ψ x := by
    rw [← ip_sum rf _ fun k => rapid_ex (rr k) (h.r k) hψ, ← integral_sub (rf.mul_slow (Slow.sum _ fun i _ => (hg.comp (.apply i)).mul (rapid_Oi hP h i hψ).slow)).integrable
      (rf.mul_slow (rapid_exs h E hψ).slow).integrable]
    --> ⊢ ∫ (x : Config 14), fl g c ψ x * ∑ a ∈ range M, ex (fun y => g y * P a y - lin M (E a) φ y) (φ a) ψ x = ∫ (a : Config 14), fl g c ψ a * ∑ i, g (a i) * Oi M P φ i ψ a - fl g c ψ a * exs M φ E ψ a
    congr 1; ext x; rw [← mul_sub]; congr 1
    --> x : Config 14  ⊢ … = ∑ i, g (x i) * Oi M P φ i ψ x - exs M φ E ψ x
    simp only [ex, exs, S2, hop, Oi, lin, sub_mul, sum_sub_distrib, mul_sum, sum_mul, mul_assoc]
    --> ⊢ ∑ x_1 ∈ range M, ∑ x_2, g (x x_2) * (P x_1 (x x_2) * ∫ (y : Space), φ x_1 y * ψ (update x x_2 y)) - ∑ x_1 ∈ range M, ∑ x_2, ∑ x_3 ∈ range M, E x_1 x_3 * (φ x_3 (x x_2) * ∫ (y : Space), φ x_1 y * ψ (update x x_2 y)) = ∑ i, ∑ i_1 ∈ range M, g (x i) * (P i_1 (x i) * ∫ (y : Space), φ i_1 y * ψ (update x i y)) - ∑ x_1 ∈ range M, ∑ q ∈ range M, ∑ i, E x_1 q * (φ q (x i) * ∫ (y : Space), φ x_1 y * ψ (update x i y))
    exact congrArg₂ _ sum_comm (sum_congr rfl fun _ _ => sum_comm)
  have a3 := (S2_sw (M := M) fun p q => Y p q * ((∫ x, fl g c ψ x * ex (φ q) (φ p) ψ x) - gam (fun y => g y * φ q y) (φ p) ψ)).trans
    (S2_congr (g := fun p q => -1 * (Y p q * ((∫ x, fl g c ψ x * ex (φ q) (φ p) ψ x) - gam (fun y => g y * φ q y) (φ p) ψ))) fun p _ q _ => by
      --> p : ℕ;  x✝¹ : p ∈ range M;  q : ℕ;  x✝ : q ∈ range M
      --> ⊢ Y q p * ((∫ (x : Config 14), fl g c ψ x * ex (φ p) (φ q) ψ x) - gam (fun y => g y * φ p y) (φ q) ψ) = -1 * (Y p q * ((∫ (x : Config 14), fl g c ψ x * ex (φ q) (φ p) ψ x) - gam (fun y => g y * φ q y) (φ p) ψ))
      rw [aY p q, uncertainty hg c (h.r p) (h.r q) hψ]; /-> ⊢ -Y p q * … = -1 * (Y p q * ((∫ (x : Config 14), fl g c ψ x * ex (φ p) (φ q) ψ x) - gam (fun y => g y * φ p y) (φ q) ψ)) -/ ring)
  --> a3 : (S2 M fun p q => Y p q * ((∫ (x : Config 14), fl g c ψ x * ex (φ q) (φ p) ψ x) - gam (fun y => g y * φ q y) (φ p) ψ)) = S2 M fun p q => -1 * (Y p q * ((∫ (x : Config 14), fl g c ψ x * ex (φ q) (φ p) ψ x) - gam (fun y => g y * φ q y) (φ p) ψ))
  rw [S2_mul] at a3
  --> a3 : … = -1 * S2 M fun p q => Y p q * …
  simp only [mul_sub (Y _ _), S2_sub] at a3
  --> a3 : ((S2 M fun p q => Y p q * ∫ (x : Config 14), fl g c ψ x * ex (φ q) (φ p) ψ x) - S2 M fun p q => Y p q * gam (fun y => g y * φ q y) (φ p) ψ) = -1 * ((S2 M fun p q => Y p q * ∫ (x : Config 14), fl g c ψ x * ex (φ q) (φ p) ψ x) - S2 M fun p q => Y p q * gam (fun y => g y * φ q y) (φ p) ψ)
  rw [a2] at a1
  --> a1 : 0 ≤ … + 2 * ((∫ (x : Config 14), fl g c ψ x * ∑ i, g (x i) * Oi M P φ i ψ x) - ∫ (x : Config 14), fl g c ψ x * exs M φ E ψ x) + …
  simp only [ip_exs h _ hψ rf, add_mul, S2_add, resid, gm] at a1 ⊢
  --> a1 : 0 ≤ … + 2 * (… - S2 M fun p q => E p q * ∫ (x : Config 14), fl g c ψ x * ex (φ q) (φ p) ψ x) + …
  --> ⊢ … + 2 * ((S2 M fun p q => E p q * ∫ (x : Config 14), fl g c ψ x * ex (φ q) (φ p) ψ x) + S2 M fun p q => Y p q * ∫ (x : Config 14), fl g c ψ x * ex (φ q) (φ p) ψ x) ≤ … + ∑ k ∈ range M, (∫ (y : Space), (g y * P k y - lin M (E k) φ y) * (g y * P k y - lin M (E k) φ y)) / t k * gam (φ k) (φ k) ψ
  linarith

/-- `K`, the modes `g L` and the mean field `U` form a positive kernel. -/
def Feat (K : Space → ℝ) (U : Space → ℝ) (nL : ℕ) (g : ℕ → Space → ℝ) (c : ℕ → ℝ) (Es : ℝ) : Prop :=
  ∀ n (x : Fin n → Space) (w : Fin n → ℝ) (z : ℕ → ℝ) (t : ℝ), 0 ≤ ∑ i, ∑ j, w i * K (x i - x j) * w j +
    2 * ∑ i, w i * (∑ L ∈ range nL, z L * g L (x i) + t * U (x i)) + (∑ L ∈ range nL, (z L ^ 2 + 2 * t * (z L * c L)) + 2 * Es * t ^ 2)
variable {K U : Space → ℝ} {nL : ℕ} {g : ℕ → Space → ℝ} {c : ℕ → ℝ} {Es : ℝ}
theorem Feat.le (h : Feat K U nL g c Es) {n} (x : Fin n → Space) (w : Fin n → ℝ) (t : ℝ) :
    ∑ L ∈ range nL, (∑ i, w i * g L (x i) + t * c L) ^ 2 ≤ ∑ i, ∑ j, w i * K (x i - x j) * w j + 2 * t * ∑ i, w i * U (x i) + 2 * Es * t ^ 2 := by
  obtain ⟨z, hz⟩ : ∃ z : ℕ → ℝ, ∀ L, ∑ i, w i * g L (x i) = -z L - t * c L := ⟨fun L => -∑ i, w i * g L (x i) - t * c L, fun L => by ring⟩
  have := h n x w z t
  --> this : 0 ≤ ∑ i, ∑ j, w i * K (x i - x j) * w j + 2 * ∑ i, w i * (∑ L ∈ range nL, z L * g L (x i) + t * U (x i)) + (∑ L ∈ range nL, (z L ^ 2 + 2 * t * (z L * c L)) + 2 * Es * t ^ 2)
  simp only [mul_add (w _), sum_add_distrib (s := univ), mul_sum _ _ (w _), mul_left_comm (w _)] at this
  --> this : 0 ≤ ∑ i, ∑ j, w i * K (x i - x j) * w j + 2 * (∑ x_1, ∑ x_2 ∈ range nL, z x_2 * (w x_1 * g x_2 (x x_1)) + ∑ x_1, t * (w x_1 * U (x x_1))) + …
  rw [sum_comm (t := range nL)] at this
  --> this : 0 ≤ ∑ i, ∑ j, w i * K (x i - x j) * w j + 2 * (∑ y ∈ range nL, ∑ x_1, z y * (w x_1 * g y (x x_1)) + ∑ x_1, t * (w x_1 * U (x x_1))) + …
  simp only [← mul_sum, hz] at this ⊢
  --> this : 0 ≤ ∑ i, ∑ j, w i * K (x i - x j) * w j + 2 * (∑ x ∈ range nL, z x * (-z x - t * c x) + t * ∑ i, w i * U (x i)) + …
  --> ⊢ ∑ x ∈ range nL, (-z x - t * c x + t * c x) ^ 2 ≤ …
  have e : ∑ L ∈ range nL, (-z L - t * c L + t * c L) ^ 2 + 2 * ∑ L ∈ range nL, z L * (-z L - t * c L) + ∑ L ∈ range nL, (z L ^ 2 + 2 * t * (z L * c L)) = 0 := by
    rw [mul_sum, ← sum_add_distrib, ← sum_add_distrib]; /-> ⊢ ∑ x ∈ range nL, ((-z x - t * c x + t * c x) ^ 2 + 2 * (z x * (-z x - t * c x)) + (z x ^ 2 + 2 * t * (z x * c x))) = 0 -/ exact sum_eq_zero fun L _ => by ring
  linarith
def Kd (K : Space → ℝ) (nL : ℕ) (g : ℕ → Space → ℝ) (y : Space) : ℝ := K 0 - ∑ L ∈ range nL, g L y ^ 2
theorem Feat.diag (h : Feat K U nL g c Es) (y) : 0 ≤ Kd K nL g y := by
  simpa [Kd] using h.le ![y] ![1] 0
theorem Feat.point (h : Feat K U nL g c Es) (Ks : ∀ x y, K (x - y) = K (y - x)) (x : Config 14) (s : ℝ) (o : Fin 14 → ℝ) :
    ∑ L ∈ range nL, ((∑ i, g L (x i) - c L) * s * ((∑ i, g L (x i) - c L) * s) / 2 + 2 * ((∑ i, g L (x i) - c L) * s * ∑ i, g L (x i) * o i))
      + ∑ i, U (x i) * s ^ 2 + 2 * ∑ i, (U (x i) - K 0) * (s * o i) ≤
    ∑ i, ∑ j with j ≠ i, K (x i - x j) * (s ^ 2 / 2 + 2 * (s * o i)) + (Es + 7 * K 0) * s ^ 2 + 28 * ∑ i, Kd K nL g (x i) * o i ^ 2 := by
  have a1 := h.le x (fun i => s + 2 * o i) (-s)
  --> a1 : ∑ L ∈ range nL, (∑ i, (s + 2 * o i) * g L (x i) + -s * c L) ^ 2 ≤ ∑ i, ∑ j, (s + 2 * o i) * K (x i - x j) * (s + 2 * o j) + 2 * -s * ∑ i, (s + 2 * o i) * U (x i) + 2 * Es * (-s) ^ 2
  have e1 (L) : ∑ i, (s + 2 * o i) * g L (x i) + -s * c L = (∑ i, g L (x i) - c L) * s + 2 * ∑ i, g L (x i) * o i := by
    simp only [add_mul, sum_add_distrib, mul_assoc, ← mul_sum, mul_comm (o _)]; /-> ⊢ s * ∑ i, g L (x i) + 2 * ∑ i, g L (x i) * o i + -s * c L = … -/ ring
  have e2 (i j) : (s + 2 * o i) * K (x i - x j) * (s + 2 * o j) ≤ K (x i - x j) * (s ^ 2 / 2 + 2 * (s * o i)) + K (x j - x i) * (s ^ 2 / 2 + 2 * (s * o j))
      + 2 * (Kd K nL g (x i) * o i ^ 2) + 2 * (Kd K nL g (x j) * o j ^ 2) + 4 * ∑ L ∈ range nL, g L (x i) * o i * (g L (x j) * o j) := by
    have := h.le ![x i, x j] ![o i, -o j] 0
    --> this : ∑ L ∈ range nL, (∑ i_1, ![o i, -o j] i_1 * g L (![x i, x j] i_1) + 0 * c L) ^ 2 ≤ ∑ i_1, ∑ j_1, ![o i, -o j] i_1 * K (![x i, x j] i_1 - ![x i, x j] j_1) * ![o i, -o j] j_1 + 2 * 0 * ∑ i_1, ![o i, -o j] i_1 * U (![x i, x j] i_1) + 2 * Es * 0 ^ 2
    simp only [Fin.sum_univ_two, Matrix.cons_val, sub_self] at this
    --> this : ∑ x_1 ∈ range nL, (o i * g x_1 (x i) + -o j * g x_1 (x j) + 0 * c x_1) ^ 2 ≤ o i * K 0 * o i + o i * K (x i - x j) * -o j + (-o j * K (x j - x i) * o i + -o j * K 0 * -o j) + 2 * 0 * (o i * U (x i) + -o j * U (x j)) + 2 * Es * 0 ^ 2
    rw [sum_congr rfl (g := fun L => o i ^ 2 * g L (x i) ^ 2 + o j ^ 2 * g L (x j) ^ 2 - 2 * (g L (x i) * o i * (g L (x j) * o j))) fun L _ => by ring] at this
    --> this : ∑ L ∈ range nL, (o i ^ 2 * g L (x i) ^ 2 + o j ^ 2 * g L (x j) ^ 2 - 2 * (g L (x i) * o i * (g L (x j) * o j))) ≤ …
    simp only [sum_sub_distrib, sum_add_distrib, ← mul_sum] at this
    --> this : o i ^ 2 * ∑ i_1 ∈ range nL, g i_1 (x i) ^ 2 + o j ^ 2 * ∑ i ∈ range nL, g i (x j) ^ 2 - 2 * ∑ i_1 ∈ range nL, g i_1 (x i) * o i * (g i_1 (x j) * o j) ≤ …
    simp only [Kd]; rw [Ks (x j) (x i)] at this ⊢; /-> this : … ≤ … + (-o j * K (x i - x j) * o i + -o j * K 0 * -o j) + … + 2 * Es * 0 ^ 2  ⊢ … ≤ … + K (x i - x j) * (s ^ 2 / 2 + 2 * (s * o j)) + 2 * ((K 0 - ∑ L ∈ range nL, g L (x i) ^ 2) * o i ^ 2) + 2 * ((K 0 - ∑ L ∈ range nL, g L (x j) ^ 2) * o j ^ 2) + … -/ linarith
  have a2 := sum_le_sum fun i (_ : i ∈ univ) => sum_le_sum fun j (_ : j ∈ univ) => e2 i j
  --> a2 : ∑ i, ∑ i_1, (s + 2 * o i) * K (x i - x i_1) * (s + 2 * o i_1) ≤ ∑ i, ∑ i_1, (K (x i - x i_1) * (s ^ 2 / 2 + 2 * (s * o i)) + K (x i_1 - x i) * (s ^ 2 / 2 + 2 * (s * o i_1)) + 2 * (Kd K nL g (x i) * o i ^ 2) + 2 * (Kd K nL g (x i_1) * o i_1 ^ 2) + 4 * ∑ L ∈ range nL, g L (x i) * o i * (g L (x i_1) * o i_1))
  simp only [sum_add_distrib, ← mul_sum] at a2
  --> a2 : … ≤ ∑ x_1, ∑ x_2, K (x x_1 - x x_2) * (s ^ 2 / 2 + 2 * (s * o x_1)) + ∑ x_1, ∑ x_2, K (x x_2 - x x_1) * (s ^ 2 / 2 + 2 * (s * o x_2)) + 2 * ∑ i, Kd K nL g (x i) * ∑ i_1, o i ^ 2 + 2 * ∑ i, ∑ i, Kd K nL g (x i) * o i ^ 2 + 4 * ∑ i, ∑ i_1, …
  rw [sum_comm (f := fun i j => K (x j - x i) * _), sum_comm_cycle (u := range nL)] at a2
  --> a2 : … ≤ … + ∑ y, ∑ x_1, K (x y - x x_1) * (s ^ 2 / 2 + 2 * (s * o y)) + … + … + 4 * ∑ z ∈ range nL, ∑ x_1, ∑ y, g z (x x_1) * o x_1 * (g z (x y) * o y)
  simp only [← sum_mul_sum, sum_const, card_univ, Fintype.card_fin, nsmul_eq_mul] at a2
  --> a2 : … ≤ … + ∑ x_1, ∑ x_2, K (x x_1 - x x_2) * (s ^ 2 / 2 + 2 * (s * o x_1)) + 2 * ∑ x_1, Kd K nL g (x x_1) * (↑14 * o x_1 ^ 2) + 2 * (↑14 * ∑ i, Kd K nL g (x i) * o i ^ 2) + 4 * ∑ x_1 ∈ range nL, (∑ i, g x_1 (x i) * o i) * ∑ i, g x_1 (x i) * o i
  simp only [mul_left_comm (Kd _ _ _ _) ((14 : ℕ) : ℝ), ← mul_sum] at a2
  --> a2 : … ≤ … + … + 2 * (↑14 * ∑ i, Kd K nL g (x i) * o i ^ 2) + …
  have e3 : ∑ i, (s + 2 * o i) * U (x i) = s * ∑ i, U (x i) + 2 * ∑ i, U (x i) * o i := by
    simp only [mul_sum, ← sum_add_distrib]; /-> ⊢ ∑ i, (s + 2 * o i) * U (x i) = ∑ x_1, (s * U (x x_1) + 2 * (U (x x_1) * o x_1)) -/ exact sum_congr rfl fun _ _ => by ring
  have e4 : ∑ i, (U (x i) - K 0) * (s * o i) = s * ∑ i, U (x i) * o i - K 0 * s * ∑ i, o i := by
    simp only [mul_sum, ← sum_sub_distrib]; /-> ⊢ ∑ i, (U (x i) - K 0) * (s * o i) = ∑ x_1, (s * (U (x x_1) * o x_1) - K 0 * s * o x_1) -/ exact sum_congr rfl fun _ _ => by ring
  have e5 : ∑ i, K 0 * (s ^ 2 / 2 + 2 * (s * o i)) = K 0 * (14 * (s ^ 2 / 2) + 2 * (s * ∑ i, o i)) := by simp [← mul_sum, sum_add_distrib]
  simp only [e1, e3] at a1
  --> a1 : ∑ x_1 ∈ range nL, ((∑ i, g x_1 (x i) - c x_1) * s + 2 * ∑ i, g x_1 (x i) * o i) ^ 2 ≤ … + 2 * -s * (s * ∑ i, U (x i) + 2 * ∑ i, U (x i) * o i) + 2 * Es * (-s) ^ 2
  rw [sum_congr rfl (g := fun L => 2 * ((∑ i, g L (x i) - c L) * s * ((∑ i, g L (x i) - c L) * s) / 2 + 2 * ((∑ i, g L (x i) - c L) * s * ∑ i, g L (x i) * o i))
    + 4 * ((∑ i, g L (x i) * o i) * ∑ i, g L (x i) * o i)) fun L _ => by ring, sum_add_distrib, ← mul_sum, ← mul_sum] at a1
  --> a1 : 2 * ∑ i ∈ range nL, ((∑ i_1, g i (x i_1) - c i) * s * ((∑ i_1, g i (x i_1) - c i) * s) / 2 + 2 * ((∑ i_1, g i (x i_1) - c i) * s * ∑ i_1, g i (x i_1) * o i_1)) + 4 * ∑ i ∈ range nL, (∑ i_1, g i (x i_1) * o i_1) * ∑ i_1, g i (x i_1) * o i_1 ≤ …
  simp only [filter_ne', sum_erase_eq_sub (mem_univ _), sub_self]
  --> ⊢ … ≤ ∑ x_1, (∑ x_2, K (x x_1 - x x_2) * (s ^ 2 / 2 + 2 * (s * o x_1)) - K 0 * (s ^ 2 / 2 + 2 * (s * o x_1))) + (Es + 7 * K 0) * s ^ 2 + 28 * ∑ i, Kd K nL g (x i) * o i ^ 2
  rw [sum_sub_distrib, e4, e5, ← sum_mul]; push_cast at a2; /-> a2 : … ≤ … + 2 * (14 * ∑ i, Kd K nL g (x i) * o i ^ 2) + 2 * (14 * ∑ i, Kd K nL g (x i) * o i ^ 2) + …  ⊢ … + (∑ i, U (x i)) * s ^ 2 + 2 * (s * ∑ i, U (x i) * o i - K 0 * s * ∑ i, o i) ≤ ∑ x_1, … - K 0 * (14 * (s ^ 2 / 2) + 2 * (s * ∑ i, o i)) + (Es + 7 * K 0) * s ^ 2 + 28 * ∑ i, Kd K nL g (x i) * o i ^ 2 -/ linarith

def Gdual (M nL : ℕ) (G : T4) (g0 : ℕ → ℕ → ℝ) (g00 : ℝ) (X : ℕ → ℕ → ℕ → ℝ) (d : ℕ → ℝ) : Prop := ∀ (x : ℕ → ℕ → ℝ) (t : ℝ) (z : ℕ → ℝ),
  0 ≤ q4 M G x + 2 * (t * S2 M fun p q => g0 p q * x p q) + g00 * t ^ 2 + ∑ L ∈ range nL, (d L * (z L * z L) + 2 * (z L * S2 M fun p q => X L p q * x p q))
theorem long_range (st : SS.IsState ψ) (h : Orth M φ) (hP : ∀ k, Rapid (P k)) (hF : Feat K U nL g c Es) (Ks : ∀ x y, K (x - y) = K (y - x))
    (sK : Slow K) (sU : Slow U) (sg : ∀ L, Slow (g L)) (E Y : ℕ → ℕ → ℕ → ℝ) (aY : ∀ L p q, Y L q p = -Y L p q) {t : ℕ → ℕ → ℝ}
    (ht : ∀ L ∈ range nL, ∀ k ∈ range M, 0 < t L k) {G g0 g00}
    (hG : Gdual M nL G g0 g00 (fun L p q => E L p q + Y L p q) fun L => 1 / 2 - 2 * ∑ k ∈ range M, t L k) :
    rho U ψ + 2 * ∑ k ∈ range M, gam (fun y => (U y - K 0) * P k y) (φ k) ψ ≤
      (∑ i, ∑ j with j ≠ i, ∫ x, K (x i - x j) * (ψ x ^ 2 / 2 + 2 * (ψ x * Oi M P φ i ψ x))) + (Es + 7 * K 0) +
      56 * (∑ k ∈ range M, ∫ y, Kd K nL g y * (P k y * P k y)) + g00 + 2 * S2 M (fun p q => g0 p q * gm φ ψ q p) +
      S4 M (fun p q r s => G p q r s * (dd q s * gm φ ψ p r + Gam φ ψ p s q r)) +
      2 * ∑ L ∈ range nL, S2 M (fun p q => Y L p q * gam (fun y => g L y * φ q y) (φ p) ψ) +
      ∑ L ∈ range nL, ∑ k ∈ range M, resid M φ (g L) (P k) (E L k) / t L k * gm φ ψ k k := by
  have hψ := (Energy.test st).rapid
  --> hψ : Rapid ψ
  have rf (L) := rapid_fl (sg L) (c L) hψ
  --> rf : ∀ (L : ℕ), Rapid (fl (g L) (c L) ψ)
  have ro (i) := rapid_Oi hP h i hψ
  --> ro : ∀ (i : Fin 14), Rapid (Oi M P φ i ψ)
  have sd : Slow (Kd K nL g) := (Slow.const _).sub (Slow.sum (range nL) fun L _ => (sg L).pow 2)
  have I {a b : Config 14 → ℝ} (ha : Slow a) (hb : Rapid b) := (hb.slow_mul ha).integrable
  --> I : ∀ {a b : Config 14 → ℝ}, Slow a → Rapid b → Integrable (fun x => a x * b x) volume
  have a1 := sum_le_sum fun L hL => one_mode st h hP (sg L) (c L) (E L) (Y L) (aY L) (ht L hL)
  have a2 := pauli_weight hP h hψ st.2.2.1 sd.weight (.of_forall hF.diag)
  --> a2 : ∑ i, ∫ (x : Config (13 + 1)), Kd K nL g (x i) * Oi M P φ i ψ x ^ 2 ≤ (2 * ∑ k ∈ range M, ∫ (y : Space), Kd K nL g y * (P k y * P k y)) * ∫ (x : Config (13 + 1)), ψ x ^ 2
  have j1 (L) := I (rf L).slow (rf L)
  --> j1 : ∀ (L : ℕ), Integrable (fun x => fl (g L) (c L) ψ x * fl (g L) (c L) ψ x) volume
  have j2 (L) := I (rf L).slow (Rapid.sum univ fun i _ => (ro i).slow_mul ((sg L).comp (.apply i)))
  --> j2 : ∀ (L : ℕ), Integrable (fun x => fl (g L) (c L) ψ x * ∑ i, g L (x i) * Oi M P φ i ψ x) volume
  have j3 (i) := I (sU.comp (.apply i)) (hψ.pow 2)
  --> j3 : ∀ (i : Fin 14), Integrable (fun x => U (x i) * ψ x ^ 2) volume
  have j4 (i) := I ((sU.comp (.apply i)).sub (.const (K 0))) ((ro i).slow_mul hψ.slow)
  --> j4 : ∀ (i : Fin 14), Integrable (fun x => (U (x i) - K 0) * (ψ x * Oi M P φ i ψ x)) volume
  have j5 (i j : Fin 14) := I (sK.comp ((Tempered.apply i).sub (.apply j))) (((hψ.pow 2).div_const 2).add (((ro i).slow_mul hψ.slow).const_mul 2))
  --> j5 : ∀ (i j : Fin 14), Integrable (fun x => K (x i - x j) * (ψ x ^ 2 / 2 + 2 * (ψ x * Oi M P φ i ψ x))) volume
  have j6 := (hψ.pow 2).integrable
  --> j6 : Integrable (fun x => ψ x ^ 2) volume
  have j7 (i) := I (sd.comp (.apply i)) ((ro i).pow 2)
  --> j7 : ∀ (i : Fin 14), Integrable (fun x => Kd K nL g (x i) * Oi M P φ i ψ x ^ 2) volume
  have j8 (L X) := I (rf L).slow (rapid_exs h X hψ)
  --> j8 : ∀ (L : ℕ) (X : ℕ → ℕ → ℝ), Integrable (fun x => fl (g L) (c L) ψ x * exs M φ X ψ x) volume
  have j9 := I hψ.slow (rapid_exs h g0 hψ)
  --> j9 : Integrable (fun x => ψ x * exs M φ g0 ψ x) volume
  have j10 (p q r s) := I (rapid_ex (h.r q) (h.r p) hψ).slow (rapid_ex (h.r s) (h.r r) hψ)
  --> j10 : ∀ (p q r s : ℕ), Integrable (fun x => ex (φ q) (φ p) ψ x * ex (φ s) (φ r) ψ x) volume
  let H (f : Config 14 → ℝ) (v : ℝ) := Integrable f ∧ ∫ x, f x = v
  have b {f} (h : Integrable f) : H f (∫ x, f x) := ⟨h, rfl⟩
  have ad {f g u v} (h : H f u) (k : H g v) : H (fun x => f x + g x) (u + v) := ⟨h.1.add k.1, by rw [integral_add h.1 k.1, h.2, k.2]⟩
  have mu {f u} (a : ℝ) (h : H f u) : H (fun x => a * f x) (a * u) := ⟨h.1.const_mul a, by rw [integral_const_mul, h.2]⟩
  have dv {f u} (h : H f u) : H (fun x => f x / 2) (u / 2) := ⟨h.1.div_const 2, by rw [integral_div, h.2]⟩
  have su {ι : Type} (s : Finset ι) {f : ι → Config 14 → ℝ} {u : ι → ℝ} (h : ∀ a, H (f a) (u a)) : H (fun x => ∑ a ∈ s, f a x) (∑ a ∈ s, u a) :=
    ⟨integrable_finsetSum _ fun a _ => (h a).1, by rw [integral_finsetSum _ fun a _ => (h a).1]; /-> ι : Type;  s : Finset ι;  f : ι → Config 14 → ℝ;  u : ι → ℝ;  h : ∀ (a : ι), H (f a) (u a)  ⊢ ∑ i ∈ s, ∫ (a : Config 14), f i a ∂volume = ∑ a ∈ s, u a -/ exact sum_congr rfl fun a _ => (h a).2⟩
  have le {f g u v} (h : H f u) (k : H g v) (l : ∀ x, f x ≤ g x) : u ≤ v := h.2 ▸ k.2 ▸ integral_mono h.1 k.1 l
  have a3 := le (ad (ad (su (range nL) fun L => ad (dv (b (j1 L))) (mu 2 (b (j2 L)))) (su univ fun i => b (j3 i))) (mu 2 (su univ fun i => b (j4 i))))
    (ad (ad (su univ fun i => su {j | j ≠ i} fun j => b (j5 i j)) (mu (Es + 7 * K 0) (b j6))) (mu 28 (su univ fun i => b (j7 i))))
    fun x => hF.point Ks x (ψ x) fun i => Oi M P φ i ψ x
  have a4 := le (b (integrable_zero _ _ _)) (ad (ad (ad (su (range M) fun p => su (range M) fun q => su (range M) fun r => su (range M) fun s => mu (G p q r s) (b (j10 p q r s)))
    (mu 2 (b j9))) (mu g00 (b j6))) (su (range nL) fun L => ad (mu (1 / 2 - 2 * ∑ k ∈ range M, t L k) (b (j1 L))) (mu 2 (b (j8 L fun p q => E L p q + Y L p q))))) fun x => by
    --> x : Config 14
    --> ⊢ 0 x ≤ ∑ a ∈ range M, ∑ a_1 ∈ range M, ∑ a_2 ∈ range M, ∑ a_3 ∈ range M, G a a_1 a_2 a_3 * (ex (φ a_1) (φ a) ψ x * ex (φ a_3) (φ a_2) ψ x) + 2 * (ψ x * exs M φ g0 ψ x) + g00 * ψ x ^ 2 + ∑ a ∈ range nL, ((1 / 2 - 2 * ∑ k ∈ range M, t a k) * (fl (g a) (c a) ψ x * fl (g a) (c a) ψ x) + 2 * (fl (g a) (c a) ψ x * exs M φ (fun p q => E a p q + Y a p q) ψ x))
    refine (hG (fun p q => ex (φ q) (φ p) ψ x) (ψ x) fun L => fl (g L) (c L) ψ x).trans_eq ?_
    --> ⊢ (q4 M G fun p q => ex (φ q) (φ p) ψ x) + 2 * (ψ x * S2 M fun p q => g0 p q * ex (φ q) (φ p) ψ x) + g00 * ψ x ^ 2 + ∑ L ∈ range nL, ((fun L => 1 / 2 - 2 * ∑ k ∈ range M, t L k) L * (fl (g L) (c L) ψ x * fl (g L) (c L) ψ x) + 2 * (fl (g L) (c L) ψ x * S2 M fun p q => (fun L p q => E L p q + Y L p q) L p q * ex (φ q) (φ p) ψ x)) = …
    congr 3; /-> ⊢ (q4 M G fun p q => ex (φ q) (φ p) ψ x) = ∑ a ∈ range M, ∑ a_1 ∈ range M, ∑ a_2 ∈ range M, ∑ a_3 ∈ range M, G a a_1 a_2 a_3 * (ex (φ a_1) (φ a) ψ x * ex (φ a_3) (φ a_2) ψ x) -/ exact S4_congr (g := fun p q r s => G p q r s * (ex (φ q) (φ p) ψ x * ex (φ s) (φ r) ψ x)) fun _ _ _ _ _ _ _ _ => by ring
  have e1 : S4 M (fun p q r s => G p q r s * (dd q s * gm φ ψ p r + Gam φ ψ p s q r)) = S4 M fun p q r s => G p q r s * ∫ x, ex (φ q) (φ p) ψ x * ex (φ s) (φ r) ψ x :=
    S4_congr fun p _ q hq r _ s hs => by rw [ex_ex h hψ p r hq hs]
  have e2 : ∑ k ∈ range M, gam (fun y => (U y - K 0) * P k y) (φ k) ψ = ∑ i, ∫ x, (U (x i) - K 0) * (ψ x * Oi M P φ i ψ x) := by
    simp only [gam, rdm_hop]; rw [sum_comm]; refine sum_congr rfl fun i _ => ?_
    --> i : Fin 14;  x✝ : i ∈ univ
    --> ⊢ ∑ x ∈ range M, ∫ (x_1 : Config 14), hop i (fun y => (U y - K 0) * P x y) (φ x) ψ x_1 * ψ x_1 = …
    rw [← integral_finsetSum _ fun k _ => I (rapid_hop i ((hP k).slow_mul (sU.sub (.const _))) (h.r k) hψ).slow hψ]
    --> ⊢ ∫ (a : Config 14), ∑ i_1 ∈ range M, hop i (fun x => (U x - K 0) * P i_1 x) (φ i_1) ψ a * ψ a = …
    congr 1; ext x; simp only [Oi, mul_sum, hop]; /-> x : Config 14  ⊢ ∑ i_1 ∈ range M, ((U (x i) - K 0) * P i_1 (x i) * ∫ (y : Space), φ i_1 y * ψ (update x i y)) * ψ x = ∑ i_1 ∈ range M, (U (x i) - K 0) * (ψ x * (P i_1 (x i) * ∫ (y : Space), φ i_1 y * ψ (update x i y))) -/ exact sum_congr rfl fun _ _ => by ring
  rw [e1, e2]
  --> ⊢ rho U ψ + 2 * ∑ i, ∫ (x : Config 14), (U (x i) - K 0) * (ψ x * Oi M P φ i ψ x) ≤ ((… + S4 M fun p q r s => G p q r s * ∫ (x : Config 14), ex (φ q) (φ p) ψ x * ex (φ s) (φ r) ψ x) + …) + …
  rw [ip_exs h _ hψ hψ] at a4
  simp only [ip_ex (h.r _) (h.r _) hψ, st.2.2.2, Pi.zero_apply, integral_zero] at a2 a3 a4
  --> a2 : ∑ i, ∫ (x : Config (13 + 1)), Kd K nL g (x i) * Oi M P φ i ψ x ^ 2 ≤ (2 * ∑ k ∈ range M, ∫ (y : Space), Kd K nL g y * (P k y * P k y)) * 1
  simp only [sum_add_distrib, ← mul_sum _ _ (2 : ℝ), S4, S2, gm, rho] at a1 a3 a4 ⊢
  linarith
end W
end
end

-- Module Dual
def Dual.Facts : Prop :=
  (∀ «t» : ℕ, «t» < (Numerics.«nT» + Numerics.«nS») → (∀ «k» : ℕ, «k» < Numerics.«nK» → (((Numerics.«mw» «t» «k») = (0 : ℝ)) ∨ ((0.001 : ℝ) ≤ (((1 : ℝ) / (Numerics.«MG» «t» (1 : ℕ))) - (((1 : ℝ) / (Numerics.«kb» «k»)) / (2 : ℝ))))))) ∧
  (∀ «b» : ℕ, «b» < (2 : ℕ) → … (the rest restates the numerics in Lean)
section
set_option maxHeartbeats 300000
/-! The semidefinite certificate. -/
noncomputable section
namespace W
open QM Finset Real Numerics

def gL (b L : ℕ) := lin nT (CLd b L) mg
theorem t_gL (b L) : Trial (gL b L) := t_lin t_mg _
theorem Kf_zero : Kf 0 = K0 := by simp [Kf, Kr, K0]
theorem feat (h : Dual.Facts) (b) (lb : b < 2) : Feat Kf Um (nL b) (gL b) (cLd b) Es := by
  intro n x w z t
  --> n : ℕ;  x : Fin n → Space;  w : Fin n → ℝ;  z : ℕ → ℝ;  t : ℝ
  --> ⊢ 0 ≤ ∑ i, ∑ j, w i * Kf (x i - x j) * w j + 2 * ∑ i, w i * (∑ L ∈ range (nL b), z L * gL b L (x i) + t * Um (x i)) + (∑ L ∈ range (nL b), (z L ^ 2 + 2 * t * (z L * cLd b L)) + 2 * Es * t ^ 2)
  let P : Fin n ⊕ ℕ → Space := Sum.elim x fun t => ctr (MG t)
  let S (k) : Fin n ⊕ ℕ → ℝ := Sum.elim (fun _ => 1 / kb k / 2) (mwid · k)
  let X (k) : Fin n ⊕ ℕ → ℝ := Sum.elim (fun _ => kc k * √(1 / kb k) ^ 3) (mchg · k)
  obtain ⟨K, eK, pk⟩ : ∃ K : _ → _ → ℝ, (∀ a c, K a c = ∑ k ∈ range nK, cloud k (X k a) (S k a) (X k c) (S k c) (‖P a - P c‖ ^ 2)) ∧ PosKernel K :=
    ⟨_, fun _ _ => rfl, .sum fun k _ => by
      --> k : ℕ;  x✝ : k ∈ range nK
      --> ⊢ PosKernel fun x x_1 => cloud k (X k x) (S k x) (X k x_1) (S k x_1) (‖P x - P x_1‖ ^ 2)
      have := kb_pos k; have := kc_pos k
      --> this✝ : 0 < kb k;  this : 0 < kc k
      refine ((posKernel_rank_one (X k)).mul (posKernel_cloud_overlap P (s := S k) ?_)).const_mul (by positivity)
      --> ⊢ ∀ (x : Fin n ⊕ ℕ), 0 < S k x
      rintro (i | t)
      --> i : Fin n  ⊢ 0 < S k (Sum.inl i)
      · show 0 < 1 / kb k / 2; positivity
      --> t : ℕ  ⊢ 0 < S k (Sum.inr t)
      · exact lt_max_of_lt_right (by norm_num)⟩
  --> K : Fin n ⊕ ℕ → Fin n ⊕ ℕ → ℝ
  --> eK : ∀ (a c : Fin n ⊕ ℕ), K a c = ∑ k ∈ range nK, cloud k (X k a) (S k a) (X k c) (S k c) (‖P a - P c‖ ^ 2)
  --> pk : PosKernel K
  have k1 (i j) : K (.inl i) (.inl j) = Kf (x i - x j) := by
    rw [eK, Kf, Kr]; refine sum_congr rfl fun k _ => ?_
    --> k : ℕ;  x✝ : k ∈ range nK
    --> ⊢ cloud k (X k (Sum.inl i)) (S k (Sum.inl i)) (X k (Sum.inl j)) (S k (Sum.inl j)) (‖P (Sum.inl i) - P (Sum.inl j)‖ ^ 2) = kc k * rexp (-kb k * ‖x i - x j‖ ^ 2)
    have := kb_pos k; have := kc_pos k
    --> this✝ : 0 < kb k;  this : 0 < kc k
    simp only [cloud, X, S, P, Sum.elim_inl, add_halves]; /-> ⊢ 1 / (kc k * √(1 / kb k) ^ 3) * (kc k * √(1 / kb k) ^ 3 * (kc k * √(1 / kb k) ^ 3) * (rexp (-‖x i - x j‖ ^ 2 / (1 / kb k)) / √(1 / kb k) ^ 3)) = … -/ field_simp
  have k2 (i t) (ht : t ∈ range (nT + nS)) : K (.inl i) (.inr t) = mg t (x i) := by
    rw [eK]; refine Eq.trans ?_ (sum_mul (range nK) (mw t) (ga (MG t 1) (ctr (MG t)) (x i))).symm
    --> ⊢ ∑ k ∈ range nK, cloud k (X k (Sum.inl i)) (S k (Sum.inl i)) (X k (Sum.inr t)) (S k (Sum.inr t)) (‖P (Sum.inl i) - P (Sum.inr t)‖ ^ 2) = ∑ i_1 ∈ range nK, mw t i_1 * ga (MG t 1) (ctr (MG t)) (x i)
    refine sum_congr rfl fun k hk => ?_
    --> k : ℕ;  hk : k ∈ range nK  ⊢ … = mw t k * ga (MG t 1) (ctr (MG t)) (x i)
    have := kb_pos k; have := kc_pos k; have := MG_pos t
    --> this✝¹ : 0 < kb k;  this✝ : 0 < kc k;  this : 0 < MG t 1
    rcases h.1 t (mem_range.1 ht) k (mem_range.1 hk) with e | e
    --> e : mw t k = 0
    · simp [cloud, X, mchg, e]
    --> e : 1e-3 ≤ 1 / MG t 1 - 1 / kb k / 2
    simp only [cloud, X, S, P, Sum.elim_inl, Sum.elim_inr, mwid, mchg, max_eq_left e, add_sub_cancel, ga]; /-> ⊢ 1 / (kc k * √(1 / kb k) ^ 3) * (kc k * √(1 / kb k) ^ 3 * (mw t k * √(1 / MG t 1) ^ 3) * (rexp (-‖x i - ctr (MG t)‖ ^ 2 / (1 / MG t 1)) / √(1 / MG t 1) ^ 3)) = mw t k * rexp (-MG t 1 * ‖x i - ctr (MG t)‖ ^ 2) -/ field_simp
  have k3 (t u) : K (.inr t) (.inr u) = MGram t u := by simp only [eK, MGram, dsq_eq]; /-> ⊢ ∑ k ∈ range nK, cloud k (X k (Sum.inr t)) (S k (Sum.inr t)) (X k (Sum.inr u)) (S k (Sum.inr u)) (‖P (Sum.inr t) - P (Sum.inr u)‖ ^ 2) = ∑ x ∈ range nK, cloud x (mchg t x) (mwid t x) (mchg u x) (mwid u x) (‖ctr (MG t) - ctr (MG u)‖ ^ 2) -/ rfl
  let v (L) := if L < nL b then z L else t
  let c (u) := ∑ L ∈ range (nL b + 1), v L * CX b L u
  have a1 := pk.sum_nonneg (univ.disjSum (range (nT + nS))) (Sum.elim w c) id
  --> a1 : 0 ≤ ∑ i ∈ univ.disjSum (range (nT + nS)), ∑ j ∈ univ.disjSum (range (nT + nS)), Sum.elim w c i * K (id i) (id j) * Sum.elim w c j
  simp +contextual only [sum_disjSum, sum_add_distrib, id, Sum.elim_inl, Sum.elim_inr, pk.symm (.inr _) (.inl _), k1, k2, k3] at a1
  --> a1 : 0 ≤ ∑ x_1, ∑ x_2, w x_1 * Kf (x x_1 - x x_2) * w x_2 + ∑ x_1 ∈ range (nT + nS), ∑ x_2, c x_1 * mg x_1 (x x_2) * w x_2 + (∑ x_1, ∑ x_2 ∈ range (nT + nS), w x_1 * mg x_2 (x x_1) * c x_2 + ∑ x ∈ range (nT + nS), ∑ x_1 ∈ range (nT + nS), c x * MGram x x_1 * c x_1)
  have a2 : quad (nT + nS) MGram c ≤ _ := le_trans (le_of_eq ((quad_conj _ _ _).trans (by simp only [quad, GC, mul_sum _ _ (CX _ _ _), mul_assoc (CX _ _ _)]))) (quad_le (h.2.1 b lb) v)
  --> a2 : quad (nT + nS) MGram c ≤ quad (nL b + 1) (fun i j => if i < nL b then if j < nL b then dlt i j else 2 * cLd b i else if j < nL b then 0 else 2 * Es) v
  have e1 (y) : ∑ u ∈ range (nT + nS), c u * mg u y = ∑ L ∈ range (nL b), z L * gL b L y + t * Um y := by
    refine (congrFun (lin_lin v (CX b)) y).symm.trans ?_
    --> ⊢ lin (nL b + 1) v (fun p => lin (nT + nS) (CX b p) mg) y = ∑ L ∈ range (nL b), z L * gL b L y + t * Um y
    rw [lin, sum_range_succ]
    --> ⊢ ∑ x ∈ range (nL b), v x * lin (nT + nS) (CX b x) mg y + v (nL b) * lin (nT + nS) (CX b (nL b)) mg y = …
    have l {n a} (h : a ∈ range n) := mem_range.1 h
    --> l : ∀ {n a : ℕ}, a ∈ range n → a < n
    simp +contextual only [lin, v, CX, l, if_true, lt_irrefl, if_false, sum_range_add, add_lt_iff_neg_left, Nat.not_lt_zero, zero_mul, sum_const_zero, add_zero, zero_add, one_mul]; /-> ⊢ ∑ x ∈ range (nL b), z x * ∑ x_1 ∈ range nT, CLd b x x_1 * mg x_1 y + t * ∑ x ∈ range nS, mg (nT + x) y = … -/ rfl
  have e2 : ∑ i, ∑ u ∈ range (nT + nS), w i * mg u (x i) * c u = ∑ i, w i * ∑ u ∈ range (nT + nS), c u * mg u (x i) := by
    simp only [mul_sum]; /-> ⊢ … = ∑ x_1, ∑ i ∈ range (nT + nS), w x_1 * (c i * mg i (x x_1)) -/ exact sum_congr rfl fun _ _ => sum_congr rfl fun _ _ => by ring
  have e3 : ∑ u ∈ range (nT + nS), ∑ i, c u * mg u (x i) * w i = ∑ i, ∑ u ∈ range (nT + nS), w i * mg u (x i) * c u := by
    rw [sum_comm]; /-> ⊢ ∑ y, ∑ x_1 ∈ range (nT + nS), c x_1 * mg x_1 (x y) * w y = ∑ i, ∑ u ∈ range (nT + nS), w i * mg u (x i) * c u -/ exact sum_congr rfl fun _ _ => sum_congr rfl fun _ _ => by ring
  rw [e3, e2] at a1; simp only [e1] at a1
  --> a1 : 0 ≤ … + ∑ x_1, w x_1 * (∑ L ∈ range (nL b), z L * gL b L (x x_1) + t * Um (x x_1)) + (∑ x_1, w x_1 * (∑ L ∈ range (nL b), z L * gL b L (x x_1) + t * Um (x x_1)) + …)
  replace a2 : quad (nT + nS) MGram c ≤ ∑ L ∈ range (nL b), (z L ^ 2 + 2 * t * (z L * cLd b L)) + 2 * Es * t ^ 2 := a2.trans_eq (by
    --> ⊢ quad (nL b + 1) (fun i j => if i < nL b then if j < nL b then dlt i j else 2 * cLd b i else if j < nL b then 0 else 2 * Es) v = … + 2 * Es * t ^ 2
    have l {n a} (h : a ∈ range n) := mem_range.1 h
    --> l : ∀ {n a : ℕ}, a ∈ range n → a < n
    simp +contextual only [quad, sum_range_succ, v, l, if_true, lt_irrefl, if_false, mul_zero, zero_mul, sum_const_zero]
    --> ⊢ ∑ x ∈ range (nL b), (∑ x_1 ∈ range (nL b), z x * dlt x x_1 * z x_1 + z x * (2 * cLd b x) * t) + (0 + t * (2 * Es) * t) = …
    refine congrArg₂ _ (sum_congr rfl fun L hL => ?_) (by ring)
    --> L : ℕ;  hL : L ∈ range (nL b)
    --> ⊢ ∑ x ∈ range (nL b), z L * dlt L x * z x + z L * (2 * cLd b L) * t = z L ^ 2 + 2 * t * (z L * cLd b L)
    simp [dlt, l hL]; /-> ⊢ z L * z L + z L * (2 * cLd b L) * t = z L ^ 2 + 2 * t * (z L * cLd b L) -/ ring)
  rw [quad] at a2; /-> a2 : ∑ i ∈ range (nT + nS), ∑ j ∈ range (nT + nS), c i * MGram i j * c j ≤ … -/ linarith only [a1, a2]

theorem OV_lin (hb : Base.Facts) (c d) : OV (lin nM c phi) (lin nM d phi) = ∑ p ∈ range nM, c p * d p := by
  rw [bil_OV.left _ t_phi (t_lin t_phi _)]; /-> ⊢ ∑ a ∈ range nM, c a * OV (phi a) (lin nM d phi) = ∑ p ∈ range nM, c p * d p -/ exact sum_congr rfl fun p hp => congrArg _ (ov_lin (orth hb) d hp)
theorem BM_pos (a c) : 0 < BM a c 1 := add_pos (BG_pos a) (BG_pos c)
theorem BM_ev (a c y) : ev (BM a c) y = be a y * be c y := ev_mul (g := BG a) (h := BG c) (BM_pos a c) y
theorem G2_eq (hb : Base.Facts) (b L k) : OV (pm (gL b L) (PP b k)) (pm (gL b L) (PP b k)) = if k < nm then G2 b L k else 0 := by
  split_ifs with hk; swap; /-> hk : ¬k < nm  ⊢ OV (pm (gL b L) (PP b k)) (pm (gL b L) (PP b k)) = 0 -/ simp [OV, pm, PP_zero b hk]
  --> hk : k < nm  ⊢ OV (pm (gL b L) (PP b k)) (pm (gL b L) (PP b k)) = G2 b L k
  have B := bil_PV (t_pm (t_PP b k) (t_PP b k)).weight
  --> B : Bil (PV (pm (PP b k) (PP b k)))
  have one (t u) (l : u ≤ t) : PV (pm (PP b k) (PP b k)) (mg t) (mg u) = TP b k t u := by
    have p := add_pos (MG_pos t) (MG_pos u)
    --> p : 0 < MG t 1 + MG u 1
    rw [show PV (pm (PP b k) (PP b k)) (mg t) (mg u) = PV (pm (mg t) (mg u)) (PP b k) (PP b k) by simp only [PV, pm, mul_comm],
      PP_rad hb, (bil_PV (t_pm (t_mg t) (t_mg u)).weight).both _ _ t_be t_be]
    --> ⊢ ∑ a ∈ range nR, PB b k a * ∑ b_1 ∈ range nR, PB b k b_1 * PV (pm (mg t) (mg u)) (be a) (be b_1) = TP b k t u
    have e (a c) : PV (pm (mg t) (mg u)) (be a) (be c) = OV4 t u a c := by
      simp only [OV4, if_pos l, PV, ← BM_ev, mg, pm_ev p]; /-> ⊢ ∫ (y : Space), ev (mulG (MG t) (MG u)) y * ev (BM a c) y = gov (MM t u 0) (MM t u 1) (MM t u 2) (MM t u 3) (MM t u 4) (BM a c 0) (BM a c 1) (BM a c 2) (BM a c 3) (BM a c 4) -/ exact OV_ev (g := MM t u) p (BM_pos a c)
    simp only [e, TP, if_pos l]
  refine Eq.trans (by simp only [OV, PV, pm]; congr 1; ext y; unfold gL; ring) ((B.both (n := nT) (m := nT) (CLd b L) (CLd b L) t_mg t_mg).trans ?_)
  --> ⊢ ∑ a ∈ range nT, CLd b L a * ∑ b_1 ∈ range nT, CLd b L b_1 * PV (pm (PP b k) (PP b k)) (mg a) (mg b_1) = G2 b L k
  refine sum_congr rfl fun t _ => congrArg _ (sum_congr rfl fun u _ => congrArg _ ?_)
  --> t : ℕ;  x✝¹ : t ∈ range nT;  u : ℕ;  x✝ : u ∈ range nT
  --> ⊢ PV (pm (PP b k) (PP b k)) (mg t) (mg u) = TP b k (max t u) (min t u)
  rcases le_total u t with l | l
  --> l : u ≤ t
  · simp [one t u l, l]
  --> l : t ≤ u
  · simp [B.symm (t_mg t) (t_mg u), one u t l, l]
theorem resid_eq (hb : Base.Facts) (b L k) : resid nM phi (gL b L) (PP b k) (EE b L k) = res2 b L k := by
  unfold res2; split_ifs with hk; swap; /-> hk : ¬k < nm  ⊢ resid nM phi (gL b L) (PP b k) (EE b L k) = 0 -/ simp [resid, lin, EE, PP_zero b hk, hk]
  --> hk : k < nm
  --> ⊢ … = G2 b L k - 2 * ∑ c ∈ range nB, (∑ q ∈ range nM, EE b L k q * Cp q c) * ∑ t ∈ range nT, CLd b L t * T3 b k t c + ∑ q ∈ range nM, EE b L k q * EE b L k q
  have t := t_pm (t_gL b L) (t_PP b k)
  --> t : Trial (pm (gL b L) (PP b k))
  have := bil_OV.sq (-1) t (t_lin (n := nM) t_phi (EE b L k))
  --> this : (OV (fun y => pm (gL b L) (PP b k) y + -1 * lin nM (EE b L k) phi y) fun y => pm (gL b L) (PP b k) y + -1 * lin nM (EE b L k) phi y) = OV (pm (gL b L) (PP b k)) (pm (gL b L) (PP b k)) + 2 * -1 * OV (lin nM (EE b L k) phi) (pm (gL b L) (PP b k)) + (-1) ^ 2 * OV (lin nM (EE b L k) phi) (lin nM (EE b L k) phi)
  rw [G2_eq hb, if_pos hk, OV_lin hb] at this
  --> this : … = G2 b L k + … + (-1) ^ 2 * ∑ p ∈ range nM, EE b L k p * EE b L k p
  refine Eq.trans (by simp only [resid, OV, pm, neg_one_mul, sub_eq_add_neg]) (this.trans ?_)
  --> ⊢ G2 b L k + 2 * -1 * OV (lin nM (EE b L k) phi) (pm (gL b L) (PP b k)) + (-1) ^ 2 * ∑ p ∈ range nM, EE b L k p * EE b L k p = …
  have e (c) : OV (be c) (pm (gL b L) (PP b k)) = ∑ t ∈ range nT, CLd b L t * T3 b k t c := by
    have e (t a) : PV (be c) (mg t) (be a) = OV3 t a c :=
      Eq.trans (by simp only [PV, OV, BM_ev, mg]; congr 1; ext y; ring) (OV_ev (MG_pos t) (BM_pos a c))
    rw [PP_rad hb]; /-> ⊢ OV (be c) (pm (gL b L) (lin nR (PB b k) be)) = ∑ t ∈ range nT, CLd b L t * T3 b k t c -/ exact ((bil_PV (t_be c).weight).both _ _ t_mg t_be).trans (by simp only [e, T3])
  rw [funext (phi_be hb), lin_lin, bil_OV.left _ t_be t]; simp only [e]; /-> ⊢ G2 b L k + 2 * -1 * ∑ x ∈ range nB, (∑ p ∈ range nM, EE b L k p * Cp p x) * ∑ t ∈ range nT, CLd b L t * T3 b k t x + … = G2 b L k - 2 * ∑ x ∈ range nB, (∑ p ∈ range nM, EE b L k p * Cp p x) * ∑ t ∈ range nT, CLd b L t * T3 b k t x + ∑ p ∈ range nM, EE b L k p * EE b L k p -/ ring
theorem N2_eq (hb : Base.Facts) (b) : ∑ k ∈ range nM, ∫ y, Kd Kf (nL b) (gL b) y * (PP b k y * PP b k y) = N2 b := by
  refine sum_congr rfl fun k _ => ?_
  --> k : ℕ;  x✝ : k ∈ range nM
  --> ⊢ … = K0 * ∑ a ∈ range nM, OO b a k * OO b a k - ∑ L ∈ range (nL b), if k < nm then G2 b L k else 0
  have I := fun L (_ : L ∈ range (nL b)) => (t_pm (t_pm (t_gL b L) (t_PP b k)) (t_pm (t_gL b L) (t_PP b k))).integrable
  --> I : ∀ L ∈ range (nL b), Integrable (pm (pm (gL b L) (PP b k)) (pm (gL b L) (PP b k))) volume
  simp only [← G2_eq hb, ← OV_lin hb]
  --> ⊢ … = K0 * OV (lin nM (fun p => OO b p k) phi) (lin nM (fun p => OO b p k) phi) - ∑ x ∈ range (nL b), OV (pm (gL b x) (PP b k)) (pm (gL b x) (PP b k))
  change _ = K0 * (∫ y, pm (PP b k) (PP b k) y) - ∑ L ∈ range (nL b), ∫ y, pm (pm (gL b L) (PP b k)) (pm (gL b L) (PP b k)) y
  --> ⊢ … = (K0 * ∫ (y : Space), pm (PP b k) (PP b k) y) - ∑ L ∈ range (nL b), ∫ (y : Space), pm (pm (gL b L) (PP b k)) (pm (gL b L) (PP b k)) y
  rw [← integral_finsetSum _ I, ← integral_const_mul, ← integral_sub ((t_pm (t_PP b k) (t_PP b k)).integrable.const_mul _) (integrable_finsetSum _ I)]
  --> ⊢ … = ∫ (a : Space), K0 * pm (PP b k) (PP b k) a - ∑ i ∈ range (nL b), pm (pm (gL b i) (PP b k)) (pm (gL b i) (PP b k)) a
  simp only [Kd, Kf_zero, pm, sub_mul, sum_mul, ← sq, mul_pow]

theorem psd4_D4 (h : Dual.Facts) (b) (lb : b < 2) (w) (lw : w < 2) : psd4 nM (D4 b (w + 1)) := fun c => by
  --> ⊢ 0 ≤ q4 nM (D4 b (w + 1)) c
  refine (psd_reindex (h.2.2.2.2.2.1 b lb w lw) (range nM ×ˢ range nM) (fun t => IX t.1 t.2) (fun t ht => by
    --> t : ℕ × ℕ;  ht : t ∈ range nM ×ˢ range nM  ⊢ IX t.1 t.2 < nG + 1
    simp only [mem_product, mem_range] at ht; exact Nat.lt_succ_of_le (h.2.2.1 _ ht.1 _ ht.2).1) fun t => if IX t.1 t.2 < nG then c t.1 t.2 else 0).trans_eq ?_
  --> ⊢ (∑ a ∈ range nM ×ˢ range nM, ∑ b_1 ∈ range nM ×ˢ range nM, (if IX a.1 a.2 < nG then c a.1 a.2 else 0) * SM b (w + 1) (IX a.1 a.2) (IX b_1.1 b_1.2) * if IX b_1.1 b_1.2 < nG then c b_1.1 b_1.2 else 0) = q4 nM (D4 b (w + 1)) c
  simp only [sum_product, q4, S4, S2]
  --> ⊢ (∑ x ∈ range nM, ∑ x_1 ∈ range nM, ∑ x_2 ∈ range nM, ∑ x_3 ∈ range nM, (if IX x x_1 < nG then c x x_1 else 0) * SM b (w + 1) (IX x x_1) (IX x_2 x_3) * if IX x_2 x_3 < nG then c x_2 x_3 else 0) = ∑ x ∈ range nM, ∑ q ∈ range nM, ∑ x_1 ∈ range nM, ∑ x_2 ∈ range nM, c x q * D4 b (w + 1) x q x_1 x_2 * c x_1 x_2
  refine sum_congr rfl fun p _ => sum_congr rfl fun q _ => sum_congr rfl fun r _ => sum_congr rfl fun s _ => ?_
  --> p : ℕ;  x✝³ : p ∈ range nM;  q : ℕ;  x✝² : q ∈ range nM;  r : ℕ;  x✝¹ : r ∈ range nM;  s : ℕ
  --> x✝ : s ∈ range nM
  --> ⊢ ((if IX p q < nG then c p q else 0) * SM b (w + 1) (IX p q) (IX r s) * if IX r s < nG then c r s else 0) = c p q * D4 b (w + 1) p q r s * c r s
  by_cases x : IX p q < nG <;> by_cases y : IX r s < nG <;> simp [D4, x, y]
theorem gdual (h : Dual.Facts) (b) (lb : b < 2) : Gdual nM (nL b) (D4 b 0) (gzero b) (SM b 0 nG nG) (fun L p q => EE b L p q + YY b L p q)
    fun L => 1 / 2 - 2 * ∑ k ∈ range nM, thd b L k := fun x t z => by
  --> ⊢ 0 ≤ q4 nM (D4 b 0) x + 2 * (t * S2 nM fun p q => gzero b p q * x p q) + SM b 0 nG nG * t ^ 2 + ∑ L ∈ range (nL b), ((fun L => 1 / 2 - 2 * ∑ k ∈ range nM, thd b L k) L * (z L * z L) + 2 * (z L * S2 nM fun p q => (fun L p q => EE b L p q + YY b L p q) L p q * x p q))
  have ix {p q} (hp : p ∈ range nM) (hq : q ∈ range nM) := h.2.2.1 p (mem_range.1 hp) q (mem_range.1 hq)
  --> ix : ∀ {p q : ℕ}, p ∈ range nM → q ∈ range nM → IX p q ≤ nG ∧ (GI (IX p q) = p ∧ GJ (IX p q) = q ∧ IX p q < nG ∨ IX p q = nG ∧ nm ≤ p ∧ no ≤ p ∧ no ≤ q)
  obtain ⟨y, ey⟩ : ∃ y : ℕ → ℕ → ℝ, ∀ p q, y p q = if IX p q < nG then x p q else 0 := ⟨_, fun _ _ => rfl⟩
  have a := psd_reindex (h.2.2.2.2.1 b lb) ((range nM ×ˢ range nM).disjSum ((range 1).disjSum (range (nL b))))
    (Sum.elim (fun t => IX t.1 t.2) (Sum.elim (fun _ => nG) (nG + 1 + ·))) (by
      --> ⊢ ∀ a ∈ (range nM ×ˢ range nM).disjSum ((range 1).disjSum (range (nL b))), Sum.elim (fun t => IX t.1 t.2) (Sum.elim (fun x => nG) fun x => nG + 1 + x) a < nG + 1 + nL b
      rintro (t | u | L) ht <;> simp only [inl_mem_disjSum, inr_mem_disjSum, mem_product, Sum.elim_inl, Sum.elim_inr] at ht ⊢
      --> t : ℕ × ℕ;  ht : t.1 ∈ range nM ∧ t.2 ∈ range nM  ⊢ IX t.1 t.2 < nG + 1 + nL b
      · have := (ix ht.1 ht.2).1; /-> this : IX t.1 t.2 ≤ nG -/ omega
      --> u : ℕ;  ht : u ∈ range 1  ⊢ nG < nG + 1 + nL b
      · omega
      --> L : ℕ;  ht : L ∈ range (nL b)  ⊢ nG + 1 + L < nG + 1 + nL b
      · have := mem_range.1 ht; omega) (Sum.elim (fun t => y t.1 t.2) (Sum.elim (fun _ => t) z))
  have n1 (L) : ¬nG + 1 + L ≤ nG ∧ ¬nG + 1 + L < nG ∧ ¬nG + 1 + L = nG := by omega
  have g1 (p) (hp : p ∈ range nM) (q) (hq : q ∈ range nM) (L) : GX b (IX p q) (nG + 1 + L) = 0 := by simp only [GX, (ix hp hq).1, n1, if_true, if_false]
  have g2 (L) : GX b nG (nG + 1 + L) = 0 ∧ GX b (nG + 1 + L) nG = 0 := by simp only [GX, n1, le_refl, lt_irrefl, if_true, if_false, and_self]
  simp +contextual only [sum_disjSum, sum_product, sum_range_one, Sum.elim_inl, Sum.elim_inr, g1, g2, mul_zero, zero_mul, sum_const_zero, add_zero, zero_add] at a
  simp only [sum_add_distrib] at a
  have e1 : q4 nM (D4 b 0) x = q4 nM (fun p q r s => GX b (IX p q) (IX r s)) y := S4_congr fun p hp q hq r hr s hs => by
    --> p : ℕ;  hp : p ∈ range nM;  q : ℕ;  hq : q ∈ range nM;  r : ℕ;  hr : r ∈ range nM;  s : ℕ
    --> hs : s ∈ range nM
    --> ⊢ x p q * D4 b 0 p q r s * x r s = y p q * (fun p q r s => GX b (IX p q) (IX r s)) p q r s * y r s
    by_cases u : IX p q < nG <;> by_cases v : IX r s < nG <;> simp [D4, GX, ey, u, v, (ix hp hq).1, (ix hr hs).1]
  have e2 : 2 * (t * S2 nM fun p q => gzero b p q * x p q) = S2 nM (fun p q => y p q * GX b (IX p q) nG * t) + S2 nM fun p q => t * GX b nG (IX p q) * y p q := by
    rw [← S2_mul, ← S2_mul, ← S2_add]; refine S2_congr fun p hp q hq => ?_
    --> p : ℕ;  hp : p ∈ range nM;  q : ℕ;  hq : q ∈ range nM
    --> ⊢ 2 * (t * (gzero b p q * x p q)) = y p q * GX b (IX p q) nG * t + t * GX b nG (IX p q) * y p q
    simp only [gzero, ey, GX, (ix hp hq).1, le_refl, if_true]; /-> ⊢ 2 * (t * ((if IX p q < nG then (SM b 0 (IX p q) nG + SM b 0 nG (IX p q)) / 2 else 0) * x p q)) = (if IX p q < nG then x p q else 0) * SM b 0 (IX p q) nG * t + t * SM b 0 nG (IX p q) * if IX p q < nG then x p q else 0 -/ split_ifs <;> ring
  have e3 (L) : 2 * (z L * S2 nM fun p q => (EE b L p q + YY b L p q) * x p q) = S2 nM fun p q => z L * GX b (nG + 1 + L) (IX p q) * y p q := by
    rw [← S2_mul, ← S2_mul]; refine S2_congr fun p hp q hq => ?_
    --> p : ℕ;  hp : p ∈ range nM;  q : ℕ;  hq : q ∈ range nM
    --> ⊢ 2 * (z L * ((EE b L p q + YY b L p q) * x p q)) = z L * GX b (nG + 1 + L) (IX p q) * y p q
    rcases (ix hp hq).2 with e | ⟨e, u, v, w⟩
    --> e : GI (IX p q) = p ∧ GJ (IX p q) = q ∧ IX p q < nG
    · simp only [GX, ey, n1, e, if_true, if_false, Nat.add_sub_cancel_left]; /-> ⊢ 2 * (z L * ((EE b L p q + YY b L p q) * x p q)) = z L * (2 * (EE b L p q + YY b L p q)) * x p q -/ ring
    --> e : IX p q = nG;  u : nm ≤ p;  v : no ≤ p;  w : no ≤ q
    · simp [ey, e, EE, YY, u.not_gt, v.not_gt, w.not_gt]
  have e4 (L) (hL : L ∈ range (nL b)) : (1 / 2 - 2 * ∑ k ∈ range nM, thd b L k) * (z L * z L) = ∑ K ∈ range (nL b), z L * GX b (nG + 1 + L) (nG + 1 + K) * z K := by
    simp only [GX, n1, if_false, Nat.add_sub_cancel_left, add_right_inj, mul_ite, ite_mul, mul_zero, zero_mul, sum_ite_eq, hL, if_true]; /-> ⊢ (1 / 2 - 2 * ∑ k ∈ range nM, thd b L k) * (z L * z L) = z L * (1 / 2 - 2 * ∑ k ∈ range nM, thd b L k) * z L -/ ring
  have e5 : GX b nG nG = SM b 0 nG nG := by simp only [GX, le_refl, if_true]
  rw [e1, e2, sum_add_distrib, sum_congr rfl e4]; simp only [e3]; rw [e5] at a
  --> ⊢ 0 ≤ q4 nM (fun p q r s => GX b (IX p q) (IX r s)) y + ((S2 nM fun p q => y p q * GX b (IX p q) nG * t) + S2 nM fun p q => t * GX b nG (IX p q) * y p q) + SM b 0 nG nG * t ^ 2 + (∑ x ∈ range (nL b), ∑ K ∈ range (nL b), z x * GX b (nG + 1 + x) (nG + 1 + K) * z K + ∑ x ∈ range (nL b), S2 nM fun p q => z x * GX b (nG + 1 + x) (IX p q) * y p q)
  simp only [q4, S4, S2]; /-> ⊢ 0 ≤ ∑ x ∈ range nM, ∑ q ∈ range nM, ∑ x_1 ∈ range nM, ∑ x_2 ∈ range nM, y x q * GX b (IX x q) (IX x_1 x_2) * y x_1 x_2 + (∑ x ∈ range nM, ∑ x_1 ∈ range nM, y x x_1 * GX b (IX x x_1) nG * t + ∑ x ∈ range nM, ∑ x_1 ∈ range nM, t * GX b nG (IX x x_1) * y x x_1) + SM b 0 nG nG * t ^ 2 + (… + ∑ x ∈ range (nL b), ∑ x_1 ∈ range nM, ∑ x_2 ∈ range nM, z x * GX b (nG + 1 + x) (IX x_1 x_2) * y x_1 x_2) -/ linarith only [a]

theorem block_psd (h : Dual.Facts) (b) (lb : b < 2) (e) (le : e < 2) : psd nI fun I J => Lpart b e I J + Nrest b e I J := fun x => by
  obtain ⟨⟨t0, lz, ix, z, off⟩, P, -⟩ := h.2.2.2.2.2.2
  --> t0 : 0 ≤ offtol;  lz : ∀ e < 2, lzero e ≤ nLr e
  --> ix : ∀ I < nI, cls I < 2 ∧ plc I < csz (cls I) ∧ lst (cls I) (plc I) = I
  --> z : ∀ b < 2, ∀ e < 2, ∀ I < nI, ∀ l < nLr e, (cls I = if l < lzero e then 0 else 1) ∨ LS b e I l = 0 ∧ LD b e I l = 0
  --> off : ∀ b < 2, ∀ e < 2, ∀ I < nI, ∀ J < nI, cls I = cls J ∨ |Nrest b e I J| ≤ offtol
  --> P : ∀ b < 2, ∀ e < 2, ∀ c < 2, psd (csz c) fun i j => (if j < i then Lcls b e c (lst c i) (lst c j) * 2 else if i = j then Lcls b e c (lst c i) (lst c j) - ↑nI * offtol else 0) + Nrest b e (lst c i) (lst c j)
  have a1 := quad_nonneg (psd_of_blocks (P b lb e le) cls plc fun I hI => ⟨(ix I hI).1, (ix I hI).2.1⟩) x
  --> a1 : 0 ≤ quad nI (fun i j => if cls i = cls j then (if plc j < plc i then Lcls b e (cls i) (lst (cls i) (plc i)) (lst (cls i) (plc j)) * 2 else if plc i = plc j then Lcls b e (cls i) (lst (cls i) (plc i)) (lst (cls i) (plc j)) - ↑nI * offtol else 0) + Nrest b e (lst (cls i) (plc i)) (lst (cls i) (plc j)) else 0) x
  have o (I) (hI : I ∈ range nI) (J) (hJ : J ∈ range nI) : |if cls I = cls J then 0 else Nrest b e I J| ≤ offtol := by
    split_ifs with c
    --> c : cls I = cls J  ⊢ |0| ≤ offtol
    · simpa using t0
    --> c : ¬cls I = cls J  ⊢ |Nrest b e I J| ≤ offtol
    · exact (off b lb e le I (mem_range.1 hI) J (mem_range.1 hJ)).resolve_left c
  have a2 : |quad nI (fun I J => if cls I = cls J then 0 else Nrest b e I J) x| ≤ quad nI (fun I J => if I = J then nI * offtol else 0) x := by
    rw [quad_diagonal]; refine (abs_quad_le x).trans (sum_le_sum fun I hI => mul_le_mul_of_nonneg_right ?_ (sq_nonneg _))
    --> I : ℕ;  hI : I ∈ range nI
    --> ⊢ ∑ j ∈ range nI, (|if cls I = cls j then 0 else Nrest b e I j| + |if cls j = cls I then 0 else Nrest b e j I|) / 2 ≤ ↑nI * offtol
    exact (sum_le_card_nsmul _ _ offtol fun J hJ => by linarith only [o I hI J hJ, o J hJ I hI]).trans_eq (by simp)
  have sp (I J) : Lpart b e I J = Lcls b e 0 I J + Lcls b e 1 I J := by
    have r (f : ℕ → ℝ) := sum_range_add f (lzero e) (nLr e - lzero e)
    --> r : ∀ (f : ℕ → ℝ), ∑ x ∈ range (lzero e + (nLr e - lzero e)), f x = ∑ x ∈ range (lzero e), f x + ∑ x ∈ range (nLr e - lzero e), f (lzero e + x)
    rw [Nat.add_sub_cancel' (lz e le)] at r
    --> r : ∀ (f : ℕ → ℝ), ∑ x ∈ range (nLr e), f x = …
    simp only [Lpart, r, Lcls, Lblock, if_true, one_ne_zero, if_false, zero_add]; split_ifs <;> ring
  have sy (c I J) : Lcls b e c J I = Lcls b e c I J := by simp only [Lcls, Lblock, mul_comm (LS b e J _), mul_comm (LD b e J _), and_comm]
  have zz (c) (hc : c < 2) (I) (hI : I < nI) (J) (n : cls I ≠ c) : Lcls b e c I J = 0 := by
    have k (o n) (t : ∀ l ∈ range n, o + l < nLr e ∧ cls I ≠ if o + l < lzero e then 0 else 1) : Lblock b e o n I J = 0 := by
      have u (l) (hl : l ∈ range n) := (z b lb e le I hI _ (t l hl).1).resolve_left (t l hl).2
      --> u : ∀ l ∈ range n, LS b e I (o + l) = 0 ∧ LD b e I (o + l) = 0
      simp +contextual only [Lblock, u, zero_mul, sum_const_zero]; /-> ⊢ (0 + if min (PI I) (PJ I) < nm ∧ min (PI J) (PJ J) < nm then epsB b * 0 else 0) = 0 -/ simp
    have := lz e le
    --> this : lzero e ≤ nLr e
    unfold Lcls; /-> ⊢ (if c = 0 then Lblock b e 0 (lzero e) I J else Lblock b e (lzero e) (nLr e - lzero e) I J) = 0 -/ split_ifs <;> refine k _ _ fun l hl => ?_ <;> have := mem_range.1 hl <;> split_ifs <;> omega
  have eL (I) (hI : I < nI) (J) (hJ : J < nI) : Lpart b e I J = if cls I = cls J then Lcls b e (cls I) I J else 0 := by
    have u := fun c hc => zz c hc I hI J
    --> u : ∀ c < 2, cls I ≠ c → Lcls b e c I J = 0
    have v := fun c hc => zz c hc J hJ I
    --> v : ∀ c < 2, cls J ≠ c → Lcls b e c J I = 0
    simp only [sy _ I J] at v
    --> v : ∀ c < 2, cls J ≠ c → Lcls b e c I J = 0
    rw [sp]; have p := (ix I hI).1; have q := (ix J hJ).1
    --> p : cls I < 2;  q : cls J < 2
    --> ⊢ Lcls b e 0 I J + Lcls b e 1 I J = if cls I = cls J then Lcls b e (cls I) I J else 0
    generalize cls I = c at *; generalize cls J = d at *
    --> c : ℕ;  u : ∀ c_1 < 2, c ≠ c_1 → Lcls b e c_1 I J = 0;  p : c < 2;  d : ℕ
    --> v : ∀ c < 2, d ≠ c → Lcls b e c I J = 0;  q : d < 2
    --> ⊢ Lcls b e 0 I J + Lcls b e 1 I J = if c = d then Lcls b e c I J else 0
    interval_cases c <;> interval_cases d <;> simp [u, v]
  refine (add_nonneg a1 (neg_le_iff_add_nonneg.1 (abs_le.1 a2).1)).trans_eq ?_
  rw [← quad_add, ← quad_add]
  --> ⊢ quad nI (fun i j => (if cls i = cls j then (if plc j < plc i then Lcls b e (cls i) (lst (cls i) (plc i)) (lst (cls i) (plc j)) * 2 else if plc i = plc j then Lcls b e (cls i) (lst (cls i) (plc i)) (lst (cls i) (plc j)) - ↑nI * offtol else 0) + Nrest b e (lst (cls i) (plc i)) (lst (cls i) (plc j)) else 0) + ((if cls i = cls j then 0 else Nrest b e i j) + if i = j then ↑nI * offtol else 0)) x = …
  refine (S2_tri _ _).trans (Eq.trans (sum_congr rfl fun I hI => sum_congr rfl fun J hJ => congrArg _ ?_) (S2_tri _ _).symm)
  --> I : ℕ;  hI : I ∈ range nI;  J : ℕ;  hJ : J ∈ range (I + 1)  ⊢ (long)
  rw [mem_range] at hI hJ
  --> hI : I < nI;  hJ : J < I + 1  ⊢ (long)
  replace hJ : J < nI := by omega
  beta_reduce; rw [eL I hI J hJ, eL J hJ I hI]
  by_cases ij : I = J
  --> ij : I = J  ⊢ (long)
  · subst ij; simp only [if_true, lt_irrefl, if_false, (ix I hI).2.2]; /-> hJ : I < nI  ⊢ x I * (Lcls b e (cls I) I I - ↑nI * offtol + Nrest b e I I + (0 + ↑nI * offtol)) * x I + x I * (Lcls b e (cls I) I I - ↑nI * offtol + Nrest b e I I + (0 + ↑nI * offtol)) * x I = x I * (Lcls b e (cls I) I I + Nrest b e I I) * x I + x I * (Lcls b e (cls I) I I + Nrest b e I I) * x I -/ ring
  --> ij : ¬I = J  ⊢ (long)
  by_cases c : cls I = cls J
  --> c : cls I = cls J  ⊢ (long)
  · have u := (ix I hI).2.2; have v := (ix J hJ).2.2; rw [c] at u
    --> u : lst (cls J) (plc I) = I;  v : lst (cls J) (plc J) = J  ⊢ (long)
    have : plc I ≠ plc J := fun t => ij (by rw [← u, t, v])
    simp only [c, u, v, ij, Ne.symm ij, if_true, if_false, sy _ I J]; split_ifs <;> first | omega | ring
  --> c : ¬cls I = cls J  ⊢ (long)
  · simp only [c, Ne.symm c, ij, Ne.symm ij, if_false]; /-> ⊢ x I * (0 + (Nrest b e I J + 0)) * x J + x J * (0 + (Nrest b e J I + 0)) * x I = x I * (0 + Nrest b e I J) * x J + x J * (0 + Nrest b e J I) * x I -/ ring

theorem pair_psd (hb : Base.Facts) (hp : Pair.Facts) (h : Dual.Facts) (b) (lb : b < 2) (c) :
    q4 nM (fun p q r s => A2n b p q r s + A2n b q p s r) c ≤
      BB (fun p q => c p q + dO nM (OO b) c p q) + epsB b * BB (dO nM (OO b) c) - (1 + epsB b) * q4 nM (RD Rf (PP b) phi) c := by
  have sN (p q r s) : NN b q p s r = NN b p q r s := by
    have S {a b c d} (ha : Trial a) (hb : Trial b) (hc : Trial c) (hd : Trial d) : II Rf (fun y => a y * b y) (fun y => c y * d y) = II Rf (fun y => c y * d y) fun y => a y * b y :=
      (bil_II w_Rf Rf_symm).symm (t_pm ha hb) (t_pm hc hd)
    simp only [NN, ← RD_eq hb hp, RD]
    rw [S (t_PP b q) (t_PP b s) (t_phi p) (t_phi r), S (t_PP b q) (t_phi s) (t_phi p) (t_PP b r), S (t_phi q) (t_PP b s) (t_PP b p) (t_phi r), S (t_phi q) (t_phi s) (t_PP b p) (t_PP b r)]; ring
  let F (e) : T4 := fun p q r s => ∑ l ∈ range (nLr e), (LL e l p q + LO b e l p q) * (LL e l r s + LO b e l r s) +
    epsB b * ∑ l ∈ range (nLr e), LO b e l p q * LO b e l r s - (NN b p q r s + sgn e * NN b p q s r) * 0.5
  have sO (e l) {p q} (h1 : p ∈ range nM) (h2 : q ∈ range nM) : LO b e l q p = sgn e * LO b e l p q := by
    rw [LO, LO, add_comm, mul_add, mul_sum, mul_sum]
    --> ⊢ ∑ a ∈ range nM, OO b a p * LL e l q a + ∑ a ∈ range nM, OO b a q * LL e l a p = ∑ i ∈ range nM, sgn e * (OO b i p * LL e l i q) + ∑ i ∈ range nM, sgn e * (OO b i q * LL e l p i)
    exact congrArg₂ _ (sum_congr rfl fun a ha => by rw [LL_sym hp e l ha h2]; ring) (sum_congr rfl fun a ha => by rw [LL_sym hp e l h1 ha]; /-> a : ℕ;  ha : a ∈ range nM  ⊢ OO b a q * (sgn e * LL e l p a) = sgn e * (OO b a q * LL e l p a) -/ ring)
  have pos (e) (le : e < 2) : 0 ≤ q4 nM (F e) c := by
    have eD (I l) : LD b e I l = LO b e l (PI I) (PJ I) := by
      unfold LD; split_ifs with t; /-> t : min (PI I) (PJ I) < nm  ⊢ LO b e l (PI I) (PJ I) = LO b e l (PI I) (PJ I) -/ rfl
      --> t : ¬min (PI I) (PJ I) < nm  ⊢ 0 = LO b e l (PI I) (PJ I)
      simp only [min_lt_iff, not_or] at t; /-> t : ¬PI I < nm ∧ ¬PJ I < nm -/ simp [LO, OO, t]
    have eL (I J) : Lpart b e I J = ∑ l ∈ range (nLr e), LS b e I l * LS b e J l + epsB b * ∑ l ∈ range (nLr e), LD b e I l * LD b e J l := by
      unfold Lpart; split_ifs with t; /-> t : min (PI I) (PJ I) < nm ∧ min (PI J) (PJ J) < nm  ⊢ … = ∑ l ∈ range (nLr e), LS b e I l * LS b e J l + epsB b * ∑ l ∈ range (nLr e), LD b e I l * LD b e J l -/ rfl
      --> t : ¬(min (PI I) (PJ I) < nm ∧ min (PI J) (PJ J) < nm)
      --> ⊢ … + 0 = ∑ l ∈ range (nLr e), LS b e I l * LS b e J l + …
      rcases not_and_or.1 t with t | t <;> simp only [LD, if_neg t, mul_zero, zero_mul, sum_const_zero]
    have P := block_psd h b lb e le
    --> P : psd nI fun I J => Lpart b e I J + Nrest b e I J
    let w (p q : ℕ) : ℝ := if q < p then 1 else if p < q then sgn e else (1 + sgn e) / 2
    have srt (f : ℕ → ℕ → ℝ) (s : ∀ p ∈ range nM, ∀ q ∈ range nM, f q p = sgn e * f p q) {p q} (h1 : p ∈ range nM) (h2 : q ∈ range nM) : w p q * f (max p q) (min p q) = f p q := by
      rcases lt_trichotomy p q with l | rfl | l
      --> l : p < q
      · simp [w, l, l.le, l.not_gt, s q h2 p h1]
      --> h2 : p ∈ range nM  ⊢ w p p * f (max p p) (min p p) = f p p
      · simp [w]; /-> ⊢ (1 + sgn e) / 2 * f p p = f p p -/ linarith [s p h1 p h1]
      --> l : q < p
      · simp [w, l, l.le]
    have ix {p q} (h1 : p ∈ range nM) (h2 : q ∈ range nM) := hp.1 p (mem_range.1 h1) q (mem_range.1 h2)
    --> ix : ∀ {p q : ℕ}, p ∈ range nM → q ∈ range nM → TI p q < nI ∧ TI p q = TI q p ∧ PI (TI p q) = max p q ∧ PJ (TI p q) = min p q
    refine (psd_reindex P (range nM ×ˢ range nM) (fun t => TI t.1 t.2) (fun t ht => (ix (mem_product.1 ht).1 (mem_product.1 ht).2).1) fun t => w t.1 t.2 * c t.1 t.2).trans_eq ?_
    --> ⊢ ∑ a ∈ range nM ×ˢ range nM, ∑ b_1 ∈ range nM ×ˢ range nM, w a.1 a.2 * c a.1 a.2 * (Lpart b e (TI a.1 a.2) (TI b_1.1 b_1.2) + Nrest b e (TI a.1 a.2) (TI b_1.1 b_1.2)) * (w b_1.1 b_1.2 * c b_1.1 b_1.2) = q4 nM (F e) c
    simp only [sum_product, q4, S4, S2]
    --> ⊢ ∑ x ∈ range nM, ∑ x_1 ∈ range nM, ∑ x_2 ∈ range nM, ∑ x_3 ∈ range nM, w x x_1 * c x x_1 * (Lpart b e (TI x x_1) (TI x_2 x_3) + Nrest b e (TI x x_1) (TI x_2 x_3)) * (w x_2 x_3 * c x_2 x_3) = ∑ x ∈ range nM, ∑ q ∈ range nM, ∑ x_1 ∈ range nM, ∑ x_2 ∈ range nM, c x q * F e x q x_1 x_2 * c x_1 x_2
    refine sum_congr rfl fun p h1 => sum_congr rfl fun q h2 => sum_congr rfl fun r h3 => sum_congr rfl fun s h4 => ?_
    --> p : ℕ;  h1 : p ∈ range nM;  q : ℕ;  h2 : q ∈ range nM;  r : ℕ;  h3 : r ∈ range nM;  s : ℕ
    --> h4 : s ∈ range nM
    --> ⊢ w p q * c p q * (Lpart b e (TI p q) (TI r s) + Nrest b e (TI p q) (TI r s)) * (w r s * c r s) = c p q * F e p q r s * c r s
    rw [← srt (F e p q) (fun r h3 s h4 => by
        --> h3✝ : r✝ ∈ range nM;  h4✝ : s✝ ∈ range nM  ⊢ F e p q s r = sgn e * F e p q r s
        simp only [F, sO e _ h3 h4, LL_sym hp e _ h3 h4, ← mul_add, mul_left_comm _ (sgn e), ← mul_sum]
        --> ⊢ sgn e * (∑ i ∈ range (nLr e), (LL e i p q + LO b e i p q) * (LL e i r s + LO b e i r s) + epsB b * ∑ i ∈ range (nLr e), LO b e i p q * LO b e i r s) - (NN b p q s r + sgn e * NN b p q r s) * 0.5 = sgn e * (∑ l ∈ range (nLr e), (LL e l p q + LO b e l p q) * (LL e l r s + LO b e l r s) + epsB b * ∑ l ∈ range (nLr e), LO b e l p q * LO b e l r s - (NN b p q r s + sgn e * NN b p q s r) * 0.5)
        linear_combination 0.5 * NN b p q s r * sgn_sq e) h3 h4,
      ← srt (fun p q => F e p q (max r s) (min r s)) (fun p h1 q h2 => by
        --> h1✝ : p✝ ∈ range nM;  h2✝ : q✝ ∈ range nM
        --> ⊢ F e q p (max r s) (min r s) = sgn e * F e p q (max r s) (min r s)
        simp only [F, sO e _ h1 h2, LL_sym hp e _ h1 h2, ← mul_add, mul_assoc (sgn e), ← mul_sum, sN p q]
        linear_combination 0.5 * NN b p q (min r s) (max r s) * sgn_sq e) h1 h2]
    --> ⊢ … = c p q * (w r s * (w p q * F e (max p q) (min p q) (max r s) (min r s))) * c r s
    simp only [eL, LS, eD, Nrest, (ix h1 h2).2.2, (ix h3 h4).2.2, F]
    split_ifs with t
    --> t : TI p q = TI r s ∧ max p q = min p q  ⊢ (long)
    · obtain rfl : p = q := by omega
      have : w p p * (1 - sgn e) = 0 := by simp only [w, lt_irrefl, if_false]; /-> ⊢ (1 + sgn e) / 2 * (1 - sgn e) = 0 -/ linear_combination -sgn_sq e / 2
      linear_combination c p p * w r s * c r s * this
    --> t : ¬(TI p q = TI r s ∧ max p q = min p q)  ⊢ (long)
    · ring
  have eO (e l) : S2 nM (fun p q => LL e l p q * dO nM (OO b) c p q) = S2 nM fun p q => LO b e l p q * c p q := by
    simp only [dO, LO, mul_add, add_mul, S2_add]; simp only [S2, mul_sum, sum_mul]
    --> ⊢ ∑ x ∈ range nM, ∑ x_1 ∈ range nM, ∑ i ∈ range nM, LL e l x x_1 * (OO b x i * c i x_1) + ∑ x ∈ range nM, ∑ x_1 ∈ range nM, ∑ i ∈ range nM, LL e l x x_1 * (OO b x_1 i * c x i) = ∑ x ∈ range nM, ∑ x_1 ∈ range nM, ∑ i ∈ range nM, OO b i x * LL e l i x_1 * c x x_1 + ∑ x ∈ range nM, ∑ x_1 ∈ range nM, ∑ i ∈ range nM, OO b i x_1 * LL e l x i * c x x_1
    refine congrArg₂ _ ?_ (sum_congr rfl fun p _ => ?_)
    --> ⊢ ∑ x ∈ range nM, ∑ x_1 ∈ range nM, ∑ i ∈ range nM, LL e l x x_1 * (OO b x i * c i x_1) = ∑ x ∈ range nM, ∑ x_1 ∈ range nM, ∑ i ∈ range nM, OO b i x * LL e l i x_1 * c x x_1
    · rw [sum_comm_cycle]; refine sum_congr rfl fun p _ => ?_
      --> p : ℕ;  x✝ : p ∈ range nM
      --> ⊢ ∑ x ∈ range nM, ∑ y ∈ range nM, LL e l x y * (OO b x p * c p y) = ∑ x ∈ range nM, ∑ i ∈ range nM, OO b i p * LL e l i x * c p x
      rw [sum_comm]; /-> ⊢ ∑ y ∈ range nM, ∑ x ∈ range nM, LL e l x y * (OO b x p * c p y) = … -/ exact sum_congr rfl fun _ _ => sum_congr rfl fun _ _ => by ring
    --> p : ℕ;  x✝ : p ∈ range nM
    --> ⊢ ∑ x ∈ range nM, ∑ i ∈ range nM, LL e l p x * (OO b x i * c p i) = ∑ x ∈ range nM, ∑ i ∈ range nM, OO b i x * LL e l p i * c p x
    · rw [sum_comm]; /-> ⊢ ∑ y ∈ range nM, ∑ x ∈ range nM, LL e l p x * (OO b x y * c p y) = … -/ exact sum_congr rfl fun _ _ => sum_congr rfl fun _ _ => by ring
  have sq (n) (A : ℕ → ℕ → ℕ → ℝ) : ∑ l ∈ range n, S2 nM (fun p q => A l p q * c p q) ^ 2 = q4 nM (fun p q r s => ∑ l ∈ range n, A l p q * A l r s) c := by
    induction n with
    --> ⊢ ∑ l ∈ range 0, … = q4 nM (fun p q r s => ∑ l ∈ range 0, A l p q * A l r s) c
    | zero => simp [q4, S4, S2]
    | succ n ih =>
      --> ih : ∑ l ∈ range n, (S2 nM fun p q => A l p q * c p q) ^ 2 = q4 nM (fun p q r s => ∑ l ∈ range n, A l p q * A l r s) c
      --> ⊢ ∑ l ∈ range (n + 1), … = q4 nM (fun p q r s => ∑ l ∈ range (n + 1), A l p q * A l r s) c
      simp only [sum_range_succ, ih, q4, mul_add, add_mul, S4_add]; congr 1
      --> ⊢ (S2 nM fun p q => A n p q * c p q) ^ 2 = S4 nM fun p q r s => c p q * (A n p q * A n r s) * c r s
      rw [sq, ← S2_mul]; refine S2_congr fun p _ q _ => ?_
      --> p : ℕ;  x✝¹ : p ∈ range nM;  q : ℕ;  x✝ : q ∈ range nM
      --> ⊢ (S2 nM fun p q => A n p q * c p q) * (A n p q * c p q) = S2 nM ((fun p q r s => c p q * (A n p q * A n r s) * c r s) p q)
      rw [mul_comm, ← S2_mul]; /-> ⊢ (S2 nM fun p_1 q_1 => A n p q * c p q * (A n p_1 q_1 * c p_1 q_1)) = … -/ exact S2_congr fun _ _ _ _ => by ring
  refine sub_nonneg.1 ((add_nonneg (pos 0 (by norm_num)) (pos 1 (by norm_num))).trans_eq ?_)
  --> ⊢ q4 nM (F 0) c + q4 nM (F 1) c = … - q4 nM (fun p q r s => A2n b p q r s + A2n b q p s r) c
  simp only [BB, mul_add (LL _ _ _ _), S2_add, eO]
  --> ⊢ q4 nM (F 0) c + q4 nM (F 1) c = ∑ x ∈ range 2, ∑ x_1 ∈ range (nLr x), ((S2 nM fun p q => LL x x_1 p q * c p q) + S2 nM fun p q => LO b x x_1 p q * c p q) ^ 2 + epsB b * ∑ x ∈ range 2, ∑ x_1 ∈ range (nLr x), (S2 nM fun p q => LO b x x_1 p q * c p q) ^ 2 - … - …
  simp only [← S2_add, ← add_mul, sq, RD_eq hb hp, sum_range_succ _ 1, sum_range_one, q4, ← S4_add, ← S4_mul, ← S4_sub]
  refine S4_congr fun p _ q _ r _ s _ => ?_
  --> p : ℕ;  x✝³ : p ∈ range nM;  q : ℕ;  x✝² : q ∈ range nM;  r : ℕ;  x✝¹ : r ∈ range nM;  s : ℕ
  --> x✝ : s ∈ range nM  ⊢ (long)
  simp only [F, sgn, if_true, one_ne_zero, if_false, NN]; ring
end W
end
end

-- Module Crude
def Crude.Facts : Prop :=
  (((0 : ℕ) < Numerics.«nem») ∧ (((Numerics.«emesh» (0 : ℕ)) = (0 : ℝ)) ∧ ((Numerics.«emesh» Numerics.«nem») = (0 : ℝ)))) ∧
  (∀ «A» : ℕ, «A» < (6 : ℕ) → (∀ «i» : ℕ, «i» < Numerics.«nem» → ((0 : ℝ) ≤ ((Numerics.«ecell» «A» (Numerics.«emesh» «i») (Numerics.«emesh» («i» + (1 … (the rest restates the numerics in Lean)
section
set_option maxHeartbeats 300000
/-! The screened potential is at most part of the kinetic energy, plus a finite rank. -/
noncomputable section
namespace W
open QM Finset Real Numerics

def rad (n : ℕ) (c a : ℕ → ℝ) (i : ℕ → ℕ) (A : ℕ) (x : ℝ) : ℝ := ∑ t ∈ range n, if i t = A then c t * exp (-a t * x ^ 2) else 0
theorem rad_sum {n c a i} (h : ∀ t < n, i t < 6 ∨ c t = 0) (y) : ∑ A ∈ range 6, rad n c a i A ‖y - CN A‖ = ∑ t ∈ range n, c t * ga (a t) (CN (i t)) y := by
  unfold rad; rw [sum_comm]; refine sum_congr rfl fun t ht => ?_
  --> t : ℕ;  ht : t ∈ range n
  --> ⊢ (∑ x ∈ range 6, if i t = x then c t * rexp (-a t * ‖y - CN x‖ ^ 2) else 0) = c t * ga (a t) (CN (i t)) y
  rcases h t (mem_range.1 ht) with h | h <;> simp [h, ga]
theorem cell_rad (n) (c : ℕ → ℝ) {a : ℕ → ℝ} (ha : ∀ t, 0 ≤ a t) (i A) (w : ℝ) : Cell (fun x => w * rad n c a i A x)
    fun tl r R => ∑ t ∈ range n, if i t = A then rcell 0 0 (w * c t) 0 (a t) tl r R else 0 := by
  simpa only [rad, mul_sum, mul_ite, mul_zero, mul_assoc] using Cell.sum n fun t => (cell₀ (w * c t) (ha t)).ite (i t = A)
theorem min_rad (n) (c : ℕ → ℝ) {a : ℕ → ℝ} (ha : ∀ t, 0 ≤ a t) (i A r0) : Minorant r0 5 (fun x => -rad n c a i A x)
    fun r R k => ∑ t ∈ range n, if i t = A then bgauss (-c t) (a t) 5 r R k else 0 := by
  simp only [rad, ← sum_neg_distrib]
  --> ⊢ Minorant r0 5 (fun x => ∑ x_1 ∈ range n, -if i x_1 = A then c x_1 * rexp (-a x_1 * x ^ 2) else 0) …
  refine Minorant.sum fun t _ => ?_
  --> t : ℕ;  x✝ : t < n
  --> ⊢ Minorant r0 5 (fun x => -if i t = A then c t * rexp (-a t * x ^ 2) else 0) fun r R k => …
  split_ifs
  --> h✝ : i t = A
  --> ⊢ Minorant r0 5 (fun x => -(c t * rexp (-a t * x ^ 2))) fun r R k => bgauss (-c t) (a t) 5 r R k
  · simpa only [neg_mul (c t)] using minorant_bg (-c t) (ha t)
  --> h✝ : ¬i t = A  ⊢ Minorant r0 5 (fun x => -0) fun r R k => 0
  · intro r R x; /-> r R x : ℝ  ⊢ 0 ≤ r0 → r0 ≤ r → 0 < x → r ≤ x → (r < R → x ≤ R) → ∑ k ∈ range (5 + 1), (fun r R k => 0) r R k * (if r < R then (x ^ 2 - r ^ 2) / (R ^ 2 - r ^ 2) else 0) ^ k ≤ (fun x => -0) x -/ simp
def kapS : ℝ := ∑ A ∈ range 6, kap A
def ee (y : Space) : ℝ := -vv y - Um y - fam 0 y - kapS
theorem w_ee : Weight ee := ((w_vv.neg.sub t_Um.weight).sub (t_fam 0).weight).sub (.const _)
theorem fam_rad (h : Crude.Facts) (f) (hf : f < 5) (y) : ∑ A ∈ range 6, rad (flen f) (FT f · 0) (FT f · 1) (fi f) A ‖y - CN A‖ = fam f y :=
  rad_sum (fun t ht => .inl (h.2.2.1.1 f hf t ht)) y
theorem Um_rad (h : Crude.Facts) (y) : ∑ A ∈ range 6, rad nS (fun t => MG (nT + t) 0) (fun t => MG (nT + t) 1) (fun t => mi (nT + t)) A ‖y - CN A‖ = Um y :=
  rad_sum (fun t ht => .inl (h.2.2.1.2.1 t ht)) y
theorem ee_nonneg (h : Crude.Facts) : ∀ᵐ y, 0 ≤ ee y := by
  filter_upwards [ae_off] with y hy
  --> y : Space;  hy : ∀ (A : ℕ), 0 < ‖y - CN A‖
  have := sum_nonneg fun A (hA : A ∈ range 6) => ((((minorant_poles 0 (ZN A) (.inr ⟨rfl, by unfold ZN; split_ifs <;> norm_num⟩)).add (minorant_bg (-kap A) le_rfl)).add
    (min_rad (flen 0) (FT 0 · 0) (FT_nn 0) (fi 0) A _)).add (min_rad nS (fun t => MG (nT + t) 0) (fun t => (MG_pos (nT + t)).le) (fun t => mi (nT + t)) A _)).le
    (g := emesh) (h.2.1 A (mem_range.1 hA)) h.1.1 h.1.2.1.ge (hy A) (h.1.2.1 ▸ (hy A).le) (.inl h.1.2.2)
  --> this : 0 ≤ ∑ i ∈ range 6, (0 / ‖y - CN i‖ ^ 2 + ZN i / ‖y - CN i‖ + -kap i * rexp (-0 * ‖y - CN i‖ ^ 2) + -rad (flen 0) (fun x => FT 0 x 0) (fun t => FT 0 t 1) (fi 0) i ‖y - CN i‖ + -rad nS (fun t => MG (nT + t) 0) (fun t => MG (nT + t) 1) (fun t => mi (nT + t)) i ‖y - CN i‖)
  simp only [sum_add_distrib, sum_neg_distrib, fam_rad h 0 (by norm_num), Um_rad h, zero_div, neg_zero, zero_mul, exp_zero, mul_one, sum_const_zero] at this
  --> this : 0 ≤ 0 + ∑ x ∈ range 6, ZN x / ‖y - CN x‖ + -∑ x ∈ range 6, kap x + -fam 0 y + -Um y
  rw [ee, vv_eq, kapS]; /-> ⊢ 0 ≤ - -∑ A ∈ range 6, ZN A / ‖y - CN A‖ - Um y - fam 0 y - ∑ A ∈ range 6, kap A -/ linarith

def FF (w : ℕ) (x y z : ℝ) : ℝ := bc0 w + ∑ k ∈ range nF, bco w k * exp (-PG k 1 * ((x - PG k 2) ^ 2 + (y - PG k 3) ^ 2 + (z - PG k 4) ^ 2))
theorem tay_le (c) {a} (ha : 0 < a) (x y z) {hx hy hz u v w : ℝ} (hu : |u| ≤ hx) (hv : |v| ≤ hy) (hw : |w| ≤ hz) :
    tay c a x y z hx hy hz 0 + tay c a x y z hx hy hz 1 * (x * u + y * v + z * w) ≤ c * exp (-a * ((x + u) ^ 2 + (y + v) ^ 2 + (z + w) ^ 2)) ∧
    flat c a x y z hx hy hz ≤ c * exp (-a * ((x + u) ^ 2 + (y + v) ^ 2 + (z + w) ^ 2)) := by
  constructor
  --> ⊢ tay c a x y z hx hy hz 0 + tay c a x y z hx hy hz 1 * (x * u + y * v + z * w) ≤ c * rexp (-a * ((x + u) ^ 2 + (y + v) ^ 2 + (z + w) ^ 2))
  · simp only [tay, if_true, one_ne_zero, if_false]
    --> ⊢ min (c * rexp (-a * (x * x + y * y + z * z)) * (1 - a * (hx * hx + hy * hy + hz * hz))) (c * rexp (-a * (x * x + y * y + z * z)) * (rexp (2 * a * (|x| * hx + |y| * hy + |z| * hz)) - 2 * a * (|x| * hx + |y| * hy + |z| * hz))) + -2 * a * (c * rexp (-a * (x * x + y * y + z * z))) * (x * u + y * v + z * w) ≤ …
    have b : |-2 * a * (x * u + y * v + z * w)| ≤ 2 * a * (|x| * hx + |y| * hy + |z| * hz) := by
      rw [abs_mul, abs_mul, abs_neg, abs_two, abs_of_pos ha]
      --> ⊢ 2 * a * |x * u + y * v + z * w| ≤ 2 * a * (|x| * hx + |y| * hy + |z| * hz)
      grw [abs_add_three, abs_mul, abs_mul, abs_mul, hu, hv, hw]
    have s {u h : ℝ} (k : |u| ≤ h) : u ^ 2 ≤ h * h := by nlinarith [abs_nonneg u, sq_abs u]
    have q : a * (u ^ 2 + v ^ 2 + w ^ 2) ≤ a * (hx * hx + hy * hy + hz * hz) := by grw [s hu, s hv, s hw]
    have q0 : 0 ≤ a * (u ^ 2 + v ^ 2 + w ^ 2) := by positivity
    generalize 2 * a * (|x| * hx + |y| * hy + |z| * hz) = l at b
    --> l : ℝ;  b : |-2 * a * (x * u + y * v + z * w)| ≤ l  ⊢ min … (… * (rexp l - l)) + … ≤ …
    obtain ⟨t, ht⟩ : ∃ t, t = -2 * a * (x * u + y * v + z * w) := ⟨_, rfl⟩
    rw [← ht] at b
    --> b : |t| ≤ l
    have top : exp t - t ≤ exp l - l := by
      have m : exp |t| - |t| ≤ exp l - l := by
        have := add_one_le_exp (l - |t|); rw [exp_sub, le_div_iff₀ (exp_pos _)] at this
        --> this : (l - |t| + 1) * rexp |t| ≤ rexp l
        nlinarith [one_le_exp (abs_nonneg t)]
      rcases le_total 0 t with p | p
      --> p : 0 ≤ t
      · rwa [abs_of_nonneg p] at m
      --> p : t ≤ 0
      · have := sinh_le_self_iff.2 p; rw [sinh_eq] at this; rw [abs_of_nonpos p] at m; /-> m : rexp (-t) - -t ≤ rexp l - l;  this : (rexp t - rexp (-t)) / 2 ≤ t -/ linarith
    have := min_mul_le (c * exp (-a * (x * x + y * y + z * z))) (a := 1 - a * (hx * hx + hy * hy + hz * hz)) (b := exp l - l) (x := exp (t - a * (u ^ 2 + v ^ 2 + w ^ 2)) - t)
      (by linarith [add_one_le_exp (t - a * (u ^ 2 + v ^ 2 + w ^ 2))]) (by linarith [exp_le_exp.2 (sub_le_self t q0)])
    --> this : min (c * rexp (-a * (x * x + y * y + z * z)) * (1 - a * (hx * hx + hy * hy + hz * hz))) (c * rexp (-a * (x * x + y * y + z * z)) * (rexp l - l)) ≤ c * rexp (-a * (x * x + y * y + z * z)) * (rexp (t - a * (u ^ 2 + v ^ 2 + w ^ 2)) - t)
    rw [show -a * ((x + u) ^ 2 + (y + v) ^ 2 + (z + w) ^ 2) = -a * (x * x + y * y + z * z) + (t - a * (u ^ 2 + v ^ 2 + w ^ 2)) by rw [ht]; ring, exp_add]
    --> ⊢ … ≤ c * (rexp (-a * (x * x + y * y + z * z)) * rexp (t - a * (u ^ 2 + v ^ 2 + w ^ 2)))
    subst ht; /-> b : |-2 * a * (x * u + y * v + z * w)| ≤ l;  top : rexp (-2 * a * (x * u + y * v + z * w)) - -2 * a * (x * u + y * v + z * w) ≤ rexp l - l;  this : … ≤ … * (rexp (-2 * a * (x * u + y * v + z * w) - a * (u ^ 2 + v ^ 2 + w ^ 2)) - -2 * a * (x * u + y * v + z * w))  ⊢ … ≤ c * (rexp (-a * (x * x + y * y + z * z)) * rexp (-2 * a * (x * u + y * v + z * w) - a * (u ^ 2 + v ^ 2 + w ^ 2))) -/ linarith
  --> ⊢ flat c a x y z hx hy hz ≤ c * rexp (-a * ((x + u) ^ 2 + (y + v) ^ 2 + (z + w) ^ 2))
  · have s (x) {u h : ℝ} (k : |u| ≤ h) : max (|x| - h) 0 ^ 2 ≤ (x + u) ^ 2 := by
      rw [← sq_abs (x + u)]; /-> ⊢ max (|x| - h) 0 ^ 2 ≤ |x + u| ^ 2 -/ exact pow_le_pow_left₀ (le_max_right _ _) (max_le (by have := abs_sub (x + u) u; simp at this; linarith) (abs_nonneg _)) 2
    rw [flat, min_comm]; nth_rw 4 [← mul_zero c]; rw [min_comm]
    --> ⊢ min (c * 0) (c * rexp (-a * (max (|x| - hx) 0 ^ 2 + max (|y| - hy) 0 ^ 2 + max (|z| - hz) 0 ^ 2))) ≤ …
    exact min_mul_le c (exp_pos _).le (exp_le_exp.2 (mul_le_mul_of_nonpos_left (by linarith [s x hu, s y hv, s z hw]) (by linarith)))
theorem box_ok (w d) {X Y Z : ℝ} (o1 : Y ≤ X) (o2 : Z ≤ Y) : ∀ x y z hx hy hz, boxbad w d x y z hx hy hz = 0 → |X - x| ≤ hx → |Y - y| ≤ hy → |Z - z| ≤ hz → 0 ≤ FF w X Y Z := by
  induction d with
  --> ⊢ ∀ (x y z hx hy hz : ℝ), boxbad w 0 x y z hx hy hz = 0 → …
  | zero => intro x y z hx hy hz h; unfold boxbad at h; /-> x y z hx hy hz : ℝ -/ simp at h
  | succ d ih =>
    --> ih : ∀ (x y z hx hy hz : ℝ), boxbad w d x y z hx hy hz = 0 → |X - x| ≤ hx → |Y - y| ≤ hy → |Z - z| ≤ hz → 0 ≤ FF w X Y Z
    --> ⊢ ∀ (x y z hx hy hz : ℝ), boxbad w (d + 1) x y z hx hy hz = 0 → …
    intro x y z hx hy hz h a b c
    --> x y z hx hy hz : ℝ;  h : boxbad w (d + 1) x y z hx hy hz = 0;  a : |X - x| ≤ hx;  b : |Y - y| ≤ hy
    --> c : |Z - z| ≤ hz
    have sp {X x h : ℝ} (k : |X - x| ≤ h) : |X - (x - h / 2)| ≤ h / 2 ∨ |X - (x + h / 2)| ≤ h / 2 := by
      simp only [abs_le] at k ⊢
      --> k : -h ≤ X - x ∧ X - x ≤ h
      --> ⊢ -(h / 2) ≤ X - (x - h / 2) ∧ X - (x - h / 2) ≤ h / 2 ∨ -(h / 2) ≤ X - (x + h / 2) ∧ X - (x + h / 2) ≤ h / 2
      rcases le_total X x with p | p <;> [left; right] <;> constructor <;> linarith [k.1, k.2]
    unfold boxbad at h
    rw [if_neg (Nat.succ_ne_zero d), Nat.add_sub_cancel] at h
    split_ifs at h with k
    --> k : x + hx + 123e-10 < y - hy ∨ y + hy + 123e-10 < z - hz ∨ 0 < boxlow w x y z hx hy hz;  h : 0 = 0
    · rcases k with k | k | k
      --> k : x + hx + 123e-10 < y - hy
      · linarith [(abs_le.1 a).2, (abs_le.1 b).1]
      --> k : y + hy + 123e-10 < z - hz
      · linarith [(abs_le.1 b).2, (abs_le.1 c).1]
      --> k : 0 < boxlow w x y z hx hy hz
      simp only [boxlow] at k
      generalize hN : (fun k => (if x + hx < edge 0 k 0 ∨ edge 1 k 0 < x - hx ∨ z + hz < edge 0 k 2 ∨ edge 1 k 2 < z - hz ∨ y + hy < edge 0 k 1 ∨ edge 1 k 1 < y - hy then 2 else if PG k 1 * (dsq x y z (PG k 2) (PG k 3) (PG k 4) + 12 * (hx * hx + hy * hy + hz * hz)) < 9.123456789 then 1 else 0 : ℕ)) = N
      --> N : ℕ → ℕ
      --> hN : (fun k => if x + hx < edge 0 k 0 ∨ edge 1 k 0 < x - hx ∨ z + hz < edge 0 k 2 ∨ edge 1 k 2 < z - hz ∨ y + hy < edge 0 k 1 ∨ edge 1 k 1 < y - hy then 2 else if PG k 1 * (dsq x y z (PG k 2) (PG k 3) (PG k 4) + 12 * (hx * hx + hy * hy + hz * hz)) < 9.123456789 then 1 else 0) = N
      simp only [congrFun hN] at k
      obtain ⟨S, hS⟩ : ∃ S : ℕ → ℝ, ∀ k, (if N k = 1 then tay (bco w k) (PG k 1) (x - PG k 2) (y - PG k 3) (z - PG k 4) hx hy hz 1 else 0) = S k := ⟨_, fun _ => rfl⟩
      have zS (k) (u : ℝ) : (if N k = 1 then S k * u else 0) = S k * u := by rw [← hS]; /-> ⊢ (if N k = 1 then (if N k = 1 then tay (bco w k) (PG k 1) (x - PG k 2) (y - PG k 3) (z - PG k 4) hx hy hz 1 else 0) * u else 0) = (if N k = 1 then tay (bco w k) (PG k 1) (x - PG k 2) (y - PG k 3) (z - PG k 4) hx hy hz 1 else 0) * u -/ split_ifs <;> simp
      simp only [hS] at k
      simp only [zS] at k
      have t (k) : (if N k = 1 then tay (bco w k) (PG k 1) (x - PG k 2) (y - PG k 3) (z - PG k 4) hx hy hz 0 else if bpos w k = 1 then 0 else if w = 1 ∧ N k = 2 then farlow w k else flat (bco w k) (PG k 1) (x - PG k 2) (y - PG k 3) (z - PG k 4) hx hy hz)
          + S k * (x - PG k 2) * (X - x) + S k * (y - PG k 3) * (Y - y) + S k * (z - PG k 4) * (Z - z) ≤ bco w k * exp (-PG k 1 * ((X - PG k 2) ^ 2 + (Y - PG k 3) ^ 2 + (Z - PG k 4) ^ 2)) := by
        have := tay_le (bco w k) (PG_pos k) (x - PG k 2) (y - PG k 3) (z - PG k 4) a b c
        simp only [sub_add_sub_cancel'] at this
        rw [← hS]; split_ifs with n1 n2 n3
        --> n1 : N k = 1
        --> ⊢ … + tay (bco w k) (PG k 1) (x - PG k 2) (y - PG k 3) (z - PG k 4) hx hy hz 1 * (x - PG k 2) * (X - x) + tay (bco w k) (PG k 1) (x - PG k 2) (y - PG k 3) (z - PG k 4) hx hy hz 1 * (y - PG k 3) * (Y - y) + tay (bco w k) (PG k 1) (x - PG k 2) (y - PG k 3) (z - PG k 4) hx hy hz 1 * (z - PG k 4) * (Z - z) ≤ …
        · linarith only [this.1]
        --> n1 : ¬N k = 1;  n2 : bpos w k = 1
        --> ⊢ 0 + 0 * (x - PG k 2) * (X - x) + 0 * (y - PG k 3) * (Y - y) + 0 * (z - PG k 4) * (Z - z) ≤ …
        · simp only [zero_mul, add_zero]; /-> ⊢ 0 ≤ bco w k * rexp (-PG k 1 * ((X - PG k 2) ^ 2 + (Y - PG k 3) ^ 2 + (Z - PG k 4) ^ 2)) -/ exact mul_nonneg (by simpa [bpos] using n2) (exp_pos _).le
        swap; /-> n1 : ¬N k = 1;  n2 : ¬bpos w k = 1;  n3 : ¬(w = 1 ∧ N k = 2)  ⊢ … + 0 * (x - PG k 2) * (X - x) + 0 * (y - PG k 3) * (Y - y) + 0 * (z - PG k 4) * (Z - z) ≤ … -/ linarith only [this.2]
        --> n1 : ¬N k = 1;  n2 : ¬bpos w k = 1;  n3 : w = 1 ∧ N k = 2
        --> ⊢ farlow w k + 0 * (x - PG k 2) * (X - x) + 0 * (y - PG k 3) * (Y - y) + 0 * (z - PG k 4) * (Z - z) ≤ …
        simp only [zero_mul, add_zero]
        --> ⊢ farlow w k ≤ bco w k * rexp (-PG k 1 * ((X - PG k 2) ^ 2 + (Y - PG k 3) ^ 2 + (Z - PG k 4) ^ 2))
        have p := PG_pos k
        --> p : 0 < PG k 1
        have f (u : ℝ) (l : √(11 / PG k 1) ≤ u ∨ √(11 / PG k 1) ≤ -u) : 11 ≤ u ^ 2 * PG k 1 := (div_le_iff₀ p).1 (sq_abs u ▸ (sqrt_le_left (abs_nonneg u)).1 (le_abs.2 l))
        have g (u : ℝ) : 0 ≤ u ^ 2 * PG k 1 := by positivity
        refine le_trans (by rw [farlow, mul_zero]) (min_mul_le (bco w k) (b := exp (-11)) (exp_pos _).le (exp_le_exp.2 ?_))
        --> ⊢ -PG k 1 * ((X - PG k 2) ^ 2 + (Y - PG k 3) ^ 2 + (Z - PG k 4) ^ 2) ≤ -11
        have n := (congrFun hN k).trans n3.2
        --> n : (if x + hx < edge 0 k 0 ∨ edge 1 k 0 < x - hx ∨ z + hz < edge 0 k 2 ∨ edge 1 k 2 < z - hz ∨ y + hy < edge 0 k 1 ∨ edge 1 k 1 < y - hy then 2 else if PG k 1 * (dsq x y z (PG k 2) (PG k 3) (PG k 4) + 12 * (hx * hx + hy * hy + hz * hz)) < 9.123456789 then 1 else 0) = 2
        rw [abs_le] at a b c
        --> a : -hx ≤ X - x ∧ X - x ≤ hx;  b : -hy ≤ Y - y ∧ Y - y ≤ hy;  c : -hz ≤ Z - z ∧ Z - z ≤ hz
        split_ifs at n with e
        all_goals try omega
        --> e : x + hx < edge 0 k 0 ∨ edge 1 k 0 < x - hx ∨ z + hz < edge 0 k 2 ∨ edge 1 k 2 < z - hz ∨ y + hy < edge 0 k 1 ∨ edge 1 k 1 < y - hy
        --> n : 2 = 2
        simp only [edge, if_true, one_ne_zero, if_false, Nat.reduceAdd] at e
        --> e : x + hx < PG k 2 - √(11 / PG k 1) ∨ PG k 2 + √(11 / PG k 1) < x - hx ∨ z + hz < PG k 4 - √(11 / PG k 1) ∨ PG k 4 + √(11 / PG k 1) < z - hz ∨ y + hy < PG k 3 - √(11 / PG k 1) ∨ PG k 3 + √(11 / PG k 1) < y - hy
        rcases e with e | e | e | e | e | e
        --> e : x + hx < PG k 2 - √(11 / PG k 1)
        · linarith only [f (X - PG k 2) (.inr (by linarith only [e, a.2])), g (Y - PG k 3), g (Z - PG k 4)]
        --> e : PG k 2 + √(11 / PG k 1) < x - hx
        · linarith only [f (X - PG k 2) (.inl (by linarith only [e, a.1])), g (Y - PG k 3), g (Z - PG k 4)]
        --> e : z + hz < PG k 4 - √(11 / PG k 1)
        · linarith only [f (Z - PG k 4) (.inr (by linarith only [e, c.2])), g (Y - PG k 3), g (X - PG k 2)]
        --> e : PG k 4 + √(11 / PG k 1) < z - hz
        · linarith only [f (Z - PG k 4) (.inl (by linarith only [e, c.1])), g (Y - PG k 3), g (X - PG k 2)]
        --> e : y + hy < PG k 3 - √(11 / PG k 1)
        · linarith only [f (Y - PG k 3) (.inr (by linarith only [e, b.2])), g (Z - PG k 4), g (X - PG k 2)]
        --> e : PG k 3 + √(11 / PG k 1) < y - hy
        · linarith only [f (Y - PG k 3) (.inl (by linarith only [e, b.1])), g (Z - PG k 4), g (X - PG k 2)]
      have s := sum_le_sum fun k (_ : k ∈ range nF) => t k
      simp only [sum_add_distrib, ← sum_mul] at s
      have m (G) {u h : ℝ} (k : |u| ≤ h) : -(|G| * h) ≤ G * u := neg_le_of_abs_le (by grw [abs_mul, k])
      rw [FF]; /-> ⊢ 0 ≤ bc0 w + ∑ k ∈ range nF, bco w k * rexp (-PG k 1 * ((X - PG k 2) ^ 2 + (Y - PG k 3) ^ 2 + (Z - PG k 4) ^ 2)) -/ linarith [m (∑ k ∈ range nF, S k * (x - PG k 2)) a, m (∑ k ∈ range nF, S k * (y - PG k 3)) b, m (∑ k ∈ range nF, S k * (z - PG k 4)) c]
    --> k : ¬(x + hx + 123e-10 < y - hy ∨ y + hy + 123e-10 < z - hz ∨ 0 < boxlow w x y z hx hy hz)
    --> h✝ : 1.00123 * max hy hz < hx
    --> h : boxbad w d (x - hx / 2) y z (hx / 2) hy hz + boxbad w d (x + hx / 2) y z (hx / 2) hy hz = 0
    all_goals obtain ⟨h1, h2⟩ := Nat.add_eq_zero_iff.1 h
    --> h1 : boxbad w d (x - hx / 2) y z (hx / 2) hy hz = 0
    --> h2 : boxbad w d (x + hx / 2) y z (hx / 2) hy hz = 0
    · exact (sp a).elim (ih _ _ _ _ _ _ h1 · b c) (ih _ _ _ _ _ _ h2 · b c)
    --> h✝¹ : ¬1.00123 * max hy hz < hx;  h✝ : 1.00123 * hz < hy
    --> h : boxbad w d x (y - hy / 2) z hx (hy / 2) hz + boxbad w d x (y + hy / 2) z hx (hy / 2) hz = 0
    --> h1 : boxbad w d x (y - hy / 2) z hx (hy / 2) hz = 0
    --> h2 : boxbad w d x (y + hy / 2) z hx (hy / 2) hz = 0
    · exact (sp b).elim (ih _ _ _ _ _ _ h1 a · c) (ih _ _ _ _ _ _ h2 a · c)
    --> h✝¹ : ¬1.00123 * max hy hz < hx;  h✝ : ¬1.00123 * hz < hy
    --> h : boxbad w d x y (z - hz / 2) hx hy (hz / 2) + boxbad w d x y (z + hz / 2) hx hy (hz / 2) = 0
    --> h1 : boxbad w d x y (z - hz / 2) hx hy (hz / 2) = 0
    --> h2 : boxbad w d x y (z + hz / 2) hx hy (hz / 2) = 0
    · exact (sp c).elim (ih _ _ _ _ _ _ h1 a b) (ih _ _ _ _ _ _ h2 a b)
theorem space_ok (h : Crude.Facts) (w) (hw : w < 2) (p : Space) : 0 ≤ bc0 w + ∑ k ∈ range nF, bco w k * pg k p := by
  obtain ⟨-, -, -, -, bx, ⟨n0, lo, hi, bd, far⟩, sw, -⟩ := h
  --> bx : ∀ w < 2, ∀ i < ntop * ntop, ∀ k < ntop, boxbad w 70 (tmid (i / ntop)) (tmid (i % ntop)) (tmid k) (thalf (i / ntop)) (thalf (i % ntop)) (thalf k) = 0
  --> n0 : 0 < ntop;  lo : top 0 ≤ -2000;  hi : 2000 ≤ top ntop
  --> bd : ∀ k < nF, ∀ j < 3, |co (cid (pI k) j)| ≤ 500
  --> far : ∀ w < 2, ∑ k ∈ range nF, |bco w k| * rexp (-PG k 1 * 2250000) ≤ bc0 w
  --> sw : ∀ s < 2, ∀ k < nF, swp s k < nF ∧ swp s (swp s k) = k ∧ pt (swp s k) = pt k ∧ py (swp s k) = py k ∧ pad (swp s k) = pad k ∧ cid (pI (swp s k)) s = cid (pI k) (s + 1) ∧ cid (pI (swp s k)) (s + 1) = cid (pI k) s ∧ cid (pI (swp s k)) (2 - 2 * s) = cid (pI k) (2 - 2 * s)
  have s1 (x y z) : FF w x y z = FF w y x z ∧ FF w x y z = FF w x z y := by
    have re (s) (hs : s < 2) (F G : ℕ → ℝ) (e : ∀ k < nF, F k = G (swp s k)) : ∑ k ∈ range nF, F k = ∑ k ∈ range nF, G k := by
      refine sum_nbij' (swp s) (swp s) ?_ ?_ ?_ ?_ ?_ <;> simp only [mem_range] <;> intro k hk <;> first | exact (sw s hs k hk).1 | exact (sw s hs k hk).2.1 | exact e k hk
    have P (k) : PG k 1 = posv (pad k) ∧ PG k 2 = co (cid (pI k) 0) ∧ PG k 3 = co (cid (pI k) 1) ∧ PG k 4 = co (cid (pI k) 2) := ⟨rfl, rfl, rfl, rfl⟩
    constructor <;> refine congrArg (bc0 w + ·) ?_
    --> ⊢ ∑ k ∈ range nF, bco w k * rexp (-PG k 1 * ((x - PG k 2) ^ 2 + (y - PG k 3) ^ 2 + (z - PG k 4) ^ 2)) = ∑ k ∈ range nF, bco w k * rexp (-PG k 1 * ((y - PG k 2) ^ 2 + (x - PG k 3) ^ 2 + (z - PG k 4) ^ 2))
    · refine re 0 (by norm_num) _ _ fun k hk => ?_
      --> k : ℕ;  hk : k < nF
      --> ⊢ … = bco w (swp 0 k) * rexp (-PG (swp 0 k) 1 * ((y - PG (swp 0 k) 2) ^ 2 + (x - PG (swp 0 k) 3) ^ 2 + (z - PG (swp 0 k) 4) ^ 2))
      have := (sw 0 (by norm_num) k hk).2.2; norm_num at this; simp only [bco, P, this]; congr 2; /-> this : pt (swp 0 k) = pt k ∧ py (swp 0 k) = py k ∧ pad (swp 0 k) = pad k ∧ cid (pI (swp 0 k)) 0 = cid (pI k) 1 ∧ cid (pI (swp 0 k)) 1 = cid (pI k) 0 ∧ cid (pI (swp 0 k)) 2 = cid (pI k) 2  ⊢ -posv (pad k) * ((x - co (cid (pI k) 0)) ^ 2 + (y - co (cid (pI k) 1)) ^ 2 + (z - co (cid (pI k) 2)) ^ 2) = -posv (pad k) * ((y - co (cid (pI k) 1)) ^ 2 + (x - co (cid (pI k) 0)) ^ 2 + (z - co (cid (pI k) 2)) ^ 2) -/ ring
    --> ⊢ ∑ k ∈ range nF, bco w k * rexp (-PG k 1 * ((x - PG k 2) ^ 2 + (y - PG k 3) ^ 2 + (z - PG k 4) ^ 2)) = ∑ k ∈ range nF, bco w k * rexp (-PG k 1 * ((x - PG k 2) ^ 2 + (z - PG k 3) ^ 2 + (y - PG k 4) ^ 2))
    · refine re 1 (by norm_num) _ _ fun k hk => ?_
      --> k : ℕ;  hk : k < nF
      --> ⊢ … = bco w (swp 1 k) * rexp (-PG (swp 1 k) 1 * ((x - PG (swp 1 k) 2) ^ 2 + (z - PG (swp 1 k) 3) ^ 2 + (y - PG (swp 1 k) 4) ^ 2))
      have := (sw 1 (by norm_num) k hk).2.2; norm_num at this; simp only [bco, P, this]; congr 2; /-> this : pt (swp 1 k) = pt k ∧ py (swp 1 k) = py k ∧ pad (swp 1 k) = pad k ∧ cid (pI (swp 1 k)) 1 = cid (pI k) 2 ∧ cid (pI (swp 1 k)) 2 = cid (pI k) 1 ∧ cid (pI (swp 1 k)) 0 = cid (pI k) 0  ⊢ -posv (pad k) * ((x - co (cid (pI k) 0)) ^ 2 + (y - co (cid (pI k) 1)) ^ 2 + (z - co (cid (pI k) 2)) ^ 2) = -posv (pad k) * ((x - co (cid (pI k) 0)) ^ 2 + (z - co (cid (pI k) 2)) ^ 2 + (y - co (cid (pI k) 1)) ^ 2) -/ ring
  have s2 (x y z) (o1 : y ≤ x) (o2 : z ≤ y) : 0 ≤ FF w x y z := by
    by_cases c : -2000 ≤ z ∧ x ≤ 2000
    --> c : -2000 ≤ z ∧ x ≤ 2000
    · have f (t) (l : z ≤ t) (u : t ≤ x) : ∃ i < ntop, |t - tmid i| ≤ thalf i := by
        obtain ⟨i, hi, a, b⟩ := exists_mesh_cell top n0 (x := t) ⟨by linarith [c.1], by linarith [c.2]⟩
        --> i : ℕ;  hi : i < ntop;  a : top i ≤ t;  b : t ≤ top (i + 1)
        exact ⟨i, hi, by rw [abs_le, tmid, thalf]; /-> ⊢ -((top (i + 1) - top i) / 2) ≤ t - (top (i + 1) + top i) / 2 ∧ t - (top (i + 1) + top i) / 2 ≤ (top (i + 1) - top i) / 2 -/ constructor <;> linarith⟩
      obtain ⟨i, hi, a⟩ := f x (o2.trans o1) le_rfl
      --> i : ℕ;  hi : i < ntop;  a : |x - tmid i| ≤ thalf i
      obtain ⟨j, hj, b⟩ := f y o2 o1
      --> j : ℕ;  hj : j < ntop;  b : |y - tmid j| ≤ thalf j
      obtain ⟨k, hk, c⟩ := f z le_rfl (o2.trans o1)
      --> k : ℕ;  hk : k < ntop;  c : |z - tmid k| ≤ thalf k
      have := bx w hw (ntop * i + j) (by nlinarith) k hk
      --> this : boxbad w 70 (tmid ((ntop * i + j) / ntop)) (tmid ((ntop * i + j) % ntop)) (tmid k) (thalf ((ntop * i + j) / ntop)) (thalf ((ntop * i + j) % ntop)) (thalf k) = 0
      rw [Nat.mul_add_div n0, Nat.mul_add_mod, Nat.div_eq_of_lt hj, Nat.mod_eq_of_lt hj] at this
      --> this : boxbad w 70 (tmid (i + 0)) (tmid j) (tmid k) (thalf (i + 0)) (thalf j) (thalf k) = 0
      exact box_ok w _ o1 o2 _ _ _ _ _ _ this a b c
    --> c : ¬(-2000 ≤ z ∧ x ≤ 2000)
    refine le_trans ?_ (add_le_add (far w hw) le_rfl)
    --> ⊢ 0 ≤ ∑ k ∈ range nF, |bco w k| * rexp (-PG k 1 * 2250000) + ∑ k ∈ range nF, bco w k * rexp (-PG k 1 * ((x - PG k 2) ^ 2 + (y - PG k 3) ^ 2 + (z - PG k 4) ^ 2))
    rw [← sum_add_distrib]; refine sum_nonneg fun k hk => ?_
    --> k : ℕ;  hk : k ∈ range nF
    --> ⊢ 0 ≤ |bco w k| * rexp (-PG k 1 * 2250000) + bco w k * rexp (-PG k 1 * ((x - PG k 2) ^ 2 + (y - PG k 3) ^ 2 + (z - PG k 4) ^ 2))
    have b0 : |PG k 2| ≤ 500 := bd k (mem_range.1 hk) 0 (by norm_num)
    have b2 : |PG k 4| ≤ 500 := bd k (mem_range.1 hk) 2 (by norm_num)
    rw [abs_le] at b0 b2
    --> b0 : -500 ≤ PG k 2 ∧ PG k 2 ≤ 500;  b2 : -500 ≤ PG k 4 ∧ PG k 4 ≤ 500
    have d : 2250000 ≤ (x - PG k 2) ^ 2 + (y - PG k 3) ^ 2 + (z - PG k 4) ^ 2 := by
      rcases not_and_or.1 c with c | c
      --> c : ¬-2000 ≤ z
      · have : z - PG k 4 ≤ -1500 := by linarith [b2.1]
        nlinarith only [this, sq_nonneg (x - PG k 2), sq_nonneg (y - PG k 3)]
      --> c : ¬x ≤ 2000
      · have : 1500 ≤ x - PG k 2 := by linarith [b0.2]
        nlinarith only [this, sq_nonneg (z - PG k 4), sq_nonneg (y - PG k 3)]
    grw [← exp_le_exp.2 (mul_le_mul_of_nonpos_left d (neg_nonpos.2 (PG_pos k).le)), ← add_mul]
    --> ⊢ 0 ≤ (|bco w k| + bco w k) * rexp (-PG k 1 * ((x - PG k 2) ^ 2 + (y - PG k 3) ^ 2 + (z - PG k 4) ^ 2))
    exact mul_nonneg (by linarith [neg_abs_le (bco w k)]) (exp_pos _).le
  have s3 (x y z) : 0 ≤ FF w x y z := by
    have a := fun x y z => (s1 x y z).1
    --> a : ∀ (x y z : ℝ), FF w x y z = FF w y x z
    have b := fun x y z => (s1 x y z).2
    --> b : ∀ (x y z : ℝ), FF w x y z = FF w x z y
    have t (x y z) (o : y ≤ x) : 0 ≤ FF w x y z := by
      rcases le_total z y with p | p
      --> p : z ≤ y
      · exact s2 _ _ _ o p
      --> p : y ≤ z
      rw [b]; rcases le_total z x with q | q
      --> q : z ≤ x  ⊢ 0 ≤ FF w x z y
      · exact s2 _ _ _ q p
      --> q : x ≤ z  ⊢ 0 ≤ FF w x z y
      rw [a]; /-> ⊢ 0 ≤ FF w z x y -/ exact s2 _ _ _ q o
    exact (le_total y x).elim (t x y z) fun o => a x y z ▸ t y x z o
  simp only [pg_eq, ga, nsq]; /-> ⊢ 0 ≤ bc0 w + ∑ x ∈ range nF, bco w x * rexp (-PG x 1 * ((p - CN (pI x)).ofLp 0 ^ 2 + (p - CN (pI x)).ofLp 1 ^ 2 + (p - CN (pI x)).ofLp 2 ^ 2)) -/ exact s3 (p 0) (p 1) (p 2)

def HI (f : Space → ℝ) (v : ℝ) := Integrable f ∧ ∫ x, f x = v
theorem HI.add {f g u v} (h : HI f u) (k : HI g v) : HI (fun x => f x + g x) (u + v) := ⟨h.1.add k.1, by rw [integral_add h.1 k.1, h.2, k.2]⟩
theorem HI.mul {f u} (h : HI f u) (a : ℝ) : HI (fun x => a * f x) (a * u) := ⟨h.1.const_mul a, by rw [integral_const_mul, h.2]⟩
theorem HI.sum (n) {f : ℕ → Space → ℝ} {u : ℕ → ℝ} (h : ∀ a, HI (f a) (u a)) : HI (fun x => ∑ a ∈ range n, f a x) (∑ a ∈ range n, u a) :=
  ⟨integrable_finsetSum _ fun a _ => (h a).1, by rw [integral_finsetSum _ fun a _ => (h a).1]; exact sum_congr rfl fun a _ => (h a).2⟩
theorem HI.le {f g u v} (h : HI f u) (k : HI g v) (l : ∀ᵐ x, f x ≤ g x) : u ≤ v := h.2 ▸ k.2 ▸ integral_mono_ae h.1 k.1 l
theorem hi {V f : Space → ℝ} (hV : Weight V) (hf : Rapid f) : HI (fun x => V x * f x) (∫ x, V x * f x) := ⟨(hV.mul_rapid hf).integrable, rfl⟩
theorem crude (hb : Base.Facts) (h : Crude.Facts) (b) (lb : b < 2) {u} (hu : Trial u) :
    PV (fam 0) u u + PV (fam (1 + b)) u u + PV (fam (3 + b)) u u + 5 * PV ee u u ≤ q0 * TT u u + ∑ k ∈ range nF, Fcr k * OV (pg k) u ^ 2 := by
  have r := (hu.pow 2).rapid
  --> r : Rapid fun x => u x ^ 2
  have g := Rapid.gradSq hu
  --> g : Rapid (gradSq u)
  obtain ⟨-, -, pos, hd⟩ := h.2.2.1
  --> pos : ∀ k < nF, 0 ≤ pt k ∧ (pI k < 6 ∨ py k = 0);  hd : ∀ A < 6, 0 ≤ hard A
  have a1 := ((((hi (t_fam 0).weight r).add (hi (t_fam (1 + b)).weight r)).add (hi (t_fam (3 + b)).weight r)).add ((hi w_ee r).mul 5)).le
    ((HI.sum 6 fun A => (hi (Hardy.weight (CN A)).2 r).mul (hard A / 8)).add (HI.sum nF fun k => (hi (t_pg k).weight r).mul (pt k * PG k 1))) (by
    --> ⊢ ∀ᵐ (x : Space), fam 0 x * u x ^ 2 + fam (1 + b) x * u x ^ 2 + fam (3 + b) x * u x ^ 2 + 5 * (ee x * u x ^ 2) ≤ ∑ a ∈ range 6, hard a / 8 * (1 / ‖x - CN a‖ ^ 2 * u x ^ 2) + ∑ a ∈ range nF, pt a * PG a 1 * (pg a x * u x ^ 2)
    filter_upwards [ae_off] with y hy
    --> y : Space;  hy : ∀ (A : ℕ), 0 < ‖y - CN A‖
    --> ⊢ fam 0 y * u y ^ 2 + fam (1 + b) y * u y ^ 2 + fam (3 + b) y * u y ^ 2 + 5 * (ee y * u y ^ 2) ≤ ∑ a ∈ range 6, hard a / 8 * (1 / ‖y - CN a‖ ^ 2 * u y ^ 2) + ∑ a ∈ range nF, pt a * PG a 1 * (pg a y * u y ^ 2)
    simp only [← mul_assoc, ← sum_mul, ← add_mul]
    --> ⊢ (fam 0 y + fam (1 + b) y + fam (3 + b) y + 5 * ee y) * u y ^ 2 ≤ (∑ i ∈ range 6, hard i / 8 * (1 / ‖y - CN i‖ ^ 2) + ∑ i ∈ range nF, pt i * PG i 1 * pg i y) * u y ^ 2
    refine mul_le_mul_of_nonneg_right ?_ (sq_nonneg _)
    --> ⊢ … + 5 * ee y ≤ … + …
    have f (f A w) := cell_rad (flen f) (FT f · 0) (FT_nn f) (fi f) A w
    --> f : ∀ (f A : ℕ) (w : ℝ), Cell (fun x => w * rad (flen f) (fun x => FT f x 0) (fun t => FT f t 1) (fi f) A x) fun tl r R => ∑ t ∈ range (flen f), if fi f t = A then rcell 0 0 (w * FT f t 0) 0 (FT f t 1) tl r R else 0
    have := sum_nonneg fun A (hA : A ∈ range 6) => ((((((cell (hard A / 8) (-5 * ZN A) (y0 A + 5 * kap A) 0 le_rfl).add (f 0 A 4)).add (f (1 + b) A (-1))).add (f (3 + b) A (-1))).add
      (cell_rad nS (fun t => MG (nT + t) 0) (fun t => (MG_pos (nT + t)).le) (fun t => mi (nT + t)) A 5)).add (cell_rad nF py (fun k => (PG_pos k).le) pI A 1)).nonneg hb 0 (by norm_num)
      (h.2.2.2.1 b lb A (mem_range.1 hA)) (hy A)
    simp only [neg_zero, zero_mul, exp_zero, mul_one, add_zero, mul_div_assoc, sum_add_distrib, ← mul_sum, fam_rad h 0 (by omega), fam_rad h (1 + b) (by omega), fam_rad h (3 + b) (by omega),
      Um_rad h, rad_sum fun k hk => (pos k hk).2, ← pg_eq] at this
    --> this : 0 ≤ ∑ x ∈ range 6, hard x / 8 / ‖y - CN x‖ ^ 2 + -5 * ∑ i ∈ range 6, ZN i / ‖y - CN i‖ + (∑ x ∈ range 6, y0 x + 5 * ∑ i ∈ range 6, kap i) + 4 * fam 0 y + -1 * fam (1 + b) y + -1 * fam (3 + b) y + 5 * Um y + 1 * ∑ x ∈ range nF, py x * pg x y
    have s := space_ok h 0 (by norm_num) y
    --> s : 0 ≤ bc0 0 + ∑ k ∈ range nF, bco 0 k * pg k y
    simp only [bc0, bco, if_true, sub_mul, sum_sub_distrib] at s
    --> s : 0 ≤ -∑ A ∈ range 6, y0 A + (∑ x ∈ range nF, pt x * PG x 1 * pg x y - ∑ x ∈ range nF, py x * pg x y)
    simp only [mul_one_div, ee, vv_eq, kapS]; /-> ⊢ … + 5 * (- -∑ A ∈ range 6, ZN A / ‖y - CN A‖ - Um y - fam 0 y - ∑ A ∈ range 6, kap A) ≤ ∑ x ∈ range 6, hard x / 8 / ‖y - CN x‖ ^ 2 + … -/ linarith)
  --> a1 : (((∫ (x : Space), fam 0 x * u x ^ 2) + ∫ (x : Space), fam (1 + b) x * u x ^ 2) + ∫ (x : Space), fam (3 + b) x * u x ^ 2) + 5 * ∫ (x : Space), ee x * u x ^ 2 ≤ (∑ a ∈ range 6, hard a / 8 * ∫ (x : Space), 1 / ‖x - CN a‖ ^ 2 * u x ^ 2) + ∑ a ∈ range nF, pt a * PG a 1 * ∫ (x : Space), pg a x * u x ^ 2
  have a2 := (((hi (.const 1) g).mul (∑ A ∈ range 6, hard A)).add (HI.sum nF fun k => (hi (t_pg k).weight g).mul (pt k))).le ((hi (.const 1) g).mul q0) (.of_forall fun y => by
    --> y : Space
    --> ⊢ (∑ A ∈ range 6, hard A) * (1 * gradSq u y) + ∑ a ∈ range nF, pt a * (pg a y * gradSq u y) ≤ q0 * (1 * gradSq u y)
    simp only [← mul_assoc, ← sum_mul, ← add_mul]
    --> ⊢ ((∑ A ∈ range 6, hard A) * 1 + ∑ i ∈ range nF, pt i * pg i y) * gradSq u y ≤ q0 * 1 * gradSq u y
    refine mul_le_mul_of_nonneg_right ?_ (by unfold gradSq; /-> ⊢ 0 ≤ ∑ k, pd (unit k) u y ^ 2 -/ positivity)
    --> ⊢ (∑ A ∈ range 6, hard A) * 1 + ∑ i ∈ range nF, pt i * pg i y ≤ q0 * 1
    have s := space_ok h 1 (by norm_num) y
    --> s : 0 ≤ bc0 1 + ∑ k ∈ range nF, bco 1 k * pg k y
    simp only [bc0, bco, one_ne_zero, if_false, neg_mul, sum_neg_distrib] at s; /-> s : 0 ≤ q0 - ∑ A ∈ range 6, hard A + -∑ x ∈ range nF, pt x * pg x y -/ linarith)
  --> a2 : ((∑ A ∈ range 6, hard A) * ∫ (x : Space), 1 * gradSq u x) + ∑ a ∈ range nF, pt a * ∫ (x : Space), pg a x * gradSq u x ≤ q0 * ∫ (x : Space), 1 * gradSq u x
  have a3 : ∑ A ∈ range 6, hard A / 8 * ∫ x, 1 / ‖x - CN A‖ ^ 2 * u x ^ 2 ≤ (∑ A ∈ range 6, hard A) * ((∫ x, gradSq u x) / 2) := by
    rw [sum_mul]; refine sum_le_sum fun A hA => ?_
    --> A : ℕ;  hA : A ∈ range 6
    --> ⊢ hard A / 8 * ∫ (x : Space), 1 / ‖x - CN A‖ ^ 2 * u x ^ 2 ≤ hard A * ((∫ (x : Space), gradSq u x) / 2)
    have := mul_le_mul_of_nonneg_left (hardy_ga le_rfl (1 / 2) (CN A) hu) (hd A (mem_range.1 hA))
    --> this : hard A * ∫ (x : Space), ga 0 (CN A) x * (1 / 2 * (1 - 1 / 2) * (1 / ‖x - CN A‖ ^ 2) - 2 * 0 * (1 / 2)) * u x ^ 2 ≤ hard A * ∫ (x : Space), ga 0 (CN A) x * gradSq u x
    simp only [ga, neg_zero, zero_mul, mul_zero, exp_zero, one_mul, sub_zero, mul_assoc, integral_const_mul] at this; /-> this : hard A * (1 / 2 * ((1 - 1 / 2) * ∫ (a : Space), 1 / ‖a - CN A‖ ^ 2 * u a ^ 2)) ≤ hard A * ∫ (x : Space), gradSq u x -/ linarith
  have a4 : ∑ k ∈ range nF, pt k * PG k 1 * ∫ x, pg k x * u x ^ 2 ≤ (∑ k ∈ range nF, pt k * ∫ x, pg k x * gradSq u x) / 2 + ∑ k ∈ range nF, Fcr k * OV (pg k) u ^ 2 := by
    rw [sum_div, ← sum_add_distrib]; refine sum_le_sum fun k hk => ?_
    --> k : ℕ;  hk : k ∈ range nF
    --> ⊢ … ≤ (pt k * ∫ (x : Space), pg k x * gradSq u x) / 2 + Fcr k * OV (pg k) u ^ 2
    have := mul_le_mul_of_nonneg_left (poincare (PG_pos k) (CN (pI k)) hu) (pos k (mem_range.1 hk)).1
    --> this : pt k * (2 * PG k 1 * ∫ (x : Space), ga (PG k 1) (CN (pI k)) x * u x ^ 2) ≤ pt k * ((∫ (x : Space), ga (PG k 1) (CN (pI k)) x * gradSq u x) + 2 * PG k 1 * √(PG k 1 / π) ^ 3 * (∫ (x : Space), ga (PG k 1) (CN (pI k)) x * u x) ^ 2)
    simp only [pg_eq, OV, Fcr]; /-> ⊢ pt k * PG k 1 * ∫ (x : Space), ga (PG k 1) (CN (pI k)) x * u x ^ 2 ≤ (pt k * ∫ (x : Space), ga (PG k 1) (CN (pI k)) x * gradSq u x) / 2 + pt k * PG k 1 * √(PG k 1 / π) ^ 3 * (∫ (y : Space), ga (PG k 1) (CN (pI k)) y * u y) ^ 2 -/ linarith
  simp only [one_mul] at a2
  --> a2 : ((∑ A ∈ range 6, hard A) * ∫ (x : Space), gradSq u x) + … ≤ q0 * ∫ (x : Space), gradSq u x
  simp only [PV, ← sq, TT_self hu]; /-> ⊢ (((∫ (y : Space), fam 0 y * u y ^ 2) + ∫ (y : Space), fam (1 + b) y * u y ^ 2) + ∫ (y : Space), fam (3 + b) y * u y ^ 2) + 5 * ∫ (y : Space), ee y * u y ^ 2 ≤ q0 * ((∫ (x : Space), gradSq u x) / 2) + … -/ linarith
end W
end
end

-- Module Pre
def Pre.Facts : Prop :=
  (((0.00001 : ℝ) ≤ Numerics.«preb») ∧ (((Numerics.«pI» (0 : ℕ)) = (1 : ℕ)) ∧ (((Numerics.«pI» (1 : ℕ)) = (1 : ℕ)) ∧ ((∀ «t» : ℕ, «t» < (Numerics.«flen» (4 : ℕ)) → ((Numerics.«fi» (4 : ℕ) «t») = (1 : ℕ))) ∧ (((Numerics.«prn» (1 : ℝ)) + (∑ «j» ∈ Finset.range Numerics.«nW», ((|(Numerics.«prew» «j»)|) * (Real.exp (-(|(Numerics.«prea» «j»)|)))))) ≤ Numerics.«preeta»))))) ∧
  (((0 : ℝ) ≤ (Numerics.«pcell» (1 : ℕ) (0 : ℝ) (0 : ℝ))) ∧ (∀ «i» : ℕ, «i» < (Numerics.«meshn» (1 : ℕ)) → ((0 : ℝ) ≤ (Numerics.«pcell» (0 : ℕ) (Numerics.«mesh» (1 : ℕ) «i») (Numerics.«mesh» (1 : ℕ) («i» + (1 : ℕ))))))) ∧
  (((0 : ℝ) ≤ Numerics.«ktail») ∧ (∀ «i» : ℕ, «i» < (Numerics.«meshn» (2 : ℕ)) → ((0 : ℝ) ≤ (Numerics.«kcell» (0 : ℕ) (Numerics.«mesh» (2 : ℕ) «i») (Numerics.«mesh» (2 : ℕ) («i» + (1 : ℕ))))))) ∧
  True
section
set_option maxHeartbeats 300000
/-! An upper bound on the contact density by an operator at a finite scale. -/
noncomputable section
namespace W
open QM Finset Real Numerics Filter

variable {ψ : Config 14 → ℝ} {f g V : Space → ℝ} {q r : (Space → ℝ) → ℝ} {Q R : ℝ}
/-- The one-body form `q` has the mean `Q`. -/
def L1 (ψ : Config 14 → ℝ) (q : (Space → ℝ) → ℝ) (Q : ℝ) : Prop := ∃ P : Fin 14 → ℝ, (∀ i, (Slice.one i).Lifts ψ q (P i)) ∧ ∑ i, P i = Q
theorem L1.add (h : L1 ψ q Q) (k : L1 ψ r R) : L1 ψ (fun u => q u + r u) (Q + R) := by
  obtain ⟨P, h, rfl⟩ := h; obtain ⟨S, k, rfl⟩ := k; /-> P : Fin 14 → ℝ;  h : ∀ (i : Fin 14), (Slice.one i).Lifts ψ q (P i);  S : Fin 14 → ℝ;  k : ∀ (i : Fin 14), (Slice.one i).Lifts ψ r (S i)  ⊢ L1 ψ (fun u => q u + r u) (∑ i, P i + ∑ i, S i) -/ exact ⟨_, fun i => (h i).add (k i), sum_add_distrib⟩
theorem L1.mul (h : L1 ψ q Q) (c : ℝ) : L1 ψ (fun u => c * q u) (c * Q) := by
  obtain ⟨P, h, rfl⟩ := h; /-> P : Fin 14 → ℝ;  h : ∀ (i : Fin 14), (Slice.one i).Lifts ψ q (P i)  ⊢ L1 ψ (fun u => c * q u) (c * ∑ i, P i) -/ exact ⟨_, fun i => (h i).const_mul c, (mul_sum _ _ _).symm⟩
theorem L1.sum (n) {q : ℕ → (Space → ℝ) → ℝ} {Q : ℕ → ℝ} (h : ∀ a, L1 ψ (q a) (Q a)) : L1 ψ (fun u => ∑ a ∈ range n, q a u) (∑ a ∈ range n, Q a) := by
  choose P h e using h; /-> P : ℕ → Fin 14 → ℝ;  h : ∀ (a : ℕ) (i : Fin 14), (Slice.one i).Lifts ψ (q a) (P a i);  e : ∀ (a : ℕ), ∑ i, P a i = Q a -/ exact ⟨_, fun i => .sum _ fun a _ => h a i, by rw [sum_comm]; /-> ⊢ ∑ y ∈ range n, ∑ x, P y x = ∑ a ∈ range n, Q a -/ simp only [e]⟩
theorem L1.le (h : L1 ψ q Q) (k : L1 ψ r R) (hψ : Test ψ) (l : ∀ u, Test u → q u ≤ r u) : Q ≤ R := by
  obtain ⟨P, h, rfl⟩ := h; obtain ⟨S, k, rfl⟩ := k; /-> P : Fin 14 → ℝ;  h : ∀ (i : Fin 14), (Slice.one i).Lifts ψ q (P i);  S : Fin 14 → ℝ;  k : ∀ (i : Fin 14), (Slice.one i).Lifts ψ r (S i)  ⊢ ∑ i, P i ≤ ∑ i, S i -/ exact sum_le_sum fun i _ => (h i).le (k i) fun x => l _ ((Slice.one i).test hψ x)
theorem l_rho (hψ : Test ψ) (hV : Weight V) : L1 ψ (fun u => ∫ y, V y * u y ^ 2) (rho V ψ) := ⟨_, fun i => (Slice.one i).lifts_mean hψ.rapid hV, rfl⟩
theorem l_tau (hψ : Test ψ) (hV : Weight V) : L1 ψ (fun u => ∫ y, V y * gradSq u y) (tau V ψ) := ⟨_, fun i => lifts_gradSq hψ i hV, rfl⟩
theorem l_gam (hψ : Test ψ) (hf : Weight f) (hg : Weight g) : L1 ψ (fun u => OV f u * OV g u) (gam f g ψ) :=
  ⟨_, fun i => (Slice.one i).lifts_overlaps hψ.rapid hf hg, by simp [gam]⟩
theorem rho_one (st : SS.IsState ψ) : rho (fun _ => 1) ψ = 14 := by simp [rho, st.2.2.2]

/-- A bounded radial weight with Laplacian `L`. -/
def RW (w L : Space → ℝ) : Prop := ContDiff ℝ (⊤ : ℕ∞) w ∧ ∃ (F F' F'' : ℝ → ℝ) (B : ℝ), (∀ s, 0 ≤ s → HasDerivAt F (F' s) s ∧ HasDerivAt F' (F'' s) s ∧ |F s| ≤ B ∧ (1 + s) * |F' s| ≤ B) ∧
  ∀ y, w y = F (‖y - Li‖ ^ 2) ∧ L y = 4 * ‖y - Li‖ ^ 2 * F'' (‖y - Li‖ ^ 2) + 6 * F' (‖y - Li‖ ^ 2)
theorem RW.add {w L w' L'} (h : RW w L) (k : RW w' L') : RW (fun y => w y + w' y) fun y => L y + L' y := by
  obtain ⟨a, F, F1, F2, B, h, e⟩ := h; obtain ⟨b, G, G1, G2, C, k, f⟩ := k
  --> a : ContDiff ℝ (↑⊤) w;  F F1 F2 : ℝ → ℝ;  B : ℝ
  --> h : ∀ (s : ℝ), 0 ≤ s → HasDerivAt F (F1 s) s ∧ HasDerivAt F1 (F2 s) s ∧ |F s| ≤ B ∧ (1 + s) * |F1 s| ≤ B
  --> e : ∀ (y : Space), w y = F (‖y - Li‖ ^ 2) ∧ L y = 4 * ‖y - Li‖ ^ 2 * F2 (‖y - Li‖ ^ 2) + 6 * F1 (‖y - Li‖ ^ 2)
  --> b : ContDiff ℝ (↑⊤) w';  G G1 G2 : ℝ → ℝ;  C : ℝ
  --> k : ∀ (s : ℝ), 0 ≤ s → HasDerivAt G (G1 s) s ∧ HasDerivAt G1 (G2 s) s ∧ |G s| ≤ C ∧ (1 + s) * |G1 s| ≤ C
  --> f : ∀ (y : Space), w' y = G (‖y - Li‖ ^ 2) ∧ L' y = 4 * ‖y - Li‖ ^ 2 * G2 (‖y - Li‖ ^ 2) + 6 * G1 (‖y - Li‖ ^ 2)
  refine ⟨a.add b, F + G, F1 + G1, F2 + G2, B + C, fun s hs => ?_, fun y => ⟨by simp [(e y).1, (f y).1], by simp only [(e y).2, (f y).2, Pi.add_apply]; /-> y : Space  ⊢ 4 * ‖y - Li‖ ^ 2 * F2 (‖y - Li‖ ^ 2) + 6 * F1 (‖y - Li‖ ^ 2) + (4 * ‖y - Li‖ ^ 2 * G2 (‖y - Li‖ ^ 2) + 6 * G1 (‖y - Li‖ ^ 2)) = 4 * ‖y - Li‖ ^ 2 * (F2 (‖y - Li‖ ^ 2) + G2 (‖y - Li‖ ^ 2)) + 6 * (F1 (‖y - Li‖ ^ 2) + G1 (‖y - Li‖ ^ 2)) -/ ring⟩⟩
  --> s : ℝ;  hs : 0 ≤ s
  --> ⊢ HasDerivAt (F + G) ((F1 + G1) s) s ∧ HasDerivAt (F1 + G1) ((F2 + G2) s) s ∧ |(F + G) s| ≤ B + C ∧ (1 + s) * |(F1 + G1) s| ≤ B + C
  obtain ⟨h1, h2, h3, h4⟩ := h s hs; obtain ⟨k1, k2, k3, k4⟩ := k s hs
  --> h1 : HasDerivAt F (F1 s) s;  h2 : HasDerivAt F1 (F2 s) s;  h3 : |F s| ≤ B;  h4 : (1 + s) * |F1 s| ≤ B
  --> k1 : HasDerivAt G (G1 s) s;  k2 : HasDerivAt G1 (G2 s) s;  k3 : |G s| ≤ C;  k4 : (1 + s) * |G1 s| ≤ C
  refine ⟨h1.add k1, h2.add k2, ?_, ?_⟩ <;> grw [Pi.add_apply, abs_add_le] <;> linarith
theorem RW.sum (n) {w L : ℕ → Space → ℝ} (h : ∀ j, RW (w j) (L j)) : RW (fun y => ∑ j ∈ range n, w j y) fun y => ∑ j ∈ range n, L j y := by
  induction n with
  --> ⊢ RW (fun y => ∑ j ∈ range 0, w j y) fun y => ∑ j ∈ range 0, L j y
  | zero => exact ⟨contDiff_const (c := (0 : ℝ)), fun _ => 0, fun _ => 0, fun _ => 0, 0, by simp [hasDerivAt_const], by simp⟩
  --> ih : RW (fun y => ∑ j ∈ range n, w j y) fun y => ∑ j ∈ range n, L j y
  --> ⊢ RW (fun y => ∑ j ∈ range (n + 1), w j y) fun y => ∑ j ∈ range (n + 1), L j y
  | succ n ih => simpa only [sum_range_succ] using ih.add (h n)
theorem rw_ga (c : ℝ) {a} (ha : 0 ≤ a) : RW (fun y => c * ga a Li y) fun y => (4 * a ^ 2 * ‖y - Li‖ ^ 2 - 6 * a) * (c * ga a Li y) := by
  refine ⟨by fun_prop, fun s => c * exp (-a * s), fun s => c * -a * exp (-a * s), fun s => c * -a * -a * exp (-a * s), |c| * (1 + a),
    fun s hs => ⟨d_exp c a s, d_exp _ a s, ?_⟩, fun y => ⟨rfl, by unfold ga; /-> y : Space  ⊢ (fun y => (4 * a ^ 2 * ‖y - Li‖ ^ 2 - 6 * a) * (c * rexp (-a * ‖y - Li‖ ^ 2))) y = 4 * ‖y - Li‖ ^ 2 * (fun s => c * -a * -a * rexp (-a * s)) (‖y - Li‖ ^ 2) + 6 * (fun s => c * -a * rexp (-a * s)) (‖y - Li‖ ^ 2) -/ ring⟩⟩
  --> s : ℝ;  hs : 0 ≤ s
  --> ⊢ |(fun s => c * rexp (-a * s)) s| ≤ |c| * (1 + a) ∧ (1 + s) * |(fun s => c * -a * rexp (-a * s)) s| ≤ |c| * (1 + a)
  have p := mul_nonneg ha hs
  --> p : 0 ≤ a * s
  have e : (1 + a * s) * exp (-a * s) ≤ 1 := by rw [neg_mul, exp_neg, mul_inv_le_iff₀ (exp_pos _)]; /-> ⊢ 1 + a * s ≤ 1 * rexp (a * s) -/ linarith [add_one_le_exp (a * s)]
  have e1 : exp (-a * s) ≤ 1 := exp_le_one_iff.2 (by linarith)
  simp only [abs_mul, abs_exp, abs_neg, abs_of_nonneg ha, mul_assoc, mul_left_comm (1 + s) |c|]
  --> ⊢ |c| * rexp (-a * s) ≤ |c| * (1 + a) ∧ |c| * ((1 + s) * (a * rexp (-a * s))) ≤ |c| * (1 + a)
  constructor <;> refine mul_le_mul_of_nonneg_left ?_ (abs_nonneg _) <;> nlinarith [exp_pos (-a * s)]
theorem rw_soft (c : ℝ) {a} (ha : 0 < a) : RW (fun y => c / √(‖y - Li‖ ^ 2 + a ^ 2)) fun y => -(4 * π * c) * spk a y := by
  refine ⟨contDiff_const.div (ContDiff.sqrt (by fun_prop) fun y => by positivity) fun y => by positivity,
    fun s => c / √(s + a ^ 2), fun s => -c / 2 / √(s + a ^ 2) ^ 3, fun s => 3 * c / 4 / √(s + a ^ 2) ^ 5, |c| / a + |c| / a ^ 3, fun s hs => ?_, fun y => ⟨rfl, ?_⟩⟩
  --> s : ℝ;  hs : 0 ≤ s
  --> ⊢ HasDerivAt (fun s => c / √(s + a ^ 2)) ((fun s => -c / 2 / √(s + a ^ 2) ^ 3) s) s ∧ HasDerivAt (fun s => -c / 2 / √(s + a ^ 2) ^ 3) ((fun s => 3 * c / 4 / √(s + a ^ 2) ^ 5) s) s ∧ |(fun s => c / √(s + a ^ 2)) s| ≤ |c| / a + |c| / a ^ 3 ∧ (1 + s) * |(fun s => -c / 2 / √(s + a ^ 2) ^ 3) s| ≤ |c| / a + |c| / a ^ 3
  · have p : 0 < s + a ^ 2 := by positivity
    have d := ((hasDerivAt_id' s).add_const (a ^ 2)).sqrt p.ne'
    --> d : HasDerivAt (fun y => √(y + a ^ 2)) (1 / (2 * √(s + a ^ 2))) s
    have l : a ≤ √(s + a ^ 2) := le_sqrt_of_sq_le (by linarith)
    refine ⟨((hasDerivAt_const s c).fun_div d (by positivity)).congr_deriv (by field_simp; /-> ⊢ 0 * √(s + a ^ 2) ^ 2 * 2 - c = -c -/ ring),
      ((hasDerivAt_const s (-c / 2)).fun_div (d.fun_pow 3) (by positivity)).congr_deriv (by push_cast; field_simp; ring), ?_, ?_⟩
    --> ⊢ |(fun s => c / √(s + a ^ 2)) s| ≤ |c| / a + |c| / a ^ 3
    · dsimp only; rw [abs_div, abs_of_nonneg (sqrt_nonneg _)]; /-> ⊢ |c| / √(s + a ^ 2) ≤ |c| / a + |c| / a ^ 3 -/ exact le_add_of_le_of_nonneg (by gcongr) (by positivity)
    --> ⊢ (1 + s) * |(fun s => -c / 2 / √(s + a ^ 2) ^ 3) s| ≤ |c| / a + |c| / a ^ 3
    · have t : s ≤ √(s + a ^ 2) ^ 2 := by rw [sq_sqrt p.le]; /-> ⊢ s ≤ s + a ^ 2 -/ nlinarith
      simp only [abs_div, abs_pow, abs_of_nonneg (sqrt_nonneg _), abs_neg, abs_two]
      --> ⊢ (1 + s) * (|c| / 2 / √(s + a ^ 2) ^ 3) ≤ |c| / a + |c| / a ^ 3
      generalize √(s + a ^ 2) = u at l t
      --> u : ℝ;  l : a ≤ u;  t : s ≤ u ^ 2  ⊢ (1 + s) * (|c| / 2 / u ^ 3) ≤ |c| / a + |c| / a ^ 3
      have u0 := ha.trans_le l
      --> u0 : 0 < u
      calc _ ≤ (1 + u ^ 2) * (|c| / 1 / u ^ 3) := by gcongr; /-> ⊢ 1 ≤ 2 -/ norm_num
        _ = |c| / u + |c| / u ^ 3 := by field_simp; /-> ⊢ (1 + u ^ 2) * |c| = |c| * (u ^ 2 + 1) -/ ring
        _ ≤ _ := by gcongr
  --> y : Space
  --> ⊢ (fun y => -(4 * π * c) * spk a y) y = 4 * ‖y - Li‖ ^ 2 * (fun s => 3 * c / 4 / √(s + a ^ 2) ^ 5) (‖y - Li‖ ^ 2) + 6 * (fun s => -c / 2 / √(s + a ^ 2) ^ 3) (‖y - Li‖ ^ 2)
  · obtain ⟨s, s0, es, e⟩ : ∃ s, 0 < s ∧ √(‖y - Li‖ ^ 2 + a ^ 2) = s ∧ ‖y - Li‖ ^ 2 = s ^ 2 - a ^ 2 :=
      ⟨_, by positivity, rfl, by rw [sq_sqrt (by positivity)]; ring⟩
    simp only [spk, spike, es]; rw [e]; field_simp; /-> ⊢ -(c * 3 * a ^ 2 * 2) = c * (3 * (s ^ 2 - a ^ 2) * 2 + -(s ^ 2 * 6)) -/ ring

theorem pre_bound (hb : Base.Facts) (h : Pre.Facts) {a : ℝ} (ha : a ∈ Set.Ioc 0 (0.00001 : ℝ)) {η : ℝ} (hη : 0 < η) : ∀ᶠ ψ in nearGround SS,
    rho (spk a) ψ ≤ ∑ k ∈ range 2, Fpre k * gam (pg k) (pg k) ψ + rho (fam 4) ψ / sB 1 + 13 * preeta * (tau (fun _ => 1) ψ / 2 + 7) + η := by
  obtain ⟨⟨b1, p0, p1, f4, eta⟩, pc, kc, -⟩ := h
  --> b1 : 1e-5 ≤ preb;  p0 : pI 0 = 1;  p1 : pI 1 = 1;  f4 : ∀ t < flen 4, fi 4 t = 1
  --> eta : prn 1 + ∑ j ∈ range nW, |prew j| * rexp (-|prea j|) ≤ preeta
  --> pc : 0 ≤ pcell 1 0 0 ∧ ∀ i < meshn 1, 0 ≤ pcell 0 (mesh 1 i) (mesh 1 (i + 1))
  --> kc : 0 ≤ ktail ∧ ∀ i < meshn 2, 0 ≤ kcell 0 (mesh 2 i) (mesh 2 (i + 1))
  have a0 := ha.1
  --> a0 : 0 < a
  have ab := ha.2.trans b1
  --> ab : a ≤ preb
  have b0 := a0.trans_le ab
  --> b0 : 0 < preb
  have anti {r x : ℝ} (r0 : 0 ≤ r) (l : r ≤ x) : prn x ≤ prn r ∧ prs x ≤ prs r := by unfold prn prs; dsimp only; /-> ⊢ preb ^ 2 / (√(x ^ 2 + preb ^ 2) * (√(x ^ 2 + preb ^ 2) + x)) / π ≤ preb ^ 2 / (√(r ^ 2 + preb ^ 2) * (√(r ^ 2 + preb ^ 2) + r)) / π ∧ 3 * preb ^ 2 / (4 * π * √(x ^ 2 + preb ^ 2) ^ 5) ≤ 3 * preb ^ 2 / (4 * π * √(r ^ 2 + preb ^ 2) ^ 5) -/ constructor <;> gcongr
  have nn {x : ℝ} (x0 : 0 ≤ x) : 0 ≤ prn x ∧ 0 ≤ prs x := by unfold prn prs; dsimp only; /-> ⊢ 0 ≤ preb ^ 2 / (√(x ^ 2 + preb ^ 2) * (√(x ^ 2 + preb ^ 2) + x)) / π ∧ 0 ≤ 3 * preb ^ 2 / (4 * π * √(x ^ 2 + preb ^ 2) ^ 5) -/ constructor <;> positivity
  have c0 : Cell (fun x => -(prs x + prn x / x * (3 / x + 3.2))) fun tl r R => if tl = 0 then -(R ^ 2 * prs r + prn r * (3 + 3.2 * R)) else -(prs 100000 + prn 100000) := by
    refine ⟨fun r R x r0 x0 l u => ?_, fun x hx => ?_⟩
    --> r R x : ℝ;  r0 : 0 ≤ r;  x0 : 0 < x;  l : r ≤ x;  u : x ≤ R
    --> ⊢ (fun tl r R => …) 0 r R ≤ x ^ 2 * (fun x => -(prs x + prn x / x * (3 / x + 3.2))) x
    · obtain ⟨_, _⟩ := anti r0 l; obtain ⟨_, _⟩ := nn x0.le; obtain ⟨_, _⟩ := nn r0
      --> left✝² : prn x ≤ prn r;  right✝² : prs x ≤ prs r;  left✝¹ : 0 ≤ prn x;  right✝¹ : 0 ≤ prs x
      --> left✝ : 0 ≤ prn r;  right✝ : 0 ≤ prs r
      calc _ ≤ -(x ^ 2 * prs x + prn x * (3 + 3.2 * x)) := by simp only [if_true]; /-> ⊢ -(R ^ 2 * prs r + prn r * (3 + 3.2 * R)) ≤ -(x ^ 2 * prs x + prn x * (3 + 3.2 * x)) -/ gcongr
        _ = _ := by field_simp
    --> x : ℝ;  hx : x ≥ 100000
    --> ⊢ (fun tl r R => …) 1 0 0 ≤ (fun x => -(prs x + prn x / x * (3 / x + 3.2))) x
    · obtain ⟨u, v⟩ := anti (by norm_num) hx
      --> u : prn x ≤ prn 100000;  v : prs x ≤ prs 100000
      have n := (nn (x := 100000) (by norm_num)).1
      --> n : 0 ≤ prn 100000
      have : prn x / x * (3 / x + 3.2) ≤ prn 100000 / 100000 * (3 / 100000 + 3.2) := by gcongr
      simp only [one_ne_zero, if_false]; /-> ⊢ -(prs 100000 + prn 100000) ≤ -(prs x + prn x / x * (3 / x + 3.2)) -/ linarith
  have P := fun x => ((((c0.add (Cell.sum nW fun j => cell 0 (-3 * prew j) ((1.5 * |prea j| - 3.2) * prew j) (-|prea j| * prew j) (abs_nonneg (prea j)))).add
    (Cell.sum nH fun j => cell (|preth j| * (prete j * (1 - prete j))) 0 (-|preth j| * (2 * |preah j| * prete j)) 0 (abs_nonneg (preah j)))).add
    (Cell.sum 2 fun k => cell₀ (|prec k| * (2 * PG k 1)) (PG_pos k).le)).add (Cell.sum (flen 4) fun t => cell₀ (FT 4 t 0 / sB 1) (FT_nn 4 t))).nonneg hb 1 (by norm_num) pc (x := x)
  have K1 := ((Cell.sum nW fun j => cell₀ (prew j / 2) (abs_nonneg (prea j))).add (Cell.sum nH fun j => cell₀ (-|preth j|) (abs_nonneg (preah j)))).add
    (Cell.sum 2 fun k => cell₀ (-|prec k|) (PG_pos k).le)
  --> K1 : Cell (fun x => ∑ j ∈ range nW, prew j / 2 * rexp (-|prea j| * x ^ 2) + ∑ j ∈ range nH, -|preth j| * rexp (-|preah j| * x ^ 2) + ∑ j ∈ range 2, -|prec j| * rexp (-PG j 1 * x ^ 2)) fun t r R => ∑ j ∈ range nW, rcell 0 0 (prew j / 2) 0 |prea j| t r R + ∑ j ∈ range nH, rcell 0 0 (-|preth j|) 0 |preah j| t r R + ∑ j ∈ range 2, rcell 0 0 (-|prec j|) 0 (PG j 1) t r R
  have K2 := ((Cell.sum nW fun j => cell (prew j / 2) 0 0 0 (abs_nonneg (prea j))).add (Cell.sum nH fun j => cell (-|preth j|) 0 0 0 (abs_nonneg (preah j)))).add
    (Cell.sum 2 fun k => cell (-|prec k|) 0 0 0 (PG_pos k).le)
  have K (x : ℝ) (hx : 0 < x) := (le_total 100000 x).elim (fun l => kc.1.trans (K1.2 x l)) fun l => by
    --> x : ℝ;  hx : 0 < x;  l : x ≤ 100000
    --> ⊢ 0 ≤ (fun x => ∑ j ∈ range nW, prew j / 2 * rexp (-|prea j| * x ^ 2) + ∑ j ∈ range nH, -|preth j| * rexp (-|preah j| * x ^ 2) + ∑ j ∈ range 2, -|prec j| * rexp (-PG j 1 * x ^ 2)) x
    obtain ⟨n, z, top, nn⟩ := hb.2.2.2.2.2.1 2 (by norm_num)
    --> n : 0 < meshn 2;  z : mesh 2 0 = 0;  top : 100000 ≤ mesh 2 (meshn 2)
    --> nn : ∀ i < meshn 2, 0 ≤ mesh 2 i
    obtain ⟨i, hi, u, v⟩ := exists_mesh_cell (mesh 2) n (x := x) ⟨z ▸ hx.le, l.trans top⟩
    --> i : ℕ;  hi : i < meshn 2;  u : mesh 2 i ≤ x;  v : x ≤ mesh 2 (i + 1)
    have e (c d : ℝ) : x ^ 2 * (c / x ^ 2 * d) = c * d := by field_simp
    simpa only [zero_div, zero_mul, add_zero, mul_add, mul_sum, e] using (kc.2 i hi).trans (K2.1 _ _ x (nn i hi) hx u v)
  --> K : ∀ (x : ℝ), 0 < x → 0 ≤ (fun x => ∑ j ∈ range nW, prew j / 2 * rexp (-|prea j| * x ^ 2) + ∑ j ∈ range nH, -|preth j| * rexp (-|preah j| * x ^ 2) + ∑ j ∈ range 2, -|prec j| * rexp (-PG j 1 * x ^ 2)) x
  let w2 (y) := ∑ j ∈ range nW, prew j * ga |prea j| Li y
  let l2 (y) := ∑ j ∈ range nW, (4 * |prea j| ^ 2 * ‖y - Li‖ ^ 2 - 6 * |prea j|) * (prew j * ga |prea j| Li y)
  let hv (j) (y : Space) := ga |preah j| Li y * (prete j * (1 - prete j) * (1 / ‖y - Li‖ ^ 2) - 2 * |preah j| * prete j)
  have K' (y) (hy : 0 < ‖y - Li‖) : ∑ j ∈ range nH, |preth j| * ga |preah j| Li y + ∑ k ∈ range 2, |prec k| * pg k y ≤ w2 y / 2 := by
    have := K _ hy
    --> this : 0 ≤ (fun x => ∑ j ∈ range nW, prew j / 2 * rexp (-|prea j| * x ^ 2) + ∑ j ∈ range nH, -|preth j| * rexp (-|preah j| * x ^ 2) + ∑ j ∈ range 2, -|prec j| * rexp (-PG j 1 * x ^ 2)) ‖y - Li‖
    simp only [sum_range_succ, sum_range_zero, pg_eq, p0, p1, CN_one, w2, ga, neg_mul, sum_neg_distrib, div_mul_eq_mul_div, ← sum_div] at this ⊢; linarith
  have P' (y) (hy : 0 < ‖y - Li‖) : spk preb y + (prn ‖y - Li‖ / ‖y - Li‖ + w2 y) * (3 / ‖y - Li‖ + 3.2) + l2 y / 4 ≤
      ∑ j ∈ range nH, |preth j| * hv j y + ∑ k ∈ range 2, |prec k| * (2 * PG k 1) * pg k y + 1 / sB 1 * fam 4 y := by
    refine sub_nonneg.1 ((P _ hy).trans_eq (Eq.trans (b := -(spk preb y + prn ‖y - Li‖ / ‖y - Li‖ * (3 / ‖y - Li‖ + 3.2)) + -(w2 y * (3 / ‖y - Li‖ + 3.2) + l2 y / 4) +
      ∑ j ∈ range nH, |preth j| * hv j y + ∑ k ∈ range 2, |prec k| * (2 * PG k 1) * pg k y + 1 / sB 1 * fam 4 y) ?_ (by ring)))
    refine congrArg₂ (· + ·) (congrArg₂ (· + ·) (congrArg₂ (· + ·) (congrArg₂ (· + ·) rfl ?_) ?_) ?_) ?_
    --> ⊢ ∑ j ∈ range nW, (0 / ‖y - Li‖ ^ 2 + -3 * prew j / ‖y - Li‖ + (1.5 * |prea j| - 3.2) * prew j + -|prea j| * prew j * |prea j| * ‖y - Li‖ ^ 2) * rexp (-|prea j| * ‖y - Li‖ ^ 2) = -(w2 y * (3 / ‖y - Li‖ + 3.2) + l2 y / 4)
    · simp only [w2, l2, sum_mul, sum_div, ← sum_add_distrib, ← sum_neg_distrib, ga]; /-> ⊢ … = ∑ x ∈ range nW, -(prew x * rexp (-|prea x| * ‖y - Li‖ ^ 2) * (3 / ‖y - Li‖ + 3.2) + (4 * |prea x| ^ 2 * ‖y - Li‖ ^ 2 - 6 * |prea x|) * (prew x * rexp (-|prea x| * ‖y - Li‖ ^ 2)) / 4) -/ exact sum_congr rfl fun _ _ => by ring
    --> ⊢ ∑ j ∈ range nH, (|preth j| * (prete j * (1 - prete j)) / ‖y - Li‖ ^ 2 + 0 / ‖y - Li‖ + -|preth j| * (2 * |preah j| * prete j) + 0 * |preah j| * ‖y - Li‖ ^ 2) * rexp (-|preah j| * ‖y - Li‖ ^ 2) = ∑ j ∈ range nH, |preth j| * hv j y
    · exact sum_congr rfl fun _ _ => by simp only [hv, ga]; /-> x✝¹ : ℕ;  x✝ : x✝¹ ∈ range nH  ⊢ (|preth x✝¹| * (prete x✝¹ * (1 - prete x✝¹)) / ‖y - Li‖ ^ 2 + 0 / ‖y - Li‖ + -|preth x✝¹| * (2 * |preah x✝¹| * prete x✝¹) + 0 * |preah x✝¹| * ‖y - Li‖ ^ 2) * rexp (-|preah x✝¹| * ‖y - Li‖ ^ 2) = |preth x✝¹| * (rexp (-|preah x✝¹| * ‖y - Li‖ ^ 2) * (prete x✝¹ * (1 - prete x✝¹) * (1 / ‖y - Li‖ ^ 2) - 2 * |preah x✝¹| * prete x✝¹)) -/ ring
    --> ⊢ ∑ j ∈ range 2, |prec j| * (2 * PG j 1) * rexp (-PG j 1 * ‖y - Li‖ ^ 2) = …
    · simp only [sum_range_succ, sum_range_zero, pg_eq, p0, p1, CN_one, ga]
    --> ⊢ ∑ j ∈ range (flen 4), FT 4 j 0 / sB 1 * rexp (-FT 4 j 1 * ‖y - Li‖ ^ 2) = 1 / sB 1 * fam 4 y
    · rw [fam, gs, mul_sum]; refine sum_congr rfl fun t ht => ?_
      --> t : ℕ;  ht : t ∈ range (flen 4)
      --> ⊢ FT 4 t 0 / sB 1 * rexp (-FT 4 t 1 * ‖y - Li‖ ^ 2) = 1 / sB 1 * ev (FT 4 t) y
      rw [show ev (FT 4 t) y = FT 4 t 0 * ga (FT 4 t 1) (CN (fi 4 t)) y from rfl, f4 t (mem_range.1 ht), CN_one, ga]; /-> ⊢ FT 4 t 0 / sB 1 * rexp (-FT 4 t 1 * ‖y - Li‖ ^ 2) = 1 / sB 1 * (FT 4 t 0 * rexp (-FT 4 t 1 * ‖y - Li‖ ^ 2)) -/ ring
  obtain ⟨w, ew, sm, F, F1, F2, B, d, e⟩ : ∃ w, (∀ y, w y = 1 / π / √(‖y - Li‖ ^ 2 + a ^ 2) + -(1 / π) / √(‖y - Li‖ ^ 2 + preb ^ 2) + w2 y) ∧
      RW w fun y => -(4 * π * (1 / π)) * spk a y + -(4 * π * -(1 / π)) * spk preb y + l2 y :=
    ⟨_, fun _ => rfl, ((rw_soft _ a0).add (rw_soft _ b0)).add (RW.sum nW fun j => rw_ga (prew j) (abs_nonneg _))⟩
  have eF : w = fun y => F (‖y - Li‖ ^ 2) := funext fun y => (e y).1
  have el : lap w = fun y => -4 * spk a y + 4 * spk preb y + l2 y := by
    ext y; rw [eF, lap_radial (fun s hs => (d s hs).1) fun s hs => (d s hs).2.1, ← (e y).2]; /-> y : Space  ⊢ (fun y => -(4 * π * (1 / π)) * spk a y + -(4 * π * -(1 / π)) * spk preb y + l2 y) y = … -/ field_simp
  have lo (y) : w2 y ≤ w y := by
    have : 1 / π / √(‖y - Li‖ ^ 2 + preb ^ 2) ≤ 1 / π / √(‖y - Li‖ ^ 2 + a ^ 2) := by gcongr
    rw [ew, neg_div]; /-> ⊢ w2 y ≤ 1 / π / √(‖y - Li‖ ^ 2 + a ^ 2) + -(1 / π / √(‖y - Li‖ ^ 2 + preb ^ 2)) + w2 y -/ linarith
  have up (y) (hy : 0 < ‖y - Li‖) : w y ≤ prn ‖y - Li‖ / ‖y - Li‖ + w2 y := by
    rw [ew]; generalize ‖y - Li‖ = x at hy
    --> x : ℝ;  hy : 0 < x
    --> ⊢ 1 / π / √(x ^ 2 + a ^ 2) + -(1 / π) / √(x ^ 2 + preb ^ 2) + w2 y ≤ prn x / x + w2 y
    have : x ≤ √(x ^ 2 + a ^ 2) := le_sqrt_of_sq_le (by nlinarith)
    grw [← this]
    --> ⊢ 1 / π / x + -(1 / π) / √(x ^ 2 + preb ^ 2) + w2 y ≤ prn x / x + w2 y
    obtain ⟨s, s0, es, e⟩ : ∃ s, 0 < s ∧ √(x ^ 2 + preb ^ 2) = s ∧ preb ^ 2 = s ^ 2 - x ^ 2 := ⟨_, by positivity, rfl, by rw [sq_sqrt (by positivity)]; /-> ⊢ preb ^ 2 = x ^ 2 + preb ^ 2 - x ^ 2 -/ ring⟩
    simp only [prn, es]; rw [e]; apply le_of_eq; field_simp; /-> ⊢ (s + -x + π * x * s * w2 y) * (s + x) = s ^ 2 - x ^ 2 + π * x * s * w2 y * (s + x) -/ ring
  have pos (y) : 0 ≤ w y := by
    refine (isClosed_le continuous_const sm.continuous).closure_subset_iff.2 (fun y (hy : y ∈ ({Li}ᶜ : Set Space)) => ?_) (dense_compl_singleton Li y)
    --> hy : y ∈ {Li}ᶜ  ⊢ y ∈ {b | 0 ≤ w b}
    have := le_trans (by simp only [pg_eq, ga]; positivity : (0 : ℝ) ≤ _) (K' y (by simpa [sub_eq_zero] using hy))
    --> this : 0 ≤ w2 y / 2
    show 0 ≤ w y; linarith [lo y]
  have bd (y) : |w y| ≤ B := (e y).1 ▸ (d _ (sq_nonneg _)).2.2.1
  have e0 : 0 ≤ preeta := le_trans (add_nonneg (nn zero_le_one).1 (by positivity)) eta
  filter_upwards [nearGround_state (lt_add_one SS.groundEnergy), kms_local sm pos bd (fun y k => by
    --> y : Space;  k : Fin 3  ⊢ |pd (unit k) w y| ≤ B
    rw [eF, pd_radial fun s hs => (d s hs).1]
    --> ⊢ |(fun x => F1 (‖x - Li‖ ^ 2) * (2 * (x.ofLp k - Li.ofLp k))) y| ≤ B
    refine le_trans ?_ (d _ (sq_nonneg ‖y - Li‖)).2.2.2
    --> ⊢ |(fun x => F1 (‖x - Li‖ ^ 2) * (2 * (x.ofLp k - Li.ofLp k))) y| ≤ (1 + ‖y - Li‖ ^ 2) * |F1 (‖y - Li‖ ^ 2)|
    have : |y k - Li k| ≤ ‖y - Li‖ := PiLp.norm_apply_le (y - Li) k
    dsimp only; rw [mul_comm, abs_mul, abs_mul, abs_two]
    --> ⊢ 2 * |y.ofLp k - Li.ofLp k| * |F1 (‖y - Li‖ ^ 2)| ≤ (1 + ‖y - Li‖ ^ 2) * |F1 (‖y - Li‖ ^ 2)|
    exact mul_le_mul_of_nonneg_right (by nlinarith only [this, sq_nonneg (‖y - Li‖ - 1)]) (abs_nonneg _)) hη] with ψ ⟨st, _⟩ k
  --> ψ : Config 14 → ℝ;  st : SS.IsState ψ;  right✝ : SS.energy ψ < SS.groundEnergy + 1
  --> k : tau w ψ / 2 + rho (fun y => w y * vv y) ψ - rho (lap w) ψ / 4 ≤ η
  have hψ := Energy.test st
  --> hψ : Test ψ
  have sw : Slow w := .of_bounded sm.continuous.measurable B bd
  have tg (a : ℝ) := tempered_ga (C := Li) (abs_nonneg a)
  --> tg : ∀ (a : ℝ), Tempered (ga |a| Li)
  have wl : Weight (lap w) := el ▸ (((w_spk a0).const_mul _).add ((w_spk b0).const_mul _)).add
    (Tempered.sum (range nW) fun j _ => Tempered.mul (by fun_prop) ((Tempered.const _).mul (tg _))).weight
  have := (((l_rho hψ (w_spk a0)).add ((l_rho hψ wl).mul (1 / 4))).add ((l_rho hψ (w_vv.slow_mul sw)).mul (-1))).le
    ((((L1.sum 2 fun k => (l_gam hψ (t_pg k).weight (t_pg k).weight).mul (Fpre k)).add ((l_rho hψ (t_fam 4).weight).mul (1 / sB 1))).add
      (((l_tau hψ (.const 1)).add (l_rho hψ (.const 1))).mul (13 * preeta / 2))).add ((l_tau hψ sw.weight).mul (1 / 2))) hψ fun u hu => by
    --> u : Space → ℝ;  hu : Test u
    --> ⊢ ((∫ (y : Space), spk a y * u y ^ 2) + 1 / 4 * ∫ (y : Space), lap w y * u y ^ 2) + -1 * ∫ (y : Space), w y * vv y * u y ^ 2 ≤ (∑ a ∈ range 2, Fpre a * (OV (pg a) u * OV (pg a) u) + 1 / sB 1 * ∫ (y : Space), fam 4 y * u y ^ 2) + 13 * preeta / 2 * ((∫ (y : Space), 1 * gradSq u y) + ∫ (y : Space), 1 * u y ^ 2) + 1 / 2 * ∫ (y : Space), w y * gradSq u y
    have r := (hu.pow 2).rapid
    --> r : Rapid fun x => u x ^ 2
    have g := hu.gradSq.rapid
    --> g : Rapid (gradSq u)
    have a1 := (((hi (w_spk a0) r).add ((hi wl r).mul (1 / 4))).add ((hi (w_vv.slow_mul sw) r).mul (-1))).le
      ((((HI.sum nH fun j => (hi (V := hv j) ((((Hardy.weight Li).2.const_mul _).sub (.const _)).slow_mul (tg _).slow) r).mul |preth j|).add
        (HI.sum 2 fun k => (hi (t_pg k).weight r).mul (|prec k| * (2 * PG k 1)))).add ((hi (t_fam 4).weight r).mul (1 / sB 1))).add
        ((HI.sum 6 fun A => (hi (Hardy.weight (CN A)).1 r).mul (ZN A)).mul preeta)) (by
      --> ⊢ ∀ᵐ (x : Space), spk a x * u x ^ 2 + 1 / 4 * (lap w x * u x ^ 2) + -1 * (w x * vv x * u x ^ 2) ≤ ∑ a ∈ range nH, |preth a| * (hv a x * u x ^ 2) + ∑ a ∈ range 2, |prec a| * (2 * PG a 1) * (pg a x * u x ^ 2) + 1 / sB 1 * (fam 4 x * u x ^ 2) + preeta * ∑ a ∈ range 6, ZN a * (1 / ‖x - CN a‖ * u x ^ 2)
      filter_upwards [ae_off] with y hy
      --> y : Space;  hy : ∀ (A : ℕ), 0 < ‖y - CN A‖
      --> ⊢ spk a y * u y ^ 2 + 1 / 4 * (lap w y * u y ^ 2) + -1 * (w y * vv y * u y ^ 2) ≤ ∑ a ∈ range nH, |preth a| * (hv a y * u y ^ 2) + ∑ a ∈ range 2, |prec a| * (2 * PG a 1) * (pg a y * u y ^ 2) + 1 / sB 1 * (fam 4 y * u y ^ 2) + preeta * ∑ a ∈ range 6, ZN a * (1 / ‖y - CN a‖ * u y ^ 2)
      simp only [← mul_assoc _ _ (u y ^ 2), ← sum_mul, ← add_mul]
      --> ⊢ (spk a y + 1 / 4 * lap w y + -1 * (w y * vv y)) * u y ^ 2 ≤ (∑ i ∈ range nH, |preth i| * hv i y + ∑ i ∈ range 2, |prec i| * (2 * PG i 1) * pg i y + 1 / sB 1 * fam 4 y + preeta * ∑ i ∈ range 6, ZN i * (1 / ‖y - CN i‖)) * u y ^ 2
      refine mul_le_mul_of_nonneg_right ?_ (sq_nonneg _)
      --> ⊢ spk a y + 1 / 4 * lap w y + -1 * (w y * vv y) ≤ … + …
      have y1 : 0 < ‖y - Li‖ := hy 1
      have v : -(w y * vv y) ≤ w y * (3 / ‖y - Li‖ + 3.2) + preeta * ∑ A ∈ range 6, ZN A * (1 / ‖y - CN A‖) := by
        obtain ⟨o, eo⟩ : ∃ o, o = 6 / ‖y - CN 0‖ + 1 / ‖y - CN 2‖ + 1 / ‖y - CN 3‖ + 1 / ‖y - CN 4‖ + 1 / ‖y - CN 5‖ := ⟨_, rfl⟩
        have s : ∑ A ∈ range 6, ZN A / ‖y - CN A‖ = 3 / ‖y - Li‖ + o := by simp [sum_range_succ, ZN, eo, CN_one]; /-> ⊢ 6 / ‖y - CN 0‖ + 3 / ‖y - Li‖ + ‖y - CN 2‖⁻¹ + ‖y - CN 3‖⁻¹ + ‖y - CN 4‖⁻¹ + ‖y - CN 5‖⁻¹ = 3 / ‖y - Li‖ + (6 / ‖y - CN 0‖ + ‖y - CN 2‖⁻¹ + ‖y - CN 3‖⁻¹ + ‖y - CN 4‖⁻¹ + ‖y - CN 5‖⁻¹) -/ ring
        have o0 : 0 ≤ o := by rw [eo]; /-> ⊢ 0 ≤ 6 / ‖y - CN 0‖ + 1 / ‖y - CN 2‖ + 1 / ‖y - CN 3‖ + 1 / ‖y - CN 4‖ + 1 / ‖y - CN 5‖ -/ positivity
        have t0 : 0 ≤ preeta * (3 / ‖y - Li‖) := by positivity
        simp only [vv_eq, mul_one_div, s]
        --> ⊢ -(w y * -(3 / ‖y - Li‖ + o)) ≤ w y * (3 / ‖y - Li‖ + 3.2) + preeta * (3 / ‖y - Li‖ + o)
        rcases le_total ‖y - Li‖ 1 with l | l
        --> l : ‖y - Li‖ ≤ 1
        · have far (A) (t : ℝ) (h : (t + 1) ^ 2 ≤ ‖Li - CN A‖ ^ 2) : t ≤ ‖y - CN A‖ := by
            have := norm_sub_le_norm_sub_add_norm_sub Li y (CN A); rw [norm_sub_rev Li y] at this
            --> this : ‖Li - CN A‖ ≤ ‖y - Li‖ + ‖y - CN A‖
            linarith [le_of_sq_le_sq h (norm_nonneg _)]
          have : o ≤ 6 / 3 + 1 / 4 + 1 / 2.25 + 1 / 4 + 1 / 4 := by rw [eo]; /-> ⊢ 6 / ‖y - CN 0‖ + 1 / ‖y - CN 2‖ + 1 / ‖y - CN 3‖ + 1 / ‖y - CN 4‖ + 1 / ‖y - CN 5‖ ≤ … -/ gcongr <;> apply far <;> simp [nsq, Li, CN, co, cid] <;> norm_num
          linarith [mul_le_mul_of_nonneg_left this (pos y), pos y, mul_nonneg e0 o0]
        --> l : 1 ≤ ‖y - Li‖
        · have : w y ≤ preeta := (up y y1).trans (le_trans (add_le_add ((div_le_self (nn y1.le).1 l).trans (anti zero_le_one l).1)
            (sum_le_sum fun j _ => mul_le_mul (le_abs_self _) (exp_le_exp.2 (by nlinarith only [abs_nonneg (prea j), one_le_pow₀ l (n := 2)])) ga_pos.le (abs_nonneg _))) eta)
          linarith [mul_le_mul_of_nonneg_right this o0, pos y]
      rw [el]; dsimp only
      --> ⊢ spk a y + 1 / 4 * (-4 * spk a y + 4 * spk preb y + l2 y) + -1 * (w y * vv y) ≤ …
      linarith only [v, P' y y1, mul_le_mul_of_nonneg_right (up y y1) (show 0 ≤ 3 / ‖y - Li‖ + 3.2 by positivity)])
    --> a1 : ((∫ (x : Space), spk a x * u x ^ 2) + 1 / 4 * ∫ (x : Space), lap w x * u x ^ 2) + -1 * ∫ (x : Space), w x * vv x * u x ^ 2 ≤ (((∑ a ∈ range nH, |preth a| * ∫ (x : Space), hv a x * u x ^ 2) + ∑ a ∈ range 2, |prec a| * (2 * PG a 1) * ∫ (x : Space), pg a x * u x ^ 2) + 1 / sB 1 * ∫ (x : Space), fam 4 x * u x ^ 2) + preeta * ∑ a ∈ range 6, ZN a * ∫ (x : Space), 1 / ‖x - CN a‖ * u x ^ 2
    have a2 := ((HI.sum nH fun j => (hi (tg (preah j)).weight g).mul |preth j|).add (HI.sum 2 fun k => (hi (t_pg k).weight g).mul |prec k|)).le ((hi sw.weight g).mul (1 / 2)) (by
      --> ⊢ ∀ᵐ (x : Space), ∑ a ∈ range nH, |preth a| * (ga |preah a| Li x * gradSq u x) + ∑ a ∈ range 2, |prec a| * (pg a x * gradSq u x) ≤ 1 / 2 * (w x * gradSq u x)
      filter_upwards [ae_off] with y hy
      --> y : Space;  hy : ∀ (A : ℕ), 0 < ‖y - CN A‖
      --> ⊢ ∑ a ∈ range nH, |preth a| * (ga |preah a| Li y * gradSq u y) + ∑ a ∈ range 2, |prec a| * (pg a y * gradSq u y) ≤ 1 / 2 * (w y * gradSq u y)
      simp only [← mul_assoc, ← sum_mul, ← add_mul]
      --> ⊢ (∑ i ∈ range nH, |preth i| * ga |preah i| Li y + ∑ i ∈ range 2, |prec i| * pg i y) * gradSq u y ≤ 1 / 2 * w y * gradSq u y
      exact mul_le_mul_of_nonneg_right (by linarith only [K' y (hy 1), lo y]) (by unfold gradSq; positivity))
    --> a2 : (∑ a ∈ range nH, |preth a| * ∫ (x : Space), ga |preah a| Li x * gradSq u x) + ∑ a ∈ range 2, |prec a| * ∫ (x : Space), pg a x * gradSq u x ≤ 1 / 2 * ∫ (x : Space), w x * gradSq u x
    have a3 := sum_le_sum fun j (_ : j ∈ range nH) => mul_le_mul_of_nonneg_left (show ∫ x, hv j x * u x ^ 2 ≤ _ from hardy_ga (abs_nonneg (preah j)) (prete j) Li hu.trial) (abs_nonneg (preth j))
    --> a3 : ∑ i ∈ range nH, |preth i| * ∫ (x : Space), hv i x * u x ^ 2 ≤ ∑ i ∈ range nH, |preth i| * ∫ (x : Space), ga |preah i| Li x * gradSq u x
    have a4 (k) := mul_le_mul_of_nonneg_left (poincare (PG_pos k) (CN (pI k)) hu.trial) (abs_nonneg (prec k))
    --> a4 : ∀ (k : ℕ), |prec k| * (2 * PG k 1 * ∫ (x : Space), ga (PG k 1) (CN (pI k)) x * u x ^ 2) ≤ |prec k| * ((∫ (x : Space), ga (PG k 1) (CN (pI k)) x * gradSq u x) + 2 * PG k 1 * √(PG k 1 / π) ^ 3 * (∫ (x : Space), ga (PG k 1) (CN (pI k)) x * u x) ^ 2)
    have a5 : ∑ A ∈ range 6, ZN A * ∫ x, 1 / ‖x - CN A‖ * u x ^ 2 ≤ 13 / 2 * ((∫ x, gradSq u x) + ∫ x, u x ^ 2) := by
      have t (A) := coulomb_le hu (CN A) 1
      --> t : ∀ (A : ℕ), 2 * 1 * ∫ (x : Space), 1 / ‖x - CN A‖ * u x ^ 2 ≤ (∫ (x : Space), gradSq u x) + 1 ^ 2 * ∫ (x : Space), u x ^ 2
      simp only [sum_range_succ, sum_range_zero, ZN, if_true, if_false, one_ne_zero, Nat.reduceEqDiff]; /-> ⊢ (((((0 + 6 * ∫ (x : Space), 1 / ‖x - CN 0‖ * u x ^ 2) + 3 * ∫ (x : Space), 1 / ‖x - CN 1‖ * u x ^ 2) + 1 * ∫ (x : Space), 1 / ‖x - CN 2‖ * u x ^ 2) + 1 * ∫ (x : Space), 1 / ‖x - CN 3‖ * u x ^ 2) + 1 * ∫ (x : Space), 1 / ‖x - CN 4‖ * u x ^ 2) + 1 * ∫ (x : Space), 1 / ‖x - CN 5‖ * u x ^ 2 ≤ … -/ linarith only [t 0, t 1, t 2, t 3, t 4, t 5]
    replace a5 := mul_le_mul_of_nonneg_left a5 e0
    --> a5 : preeta * … ≤ preeta * (13 / 2 * …)
    simp only [sum_range_succ _ 1, sum_range_one, ← pg_eq, one_mul, OV, Fpre] at a1 a2 a4 ⊢
    --> a1 : … ≤ (… + ((|prec 0| * (2 * PG 0 1) * ∫ (x : Space), pg 0 x * u x ^ 2) + |prec 1| * (2 * PG 1 1) * ∫ (x : Space), pg 1 x * u x ^ 2) + …) + …
    --> a2 : … + ((|prec 0| * ∫ (x : Space), pg 0 x * gradSq u x) + |prec 1| * ∫ (x : Space), pg 1 x * gradSq u x) ≤ …
    --> a4 : ∀ (k : ℕ), |prec k| * (2 * PG k 1 * ∫ (x : Space), pg k x * u x ^ 2) ≤ |prec k| * ((∫ (x : Space), pg k x * gradSq u x) + 2 * PG k 1 * √(PG k 1 / π) ^ 3 * (∫ (x : Space), pg k x * u x) ^ 2)
    --> ⊢ … ≤ (|prec 0| * (2 * PG 0 1 * √(PG 0 1 / π) ^ 3) * ((∫ (y : Space), pg 0 y * u y) * ∫ (y : Space), pg 0 y * u y) + |prec 1| * (2 * PG 1 1 * √(PG 1 1 / π) ^ 3) * ((∫ (y : Space), pg 1 y * u y) * ∫ (y : Space), pg 1 y * u y) + …) + 13 * preeta / 2 * ((∫ (y : Space), gradSq u y) + ∫ (y : Space), u y ^ 2) + …
    linarith only [a1, a2, a3, a4 0, a4 1, a5]
  --> this : rho (spk a) ψ + 1 / 4 * rho (lap w) ψ + -1 * rho (fun x => w x * vv x) ψ ≤ ∑ a ∈ range 2, Fpre a * gam (pg a) (pg a) ψ + 1 / sB 1 * rho (fam 4) ψ + 13 * preeta / 2 * (tau (fun x => 1) ψ + rho (fun x => 1) ψ) + 1 / 2 * tau w ψ
  rw [rho_one st, one_div_mul_eq_div (sB 1)] at this
  --> this : … ≤ … + rho (fam 4) ψ / sB 1 + 13 * preeta / 2 * (tau (fun x => 1) ψ + 14) + 1 / 2 * tau w ψ
  linarith only [this, k]
end W
end
end

-- Module One
def One.Facts : Prop :=
  (((Numerics.«nM» + Numerics.«nM») ≤ Numerics.«nX») ∧ ((Numerics.«nY» ≤ Numerics.«nT») ∧ (((2 : ℕ) ≤ Numerics.«nF») ∧ (((Numerics.«pt» (0 : ℕ)) = (0 : ℝ)) ∧ (((Numerics.«pt» (1 : ℕ)) = (0 : ℝ)) ∧ (∀ «b» : ℕ, «b» < (2 : ℕ) → (((0 : ℝ) < (Numerics.«theta» «b»)) ∧ ((∀ «k» : ℕ, … (the rest restates the numerics in Lean)
section
set_option maxHeartbeats 300000
/-! The one-particle inequality in the continuum. -/
noncomputable section
namespace W
open QM Finset Real Numerics

variable {n m : ℕ} {B : (Space → ℝ) → (Space → ℝ) → ℝ} {f g : ℕ → Space → ℝ}
abbrev CO := II fun x => 1 / ‖x‖
theorem bil_CO : Bil CO := bil_II HermiteGaussian.weight_coulomb fun x y => by rw [norm_sub_rev]
theorem Bil.quad (h : Bil B) (x) (hf : ∀ a, Trial (f a)) (hg : ∀ a, Trial (g a)) {A} (e : ∀ p q, B (f p) (g q) = A p q) : B (lin n x f) (lin n x g) = quad n A x := by
  rw [h.both _ _ hf hg]; simp only [QM.quad, e, mul_sum]; /-> ⊢ ∑ x_1 ∈ range n, ∑ i ∈ range n, x x_1 * (x i * A x_1 i) = ∑ i ∈ range n, ∑ j ∈ range n, x i * A i j * x j -/ exact sum_congr rfl fun _ _ => sum_congr rfl fun _ _ => by ring
def BK (k : ℕ) := if k < 5 then PV (fam k) else if k = 5 then TT else PV ee
theorem bil_BK (k) : Bil (BK k) := by unfold BK; split_ifs; /-> h✝ : k < 5  ⊢ Bil (PV (fam k)) -/ exacts [bil_PV (t_fam k).weight, bil_TT, bil_PV w_ee]
theorem Mat_eq (k a c) : BK k (be a) (be c) = Mat k a c := by
  have r := (trial_ev (BM_pos a c)).rapid
  --> r : Rapid (ev (BM a c))
  have G (n) {g : ℕ → GG} (h : ∀ t, 0 ≤ g t 1) : HI (fun y => gs n g y * ev (BM a c) y) (∑ t ∈ range n, ovG (g t) (BM a c)) := by
    simpa only [gs, sum_mul, ov_eq (add_pos_of_nonneg_of_pos (h _) (BM_pos a c))] using HI.sum n fun t => hi (tempered_ev (h t)).weight r
  unfold BK Mat; split_ifs
  --> h✝ : k < 5  ⊢ PV (fam k) (be a) (be c) = FM k a c
  · simp only [PV, ← BM_ev]; /-> ⊢ ∫ (y : Space), fam k y * ev (BM a c) y = FM k a c -/ exact (G _ (FT_nn k)).2
  --> h✝¹ : ¬k < 5;  h✝ : k = 5
  --> ⊢ TT (be a) (be c) = gkin (BG a 0) (BG a 1) (BG a 2) (BG a 3) (BG a 4) (BG c 0) (BG c 1) (BG c 2) (BG c 3) (BG c 4)
  · exact kin_eq (BG_pos a) (BG_pos c)
  --> h✝¹ : ¬k < 5;  h✝ : ¬k = 5
  --> ⊢ PV ee (be a) (be c) = vnuc (BM a c 0) (BM a c 1) (BM a c 2) (BM a c 3) (BM a c 4) - ∑ t ∈ range nS, gov (MG (nT + t) 0) (MG (nT + t) 1) (MG (nT + t) 2) (MG (nT + t) 3) (MG (nT + t) 4) (BM a c 0) (BM a c 1) (BM a c 2) (BM a c 3) (BM a c 4) - FM 0 a c - (∑ A ∈ range 6, kap A) * gov (BG a 0) (BG a 1) (BG a 2) (BG a 3) (BG a 4) (BG c 0) (BG c 1) (BG c 2) (BG c 3) (BG c 4)
  have := ((((HI.sum 6 fun A => (hi (Hardy.weight (CN A)).1 r).mul (ZN A)).add ((G nS fun t => (MG_pos (nT + t)).le).mul (-1))).add ((G (flen 0) (FT_nn 0)).mul (-1))).add
    ((hi (t_be a).weight (t_be c).rapid).mul (-kapS))).2
  rw [show ∫ x, be a x * be c x = _ from OV_ev (BG_pos a) (BG_pos c)] at this
  refine Eq.trans ?_ (this.trans ?_)
  --> ⊢ PV ee (be a) (be c) = ∫ (x : Space), (fun x => ∑ a_1 ∈ range 6, ZN a_1 * (1 / ‖x - CN a_1‖ * ev (BM a c) x) + -1 * (gs nS (fun t => MG (nT + t)) x * ev (BM a c) x) + -1 * (gs (flen 0) (FT 0) x * ev (BM a c) x) + -kapS * (be a x * be c x)) x
  · rw [PV]; congr 1; ext y; simp only [ee, vv_eq, ← mul_assoc (ZN _), mul_one_div, ← sum_mul, BM_ev, Um, fam]; /-> y : Space  ⊢ (- -∑ A ∈ range 6, ZN A / ‖y - CN A‖ - gs nS (fun t => MG (nT + t)) y - gs (flen 0) (FT 0) y - kapS) * (be a y * be c y) = (∑ A ∈ range 6, ZN A / ‖y - CN A‖) * (be a y * be c y) + -1 * (gs nS (fun t => MG (nT + t)) y * (be a y * be c y)) + -1 * (gs (flen 0) (FT 0) y * (be a y * be c y)) + -kapS * (be a y * be c y) -/ ring
  --> ⊢ (∑ a_1 ∈ range 6, ZN a_1 * ∫ (x : Space), 1 / ‖x - CN a_1‖ * ev (BM a c) x) + -1 * ∑ t ∈ range nS, ovG (MG (nT + t)) (BM a c) + -1 * ∑ t ∈ range (flen 0), ovG (FT 0 t) (BM a c) + -kapS * ovG (BG a) (BG c) = …
  · simp only [CN, nuc_eq (BM_pos a c), neg_mul, one_mul, ← sub_eq_add_neg]; /-> ⊢ ∑ x ∈ range 6, ZN x * nucG (BM a c) (co (cid x 0)) (co (cid x 1)) (co (cid x 2)) - … - … - kapS * ovG (BG a) (BG c) = … -/ rfl
def vf (b v p : ℕ) := lin nB (Vec b v p) be
theorem t_vf (b v p) : Trial (vf b v p) := t_lin t_be _
def xi (j : ℕ) := gs (elen j) (EG j)
theorem EG_pos (j t) : 0 < EG j t 1 := by
  unfold EG; split_ifs
  --> h✝ : elen j ≤ t  ⊢ 0 < 1
  exacts [one_pos, add_pos (MG_pos _) (BG_pos _), show (0 : ℝ) < 200000 ^ 2 by norm_num, BG_pos _, add_pos_of_nonneg_of_pos (FT_nn _ _) (BG_pos _)]
theorem t_xi (j) : Trial (xi j) := t_gs (EG_pos j)
def sg (s : ℕ) : Space ≃ₗᵢ[ℝ] Space := LinearIsometryEquiv.piLpCongrLeft 2 ℝ ℝ (if s = 0 then Equiv.swap 0 1 else Equiv.swap 1 2)
theorem gat_sg {s i j c c' a a'} (hs : s < 2) (ec : c' = c) (ea : a' = a) (h : cid j s = cid i (s + 1) ∧ cid j (s + 1) = cid i s ∧ cid j (2 - 2 * s) = cid i (2 - 2 * s)) (y) :
    ev (gat c' a' j) y = ev (gat c a i) (sg s y) := by
  simp only [ev_gat, ec, ea, ga, nsq]; congr 3
  --> ⊢ (y - CN j).ofLp 0 ^ 2 + (y - CN j).ofLp 1 ^ 2 + (y - CN j).ofLp 2 ^ 2 = ((sg s) y - CN i).ofLp 0 ^ 2 + ((sg s) y - CN i).ofLp 1 ^ 2 + ((sg s) y - CN i).ofLp 2 ^ 2
  interval_cases s <;> norm_num at h <;> simp [sg, CN, h, Equiv.piCongrLeft', Equiv.swap_apply_def] <;> ring
theorem CO_sg (s) (f g : Space → ℝ) : CO (fun y => f (sg s y)) (fun y => g (sg s y)) = CO f g := by
  have I (F : Space → ℝ) := ((sg s).measurePreserving.integral_comp (sg s).toHomeomorph.measurableEmbedding F).symm
  --> I : ∀ (F : Space → ℝ), ∫ (y : Space), F y ∂volume = ∫ (x : Space), F ((sg s) x) ∂volume
  unfold CO II; refine Eq.trans ?_ (I _).symm
  --> ⊢ ∫ (x : Space) (y : Space), (fun y => f ((sg s) y)) x * (fun y => g ((sg s) y)) y * (fun x => 1 / ‖x‖) (x - y) = ∫ (x : Space), ∫ (y : Space), f ((sg s) x) * g y * (fun x => 1 / ‖x‖) ((sg s) x - y) ∂volume
  congr 1; ext x; refine Eq.trans ?_ (I _).symm
  --> x : Space
  --> ⊢ ∫ (y : Space), … = ∫ (x_1 : Space), f ((sg s) x) * g ((sg s) x_1) * (fun x => 1 / ‖x‖) ((sg s) x - (sg s) x_1) ∂volume
  simp only [← map_sub, LinearIsometryEquiv.norm_map]
theorem xi_eq (j y) : xi j y = if j < nE1 then mg (j / nM) y * chi (j % nM) y else if j = nE1 then ev (gat ((200000 / √π) ^ 3) (200000 ^ 2) 1) y
    else if j < nE2 then chi (j - (nE1 + 1)) y else fam ((j - nE2) / nB) y * be ((j - nE2) % nB) y := by
  have X (n) (g : ℕ → GG) (e : elen j = n) (k : ∀ t k, ¬elen j ≤ t → EG j t k = g t k) : xi j y = gs n g y := by
    rw [xi, gs, gs, ← e]; /-> ⊢ ∑ t ∈ range (elen j), ev (EG j t) y = ∑ t ∈ range (elen j), ev (g t) y -/ exact sum_congr rfl fun t ht => by rw [funext fun c => k t c (mem_range.1 ht).not_ge]
  split_ifs with a b c
  --> a : j < nE1  ⊢ xi j y = mg (j / nM) y * chi (j % nM) y
  · rw [X _ (fun t => mulG (MG (j / nM)) (BG (cst (j % nM) + t))) (if_pos a) fun t k e => by rw [EG, if_neg e, if_pos a]; /-> t k : ℕ;  e : ¬elen j ≤ t  ⊢ gmul (MG (j / nM) 0) (MG (j / nM) 1) (MG (j / nM) 2) (MG (j / nM) 3) (MG (j / nM) 4) (BG (cst (j % nM) + t) 0) (BG (cst (j % nM) + t) 1) (BG (cst (j % nM) + t) 2) (BG (cst (j % nM) + t) 3) (BG (cst (j % nM) + t) 4) k = mulG (MG (j / nM)) (BG (cst (j % nM) + t)) k -/ rfl]
    --> ⊢ gs (cln (j % nM)) (fun t => mulG (MG (j / nM)) (BG (cst (j % nM) + t))) y = mg (j / nM) y * chi (j % nM) y
    simp only [gs, chi, ev_mul (add_pos (MG_pos _) (BG_pos _)), mg, ← mul_sum]
  --> a : ¬j < nE1;  b : j = nE1  ⊢ xi j y = ev (gat ((200000 / √π) ^ 3) (200000 ^ 2) 1) y
  · rw [X 1 (fun _ => gat ((200000 / √π) ^ 3) (200000 ^ 2) 1) (by rw [elen, if_neg a, if_pos b]) fun t k e => by rw [EG, if_neg e, if_neg a, if_pos b], gs, sum_range_one]
  --> a : ¬j < nE1;  b : ¬j = nE1;  c : j < nE2  ⊢ xi j y = chi (j - (nE1 + 1)) y
  · exact X _ _ (by rw [elen, if_neg a, if_neg b, if_pos c]) fun t k e => by rw [EG, if_neg e, if_neg a, if_neg b, if_pos c]
  --> a : ¬j < nE1;  b : ¬j = nE1;  c : ¬j < nE2  ⊢ xi j y = fam ((j - nE2) / nB) y * be ((j - nE2) % nB) y
  · rw [X _ (fun t => mulG (FT ((j - nE2) / nB) t) (BG ((j - nE2) % nB))) (by rw [elen, if_neg a, if_neg b, if_neg c]) fun t k e => by rw [EG, if_neg e, if_neg a, if_neg b, if_neg c]; /-> t k : ℕ;  e : ¬elen j ≤ t  ⊢ gmul (FT ((j - nE2) / nB) t 0) (FT ((j - nE2) / nB) t 1) (FT ((j - nE2) / nB) t 2) (FT ((j - nE2) / nB) t 3) (FT ((j - nE2) / nB) t 4) (BG ((j - nE2) % nB) 0) (BG ((j - nE2) % nB) 1) (BG ((j - nE2) % nB) 2) (BG ((j - nE2) % nB) 3) (BG ((j - nE2) % nB) 4) k = mulG (FT ((j - nE2) / nB) t) (BG ((j - nE2) % nB)) k -/ rfl]
    --> ⊢ gs (flen ((j - nE2) / nB)) (fun t => mulG (FT ((j - nE2) / nB) t) (BG ((j - nE2) % nB))) y = …
    simp only [gs, fam, be, ev_mul (add_pos_of_nonneg_of_pos (FT_nn _ _) (BG_pos _)), ← sum_mul]
theorem xi_sg (h : One.Facts) (s) (hs : s < 2) (j) (hj : j < nE) : sE s j < nE ∧ xi (sE s j) = fun y => xi j (sg s y) := by
  obtain ⟨l, k⟩ := h.2.2.1 s hs j hj
  --> l : sE s j < nE
  refine ⟨l, funext fun y => ?_⟩
  --> y : Space  ⊢ xi (sE s j) y = xi j ((sg s) y)
  generalize sE s j = i at k
  --> i : ℕ  ⊢ xi i y = xi j ((sg s) y)
  have C {c d} (e : cln d = cln c) (k : ∀ t < cln c, be (cst d + t) y = be (cst c + t) (sg s y)) : chi d y = chi c (sg s y) := by
    simp only [chi, gs, e]; /-> ⊢ ∑ x ∈ range (cln c), ev (BG (cst d + x)) y = ∑ x ∈ range (cln c), ev (BG (cst c + x)) ((sg s) y) -/ exact sum_congr rfl fun t ht => k t (mem_range.1 ht)
  have n2 : nE1 < nE2 := by unfold nE2; /-> ⊢ nE1 < nE1 + 1 + nM -/ omega
  rw [xi_eq, xi_eq]
  rcases k with ⟨a, b, m, c⟩ | ⟨a, b⟩ | ⟨a, b, a', b', c⟩ | ⟨a, b, f, e, c⟩
  --> a : j < nE1;  b : i < nE1
  --> m : (∀ k < nK, mw (i / nM) k = mw (j / nM) k) ∧ mad (i / nM) = mad (j / nM) ∧ cid (mi (i / nM)) s = cid (mi (j / nM)) (s + 1) ∧ cid (mi (i / nM)) (s + 1) = cid (mi (j / nM)) s ∧ cid (mi (i / nM)) (2 - 2 * s) = cid (mi (j / nM)) (2 - 2 * s)
  --> c : cln (i % nM) = cln (j % nM) ∧ ∀ t < cln (j % nM), bc (cst (i % nM) + t) = bc (cst (j % nM) + t) ∧ ba (cst (i % nM) + t) = ba (cst (j % nM) + t) ∧ cid (bi (cst (i % nM) + t)) s = cid (bi (cst (j % nM) + t)) (s + 1) ∧ cid (bi (cst (i % nM) + t)) (s + 1) = cid (bi (cst (j % nM) + t)) s ∧ cid (bi (cst (i % nM) + t)) (2 - 2 * s) = cid (bi (cst (j % nM) + t)) (2 - 2 * s)
  --> ⊢ (long)
  · rw [if_pos a, if_pos b, C c.1 fun t ht => gat_sg hs (c.2 t ht).1 (congrArg posv (c.2 t ht).2.1) (c.2 t ht).2.2 y]
    --> ⊢ mg (i / nM) y * chi (j % nM) ((sg s) y) = mg (j / nM) ((sg s) y) * chi (j % nM) ((sg s) y)
    exact congrArg (· * _) (gat_sg hs (sum_congr rfl fun k hk => m.1 k (mem_range.1 hk)) (congrArg posv m.2.1) m.2.2 y)
  --> a : j = nE1;  b : i = j  ⊢ (long)
  · simp only [b, a, lt_irrefl, if_true, if_false]; /-> ⊢ ev (gat ((200000 / √π) ^ 3) (200000 ^ 2) 1) y = ev (gat ((200000 / √π) ^ 3) (200000 ^ 2) 1) ((sg s) y) -/ exact gat_sg hs rfl rfl ⟨rfl, rfl, rfl⟩ y
  --> a : nE1 < j;  b : j < nE2;  a' : nE1 < i;  b' : i < nE2  ⊢ (long)
  · simp only [a.not_gt, a'.not_gt, a.ne', a'.ne', b, b', if_true, if_false]
    --> ⊢ chi (i - (nE1 + 1)) y = chi (j - (nE1 + 1)) ((sg s) y)
    exact C c.1 fun t ht => gat_sg hs (c.2 t ht).1 (congrArg posv (c.2 t ht).2.1) (c.2 t ht).2.2 y
  --> a : nE2 ≤ j;  b : nE2 ≤ i;  f : (j - nE2) / nB < 5;  e : (i - nE2) / nB = (j - nE2) / nB
  --> c : bc ((i - nE2) % nB) = bc ((j - nE2) % nB) ∧ ba ((i - nE2) % nB) = ba ((j - nE2) % nB) ∧ cid (bi ((i - nE2) % nB)) s = cid (bi ((j - nE2) % nB)) (s + 1) ∧ cid (bi ((i - nE2) % nB)) (s + 1) = cid (bi ((j - nE2) % nB)) s ∧ cid (bi ((i - nE2) % nB)) (2 - 2 * s) = cid (bi ((j - nE2) % nB)) (2 - 2 * s)
  --> ⊢ (long)
  · simp only [(n2.trans_le a).not_gt, (n2.trans_le b).not_gt, (n2.trans_le a).ne', (n2.trans_le b).ne', a.not_gt, b.not_gt, if_false, e]
    --> ⊢ fam ((j - nE2) / nB) y * be ((i - nE2) % nB) y = fam ((j - nE2) / nB) ((sg s) y) * be ((j - nE2) % nB) ((sg s) y)
    refine congrArg₂ _ (Eq.symm ?_) (gat_sg hs c.1 (congrArg posv c.2.1) c.2.2 y)
    --> ⊢ fam ((j - nE2) / nB) ((sg s) y) = fam ((j - nE2) / nB) y
    have w := h.2.2.2.1 s hs _ f
    generalize (j - nE2) / nB = f at w
    --> f : ℕ
    --> w : ∀ t < flen f, sF s f t < flen f ∧ sF s f (sF s f t) = t ∧ fc f (sF s f t) = fc f t ∧ fad f (sF s f t) = fad f t ∧ cid (fi f (sF s f t)) s = cid (fi f t) (s + 1) ∧ cid (fi f (sF s f t)) (s + 1) = cid (fi f t) s ∧ cid (fi f (sF s f t)) (2 - 2 * s) = cid (fi f t) (2 - 2 * s)
    --> ⊢ fam f ((sg s) y) = fam f y
    unfold fam gs
    --> ⊢ ∑ t ∈ range (flen f), ev (FT f t) ((sg s) y) = ∑ t ∈ range (flen f), ev (FT f t) y
    refine sum_nbij' (sF s f) (sF s f) ?_ ?_ ?_ ?_ ?_ <;> simp only [mem_range] <;> intro t ht <;> obtain ⟨w1, w2, w3, w4, w5⟩ := w t ht
    --> t : ℕ;  ht : t < flen f;  w1 : sF s f t < flen f;  w2 : sF s f (sF s f t) = t
    --> w3 : fc f (sF s f t) = fc f t;  w4 : fad f (sF s f t) = fad f t
    --> w5 : cid (fi f (sF s f t)) s = cid (fi f t) (s + 1) ∧ cid (fi f (sF s f t)) (s + 1) = cid (fi f t) s ∧ cid (fi f (sF s f t)) (2 - 2 * s) = cid (fi f t) (2 - 2 * s)
    --> ⊢ sF s f t < flen f
    exacts [w1, w1, w2, w2, (gat_sg hs w3 (congrArg abs w4) w5 y).symm]
theorem act_ok (hc : Crude.Facts) (h : One.Facts) (w) {j} (hj : j < nE) : actE w j < nE ∧ (∀ i < nE, CO (xi (actE w i)) (xi (actE w j)) = CO (xi i) (xi j)) ∧
    ∀ k < nF, actF w k < nF ∧ CO (pg (actF w k)) (xi (actE w j)) = CO (pg k) (xi j) := by
  induction w generalizing j with
  --> ⊢ actE 0 j < nE ∧ (∀ i < nE, CO (xi (actE 0 i)) (xi (actE 0 j)) = CO (xi i) (xi j)) ∧ ∀ k < nF, actF 0 k < nF ∧ CO (pg (actF 0 k)) (xi (actE 0 j)) = CO (pg k) (xi j)
  | zero => unfold actE actF; /-> ⊢ (if 0 = 0 then j else sE (0 % 2) (actE (0 - 1) j)) < nE ∧ (∀ i < nE, CO (xi (if 0 = 0 then i else sE (0 % 2) (actE (0 - 1) i))) (xi (if 0 = 0 then j else sE (0 % 2) (actE (0 - 1) j))) = CO (xi i) (xi j)) ∧ ∀ k < nF, (if 0 = 0 then k else swp (0 % 2) (actF (0 - 1) k)) < nF ∧ CO (pg (if 0 = 0 then k else swp (0 % 2) (actF (0 - 1) k))) (xi (if 0 = 0 then j else sE (0 % 2) (actE (0 - 1) j))) = CO (pg k) (xi j) -/ simp [hj]
  | succ w ih =>
    --> ih : ∀ {j : ℕ}, j < nE → actE w j < nE ∧ (∀ i < nE, CO (xi (actE w i)) (xi (actE w j)) = CO (xi i) (xi j)) ∧ ∀ k < nF, actF w k < nF ∧ CO (pg (actF w k)) (xi (actE w j)) = CO (pg k) (xi j)
    --> ⊢ actE (w + 1) j < nE ∧ (∀ i < nE, CO (xi (actE (w + 1) i)) (xi (actE (w + 1) j)) = CO (xi i) (xi j)) ∧ ∀ k < nF, actF (w + 1) k < nF ∧ CO (pg (actF (w + 1) k)) (xi (actE (w + 1) j)) = CO (pg k) (xi j)
    have hs := Nat.mod_lt (w + 1) two_pos
    --> hs : (w + 1) % 2 < 2
    have X := fun j (hj : j < nE) => xi_sg h _ hs _ (ih hj).1
    --> X : ∀ j < nE, sE ((w + 1) % 2) (actE w j) < nE ∧ xi (sE ((w + 1) % 2) (actE w j)) = fun y => xi (actE w j) ((sg ((w + 1) % 2)) y)
    unfold actE actF; simp only [Nat.succ_ne_zero, if_false, Nat.add_sub_cancel]
    --> ⊢ sE ((w + 1) % 2) (actE w j) < nE ∧ (∀ i < nE, CO (xi (sE ((w + 1) % 2) (actE w i))) (xi (sE ((w + 1) % 2) (actE w j))) = CO (xi i) (xi j)) ∧ ∀ k < nF, swp ((w + 1) % 2) (actF w k) < nF ∧ CO (pg (swp ((w + 1) % 2) (actF w k))) (xi (sE ((w + 1) % 2) (actE w j))) = CO (pg k) (xi j)
    refine ⟨(X j hj).1, fun i hi => by rw [(X i hi).2, (X j hj).2, CO_sg, (ih hj).2.1 i hi], fun k hk => ?_⟩
    --> k : ℕ;  hk : k < nF
    obtain ⟨l, e⟩ := (ih hj).2.2 k hk
    --> l : actF w k < nF;  e : CO (pg (actF w k)) (xi (actE w j)) = CO (pg k) (xi j)
    obtain ⟨a, -, -, -, b, c⟩ := hc.2.2.2.2.2.2.1 _ hs _ l
    --> a : swp ((w + 1) % 2) (actF w k) < nF;  b : pad (swp ((w + 1) % 2) (actF w k)) = pad (actF w k)
    --> c : cid (pI (swp ((w + 1) % 2) (actF w k))) ((w + 1) % 2) = cid (pI (actF w k)) ((w + 1) % 2 + 1) ∧ cid (pI (swp ((w + 1) % 2) (actF w k))) ((w + 1) % 2 + 1) = cid (pI (actF w k)) ((w + 1) % 2) ∧ cid (pI (swp ((w + 1) % 2) (actF w k))) (2 - 2 * ((w + 1) % 2)) = cid (pI (actF w k)) (2 - 2 * ((w + 1) % 2))
    refine ⟨a, ?_⟩
    --> ⊢ CO (pg (swp ((w + 1) % 2) (actF w k))) (xi (sE ((w + 1) % 2) (actE w j))) = CO (pg k) (xi j)
    rw [(X j hj).2, show pg (swp _ _) = fun y => pg (actF w k) (sg _ y) from funext (gat_sg hs rfl (congrArg posv b) c), CO_sg, e]
theorem GE_eq (hc : Crude.Facts) (h : One.Facts) {i j} (l : j ≤ i) : GE i j = 2 * hw i j * CO (xi i) (xi j) := by
  have r (i j) : rawE i j = CO (xi i) (xi j) := by rw [xi, xi, bil_CO.gs (EG_pos i) (EG_pos j)]; simp only [cou_eq (EG_pos _ _) (EG_pos _ _)]; /-> ⊢ rawE i j = ∑ x ∈ range (elen i), ∑ x_1 ∈ range (elen j), couG (EG i x) (EG j x_1) -/ rfl
  simp only [Numerics.GE, if_pos l]; split_ifs with t; swap; /-> t : ¬(best (max (actE (best i j) i) (actE (best i j) j)) (min (actE (best i j) i) (actE (best i j) j)) = 0 ∧ i < nE ∧ j < nE)  ⊢ 2 * hw i j * rawE i j = 2 * hw i j * CO (xi i) (xi j) -/ rw [r]
  --> t : best (max (actE (best i j) i) (actE (best i j) j)) (min (actE (best i j) i) (actE (best i j) j)) = 0 ∧ i < nE ∧ j < nE
  --> ⊢ 2 * hw i j * GE0 (max (actE (best i j) i) (actE (best i j) j)) (min (actE (best i j) i) (actE (best i j) j)) = 2 * hw i j * CO (xi i) (xi j)
  rw [GE0, if_pos ⟨min_le_max, t.1⟩, r, ← (act_ok hc h (best i j) t.2.2).2.1 i t.2.1]
  --> ⊢ 2 * hw i j * CO (xi …) (xi …) = 2 * hw i j * CO (xi (actE (best i j) i)) (xi (actE (best i j) j))
  rcases le_total (actE (best i j) j) (actE (best i j) i) with o | o
  --> o : actE (best i j) j ≤ actE (best i j) i
  · rw [max_eq_left o, min_eq_right o]
  --> o : actE (best i j) i ≤ actE (best i j) j
  · rw [max_eq_right o, min_eq_left o, bil_CO.symm (t_xi _) (t_xi _)]
theorem GF_eq (hc : Crude.Facts) (h : One.Facts) (k j) : GF k j = CO (pg k) (xi j) := by
  have r (k j) : rawF k j = CO (pg k) (xi j) := by
    rw [xi, gs_lin, bil_CO.right _ (fun t => trial_ev (EG_pos j t)) (t_pg k)]; simp only [one_mul, pg, cou_eq (PG_pos _) (EG_pos _ _)]; /-> ⊢ rawF k j = ∑ x ∈ range (elen j), couG (PG k) (EG j x) -/ rfl
  unfold GF; split_ifs with t; swap; /-> t : ¬(bestF (actF (bestF k) k) = 0 ∧ k < nF ∧ j < nE)  ⊢ rawF k j = CO (pg k) (xi j) -/ rw [r]
  --> t : bestF (actF (bestF k) k) = 0 ∧ k < nF ∧ j < nE
  --> ⊢ GF0 (actF (bestF k) k) (actE (bestF k) j) = CO (pg k) (xi j)
  rw [GF0, if_pos t.1, r, ((act_ok hc h _ t.2.2).2.2 k t.2.1).2]
def lamf (b p : ℕ) := lin nE (Eta b p) xi
theorem t_lamf (b p) : Trial (lamf b p) := t_lin t_xi _
theorem skip (b q n) (F : ℕ → ℝ) : (if q < nM then ∑ j ∈ range n, F j * Eta b q j else ∑ j ∈ range (n - nE1), F (nE1 + j) * Eta b q (nE1 + j)) = ∑ j ∈ range n, Eta b q j * F j := by
  simp only [mul_comm (F _)]; split_ifs with h; /-> h : q < nM  ⊢ ∑ x ∈ range n, Eta b q x * F x = ∑ j ∈ range n, Eta b q j * F j -/ rfl
  --> h : ¬q < nM
  --> ⊢ ∑ x ∈ range (n - nE1), Eta b q (nE1 + x) * F (nE1 + x) = ∑ j ∈ range n, Eta b q j * F j
  rw [← sum_Ico_eq_sum_range fun j => Eta b q j * F j]
  --> ⊢ ∑ k ∈ Ico nE1 n, Eta b q k * F k = ∑ j ∈ range n, Eta b q j * F j
  refine sum_subset (fun j hj => mem_range.2 (mem_Ico.1 hj).2) fun j hj hn => ?_
  --> j : ℕ;  hj : j ∈ range n;  hn : j ∉ Ico nE1 n  ⊢ Eta b q j * F j = 0
  simp only [mem_range, mem_Ico] at hj hn
  --> hj : j < n;  hn : ¬(nE1 ≤ j ∧ j < n)
  simp [Eta, Eta0, h, show j < nE1 by omega]
def lY (b p : ℕ) := lin (nL b) (fun _ => 1) fun L => lin nM (YY b L p) fun q => pm (gL b L) (phi q)
theorem t_lY (b p) : Trial (lY b p) := t_lin (fun L => t_lin (fun q => t_pm (t_gL b L) (t_phi q)) _) _
theorem lamf_eq (h : One.Facts) (b) (lb : b < 2) (p y) : lamf b p y = (if p < nM then lY b p y else 0) + (if p = 0 then -dcoef b * del 200000 Li y else 0) +
    ∑ q ∈ range nM, (if p = nM + q then phi q y else 0) + (fam 0 y * vf b 4 p y + fam (1 + b) y * (vf b 0 p y - vf b 1 p y) + fam (3 + b) y * vf b 0 p y) := by
  have X (j n) (g : ℕ → GG) (e : elen j = n) (k : ∀ t k, ¬elen j ≤ t → EG j t k = g t k) : xi j y = gs n g y := by
    rw [xi, gs, gs, ← e]; exact sum_congr rfl fun t ht => by rw [funext fun c => k t c (mem_range.1 ht).not_ge]
  rw [lamf, lin, nE, sum_range_add]; nth_rw 1 [nE2]; rw [sum_range_add, sum_range_succ]
  --> ⊢ ∑ x ∈ range nE1, Eta b p x * xi x y + Eta b p nE1 * xi nE1 y + ∑ x ∈ range nM, Eta b p (nE1 + 1 + x) * xi (nE1 + 1 + x) y + ∑ x ∈ range (5 * nB), Eta b p (nE2 + x) * xi (nE2 + x) y = …
  refine congrArg₂ _ (congrArg₂ _ (congrArg₂ _ ?_ ?_) ?_) ?_
  --> ⊢ ∑ x ∈ range nE1, Eta b p x * xi x y = if p < nM then lY b p y else 0
  · rw [sum_congr rfl (g := fun j => Eta0 b p (j / nM) (j % nM) * (mg (j / nM) y * chi (j % nM) y)) fun j hj => by
      --> j : ℕ;  hj : j ∈ range nE1
      --> ⊢ Eta b p j * xi j y = Eta0 b p (j / nM) (j % nM) * (mg (j / nM) y * chi (j % nM) y)
      have l := mem_range.1 hj
      --> l : j < nE1
      rw [X j _ (fun t => mulG (MG (j / nM)) (BG (cst (j % nM) + t))) (if_pos l) fun t k e => by rw [EG, if_neg e, if_pos l]; rfl]
      --> ⊢ Eta b p j * gs (cln (j % nM)) (fun t => mulG (MG (j / nM)) (BG (cst (j % nM) + t))) y = …
      simp only [Eta, if_pos l, gs, chi, ev_mul (add_pos (MG_pos _) (BG_pos _)), mg, ← mul_sum],
      nE1, sum_range_div_mod nY nM fun t c => Eta0 b p t c * (mg t y * chi c y)]
    --> ⊢ ∑ i ∈ range nY, ∑ j ∈ range nM, Eta0 b p i j * (mg i y * chi j y) = if p < nM then lY b p y else 0
    unfold Eta0; split_ifs with l; swap; /-> l : ¬p < nM  ⊢ ∑ x ∈ range nY, ∑ x_1 ∈ range nM, 0 * (mg x y * chi x_1 y) = 0 -/ simp
    --> l : p < nM
    --> ⊢ ∑ x ∈ range nY, ∑ x_1 ∈ range nM, (∑ q ∈ range nM, YT b x p q * UU q x_1) * (mg x y * chi x_1 y) = lY b p y
    have e (t) : ∑ c ∈ range nM, (∑ q ∈ range nM, YT b t p q * UU q c) * chi c y = ∑ q ∈ range nM, YT b t p q * phi q y := (congrFun (lin_lin _ UU) y).symm
    simp only [mul_left_comm _ (mg _ y), ← mul_sum, e]
    --> ⊢ ∑ x ∈ range nY, mg x y * ∑ q ∈ range nM, YT b x p q * phi q y = lY b p y
    rw [← sum_cut h.1.2.1 fun t ht n => by rw [sum_eq_zero fun q hq => by rw [((h.1.2.2.2.2.2 b lb).2.2 t ht p l q (mem_range.1 hq)).resolve_left n, zero_mul], mul_zero]]
    --> ⊢ ∑ a ∈ range nT, mg a y * ∑ q ∈ range nM, YT b a p q * phi q y = lY b p y
    simp only [lY, lin, pm, gL, YT, mul_sum, sum_mul]
    --> ⊢ ∑ x ∈ range nT, ∑ x_1 ∈ range nM, ∑ i ∈ range (nL b), mg x y * (CLd b i x * YY b i p x_1 * phi x_1 y) = ∑ x ∈ range (nL b), ∑ x_1 ∈ range nM, ∑ i ∈ range nT, 1 * (YY b x p x_1 * (CLd b x i * mg i y * phi x_1 y))
    rw [sum_comm_cycle]; refine sum_congr rfl fun _ _ => ?_
    --> x✝ : x✝¹ ∈ range (nL b)
    --> ⊢ ∑ x ∈ range nT, ∑ y_1 ∈ range nM, mg x y * (CLd b x✝¹ x * YY b x✝¹ p y_1 * phi y_1 y) = ∑ x ∈ range nM, ∑ i ∈ range nT, 1 * (YY b x✝¹ p x * (CLd b x✝¹ i * mg i y * phi x y))
    rw [sum_comm]; /-> ⊢ ∑ y_1 ∈ range nM, ∑ x ∈ range nT, … = … -/ exact sum_congr rfl fun _ _ => sum_congr rfl fun _ _ => by ring
  --> ⊢ Eta b p nE1 * xi nE1 y = if p = 0 then -dcoef b * del 200000 Li y else 0
  · rw [X nE1 1 (fun _ => gat ((200000 / √π) ^ 3) (200000 ^ 2) 1) (by simp [elen]) fun t k e => by rw [EG, if_neg e]; /-> t k : ℕ;  e : ¬elen nE1 ≤ t  ⊢ (long) -/ simp]
    --> ⊢ Eta b p nE1 * gs 1 (fun x => gat ((200000 / √π) ^ 3) (200000 ^ 2) 1) y = …
    simp only [Eta, lt_irrefl, if_false, if_true, gs, sum_range_one, ev_gat, CN_one, del, ite_mul, zero_mul]
  --> ⊢ ∑ x ∈ range nM, Eta b p (nE1 + 1 + x) * xi (nE1 + 1 + x) y = ∑ q ∈ range nM, if p = nM + q then phi q y else 0
  · rw [sum_congr rfl (g := fun c => ∑ q ∈ range nM, if p = nM + q then UU q c * chi c y else 0) fun c hc => by
      --> c : ℕ;  hc : c ∈ range nM
      --> ⊢ Eta b p (nE1 + 1 + c) * xi (nE1 + 1 + c) y = ∑ q ∈ range nM, if p = nM + q then UU q c * chi c y else 0
      have l : ¬nE1 + 1 + c < nE1 ∧ ¬nE1 + 1 + c = nE1 ∧ nE1 + 1 + c < nE2 := by have := mem_range.1 hc; unfold nE2; /-> this : c < nM  ⊢ ¬nE1 + 1 + c < nE1 ∧ ¬nE1 + 1 + c = nE1 ∧ nE1 + 1 + c < nE1 + 1 + nM -/ omega
      rw [X _ (cln c) (fun t => BG (cst c + t)) (by simp only [elen, l, if_true, if_false, Nat.add_sub_cancel_left]) fun t k e => by
        --> t k : ℕ;  e : ¬elen (nE1 + 1 + c) ≤ t  ⊢ EG (nE1 + 1 + c) t k = BG (cst c + t) k
        simp only [EG, e, l, if_true, if_false, Nat.add_sub_cancel_left]]
      --> ⊢ Eta b p (nE1 + 1 + c) * gs (cln c) (fun t => BG (cst c + t)) y = …
      simp only [Eta, l, if_true, if_false, Nat.add_sub_cancel_left, sum_mul, ite_mul, zero_mul, chi], sum_comm]
    --> ⊢ (∑ y_1 ∈ range nM, ∑ x ∈ range nM, if p = nM + y_1 then UU y_1 x * chi x y else 0) = …
    simp [phi, lin]
  --> ⊢ … = … + fam (3 + b) y * vf b 0 p y
  · rw [sum_congr rfl (g := fun j => Eta1 b p (j / nB) (j % nB) * (fam (j / nB) y * be (j % nB) y)) fun j _ => by
      --> j : ℕ;  x✝ : j ∈ range (5 * nB)
      --> ⊢ Eta b p (nE2 + j) * xi (nE2 + j) y = Eta1 b p (j / nB) (j % nB) * (fam (j / nB) y * be (j % nB) y)
      have l : ¬nE2 + j < nE1 ∧ ¬nE2 + j = nE1 ∧ ¬nE2 + j < nE2 := by unfold nE2; /-> ⊢ ¬nE1 + 1 + nM + j < nE1 ∧ ¬nE1 + 1 + nM + j = nE1 ∧ ¬nE1 + 1 + nM + j < nE1 + 1 + nM -/ omega
      rw [X _ (flen (j / nB)) (fun t => mulG (FT (j / nB) t) (BG (j % nB))) (by simp only [elen, l, if_false, Nat.add_sub_cancel_left]) fun t k e => by
        --> t k : ℕ;  e : ¬elen (nE2 + j) ≤ t  ⊢ EG (nE2 + j) t k = mulG (FT (j / nB) t) (BG (j % nB)) k
        simp only [EG, e, l, if_false, Nat.add_sub_cancel_left]; /-> ⊢ gmul (FT (j / nB) t 0) (FT (j / nB) t 1) (FT (j / nB) t 2) (FT (j / nB) t 3) (FT (j / nB) t 4) (BG (j % nB) 0) (BG (j % nB) 1) (BG (j % nB) 2) (BG (j % nB) 3) (BG (j % nB) 4) k = … -/ rfl]
      --> ⊢ Eta b p (nE2 + j) * gs (flen (j / nB)) (fun t => mulG (FT (j / nB) t) (BG (j % nB))) y = …
      simp only [Eta, l, if_false, Nat.add_sub_cancel_left, gs, fam, be, ev_mul (add_pos_of_nonneg_of_pos (FT_nn _ _) (BG_pos _)), ← sum_mul],
      sum_range_div_mod 5 nB fun f a => Eta1 b p f a * (fam f y * be a y), sum_comm]
    --> ⊢ ∑ y_1 ∈ range nB, ∑ x ∈ range 5, Eta1 b p x y_1 * (fam x y * be y_1 y) = …
    simp only [vf, lin, ← sum_sub_distrib, mul_sum, ← sum_add_distrib]
    --> ⊢ … = ∑ x ∈ range nB, (fam 0 y * (Vec b 4 p x * be x y) + fam (1 + b) y * (Vec b 0 p x * be x y - Vec b 1 p x * be x y) + fam (3 + b) y * (Vec b 0 p x * be x y))
    refine sum_congr rfl fun a _ => ?_
    --> a : ℕ;  x✝ : a ∈ range nB
    --> ⊢ ∑ x ∈ range 5, Eta1 b p x a * (fam x y * be a y) = fam 0 y * (Vec b 4 p a * be a y) + fam (1 + b) y * (Vec b 0 p a * be a y - Vec b 1 p a * be a y) + fam (3 + b) y * (Vec b 0 p a * be a y)
    simp [Eta1, add_mul, sum_add_distrib, show 1 + b < 5 by omega, show 3 + b < 5 by omega]; /-> ⊢ Vec b 4 p a * (fam 0 y * be a y) + (Vec b 0 p a - Vec b 1 p a) * (fam (1 + b) y * be a y) + Vec b 0 p a * (fam (3 + b) y * be a y) = … -/ ring

theorem psd_step (h : One.Facts) (b) (lb : b < 2) (y z : ℕ → ℝ) : ∃ x d : ℕ → ℝ, (∀ p < nM, x p = y p) ∧ (∀ k, d k = z k - ∑ q ∈ range nX, Gh b q k * x q) ∧
    quad nM (Hm b) y ≤ quad nX (Am b) x + 2 * ∑ k ∈ range nF, d k * ∑ q ∈ range nX, Bm b k q * x q + quad nF (Dm b) d := by
  let v (i) := if i < nM then y i else z (i - nM)
  obtain ⟨x, ex⟩ : ∃ x : ℕ → ℝ, ∀ p, ∑ i ∈ range (nM + nF), Pol b i p * v i = x p := ⟨_, fun _ => rfl⟩
  obtain ⟨g, eg⟩ : ∃ g : ℕ → ℝ, ∀ k, ∑ q ∈ range nX, Gh b q k * x q = g k := ⟨_, fun _ => rfl⟩
  obtain ⟨w, ew⟩ : ∃ w : ℕ → ℝ, ∀ k, ∑ q ∈ range nX, Bm b k q * x q = w k := ⟨_, fun _ => rfl⟩
  refine ⟨x, fun k => z k - g k, fun p hp => by simp [← ex, Pol, hp, dlt, show p < nM + nF by omega]; exact if_pos hp, fun k => by rw [eg], ?_⟩
  --> ⊢ quad nM (Hm b) y ≤ quad nX (Am b) x + 2 * ∑ k ∈ range nF, (fun k => z k - g k) k * ∑ q ∈ range nX, Bm b k q * x q + quad nF (Dm b) fun k => z k - g k
  have a := quad_nonneg (h.2.1 b lb) v
  --> a : 0 ≤ quad (nM + nF) (fun i j => ∑ p ∈ range nX, RP b i p * Pol b j p + if i < nM then if j < nM then -Hm b i j else 0 else if j < nM then 0 else Dm b (i - nM) (j - nM)) v
  have l {n a} (h : a ∈ range n) := mem_range.1 h
  --> l : ∀ {n a : ℕ}, a ∈ range n → a < n
  have sw (n m) (A : ℕ → ℝ) (C : ℕ → ℕ → ℝ) (v : ℕ → ℝ) : ∑ i ∈ range n, (∑ q ∈ range m, A q * C i q) * v i = ∑ q ∈ range m, A q * ∑ i ∈ range n, C i q * v i := by
    simp only [sum_mul, mul_sum, mul_assoc]; /-> ⊢ ∑ x ∈ range n, ∑ x_1 ∈ range m, A x_1 * (C x x_1 * v x) = ∑ x ∈ range m, ∑ i ∈ range n, A x * (C i x * v i) -/ exact sum_comm
  have e1 (p) : ∑ i ∈ range (nM + nF), RP b i p * v i = ∑ q ∈ range nX, A3 b p q * x q + ∑ k ∈ range nF, 2 * z k * B2 b k p := by
    simp only [RP, add_mul, sum_add_distrib, sw, ex]
    --> ⊢ ∑ x_1 ∈ range nX, A3 b p x_1 * x x_1 + ∑ x ∈ range (nM + nF), (if x < nM then 0 else 2 * B2 b (x - nM) p) * v x = ∑ x_1 ∈ range nX, A3 b p x_1 * x x_1 + ∑ k ∈ range nF, 2 * z k * B2 b k p
    simp +contextual [sum_range_add, l, v, mul_right_comm]
  have e2 (k) : ∑ q ∈ range nX, B2 b k q * x q = w k - ∑ l ∈ range nF, Dm b k l * g l := by simp only [B2, sub_mul, sum_sub_distrib, sw, ew, eg]
  have e3 : ∑ p ∈ range nX, (∑ q ∈ range nX, A3 b p q * x q) * x p = quad nX (Am b) x - ∑ k ∈ range nF, g k * (w k + (w k - ∑ l ∈ range nF, Dm b k l * g l)) := by
    rw [show ∑ p ∈ range nX, (∑ q ∈ range nX, A3 b p q * x q) * x p = quad nX (A3 b) x by
      simp only [quad, sum_mul]; /-> ⊢ ∑ x_1 ∈ range nX, ∑ i ∈ range nX, A3 b x_1 i * x i * x x_1 = ∑ i ∈ range nX, ∑ j ∈ range nX, x i * A3 b i j * x j -/ exact sum_congr rfl fun _ _ => sum_congr rfl fun _ _ => by ring]
    --> ⊢ quad nX (A3 b) x = quad nX (Am b) x - ∑ k ∈ range nF, g k * (w k + (w k - ∑ l ∈ range nF, Dm b k l * g l))
    unfold A3; /-> ⊢ quad nX (fun p q => Am b p q - ∑ k ∈ range nF, Gh b p k * (Bm b k q + B2 b k q)) x = … -/ simp only [quad_sub, quad_sum, quad_outer, eg, add_mul, sum_add_distrib, ew, e2]
  have e4 : quad (nM + nF) (fun i j => if i < nM then (if j < nM then -Hm b i j else 0) else if j < nM then 0 else Dm b (i - nM) (j - nM)) v = -quad nM (Hm b) y + quad nF (Dm b) z := by
    simp +contextual only [quad, sum_range_add, l, v, if_true, add_lt_iff_neg_left, Nat.not_lt_zero, if_false]; /-> ⊢ ∑ x ∈ range nM, (∑ x_1 ∈ range nM, y x * -Hm b x x_1 * y x_1 + ∑ x_1 ∈ range nF, y x * 0 * z (nM + x_1 - nM)) + ∑ x ∈ range nF, (∑ x_1 ∈ range nM, z (nM + x - nM) * 0 * y x_1 + ∑ x_1 ∈ range nF, z (nM + x - nM) * Dm b (nM + x - nM) (nM + x_1 - nM) * z (nM + x_1 - nM)) = -∑ i ∈ range nM, ∑ j ∈ range nM, y i * Hm b i j * y j + ∑ i ∈ range nF, ∑ j ∈ range nF, z i * Dm b i j * z j -/ simp
  rw [quad_add, e4] at a
  --> a : 0 ≤ quad (nM + nF) (fun i j => …) v + (-quad nM (Hm b) y + quad nF (Dm b) z)
  simp only [quad_sum, quad_outer, ex, e1, add_mul, sum_add_distrib, e3, sw, e2] at a
  --> a : 0 ≤ quad nX (Am b) x - ∑ k ∈ range nF, g k * (w k + (w k - ∑ l ∈ range nF, Dm b k l * g l)) + ∑ x ∈ range nF, 2 * z x * (w x - ∑ l ∈ range nF, Dm b x l * g l) + …
  have sD (k l) : Dm b k l = Dm b l k := by
    have := (cou_eq (PG_pos k) (PG_pos l)).symm.trans ((bil_CO.symm (t_pg k) (t_pg l)).trans (cou_eq (PG_pos l) (PG_pos k)))
    --> this : couG (PG k) (PG l) = couG (PG l) (PG k)
    exact congrArg₂ (· - cth b * ·) (by by_cases e : k = l <;> simp [e, eq_comm]) this
  have e5 : quad nF (Dm b) (fun k => z k - g k) = quad nF (Dm b) z + ∑ k ∈ range nF, (g k - 2 * z k) * ∑ l ∈ range nF, Dm b k l * g l := by
    simp only [quad, mul_sum, ← sum_add_distrib]
    --> ⊢ ∑ x ∈ range nF, ∑ x_1 ∈ range nF, (z x - g x) * Dm b x x_1 * (z x_1 - g x_1) = ∑ x ∈ range nF, ∑ x_1 ∈ range nF, (z x * Dm b x x_1 * z x_1 + (g x - 2 * z x) * (Dm b x x_1 * g x_1))
    refine (S2_tri _ _).trans (Eq.trans (sum_congr rfl fun k _ => sum_congr rfl fun l _ => congrArg _ ?_) (S2_tri _ _).symm)
    --> k : ℕ;  x✝¹ : k ∈ range nF;  l : ℕ;  x✝ : l ∈ range (k + 1)
    --> ⊢ (z k - g k) * Dm b k l * (z l - g l) + (z l - g l) * Dm b l k * (z k - g k) = z k * Dm b k l * z l + (g k - 2 * z k) * (Dm b k l * g l) + (z l * Dm b l k * z k + (g l - 2 * z l) * (Dm b l k * g k))
    rw [sD l k]; /-> ⊢ … + (z l - g l) * Dm b k l * (z k - g k) = … + (z l * Dm b k l * z k + (g l - 2 * z l) * (Dm b k l * g k)) -/ ring
  rw [e5]; simp only [ew, mul_sub, sub_mul, mul_add, sum_sub_distrib, sum_add_distrib, mul_assoc, ← mul_sum _ _ (2 : ℝ)] at a ⊢
  --> a : 0 ≤ quad nX (Am b) x - (∑ x ∈ range nF, g x * w x + (∑ x ∈ range nF, g x * w x - ∑ x ∈ range nF, g x * ∑ l ∈ range nF, Dm b x l * g l)) + (2 * ∑ i ∈ range nF, z i * w i - 2 * ∑ i ∈ range nF, z i * ∑ l ∈ range nF, Dm b i l * g l) + …
  --> ⊢ quad nM (Hm b) y ≤ quad nX (Am b) x + (2 * ∑ x ∈ range nF, z x * w x - 2 * ∑ x ∈ range nF, g x * w x) + (quad nF (Dm b) z + (∑ x ∈ range nF, g x * ∑ l ∈ range nF, Dm b x l * g l - 2 * ∑ i ∈ range nF, z i * ∑ l ∈ range nF, Dm b i l * g l))
  linarith only [a]

theorem one_body (hb : Base.Facts) (hc : Crude.Facts) (h : One.Facts) (b) (lb : b < 2) {u} (hu : Trial u) {y : ℕ → ℝ} (ey : ∀ p, OV (phi p) u = y p) :
    quad nM (Hm b) y + PV (fam (1 + b)) (fun t => u t + -1 * lin nM y phi t) (fun t => u t + -1 * lin nM y phi t) + PV (fam (3 + b)) u u +
      ∑ k ∈ range 2, Fd b k * OV (pg k) u ^ 2 + 2 * OV (lin nM y (lY b)) u ≤
    (1 - etaB b) * TT u u - PV (fam 0) u u - PV ee u u + 2 * (TT (lin nM y (PP b)) u - PV (fam 0) (lin nM y (PP b)) u - PV ee (lin nM y (PP b)) u) +
      2 * dcoef b * (OV (del 200000 Li) u * y 0) := by
  obtain ⟨x, d, ex, ed, key⟩ := psd_step h b lb y fun k => Fd b k * OV (pg k) u
  --> x d : ℕ → ℝ;  ex : ∀ p < nM, x p = y p
  --> ed : ∀ (k : ℕ), d k = Fd b k * OV (pg k) u - ∑ q ∈ range nX, Gh b q k * x q
  --> key : quad nM (Hm b) y ≤ quad nX (Am b) x + 2 * ∑ k ∈ range nF, d k * ∑ q ∈ range nX, Bm b k q * x q + quad nF (Dm b) d
  obtain ⟨lX, -, lF, p0, p1, rest⟩ := h.1
  --> lX : nM + nM ≤ nX;  lF : 2 ≤ nF;  p0 : pt 0 = 0;  p1 : pt 1 = 0
  --> rest : ∀ b < 2, 0 < theta b ∧ (∀ k < nF, 0 < Fd b k ∧ Fcr k ≤ Fd b k) ∧ ∀ t < nT, ∀ p < nM, ∀ q < nM, t < nY ∨ YT b t p q = 0
  obtain ⟨th, hF, -⟩ := rest b lb
  --> th : 0 < theta b;  hF : ∀ k < nF, 0 < Fd b k ∧ Fcr k ≤ Fd b k
  obtain ⟨V, eV⟩ : ∃ V : ℕ → Space → ℝ, ∀ v, V v = lin nX x (vf b v) := ⟨_, fun _ => rfl⟩
  obtain ⟨la, el⟩ : ∃ la, la = lin nX x (lamf b) := ⟨_, rfl⟩
  obtain ⟨g, eg⟩ : ∃ g, g = lin nF d pg := ⟨_, rfl⟩
  have tV (v) : Trial (V v) := eV v ▸ t_lin (t_vf b v) x
  have tl : Trial la := el ▸ t_lin (t_lamf b) x
  have tg : Trial g := eg ▸ t_lin t_pg d
  have cut (F : ℕ → Space → ℝ) (t) : ∑ p ∈ range nX, x p * (if p < nM then F p t else 0) = lin nM y F t :=
    (sum_cut (m := nM) (by omega) fun p _ n => by simp [n]).trans (sum_congr rfl fun p hp => by rw [if_pos (mem_range.1 hp), ex p (mem_range.1 hp)])
  have v1 : V 1 = lin nM y phi := by
    ext t; rw [eV, ← cut, lin]; refine sum_congr rfl fun p _ => congrArg _ ?_
    --> t : Space;  p : ℕ;  x✝ : p ∈ range nX  ⊢ vf b 1 p t = if p < nM then phi p t else 0
    split_ifs with l <;> simp [vf, lin, Vec, l, phi_be hb]
  have v2 : V 2 = lin nM y (PP b) := by
    ext t; rw [eV, ← cut, lin]; refine sum_congr rfl fun p _ => congrArg _ ?_
    --> t : Space;  p : ℕ;  x✝ : p ∈ range nX  ⊢ vf b 2 p t = if p < nM then PP b p t else 0
    split_ifs with l <;> simp [vf, lin, Vec, l, PP_be hb]
  have v3 : (fun t => V 3 t + (theta b - 1) * V 3 t) = fun t => V 2 t + q0 * V 0 t := by
    ext t; simp only [eV, vf, lin, mul_sum, ← sum_add_distrib]
    --> t : Space
    --> ⊢ ∑ x_1 ∈ range nX, ∑ x_2 ∈ range nB, (x x_1 * (Vec b 3 x_1 x_2 * be x_2 t) + (theta b - 1) * (x x_1 * (Vec b 3 x_1 x_2 * be x_2 t))) = ∑ x_1 ∈ range nX, ∑ x_2 ∈ range nB, (x x_1 * (Vec b 2 x_1 x_2 * be x_2 t) + q0 * (x x_1 * (Vec b 0 x_1 x_2 * be x_2 t)))
    exact sum_congr rfl fun _ _ => sum_congr rfl fun _ _ => by simp only [Vec, Nat.reduceEqDiff, if_true, if_false]; field_simp; /-> x✝² : x✝³ ∈ range nX;  x✝ : x✝¹ ∈ range nB  ⊢ x x✝³ * (q0 * Hd x✝³ x✝¹ + if x✝³ < nM then PB b x✝³ x✝¹ else 0) * be x✝¹ t * (1 + (theta b - 1)) = x x✝³ * theta b * be x✝¹ t * ((if x✝³ < nM then PB b x✝³ x✝¹ else 0) + q0 * Hd x✝³ x✝¹) -/ ring
  have v4 : V 4 = fun t => V 0 t + 1 * V 2 t := by
    ext t; simp only [eV, vf, lin, mul_sum, ← sum_add_distrib]
    --> t : Space
    --> ⊢ ∑ a ∈ range nX, ∑ i ∈ range nB, x a * (Vec b 4 a i * be i t) = ∑ x_1 ∈ range nX, ∑ x_2 ∈ range nB, (x x_1 * (Vec b 0 x_1 x_2 * be x_2 t) + 1 * (x x_1 * (Vec b 2 x_1 x_2 * be x_2 t)))
    exact sum_congr rfl fun _ _ => sum_congr rfl fun _ _ => by simp only [Vec, Nat.reduceEqDiff, if_true, if_false]; /-> x✝² : x✝³ ∈ range nX;  x✝ : x✝¹ ∈ range nB  ⊢ x x✝³ * ((Hd x✝³ x✝¹ + if x✝³ < nM then PB b x✝³ x✝¹ else 0) * be x✝¹ t) = x x✝³ * (Hd x✝³ x✝¹ * be x✝¹ t) + 1 * (x x✝³ * ((if x✝³ < nM then PB b x✝³ x✝¹ else 0) * be x✝¹ t)) -/ ring
  have one {B} (hB : Bil B) {g : GG} (hg : 0 < g 1) (j) : B (ev g) (xi j) = ∑ t ∈ range (elen j), B (ev g) (ev (EG j t)) := by
    rw [xi, gs_lin, hB.right _ (fun t => trial_ev (EG_pos j t)) (trial_ev hg)]; /-> ⊢ ∑ a ∈ range (elen j), 1 * B (ev g) (ev (EG j a)) = ∑ t ∈ range (elen j), B (ev g) (ev (EG j t)) -/ simp
  have sw (k v w) : quad nX (SW b k v w) x = BK k (V v) (V w) := by
    rw [eV, eV]; /-> ⊢ quad nX (SW b k v w) x = BK k (lin nX x (vf b v)) (lin nX x (vf b w)) -/ exact ((bil_BK k).quad x (t_vf b v) (t_vf b w) fun p q => ((bil_BK k).both _ _ t_be t_be).trans (by simp only [Mat_eq]; rfl)).symm
  have q1 : quad nX (fun p q => ∑ a ∈ range nB, Vec b 3 p a * LB b q a) x = OV (V 3) la := by
    rw [eV, el]; refine (bil_OV.quad x (t_vf b 3) (t_lamf b) fun p q => (bil_OV.both _ _ t_be t_xi).trans ?_).symm
    --> p q : ℕ  ⊢ ∑ a ∈ range nB, Vec b 3 p a * ∑ b_1 ∈ range nE, Eta b q b_1 * OV (be a) (xi b_1) = …
    simp only [LB, skip, be, one bil_OV (BG_pos _), OV_ev (BG_pos _) (EG_pos _ _)]; /-> ⊢ ∑ x ∈ range nB, Vec b 3 p x * ∑ x_1 ∈ range nE, Eta b q x_1 * ∑ x_2 ∈ range (elen x_1), ovG (BG x) (EG x_1 x_2) = ∑ x ∈ range nB, Vec b 3 p x * ∑ j ∈ range nE, Eta b q j * OE x j -/ rfl
  have q2 : quad nX (fun p q => ∑ j ∈ range nE, Eta b p j * TG b j q) x = CO la la := by
    obtain ⟨c, ec⟩ : ∃ c : ℕ → ℝ, ∀ j, ∑ p ∈ range nX, Eta b p j * x p = c j := ⟨_, fun _ => rfl⟩
    have : la = lin nE c xi := el.trans ((lin_lin x (Eta b)).trans (by simp only [mul_comm (x _), ec]))
    rw [this, bil_CO.quad c t_xi t_xi fun _ _ => rfl]
    --> ⊢ quad nX (fun p q => ∑ j ∈ range nE, Eta b p j * TG b j q) x = quad nE (fun x x_1 => CO (xi x) (xi x_1)) c
    simp only [quad_sum, quad_outer, ec]
    --> ⊢ ∑ x_1 ∈ range nE, c x_1 * ∑ i ∈ range nX, TG b x_1 i * x i = quad nE (fun x x_1 => CO (xi x) (xi x_1)) c
    refine Eq.trans (sum_congr rfl fun i _ => ?_) (S2_tri _ _).symm
    --> i : ℕ;  x✝ : i ∈ range nE
    --> ⊢ c i * ∑ i_1 ∈ range nX, TG b i i_1 * x i_1 = ∑ b ∈ range (i + 1), hw i b * (c i * (fun x x_1 => CO (xi x) (xi x_1)) i b * c b + c b * (fun x x_1 => CO (xi x) (xi x_1)) b i * c i)
    simp only [TG, skip, sum_mul]; rw [sum_comm, mul_sum]
    --> ⊢ ∑ i_1 ∈ range (i + 1), c i * ∑ x_1 ∈ range nX, Eta b x_1 i_1 * GE i i_1 * x x_1 = ∑ x ∈ range (i + 1), hw i x * (c i * CO (xi i) (xi x) * c x + c x * CO (xi x) (xi i) * c i)
    refine sum_congr rfl fun j hj => ?_
    --> j : ℕ;  hj : j ∈ range (i + 1)
    --> ⊢ c i * ∑ x_1 ∈ range nX, Eta b x_1 j * GE i j * x x_1 = hw i j * (c i * CO (xi i) (xi j) * c j + c j * CO (xi j) (xi i) * c i)
    have e : GE i j = 2 * hw i j * CO (xi i) (xi j) := GE_eq hc h (mem_range_succ_iff.1 hj)
    simp only [mul_right_comm (Eta b _ j), ← sum_mul, ec]; rw [e, bil_CO.symm (t_xi j) (t_xi i)]; /-> ⊢ c i * (c j * (2 * hw i j * CO (xi i) (xi j))) = hw i j * (c i * CO (xi i) (xi j) * c j + c j * CO (xi i) (xi j) * c i) -/ ring
  have fv (v) (hv : v = 0 ∨ v = 3) (k) : ∑ q ∈ range nX, FV b v k q * x q = OV (pg k) (V v) := by
    rw [eV, bil_OV.right _ (t_vf b v) (t_pg k)]; refine sum_congr rfl fun q _ => ?_
    --> q : ℕ;  x✝ : q ∈ range nX  ⊢ FV b v k q * x q = x q * OV (pg k) (vf b v q)
    rw [mul_comm, FV, if_pos hv, vf, bil_OV.right _ t_be (t_pg k)]; simp only [pg, be, OV_ev (PG_pos _) (BG_pos _)]; /-> ⊢ x q * ∑ a ∈ range nB, Vec b v q a * OF k a = x q * ∑ x ∈ range nB, Vec b v q x * ovG (PG k) (BG x) -/ rfl
  have lf (k) : ∑ q ∈ range nX, LF b k q * x q = CO (pg k) la := by
    rw [el, bil_CO.right _ (t_lamf b) (t_pg k)]; refine sum_congr rfl fun q _ => ?_
    --> q : ℕ;  x✝ : q ∈ range nX  ⊢ LF b k q * x q = x q * CO (pg k) (lamf b q)
    rw [mul_comm, LF, skip, lamf, bil_CO.right _ t_xi (t_pg k)]; /-> ⊢ x q * ∑ j ∈ range nE, Eta b q j * GF k j = x q * ∑ a ∈ range nE, Eta b q a * CO (pg k) (xi a) -/ simp only [GF_eq hc h]
  obtain ⟨o, eo⟩ : ∃ o : ℕ → ℝ, ∀ k, o k = if k < 2 then 0 else OV (pg k) (V 0) := ⟨_, fun _ => rfl⟩
  have fo (k) : ∑ q ∈ range nX, (if k < 2 then 0 else FV b 0 k q) * x q = o k := by rw [eo]; split_ifs; simp; /-> h✝ : ¬k < 2  ⊢ ∑ x_1 ∈ range nX, FV b 0 k x_1 * x x_1 = OV (pg k) (V 0) -/ exact fv 0 (.inl rfl) k
  have ge {B} (hB : Bil B) {w} (hw : Trial w) : ∑ k ∈ range nF, d k * B (pg k) w = B g w := by rw [eg, hB.left _ t_pg hw]
  have q3 : quad nF (Dm b) d = ∑ k ∈ range nF, 1 / Fd b k * d k ^ 2 - cth b * CO g g := by
    unfold Dm; rw [quad_sub, quad_diagonal, quad_mul, eg, bil_CO.quad d t_pg t_pg fun k l => cou_eq (PG_pos k) (PG_pos l)]; /-> ⊢ ∑ i ∈ range nF, 1 / Fd b i * d i ^ 2 - cth b * quad nF (fun k l => ccou (PC k 0) (PC k 1) (PC k 2) (PC k 3) (PC k 4) (PC l 0) (PC l 1) (PC l 2) (PC l 3) (PC l 4)) d = … - cth b * quad nF (fun k l => couG (PG k) (PG l)) d -/ rfl
  simp only [Gh, mul_assoc (Fd _ _), ← mul_sum, fo] at ed
  --> ed : ∀ (k : ℕ), d k = Fd b k * OV (pg k) u - Fd b k * o k
  unfold Am at key
  simp only [skip b _ nE fun j => TG b j _, quad_sub, quad_add, quad_mul, q1, q2, sw, q3, Bm, add_mul, sub_mul, sum_add_distrib, sum_sub_distrib, mul_assoc (cth b), ← mul_sum, lf, fo, fv 3 (.inr rfl)] at key
  simp only [mul_sub (d _), mul_add (d _), sum_add_distrib, sum_sub_distrib, mul_left_comm (d _) (cth b), ← mul_sum, ge bil_OV (tV 3), ge bil_CO tl,
    BK, show 1 + b < 5 by omega, show 3 + b < 5 by omega, Nat.reduceLT, Nat.reduceEqDiff, lt_irrefl, if_true, if_false] at key
  have tw := hu.add ((tV 0).const_mul (-1))
  --> tw : Trial fun x => u x + -1 * V 0 x
  have a1 := crude hb hc b lb tw
  --> a1 : ((((PV (fam 0) (fun x => u x + -1 * V 0 x) fun x => u x + -1 * V 0 x) + PV (fam (1 + b)) (fun x => u x + -1 * V 0 x) fun x => u x + -1 * V 0 x) + PV (fam (3 + b)) (fun x => u x + -1 * V 0 x) fun x => u x + -1 * V 0 x) + 5 * PV ee (fun x => u x + -1 * V 0 x) fun x => u x + -1 * V 0 x) ≤ (q0 * TT (fun x => u x + -1 * V 0 x) fun x => u x + -1 * V 0 x) + ∑ k ∈ range nF, Fcr k * (OV (pg k) fun x => u x + -1 * V 0 x) ^ 2
  have a2 : ∑ k ∈ range nF, Fcr k * OV (pg k) (fun t => u t + -1 * V 0 t) ^ 2 + ∑ k ∈ range 2, Fd b k * OV (pg k) u ^ 2 +
      ∑ k ∈ range nF, 1 / Fd b k * d k ^ 2 + 2 * ∑ k ∈ range nF, d k * o k ≤ 2 * OV g u := by
    have c := sum_cut (F := fun k => if k < 2 then Fd b k * OV (pg k) u ^ 2 else 0) lF fun k _ n => if_neg n
    --> c : (∑ a ∈ range nF, if a < 2 then Fd b a * OV (pg a) u ^ 2 else 0) = ∑ a ∈ range 2, if a < 2 then Fd b a * OV (pg a) u ^ 2 else 0
    rw [sum_congr (s₁ := range 2) rfl fun k hk => if_pos (mem_range.1 hk)] at c
    --> c : (∑ a ∈ range nF, if a < 2 then Fd b a * OV (pg a) u ^ 2 else 0) = ∑ a ∈ range 2, Fd b a * OV (pg a) u ^ 2
    rw [← c, ← ge bil_OV hu]; simp only [mul_sum, ← sum_add_distrib]
    --> ⊢ ∑ x ∈ range nF, ((Fcr x * (OV (pg x) fun t => u t + -1 * V 0 t) ^ 2 + if x < 2 then Fd b x * OV (pg x) u ^ 2 else 0) + 1 / Fd b x * d x ^ 2 + 2 * (d x * o x)) ≤ ∑ i ∈ range nF, 2 * (d i * OV (pg i) u)
    refine sum_le_sum fun k hk => ?_
    --> k : ℕ;  hk : k ∈ range nF
    --> ⊢ (Fcr k * (OV (pg k) fun t => u t + -1 * V 0 t) ^ 2 + if k < 2 then Fd b k * OV (pg k) u ^ 2 else 0) + 1 / Fd b k * d k ^ 2 + 2 * (d k * o k) ≤ 2 * (d k * OV (pg k) u)
    obtain ⟨f0, f1⟩ := hF k (mem_range.1 hk)
    --> f0 : 0 < Fd b k;  f1 : Fcr k ≤ Fd b k
    rw [bil_OV.symm (t_pg k) tw, bil_OV.add _ hu (tV 0) (t_pg k), bil_OV.symm hu (t_pg k), bil_OV.symm (tV 0) (t_pg k), ed, eo]
    --> ⊢ (Fcr k * (OV (pg k) u + -1 * OV (pg k) (V 0)) ^ 2 + …) + 1 / Fd b k * (Fd b k * OV (pg k) u - Fd b k * if k < 2 then 0 else OV (pg k) (V 0)) ^ 2 + 2 * ((Fd b k * OV (pg k) u - Fd b k * if k < 2 then 0 else OV (pg k) (V 0)) * if k < 2 then 0 else OV (pg k) (V 0)) ≤ 2 * ((Fd b k * OV (pg k) u - Fd b k * if k < 2 then 0 else OV (pg k) (V 0)) * OV (pg k) u)
    split_ifs with l
    --> l : k < 2
    --> ⊢ … + Fd b k * OV (pg k) u ^ 2 + 1 / Fd b k * (Fd b k * OV (pg k) u - Fd b k * 0) ^ 2 + 2 * ((Fd b k * OV (pg k) u - Fd b k * 0) * 0) ≤ 2 * ((Fd b k * OV (pg k) u - Fd b k * 0) * OV (pg k) u)
    · rw [show Fcr k = 0 by interval_cases k <;> simp [Fcr, p0, p1]]; apply le_of_eq; field_simp; /-> ⊢ 0 * (OV (pg k) u + -OV (pg k) (V 0)) ^ 2 + OV (pg k) u ^ 2 * Fd b k + Fd b k * (OV (pg k) u - 0) ^ 2 + 0 * Fd b k * (OV (pg k) u - 0) * 2 = OV (pg k) u * Fd b k * (OV (pg k) u - 0) * 2 -/ ring
    --> l : ¬k < 2
    --> ⊢ … + 0 + 1 / Fd b k * (Fd b k * OV (pg k) u - Fd b k * OV (pg k) (V 0)) ^ 2 + 2 * ((Fd b k * OV (pg k) u - Fd b k * OV (pg k) (V 0)) * OV (pg k) (V 0)) ≤ 2 * ((Fd b k * OV (pg k) u - Fd b k * OV (pg k) (V 0)) * OV (pg k) u)
    · grw [f1]; apply le_of_eq; field_simp; /-> ⊢ Fd b k * (OV (pg k) u + -OV (pg k) (V 0)) ^ 2 + 0 + Fd b k * (OV (pg k) u - OV (pg k) (V 0)) ^ 2 + Fd b k * OV (pg k) (V 0) * (OV (pg k) u - OV (pg k) (V 0)) * 2 = Fd b k * OV (pg k) u * (OV (pg k) u - OV (pg k) (V 0)) * 2 -/ ring
  have te := tl.add (tg.const_mul 1)
  --> te : Trial fun x => la x + 1 * g x
  have tz := hu.add ((tV 3).const_mul 1)
  --> tz : Trial fun x => u x + 1 * V 3 x
  have a3 : 2 * OV (fun t => la t + 1 * g t) (fun t => u t + 1 * V 3 t) - cth b * CO (fun t => la t + 1 * g t) (fun t => la t + 1 * g t) ≤
      theta b * TT (fun t => u t + 1 * V 3 t) fun t => u t + 1 * V 3 t := by rw [cth, one_div_mul_eq_div]; /-> ⊢ … - (CO (fun t => la t + 1 * g t) fun t => la t + 1 * g t) / (2 * π * theta b) ≤ … -/ exact coulomb_dual te.rapid tz th
  rw [bil_OV.add 1 tl tg tz, bil_OV.symm tl tz, bil_OV.symm tg tz, bil_OV.add 1 hu (tV 3) tl, bil_OV.add 1 hu (tV 3) tg, bil_CO.sq 1 tl tg, bil_TT.sq 1 hu (tV 3),
    bil_OV.symm hu tg, bil_OV.symm (tV 3) tg] at a3
  --> a3 : 2 * (OV u la + 1 * OV (V 3) la + 1 * (OV g u + 1 * OV g (V 3))) - cth b * (CO la la + 2 * 1 * CO g la + 1 ^ 2 * CO g g) ≤ theta b * (TT u u + 2 * 1 * TT (V 3) u + 1 ^ 2 * TT (V 3) (V 3))
  have a4 := congrArg (TT · u) v3
  --> a4 : TT (fun t => V 3 t + (theta b - 1) * V 3 t) u = TT (fun t => V 2 t + q0 * V 0 t) u
  simp only [bil_TT.add _ (tV _) (tV _) hu] at a4
  --> a4 : TT (V 3) u + (theta b - 1) * TT (V 3) u = TT (V 2) u + q0 * TT (V 0) u
  have tq := tw.add ((tV 4).const_mul (-(1 / 4)))
  --> tq : Trial fun x => u x + -1 * V 0 x + -(1 / 4) * V 4 x
  have a5 : 0 ≤ PV ee (fun t => u t + -1 * V 0 t + -(1 / 4) * V 4 t) fun t => u t + -1 * V 0 t + -(1 / 4) * V 4 t :=
    integral_nonneg_of_ae ((ee_nonneg hc).mono fun t ht => mul_nonneg ht (mul_self_nonneg _))
  have Be := bil_PV w_ee
  --> Be : Bil (PV ee)
  have Bf (f) := bil_PV (t_fam f).weight
  --> Bf : ∀ (f : ℕ), Bil (PV (fam f))
  have s4 {B} (hB : Bil B) {w} (hw : Trial w) : B (V 4) w = B (V 0) w + 1 * B (V 2) w := by rw [v4, hB.add 1 (tV 0) (tV 2) hw]
  rw [Be.sq _ tw (tV 4), Be.symm (tV 4) tw, Be.add _ hu (tV 0) (tV 4), Be.symm hu (tV 4), Be.symm (tV 0) (tV 4), s4 Be hu, s4 Be (tV 0), Be.sq _ hu (tV 0)] at a5
  --> a5 : 0 ≤ PV ee u u + 2 * -1 * PV ee (V 0) u + (-1) ^ 2 * PV ee (V 0) (V 0) + 2 * -(1 / 4) * (PV ee (V 0) u + 1 * PV ee (V 2) u + -1 * (PV ee (V 0) (V 0) + 1 * PV ee (V 2) (V 0))) + (-(1 / 4)) ^ 2 * PV ee (V 4) (V 4)
  simp only [(Bf _).sq _ hu (tV 0), Be.sq _ hu (tV 0), bil_TT.sq _ hu (tV 0)] at a1
  have a6 : OV u la = OV (lin nM y (lY b)) u + -dcoef b * y 0 * OV (del 200000 Li) u + ∑ q ∈ range nM, x (nM + q) * OV (phi q) u +
      PV (fam 0) (V 4) u + PV (fam (1 + b)) (V 0) u + -1 * PV (fam (1 + b)) (V 1) u + PV (fam (3 + b)) (V 0) u := by
    have P (f v) := hi (t_fam f).weight ((tV v).rapid.mul_slow hu.slow)
    --> P : ∀ (f v : ℕ), HI (fun x => fam f x * (V v x * u x)) (∫ (x : Space), fam f x * (V v x * u x))
    refine Eq.trans ?_ (((((((hi (t_lin (n := nM) (t_lY b) y).weight hu.rapid).add ((hi (trial_del (b := 200000) (C := Li) (by norm_num)).weight hu.rapid).mul (-dcoef b * y 0))).add
      (HI.sum nM fun q => (hi (t_phi q).weight hu.rapid).mul (x (nM + q)))).add (P 0 4)).add (P (1 + b) 0)).add ((P (1 + b) 1).mul (-1))).add (P (3 + b) 0)).2
    --> ⊢ OV u la = ∫ (x_1 : Space), (fun x_2 => lin nM y (lY b) x_2 * u x_2 + -dcoef b * y 0 * (del 200000 Li x_2 * u x_2) + ∑ a ∈ range nM, x (nM + a) * (phi a x_2 * u x_2) + fam 0 x_2 * (V 4 x_2 * u x_2) + fam (1 + b) x_2 * (V 0 x_2 * u x_2) + -1 * (fam (1 + b) x_2 * (V 1 x_2 * u x_2)) + fam (3 + b) x_2 * (V 0 x_2 * u x_2)) x_1
    rw [OV]; congr 1; ext t
    --> t : Space
    --> ⊢ u t * la t = (fun x_1 => lin nM y (lY b) x_1 * u x_1 + -dcoef b * y 0 * (del 200000 Li x_1 * u x_1) + ∑ a ∈ range nM, x (nM + a) * (phi a x_1 * u x_1) + fam 0 x_1 * (V 4 x_1 * u x_1) + fam (1 + b) x_1 * (V 0 x_1 * u x_1) + -1 * (fam (1 + b) x_1 * (V 1 x_1 * u x_1)) + fam (3 + b) x_1 * (V 0 x_1 * u x_1)) t
    have m0 : 0 < nM := hb.2.1.1.trans_le hb.2.1.2.1
    have e1 : ∑ p ∈ range nX, x p * ∑ q ∈ range nM, (if p = nM + q then phi q t else 0) = ∑ q ∈ range nM, x (nM + q) * phi q t := by
      simp only [mul_sum]; rw [sum_comm]; /-> ⊢ (∑ y ∈ range nM, ∑ x_1 ∈ range nX, x x_1 * if x_1 = nM + y then phi y t else 0) = … -/ exact sum_congr rfl fun q hq => by simp [show nM + q < nX by have := mem_range.1 hq; /-> q : ℕ;  hq : q ∈ range nM;  this : q < nM -/ omega]
    have e2 (c : ℝ) : ∑ p ∈ range nX, x p * (if p = 0 then c else 0) = y 0 * c := by simp [show 0 < nX by omega, ex 0 m0]
    have e3 (v) : ∑ p ∈ range nX, x p * vf b v p t = V v t := by rw [eV, lin]
    rw [el, lin]
    --> ⊢ u t * ∑ a ∈ range nX, x a * lamf b a t = …
    simp only [lamf_eq h b lb, mul_add (x _), mul_left_comm (x _) (fam _ t), mul_sub (x _), sum_add_distrib, ← mul_sum, sum_sub_distrib, cut, e1, e2, e3, ← mul_assoc (x _) (phi _ _), ← sum_mul]; ring
  have q4 : quad nX (fun p q => ∑ r ∈ range nM, dlt p (nM + r) * dlt q r) x = ∑ q ∈ range nM, x (nM + q) * OV (phi q) u := by
    simp only [quad_sum, quad_outer]; refine sum_congr rfl fun r hr => ?_
    --> r : ℕ;  hr : r ∈ range nM
    --> ⊢ (∑ i ∈ range nX, dlt i (nM + r) * x i) * ∑ i ∈ range nX, dlt i r * x i = x (nM + r) * OV (phi r) u
    have := mem_range.1 hr
    --> this : r < nM
    simp [dlt, show nM + r < nX by omega, show r < nX by omega, ex r this, ey]
  rw [q4] at key
  rw [← v1, ← v2, (Bf _).sq _ hu (tV 1)]
  --> ⊢ quad nM (Hm b) y + (PV (fam (1 + b)) u u + 2 * -1 * PV (fam (1 + b)) (V 1) u + (-1) ^ 2 * PV (fam (1 + b)) (V 1) (V 1)) + PV (fam (3 + b)) u u + … + 2 * OV (lin nM y (lY b)) u ≤ … + 2 * (TT (V 2) u - PV (fam 0) (V 2) u - PV ee (V 2) u) + …
  rw [s4 (Bf 0) hu] at a6
  --> a6 : OV u la = … + (PV (fam 0) (V 0) u + 1 * PV (fam 0) (V 2) u) + PV (fam (1 + b)) (V 0) u + -1 * PV (fam (1 + b)) (V 1) u + PV (fam (3 + b)) (V 0) u
  rw [show 1 - etaB b = theta b + q0 by rw [theta]; /-> ⊢ 1 - etaB b = 1 - etaB b - q0 + q0 -/ ring]
  --> ⊢ … ≤ (theta b + q0) * TT u u - PV (fam 0) u u - PV ee u u + … + …
  linarith only [key, a1, a2, a3, a4, a5, a6]
end W
end
end

-- Module Wick
section
set_option maxHeartbeats 400000
/-! The density matrices of a determinant plus its double excitations. -/
noncomputable section
namespace W.CID
open QM Finset
open QM.CI (ann cre dot basis ann_cre ann_ann cre_cre dot_cre dot_comm)

def md (p : ℕ) (s : Fin 2) : ℕ := 2 * p + s
theorem md_inj (p q s t) : md p s = md q t ↔ p = q ∧ s = t := by simp only [md, Fin.ext_iff]; omega
def Ph : CI.Vec := basis (range 14)
def ao (i s) := ann (md i s)
def co (i s) := cre (md i s)
def av (a s) := ann (md (7 + a) s)
def cv (a s) := cre (md (7 + a) s)
variable {V : ℕ} {T : T4} {i j k l a b c d : ℕ} {u w : CI.Vec}
theorem co_Ph (hi : i ∈ range 7) (s) : co i s Ph = 0 := by
  rw [co, Ph, CI.cre_basis, if_pos]; simp only [mem_range, md] at *; /-> hi : i < 7  ⊢ 2 * i + ↑s < 14 -/ omega
theorem av_Ph (a s) : av a s Ph = 0 := by rw [av, Ph, CI.ann_basis, if_neg]; simp only [mem_range, md]; /-> ⊢ ¬2 * (7 + a) + ↑s < 14 -/ omega
theorem av_cv (a b s t u) : av a s (cv b t u) = (if a = b then if s = t then u else 0 else 0) - cv b t (av a s u) := by
  simp only [av, cv, ann_cre, md_inj, add_right_inj, ite_and]
theorem co_ao (i j s t u) : co i s (ao j t u) = (if i = j then if s = t then u else 0 else 0) - ao j t (co i s u) := by
  simp only [co, ao, ann_cre, eq_comm (a := md j t), md_inj, ite_and, sub_sub_cancel]
theorem av_ao (a i s t u) : av a s (ao i t u) = -ao i t (av a s u) := ann_ann _ _ _
theorem co_cv (a i s t u) : co i s (cv a t u) = -cv a t (co i s u) := cre_cre _ _ _
theorem av_co (hi : i ∈ range 7) (a s t u) : av a s (co i t u) = -co i t (av a s u) := by
  rw [av, co, ann_cre, if_neg, zero_sub]; simp only [mem_range, md] at *; /-> hi : i < 7  ⊢ ¬2 * (7 + a) + ↑s = 2 * i + ↑t -/ omega
def Nh : Module.End ℝ CI.Vec := ∑ i ∈ range 7, ∑ s, ao i s * co i s
def Np (V : ℕ) : Module.End ℝ CI.Vec := ∑ a ∈ range V, ∑ s, cv a s * av a s
def Gr (V : ℕ) (m n : ℝ) (u : CI.Vec) : Prop := Nh u = m • u ∧ Np V u = n • u
theorem Gr.co {m n} (h : Gr V m n u) (hi : i ∈ range 7) (s) : Gr V (m - 1) n (co i s u) := by
  have e (j t u) : CID.co j t (CID.co i s u) = -CID.co i s (CID.co j t u) := cre_cre _ _ _
  constructor
  --> ⊢ Nh ((CID.co i s) u) = (m - 1) • (CID.co i s) u
  · rw [sub_smul, ← map_smul, ← h.1]; /-> ⊢ Nh ((CID.co i s) u) = (CID.co i s) (Nh u) - 1 • (CID.co i s) u -/ simp [Nh, e, co_ao, mem_range.1 hi, -Fin.sum_univ_two]
  --> ⊢ (Np V) ((CID.co i s) u) = n • (CID.co i s) u
  · rw [← map_smul, ← h.2]; /-> ⊢ (Np V) ((CID.co i s) u) = (CID.co i s) ((Np V) u) -/ simp [Np, av_co hi, co_cv, -Fin.sum_univ_two]
theorem Gr.ao {m n} (h : Gr V m n u) (hi : i ∈ range 7) (s) : Gr V (m + 1) n (ao i s u) := by
  have e (j t u) : CID.ao j t (CID.ao i s u) = -CID.ao i s (CID.ao j t u) := ann_ann _ _ _
  have f (a t u) : CID.ao i s (cv a t u) = -cv a t (CID.ao i s u) := by
    rw [CID.ao, cv, ann_cre, if_neg, zero_sub]; simp only [mem_range, md] at *; /-> hi : i < 7  ⊢ ¬2 * i + ↑s = 2 * (7 + a) + ↑t -/ omega
  constructor
  --> ⊢ Nh ((CID.ao i s) u) = (m + 1) • (CID.ao i s) u
  · rw [add_smul, ← map_smul, ← h.1]; /-> ⊢ Nh ((CID.ao i s) u) = (CID.ao i s) (Nh u) + 1 • (CID.ao i s) u -/ simp [Nh, co_ao, apply_ite (CID.ao _ _), e, mem_range.1 hi, -Fin.sum_univ_two, sum_add_distrib, add_comm]
  --> ⊢ (Np V) ((CID.ao i s) u) = n • (CID.ao i s) u
  · rw [← map_smul, ← h.2]; /-> ⊢ (Np V) ((CID.ao i s) u) = (CID.ao i s) ((Np V) u) -/ simp [Np, av_ao, f, -Fin.sum_univ_two]
theorem Gr.av {m n} (h : Gr V m n u) (ha : a ∈ range V) (s) : Gr V m (n - 1) (av a s u) := by
  have e (j t u) : CID.av j t (CID.av a s u) = -CID.av a s (CID.av j t u) := ann_ann _ _ _
  constructor
  --> ⊢ Nh ((CID.av a s) u) = m • (CID.av a s) u
  · rw [← map_smul, ← h.1]; /-> ⊢ Nh ((CID.av a s) u) = (CID.av a s) (Nh u) -/ simp +contextual only [Nh, LinearMap.sum_apply, Module.End.mul_apply, map_sum, av_ao, av_co, map_neg, neg_neg]
  --> ⊢ (Np V) ((CID.av a s) u) = (n - 1) • (CID.av a s) u
  · rw [sub_smul, ← map_smul, ← h.2]; /-> ⊢ (Np V) ((CID.av a s) u) = (CID.av a s) ((Np V) u) - 1 • (CID.av a s) u -/ simp [Np, e, av_cv, mem_range.1 ha, -Fin.sum_univ_two]
theorem Gr.cv {m n} (h : Gr V m n u) (ha : a ∈ range V) (s) : Gr V m (n + 1) (cv a s u) := by
  have e (j t u) : CID.cv j t (CID.cv a s u) = -CID.cv a s (CID.cv j t u) := cre_cre _ _ _
  have f (i) (hi : i ∈ range 7) (t u) : CID.ao i t (CID.cv a s u) = -CID.cv a s (CID.ao i t u) := by
    rw [CID.ao, CID.cv, ann_cre, if_neg, zero_sub]; simp only [mem_range, md] at *; /-> ha : a < V;  hi : i < 7  ⊢ ¬2 * i + ↑t = 2 * (7 + a) + ↑s -/ omega
  constructor
  --> ⊢ Nh ((CID.cv a s) u) = m • (CID.cv a s) u
  · rw [← map_smul, ← h.1]; /-> ⊢ Nh ((CID.cv a s) u) = (CID.cv a s) (Nh u) -/ simp +contextual only [Nh, LinearMap.sum_apply, Module.End.mul_apply, map_sum, co_cv, f, map_neg, neg_neg]
  --> ⊢ (Np V) ((CID.cv a s) u) = (n + 1) • (CID.cv a s) u
  · rw [add_smul, ← map_smul, ← h.2]; /-> ⊢ (Np V) ((CID.cv a s) u) = (CID.cv a s) ((Np V) u) + 1 • (CID.cv a s) u -/ simp [Np, av_cv, apply_ite (CID.cv _ _), e, mem_range.1 ha, -Fin.sum_univ_two, sum_add_distrib, add_comm]
theorem Gr.sum {ι : Type} {s : Finset ι} {f : ι → CI.Vec} {m n} (h : ∀ a ∈ s, Gr V m n (f a)) : Gr V m n (∑ a ∈ s, f a) := by
  simp only [Gr, map_sum, smul_sum]; /-> ⊢ ∑ x ∈ s, Nh (f x) = ∑ x ∈ s, m • f x ∧ ∑ x ∈ s, (Np V) (f x) = ∑ x ∈ s, n • f x -/ exact ⟨sum_congr rfl fun a ha => (h a ha).1, sum_congr rfl fun a ha => (h a ha).2⟩
theorem Gr.smul {m n} (h : Gr V m n u) (t : ℝ) : Gr V m n (t • u) := by simp only [Gr, map_smul, h.1, h.2, smul_comm t, and_self]
theorem gr_Ph : Gr V 0 0 Ph := by
  simp +contextual only [Gr, Nh, Np, LinearMap.sum_apply, Module.End.mul_apply, co_Ph, av_Ph]; /-> ⊢ ∑ x ∈ range 7, ∑ x_1, (ao x x_1) 0 = 0 • Ph ∧ ∑ x ∈ range V, ∑ x_1, (cv x x_1) 0 = 0 • Ph -/ simp
def D (V : ℕ) (T : T4) : CI.Vec := ∑ i ∈ range 7, ∑ j ∈ range 7, ∑ a ∈ range V, ∑ b ∈ range V, ∑ s, ∑ t, (T i j a b / 2) • cv a s (cv b t (ao j t (ao i s Ph)))
theorem gr_D : Gr V (0 + 1 + 1) (0 + 1 + 1) (D V T) := by
  unfold D; /-> ⊢ Gr V (0 + 1 + 1) (0 + 1 + 1) (∑ i ∈ range 7, ∑ j ∈ range 7, ∑ a ∈ range V, ∑ b ∈ range V, ∑ s, ∑ t, (T i j a b / 2) • (cv a s) ((cv b t) ((ao j t) ((ao i s) Ph)))) -/ exact .sum fun i hi => .sum fun j hj => .sum fun a ha => .sum fun b hb => .sum fun s _ => .sum fun t _ => ((((gr_Ph.ao hi s).ao hj t).cv hb t).cv ha s).smul _
abbrev ip (V : ℕ) := dot (2 * (7 + V))
theorem adj_o (hi : i ∈ range 7) (s u w) : ip V (ao i s u) w = ip V u (co i s w) := by
  rw [dot_comm, dot_comm u, co, dot_cre, ao]; simp only [mem_range, md] at *; /-> hi : i < 7  ⊢ 2 * i + ↑s < 2 * (7 + V) -/ omega
theorem adj_v (ha : a ∈ range V) (s u w) : ip V (cv a s u) w = ip V u (av a s w) := dot_cre (by simp only [mem_range, md] at *; omega) _ _
theorem Gr.holes {m n} (h : Gr V m n u) (w) : m * ip V u w = ∑ i ∈ range 7, ∑ s, ip V (CID.co i s u) (CID.co i s w) := by
  have := congrArg (ip V · w) h.1
  --> this : ((ip V) (Nh u)) w = ((ip V) (m • u)) w
  simpa +contextual only [Nh, LinearMap.sum_apply, Module.End.mul_apply, map_sum, adj_o, map_smul, LinearMap.smul_apply, smul_eq_mul] using this.symm
theorem Gr.parts {m n} (h : Gr V m n u) (w) : n * ip V u w = ∑ i ∈ range V, ∑ s, ip V (CID.av i s u) (CID.av i s w) := by
  have := congrArg (ip V · w) h.2
  --> this : ((ip V) ((Np V) u)) w = ((ip V) (n • u)) w
  simpa +contextual only [Np, LinearMap.sum_apply, Module.End.mul_apply, map_sum, adj_v, map_smul, LinearMap.smul_apply, smul_eq_mul] using this.symm
theorem Gr.orth {m n m' n'} (h : Gr V m n u) (k : Gr V m' n' w) (ne : n ≠ n' := by norm_num) : ip V u w = 0 := by
  have a := h.parts w; have b := k.parts u
  --> a : n * ((ip V) u) w = ∑ i ∈ range V, ∑ s, ((ip V) ((CID.av i s) u)) ((CID.av i s) w)
  --> b : n' * ((ip V) w) u = ∑ i ∈ range V, ∑ s, ((ip V) ((CID.av i s) w)) ((CID.av i s) u)
  simp only [dot_comm (CID.av _ _ w), dot_comm w] at b
  --> b : n' * ((dot (2 * (7 + V))) u) w = ∑ x ∈ range V, ∑ x_1, ((dot (2 * (7 + V))) ((CID.av x x_1) u)) ((CID.av x x_1) w)
  by_contra z; /-> z : ¬((ip V) u) w = 0  ⊢ False -/ exact ne (mul_right_cancel₀ z (a.trans b.symm))
def ds (s t : Fin 2) : ℝ := if s = t then 1 else 0
theorem ip_Ph : ip V Ph Ph = 1 := by rw [Ph, CI.dot_basis (range_mono (by omega))]; /-> ⊢ basis (range 14) (range 14) = 1 -/ simp [basis]
theorem full (sT : ∀ i j a b, T j i b a = T i j a b) (hi : i ∈ range 7) (hj : j ∈ range 7) (ha : a ∈ range V) (hb : b ∈ range V) (s t x y) :
    co i s (co j t (av b y (av a x (D V T)))) = (ds s x * ds t y * T i j a b - ds s y * ds t x * T i j b a) • Ph := by
  have e1 (a b s t u) : av a s (cv b t u) = (dd a b * ds s t) • u - cv b t (av a s u) := by rw [av_cv, dd, ds]; /-> ⊢ (if a = b then if s = t then u else 0 else 0) - (cv b t) ((av a s) u) = ((if a = b then 1 else 0) * if s = t then 1 else 0) • u - (cv b t) ((av a s) u) -/ split_ifs <;> simp
  have e2 (a b s t u) : co a s (ao b t u) = (dd a b * ds s t) • u - ao b t (co a s u) := by rw [co_ao, dd, ds]; /-> ⊢ (if a = b then if s = t then u else 0 else 0) - (ao b t) ((co a s) u) = ((if a = b then 1 else 0) * if s = t then 1 else 0) • u - (ao b t) ((co a s) u) -/ split_ifs <;> simp
  have e (k) (hk : k ∈ range 7) (l c d p q) : co i s (co j t (av b y (av a x (cv c p (cv d q (ao l q (ao k p Ph))))))) =
      ((dd a c * ds x p * (dd b d * ds y q) - dd a d * ds x q * (dd b c * ds y p)) * (dd j l * ds t q * (dd i k * ds s p) - dd j k * ds t p * (dd i l * ds s q))) • Ph := by
    simp only [e1, av_ao, av_Ph, map_zero, neg_zero, sub_zero, map_sub, map_smul, e2, co_Ph hi, co_Ph hj]; /-> ⊢ (dd a c * ds x p) • (dd b d * ds y q) • ((dd j l * ds t q) • (dd i k * ds s p) • Ph - (dd j k * ds t p) • (dd i l * ds s q) • Ph) - (dd a d * ds x q) • (dd b c * ds y p) • ((dd j l * ds t q) • (dd i k * ds s p) • Ph - (dd j k * ds t p) • (dd i l * ds s q) • Ph) = … -/ module
  simp +contextual only [D, map_sum, map_smul, e, smul_smul, ← sum_smul]
  --> ⊢ (∑ i_1 ∈ range 7, ∑ i_2 ∈ range 7, ∑ i_3 ∈ range V, ∑ i_4 ∈ range V, ∑ i_5, ∑ i_6, T i_1 i_2 i_3 i_4 / 2 * ((dd a i_3 * ds x i_5 * (dd b i_4 * ds y i_6) - dd a i_4 * ds x i_6 * (dd b i_3 * ds y i_5)) * (dd j i_2 * ds t i_6 * (dd i i_1 * ds s i_5) - dd j i_1 * ds t i_5 * (dd i i_2 * ds s i_6)))) • Ph = …
  congr 1
  --> ⊢ ∑ i_1 ∈ range 7, … = ds s x * ds t y * T i j a b - ds s y * ds t x * T i j b a
  have z (f : T4) {i j a b} (hi : i ∈ range 7) (hj : j ∈ range 7) (ha : a ∈ range V) (hb : b ∈ range V) :
      ∑ k ∈ range 7, ∑ l ∈ range 7, ∑ c ∈ range V, ∑ d ∈ range V, dd i k * (dd j l * (dd a c * (dd b d * f k l c d))) = f i j a b := by
    simp only [mem_range] at hi hj ha hb; /-> hi : i < 7;  hj : j < 7;  ha : a < V;  hb : b < V -/ simp [dd, hi, hj, ha, hb]
  rw [show ds s x * ds t y * T i j a b - ds s y * ds t x * T i j b a = ds s x * ds t y / 2 * (T i j a b + T j i b a) - ds s y * ds t x / 2 * (T i j b a + T j i a b) by rw [sT i j a b, sT i j b a]; /-> ⊢ … = ds s x * ds t y / 2 * (T i j a b + T i j a b) - ds s y * ds t x / 2 * (T i j b a + T i j b a) -/ ring,
    ← z T hi hj ha hb, ← z T hj hi hb ha, ← z T hi hj hb ha, ← z T hj hi ha hb]
  simp only [← sum_add_distrib, mul_sum, ← sum_sub_distrib]
  --> ⊢ … = ∑ x_1 ∈ range 7, ∑ x_2 ∈ range 7, ∑ x_3 ∈ range V, ∑ x_4 ∈ range V, (ds s x * ds t y / 2 * (dd i x_1 * (dd j x_2 * (dd a x_3 * (dd b x_4 * T x_1 x_2 x_3 x_4))) + dd j x_1 * (dd i x_2 * (dd b x_3 * (dd a x_4 * T x_1 x_2 x_3 x_4)))) - ds s y * ds t x / 2 * (dd i x_1 * (dd j x_2 * (dd b x_3 * (dd a x_4 * T x_1 x_2 x_3 x_4))) + dd j x_1 * (dd i x_2 * (dd a x_3 * (dd b x_4 * T x_1 x_2 x_3 x_4)))))
  refine sum_congr rfl fun k _ => sum_congr rfl fun l _ => sum_congr rfl fun c _ => sum_congr rfl fun d _ => ?_
  --> k : ℕ;  x✝³ : k ∈ range 7;  l : ℕ;  x✝² : l ∈ range 7;  c : ℕ;  x✝¹ : c ∈ range V;  d : ℕ
  --> x✝ : d ∈ range V  ⊢ (long)
  clear e e1 e2 z
  revert s t x y; simp only [Fin.forall_fin_two, Fin.sum_univ_two, ds, if_true, if_false, zero_ne_one, one_ne_zero]; and_intros <;> ring
def sF (x y u v : ℝ) : ℝ := x * (4 * u - 2 * v) + y * (4 * v - 2 * u)
def hh (V : ℕ) (T : T4) (i j k l : ℕ) := ∑ a ∈ range V, ∑ b ∈ range V, sF (T i j a b) (T i j b a) (T k l a b) (T k l b a) / 2
def h1 (V : ℕ) (T : T4) (i k : ℕ) := ∑ j ∈ range 7, hh V T i j k j
def nn (V : ℕ) (T : T4) := 1 + (∑ i ∈ range 7, h1 V T i i) / 2
def ra (V : ℕ) (T : T4) (i a j b : ℕ) := ∑ k ∈ range 7, ∑ c ∈ range V, sF (T i k a c) (T i k c a) (T j k b c) (T j k c b)
def rb (V : ℕ) (T : T4) (i a j b : ℕ) := ∑ k ∈ range 7, ∑ c ∈ range V, 2 * ((2 * T i k a c - T i k c a) * (2 * T j k b c - T j k c b))
def p1 (V : ℕ) (T : T4) (a b : ℕ) := (∑ i ∈ range 7, ra V T i a i b) / 2
def g1 (V : ℕ) (v : CI.Vec) (p q : ℕ) := ∑ s, ip V (ao p s v) (ao q s v)
def g2 (V : ℕ) (v : CI.Vec) (p q r s : ℕ) := ∑ x, ∑ y, ip V (ao q y (ao p x v)) (ao s y (ao r x v))
theorem ao_av (a s) : ao (7 + a) s = av a s := rfl
theorem flip (hi : i ∈ range 7) (hj : j ∈ range 7) (s t u w) : ip V (ao i s u) (ao j t w) = dd i j * ds s t * ip V u w - ip V (co j t u) (co i s w) := by
  rw [adj_o hi, co_ao, map_sub, dot_comm u (ao _ _ _), adj_o hj, dot_comm (co i s w), dd, ds]; /-> ⊢ ((ip V) u) (if i = j then if s = t then w else 0 else 0) - ((dot (2 * (7 + V))) ((co j t) u)) ((co i s) w) = ((if i = j then 1 else 0) * if s = t then 1 else 0) * ((ip V) u) w - ((ip V) ((co j t) u)) ((co i s) w) -/ split_ifs <;> simp
theorem rdms (sT : ∀ i j a b, T j i b a = T i j a b) {v} (ev : v = Ph + D V T) : ip V v v = nn V T ∧
    (∀ i ∈ range 7, ∀ j ∈ range 7, g1 V v i j = 2 * dd i j * nn V T - h1 V T j i) ∧
    (∀ a ∈ range V, ∀ b ∈ range V, g1 V v (7 + a) (7 + b) = p1 V T a b) ∧
    (∀ a ∈ range V, ∀ i ∈ range 7, g1 V v (7 + a) i = 0) ∧
    (∀ i ∈ range 7, ∀ j ∈ range 7, ∀ k ∈ range 7, ∀ l ∈ range 7, g2 V v i j k l = (4 * dd i k * dd j l - 2 * dd i l * dd j k) * nn V T - 2 * dd i k * h1 V T l j - 2 * dd j l * h1 V T k i +
      dd i l * h1 V T k j + dd j k * h1 V T l i + hh V T k l i j) ∧
    (∀ a ∈ range V, ∀ b ∈ range V, ∀ i ∈ range 7, ∀ j ∈ range 7, g2 V v (7 + a) (7 + b) i j = 4 * T i j a b - 2 * T i j b a ∧
      g2 V v (7 + a) i (7 + b) j = 2 * dd i j * p1 V T a b - ra V T j a i b ∧ g2 V v (7 + a) i j (7 + b) = rb V T j a i b - dd i j * p1 V T a b) ∧
    (∀ a ∈ range V, ∀ b ∈ range V, ∀ c ∈ range V, ∀ d ∈ range V, g2 V v (7 + a) (7 + b) (7 + c) (7 + d) = S2 7 fun i j => sF (T i j a b) (T i j b a) (T i j c d) (T i j d c) / 2) ∧
    (∀ a ∈ range V, ∀ i ∈ range 7, ∀ j ∈ range 7, ∀ k ∈ range 7, g2 V v (7 + a) i j k = 0) ∧
    (∀ a ∈ range V, ∀ b ∈ range V, ∀ c ∈ range V, ∀ k ∈ range 7, g2 V v (7 + a) (7 + b) (7 + c) k = 0) := by
  have G := gr_D (V := V) (T := T)
  --> G : Gr V (0 + 1 + 1) (0 + 1 + 1) (D V T)
  have P := gr_Ph (V := V)
  --> P : Gr V 0 0 Ph
  have F := fun i j a b => full (V := V) (i := i) (j := j) (a := a) (b := b) sT
  --> F : ∀ (i j a b : ℕ), i ∈ range 7 → j ∈ range 7 → a ∈ range V → b ∈ range V → ∀ (s t x y : Fin 2), (co i s) ((co j t) ((av b y) ((av a x) (D V T)))) = (ds s x * ds t y * T i j a b - ds s y * ds t x * T i j b a) • Ph
  generalize D V T = D at *
  --> D : CI.Vec;  ev : v = Ph + D;  G : Gr V (0 + 1 + 1) (0 + 1 + 1) D
  --> F : ∀ (i j a b : ℕ), i ∈ range 7 → j ∈ range 7 → a ∈ range V → b ∈ range V → ∀ (s t x y : Fin 2), (co i s) ((co j t) ((av b y) ((av a x) D))) = …
  have sm (x y : ℝ) : ip V (x • Ph) (y • Ph) = x * y := by simp [ip_Ph, mul_comm]
  have vc (i) (hi : i ∈ range 7) (s) : co i s v = co i s D := by simp [ev, co_Ph hi]
  have va (a s) : av a s v = av a s D := by simp [ev, av_Ph]
  have dv : ds 0 0 = 1 ∧ ds 1 1 = 1 ∧ ds 0 1 = 0 ∧ ds 1 0 = 0 := by simp [ds]
  have hol {m n u} (h : Gr V m n u) (t : ℝ) (w) (e : t * m = 1 := by norm_num) : ip V u w = ∑ i ∈ range 7, ∑ s, t * ip V (co i s u) (co i s w) := by
    simp only [← mul_sum, ← h.holes, ← mul_assoc, e, one_mul]
  have par {m n u} (h : Gr V m n u) (t : ℝ) (w) (e : t * n = 1 := by norm_num) : ip V u w = ∑ i ∈ range V, ∑ s, t * ip V (av i s u) (av i s w) := by
    simp only [← mul_sum, ← h.parts, ← mul_assoc, e, one_mul]
  have e1 (i) (hi : i ∈ range 7) (j) (hj : j ∈ range 7) (k) (hk : k ∈ range 7) (l) (hl : l ∈ range 7) : ∑ s, ∑ t, ip V (co j t (co i s D)) (co l t (co k s D)) = hh V T i j k l := by
    have x (s t w) := (par ((G.co hi s).co hj t) (1 / 2) w).trans (sum_congr rfl fun a ha => sum_congr rfl fun x _ => congrArg _ (par (((G.co hi s).co hj t).av ha x) 1 _))
    --> x : ∀ (s t : Fin 2) (w : CI.Vec), ((ip V) ((co j t) ((co i s) D))) w = ∑ a ∈ range V, ∑ x, 1 / 2 * ∑ i_1 ∈ range V, ∑ s_1, 1 * ((ip V) ((av i_1 s_1) ((av a x) ((co j t) ((co i s) D))))) ((av i_1 s_1) ((av a x) w))
    simp +contextual only [x, av_co hi, av_co hj, av_co hk, av_co hl, map_neg, neg_neg, F, hi, hj, hk, hl, sm]
    --> ⊢ ∑ x, ∑ x_1, ∑ x_2 ∈ range V, ∑ x_3, 1 / 2 * ∑ x_4 ∈ range V, ∑ x_5, 1 * ((ds x_1 x_3 * ds x x_5 * T j i x_2 x_4 - ds x_1 x_5 * ds x x_3 * T j i x_4 x_2) * (ds x_1 x_3 * ds x x_5 * T l k x_2 x_4 - ds x_1 x_5 * ds x x_3 * T l k x_4 x_2)) = hh V T i j k l
    simp only [Fin.sum_univ_two, mul_sum, ← sum_add_distrib, dv, hh]
    exact sum_congr rfl fun a _ => sum_congr rfl fun b _ => by rw [sF, ← sT i j a b, ← sT i j b a, ← sT k l a b, ← sT k l b a]; /-> a : ℕ;  x✝¹ : a ∈ range V;  b : ℕ;  x✝ : b ∈ range V  ⊢ (long) -/ ring
  have e2 (i) (hi : i ∈ range 7) (k) (hk : k ∈ range 7) : ∑ s, ip V (co i s D) (co k s D) = h1 V T i k := by
    simp only [fun s w => hol (G.co hi s) 1 w, one_mul]; rw [sum_comm]; /-> ⊢ ∑ y ∈ range 7, ∑ x, ∑ x_1, ((ip V) ((co y x_1) ((co i x) D))) ((co y x_1) ((co k x) D)) = h1 V T i k -/ exact sum_congr rfl fun j hj => e1 i hi j hj k hk j hj
  have e3 : ip V v v = nn V T := by
    simp only [ev, map_add, LinearMap.add_apply, ip_Ph, G.orth P, P.orth G, hol G (1 / 2) D, ← mul_sum]
    --> ⊢ 1 + 0 + (0 + 1 / 2 * ∑ i ∈ range 7, ∑ i_1, ((ip V) ((co i i_1) D)) ((co i i_1) D)) = nn V T
    rw [sum_congr rfl fun i hi => e2 i hi i hi, nn]; /-> ⊢ 1 + 0 + (0 + 1 / 2 * ∑ i ∈ range 7, h1 V T i i) = 1 + (∑ i ∈ range 7, h1 V T i i) / 2 -/ ring
  have e4 (i) (hi : i ∈ range 7) (j) (hj : j ∈ range 7) (a) (ha : a ∈ range V) (b) (hb : b ∈ range V) :
      ∑ s, ∑ t, ip V (co i t (av a s D)) (co j t (av b s D)) = ra V T i a j b ∧ ∑ s, ∑ t, ip V (co i s (av a s D)) (co j t (av b t D)) = rb V T i a j b := by
    have x (s t w) := (hol ((G.av ha s).co hi t) 1 w).trans (sum_congr rfl fun k hk => sum_congr rfl fun x _ => congrArg _ (par (((G.av ha s).co hi t).co hk x) 1 _))
    --> x : ∀ (s t : Fin 2) (w : CI.Vec), ((ip V) ((co i t) ((av a s) D))) w = ∑ k ∈ range 7, ∑ x, 1 * ∑ i_1 ∈ range V, ∑ s_1, 1 * ((ip V) ((av i_1 s_1) ((co k x) ((co i t) ((av a s) D))))) ((av i_1 s_1) ((co k x) w))
    simp +contextual only [x, av_co, map_neg, neg_neg, F, hi, hj, ha, hb, sm]
    simp only [Fin.sum_univ_two, one_mul, ← sum_add_distrib, dv, ra, rb]
    constructor <;> exact sum_congr rfl fun k _ => sum_congr rfl fun c _ => by
      rw [← sT i k a c, ← sT i k c a, ← sT j k b c, ← sT j k c b]; (try unfold sF); ring
  have e5 (a) (ha : a ∈ range V) (b) (hb : b ∈ range V) : ∑ s, ip V (av a s D) (av b s D) = p1 V T a b := by
    simp only [fun s w => hol (G.av ha s) (1 / 2) w, ← mul_sum]; rw [sum_comm, sum_congr rfl fun i hi => (e4 i hi i hi a ha b hb).1, p1]; /-> ⊢ 1 / 2 * ∑ i ∈ range 7, ra V T i a i b = (∑ i ∈ range 7, ra V T i a i b) / 2 -/ ring
  refine ⟨e3, fun i hi j hj => ?_, fun a ha b hb => ?_, fun a ha i hi => ?_, fun i hi j hj k hk l hl => ?_, fun a ha b hb i hi j hj => ⟨?_, ?_, ?_⟩,
    fun a ha b hb c hc d hd => ?_, fun a ha i hi j hj k hk => ?_, fun a ha b hb c hc k hk => ?_⟩
  --> i : ℕ;  hi : i ∈ range 7;  j : ℕ;  hj : j ∈ range 7  ⊢ g1 V v i j = 2 * dd i j * nn V T - h1 V T j i
  · simp only [g1, flip hi hj, e3, vc i hi, vc j hj, ← e2 j hj i hi, Fin.sum_univ_two, dv]; /-> ⊢ dd i j * 1 * nn V T - ((ip V) ((co j 0) D)) ((co i 0) D) + (dd i j * 1 * nn V T - ((ip V) ((co j 1) D)) ((co i 1) D)) = 2 * dd i j * nn V T - (((ip V) ((co j 0) D)) ((co i 0) D) + ((ip V) ((co j 1) D)) ((co i 1) D)) -/ ring
  --> a : ℕ;  ha : a ∈ range V;  b : ℕ;  hb : b ∈ range V  ⊢ g1 V v (7 + a) (7 + b) = p1 V T a b
  · simp only [g1, ao_av, va, e5 a ha b hb]
  --> a : ℕ;  ha : a ∈ range V;  i : ℕ;  hi : i ∈ range 7  ⊢ g1 V v (7 + a) i = 0
  · refine sum_eq_zero fun s _ => ?_
    --> s : Fin 2;  x✝ : s ∈ univ  ⊢ ((ip V) ((ao (7 + a) s) v)) ((ao i s) v) = 0
    rw [ao_av, va, ev, map_add, map_add, (G.av ha s).orth (P.ao hi s), (G.av ha s).orth (G.ao hi s), add_zero]
  --> i : ℕ;  hi : i ∈ range 7;  j : ℕ;  hj : j ∈ range 7;  k : ℕ;  hk : k ∈ range 7;  l : ℕ
  --> hl : l ∈ range 7
  --> ⊢ g2 V v i j k l = (4 * dd i k * dd j l - 2 * dd i l * dd j k) * nn V T - 2 * dd i k * h1 V T l j - 2 * dd j l * h1 V T k i + dd i l * h1 V T k j + dd j k * h1 V T l i + hh V T k l i j
  · have z (a b s t u) : co a s (ao b t u) = (dd b a * ds s t) • u - ao b t (co a s u) := by rw [co_ao, dd_comm, dd, ds]; split_ifs <;> simp
    have y (k) (hk : k ∈ range 7) (s w) : ip V v (ao k s w) = ip V (co k s v) w := by rw [dot_comm, adj_o hk, dot_comm]
    have x (k) (hk : k ∈ range 7) (s w) := adj_o (V := V) hk s w v
    --> x : ∀ k ∈ range 7, ∀ (s : Fin 2) (w : CI.Vec), ((ip V) ((ao k s) w)) v = ((ip V) w) ((co k s) v)
    have sw (s t) : ip V (co k s (co l t D)) (co i s (co j t D)) = ip V (co l t (co k s D)) (co j t (co i s D)) := by
      simp only [co]; rw [cre_cre (md k s), cre_cre (md i s)]; /-> ⊢ ((ip V) (-(cre (md l t)) ((cre (md k s)) D))) (-(cre (md j t)) ((cre (md i s)) D)) = ((ip V) ((cre (md l t)) ((cre (md k s)) D))) ((cre (md j t)) ((cre (md i s)) D)) -/ simp
    rw [g2]; simp only [flip hj hl]
    --> ⊢ ∑ x, ∑ x_1, (dd j l * ds x_1 x_1 * ((ip V) ((ao i x) v)) ((ao k x) v) - ((ip V) ((co l x_1) ((ao i x) v))) ((co j x_1) ((ao k x) v))) = …
    simp only [z, map_sub, map_smul, LinearMap.sub_apply, LinearMap.smul_apply, smul_eq_mul, flip hi hk, y k hk, x i hi, e3, vc, hi, hj, hk, hl, sw]
    --> ⊢ ∑ x, ∑ x_1, (dd j l * ds x_1 x_1 * (dd i k * ds x x * nn V T - ((ip V) ((co k x) D)) ((co i x) D)) - (dd k j * ds x_1 x * (dd i l * ds x_1 x * nn V T - ((ip V) ((co l x_1) D)) ((co i x) D)) - (dd i l * ds x_1 x * ((ip V) ((co k x) D)) ((co j x_1) D) - (dd i k * ds x x * ((ip V) ((co l x_1) D)) ((co j x_1) D) - ((ip V) ((co l x_1) ((co k x) D))) ((co j x_1) ((co i x) D)))))) = …
    simp only [← e2, ← e1, hi, hj, hk, hl, Fin.sum_univ_two, dv, dd_comm k j]; ring
  --> a : ℕ;  ha : a ∈ range V;  b : ℕ;  hb : b ∈ range V;  i : ℕ;  hi : i ∈ range 7;  j : ℕ
  --> hj : j ∈ range 7  ⊢ g2 V v (7 + a) (7 + b) i j = 4 * T i j a b - 2 * T i j b a
  · have x (s t) : ip V (av b t (av a s D)) (ao j t (ao i s v)) = ds s s * ds t t * T i j a b - ds s t * ds t s * T i j b a := by
      rw [ev, map_add, map_add, map_add, ((G.av ha s).av hb t).orth ((G.ao hi s).ao hj t), dot_comm, adj_o hj, adj_o hi, F i j a b hi hj ha hb]; /-> ⊢ ((ip V) Ph) ((ds s s * ds t t * T i j a b - ds s t * ds t s * T i j b a) • Ph) + 0 = … -/ simp [ip_Ph]
    simp only [g2, ao_av, va, x, Fin.sum_univ_two, dv]; /-> ⊢ 1 * 1 * T i j a b - 1 * 1 * T i j b a + (1 * 1 * T i j a b - 0 * 0 * T i j b a) + (1 * 1 * T i j a b - 0 * 0 * T i j b a + (1 * 1 * T i j a b - 1 * 1 * T i j b a)) = 4 * T i j a b - 2 * T i j b a -/ ring
  --> a : ℕ;  ha : a ∈ range V;  b : ℕ;  hb : b ∈ range V;  i : ℕ;  hi : i ∈ range 7;  j : ℕ
  --> hj : j ∈ range 7  ⊢ g2 V v (7 + a) i (7 + b) j = 2 * dd i j * p1 V T a b - ra V T j a i b
  · simp only [g2, ao_av, va, flip hi hj, ← e5 a ha b hb, ← (e4 j hj i hi a ha b hb).1, Fin.sum_univ_two, dv]; ring
  --> a : ℕ;  ha : a ∈ range V;  b : ℕ;  hb : b ∈ range V;  i : ℕ;  hi : i ∈ range 7;  j : ℕ
  --> hj : j ∈ range 7  ⊢ g2 V v (7 + a) i j (7 + b) = rb V T j a i b - dd i j * p1 V T a b
  · simp only [g2, ao_av, av_ao, map_neg, va, flip hi hj, ← e5 a ha b hb, ← (e4 j hj i hi a ha b hb).2, Fin.sum_univ_two, dv]; ring
  --> a : ℕ;  ha : a ∈ range V;  b : ℕ;  hb : b ∈ range V;  c : ℕ;  hc : c ∈ range V;  d : ℕ
  --> hd : d ∈ range V
  --> ⊢ g2 V v (7 + a) (7 + b) (7 + c) (7 + d) = S2 7 fun i j => sF (T i j a b) (T i j b a) (T i j c d) (T i j d c) / 2
  · have x (s t w) := (hol ((G.av ha s).av hb t) (1 / 2) w).trans (sum_congr rfl fun k hk => sum_congr rfl fun x _ => congrArg _ (hol (((G.av ha s).av hb t).co hk x) 1 _))
    --> x : ∀ (s t : Fin 2) (w : CI.Vec), ((ip V) ((av b t) ((av a s) D))) w = ∑ k ∈ range 7, ∑ x, 1 / 2 * ∑ i ∈ range 7, ∑ s_1, 1 * ((ip V) ((co i s_1) ((co k x) ((av b t) ((av a s) D))))) ((co i s_1) ((co k x) w))
    simp +contextual only [g2, ao_av, va, x, F, ha, hb, hc, hd, sm]
    --> ⊢ ∑ x, ∑ x_1, ∑ x_2 ∈ range 7, ∑ x_3, 1 / 2 * ∑ x_4 ∈ range 7, ∑ x_5, 1 * ((ds x_5 x * ds x_3 x_1 * T x_4 x_2 a b - ds x_5 x_1 * ds x_3 x * T x_4 x_2 b a) * (ds x_5 x * ds x_3 x_1 * T x_4 x_2 c d - ds x_5 x_1 * ds x_3 x * T x_4 x_2 d c)) = …
    simp only [Fin.sum_univ_two, mul_sum, ← sum_add_distrib, dv]; rw [S2_sw, S2]
    exact sum_congr rfl fun i _ => sum_congr rfl fun j _ => by rw [sF]; /-> i : ℕ;  x✝¹ : i ∈ range 7;  j : ℕ;  x✝ : j ∈ range 7  ⊢ (long) -/ ring
  --> a : ℕ;  ha : a ∈ range V;  i : ℕ;  hi : i ∈ range 7;  j : ℕ;  hj : j ∈ range 7;  k : ℕ
  --> hk : k ∈ range 7  ⊢ g2 V v (7 + a) i j k = 0
  · refine sum_eq_zero fun s _ => sum_eq_zero fun t _ => ?_
    --> s : Fin 2;  x✝¹ : s ∈ univ;  t : Fin 2;  x✝ : t ∈ univ
    --> ⊢ ((ip V) ((ao i t) ((ao (7 + a) s) v))) ((ao k t) ((ao j s) v)) = 0
    rw [ao_av, va, ev, map_add, map_add, map_add, ((G.av ha s).ao hi t).orth ((P.ao hj s).ao hk t), ((G.av ha s).ao hi t).orth ((G.ao hj s).ao hk t), add_zero]
  --> a : ℕ;  ha : a ∈ range V;  b : ℕ;  hb : b ∈ range V;  c : ℕ;  hc : c ∈ range V;  k : ℕ
  --> hk : k ∈ range 7
  · refine sum_eq_zero fun s _ => sum_eq_zero fun t _ => ?_
    --> s : Fin 2;  x✝¹ : s ∈ univ;  t : Fin 2;  x✝ : t ∈ univ
    --> ⊢ ((ip V) ((ao (7 + b) t) ((ao (7 + a) s) v))) ((ao k t) ((ao (7 + c) s) v)) = 0
    simp only [ao_av, va]; /-> ⊢ ((ip V) ((av b t) ((av a s) D))) ((ao k t) ((av c s) D)) = 0 -/ exact ((G.av ha s).av hb t).orth ((G.av hc s).ao hk t)
theorem in_sector : Ph + D V T ∈ CI.sector (2 * (7 + V)) (· % 2) 7 7 := by
  have p : Ph ∈ CI.sector (2 * (7 + V)) (· % 2) 7 7 := CI.basis_mem ⟨range_mono (by omega), by decide⟩
  refine add_mem p (sum_mem fun i hi => sum_mem fun j hj => sum_mem fun a ha => sum_mem fun b hb => sum_mem fun s _ => sum_mem fun t _ => Submodule.smul_mem _ _ ?_)
  --> i : ℕ;  hi : i ∈ range 7;  j : ℕ;  hj : j ∈ range 7;  a : ℕ;  ha : a ∈ range V;  b : ℕ
  --> hb : b ∈ range V;  s : Fin 2;  x✝¹ : s ∈ univ;  t : Fin 2;  x✝ : t ∈ univ
  --> ⊢ (cv a s) ((cv b t) ((ao j t) ((ao i s) Ph))) ∈ CI.sector (2 * (7 + V)) (fun x => x % 2) 7 7
  simp only [mem_range] at hi hj ha hb
  --> hi : i < 7;  hj : j < 7;  ha : a < V;  hb : b < V
  have := CI.excite_mem (p := md (7 + a) s) (q := md i s) (CI.excite_mem (p := md (7 + b) t) (q := md j t) p (by unfold md; omega) (by simp only [md]; omega)) (by unfold md; omega) (by simp only [md]; /-> ⊢ (2 * (7 + a) + ↑s) % 2 = (2 * i + ↑s) % 2 -/ omega)
  --> this : (cre (md (7 + a) s)) ((ann (md i s)) ((cre (md (7 + b) t)) ((ann (md j t)) Ph))) ∈ CI.sector (2 * (7 + V)) (fun x => x % 2) 7 7
  rwa [ann_cre, if_neg (by unfold md; omega), ann_ann, map_neg, zero_sub, neg_neg] at this
theorem sum_md (n) (f : ℕ → ℝ) : ∑ p ∈ range (2 * n), f p = ∑ p ∈ range n, (f (md p 0) + f (md p 1)) := …  -- left out, as it's much like another proof
theorem element_eq (c : ℝ) (h : ℕ → ℕ → ℝ) (g : T4) (v) : CI.element (2 * (7 + V)) (· % 2) c (fun p q => h (p / 2) (q / 2)) (fun p q r s => g (p / 2) (q / 2) (r / 2) (s / 2)) v v =
    c * ip V v v + S2 (7 + V) (fun p q => h p q * g1 V v p q) + S4 (7 + V) (fun p q r s => g p r q s * g2 V v p q r s) / 2 := by
  have e (p) : md p 0 % 2 = 0 ∧ md p 1 % 2 = 1 ∧ md p 0 / 2 = p ∧ md p 1 / 2 = p := by simp only [md, Fin.val_zero, Fin.val_one]; /-> ⊢ (2 * p + 0) % 2 = 0 ∧ (2 * p + 1) % 2 = 1 ∧ (2 * p + 0) / 2 = p ∧ (2 * p + 1) / 2 = p -/ omega
  rw [sw2]
  --> ⊢ … = … + (S4 (7 + V) fun p q r s => g p q r s * g2 V v p r q s) / 2
  simp only [CI.element, sum_md, e, zero_ne_one, one_ne_zero, and_true, and_false, if_true, if_false, zero_mul, add_zero, zero_add, sum_const_zero, S4, S2, g1, g2, ao, Fin.sum_univ_two]
  simp only [← sum_add_distrib, ← mul_add]
end W.CID
end
end

-- Module Up
def Up.Facts : Prop :=
  ((∀ «i» : ℕ, «i» < ((7 : ℕ) + Numerics.«uV») → ((0 : ℝ) < (Numerics.«uW» «i» «i»))) ∧ (∀ «p» : ℕ, «p» < Numerics.«uN» → (∀ «q» : ℕ, «q» < Numerics.«uN» → (((Numerics.«uPI» (Numerics.«uT» «p» «q»)) = (max «p» «q»)) ∧ ((Numerics.«uPJ» (Numerics.«uT» «p» «q»)) = (min «p» «q»)))))) ∧
  (((0 : ℝ) < Numerics.«uNorm») ∧ (((Numerics.«Vnn» + ((Numerics.«uOne» + (((((Numerics.«uOO» + ((2 : ℝ) * Numerics.«uOV»)) + ((2 : ℝ) * Numerics.«uDir»)) + ((2 : ℝ) * Numerics.«uExc»)) + Numerics.«uLad») / (2 : ℝ))) / Numerics.«uNorm»))) < Numerics.«Eup»)) ∧
  True
section
set_option maxHeartbeats 400000
/-! The variational upper bound on the energy. -/
noncomputable section
namespace W
open QM Finset Real Numerics

def ub (a : ℕ) := ev (UG a)
theorem UG_pos (a) : 0 < UG a 1 := posv_pos _
theorem t_ub (a) : Trial (ub a) := trial_ev (UG_pos a)
def uo (p : ℕ) := lin uN (uU p) ub
def R4 (a b c d : ℕ) (f : T4) : ℝ := ∑ p ∈ range a, ∑ q ∈ range b, ∑ r ∈ range c, ∑ s ∈ range d, f p q r s
theorem R4_congr {a b c d} {f g : T4} (h : ∀ p ∈ range a, ∀ q ∈ range b, ∀ r ∈ range c, ∀ s ∈ range d, f p q r s = g p q r s) : R4 a b c d f = R4 a b c d g :=
  sum_congr rfl fun p hp => sum_congr rfl fun q hq => sum_congr rfl fun r hr => sum_congr rfl (h p hp q hq r hr)
theorem R4_sw (a b c d f) : R4 a b c d f = R4 b a d c fun p q r s => f q p s r := by
  unfold R4; rw [sum_comm]; /-> ⊢ ∑ y ∈ range b, ∑ x ∈ range a, ∑ r ∈ range c, ∑ s ∈ range d, f x y r s = ∑ p ∈ range b, ∑ q ∈ range a, ∑ r ∈ range d, ∑ s ∈ range c, (fun p q r s => f q p s r) p q r s -/ exact sum_congr rfl fun _ _ => sum_congr rfl fun _ _ => sum_comm
theorem R4_tr (a b c d f) : R4 a b c d f = R4 c d a b fun p q r s => f r s p q := by
  unfold R4; rw [sum_comm_cycle]; exact sum_congr rfl fun _ _ => sum_comm_cycle
theorem upper (h : Up.Facts) : SS.groundEnergy < Eup := by
  obtain ⟨⟨pw, ix⟩, ⟨n0, en⟩, -⟩ := h
  --> pw : ∀ i < 7 + uV, 0 < uW i i
  --> ix : ∀ p < uN, ∀ q < uN, uPI (uT p q) = max p q ∧ uPJ (uT p q) = min p q;  n0 : 0 < uNorm
  --> en : Vnn + (uOne + (uOO + 2 * uOV + 2 * uDir + 2 * uExc + uLad) / 2) / uNorm < Eup
  have Bc : Bil (II fun x => 1 / ‖x‖) := bil_II HermiteGaussian.weight_coulomb fun x y => by rw [norm_sub_rev]
  have mp (a b) : 0 < uM a b 1 := add_pos (UG_pos a) (UG_pos b)
  have me (a b) : pm (ub a) (ub b) = ev (uM a b) := pm_ev (mp a b)
  have O : Orbitals (7 + uV) uo := orbitals_of_gramSchmidt (U := uU) (fun p _ => t_ub p) uS uC uW (fun p _ q _ => OV_ev (UG_pos p) (UG_pos q))
    (fun j _ i hi => by rw [uW, if_pos hi]) (fun i p => by rw [uU]) pw
  have SO := CI.SpinOrbitals.interleave (φ := fun _ => uo) fun _ _ => O
  --> SO : CI.SpinOrbitals (2 * (7 + uV)) (fun x => x % 2) fun p => uo (p / 2)
  have sT (i j a b) : TA j i b a = TA i j a b := add_comm _ _
  obtain ⟨v, ev⟩ : ∃ v, v = CID.Ph + CID.D uV TA := ⟨_, rfl⟩
  have sec : v ∈ CI.sector (2 * (7 + uV)) (· % 2) 7 7 := ev ▸ CID.in_sector
  obtain ⟨r0, r1, r2, r3, r4, r5, r6, r7, r8⟩ := CID.rdms sT ev
  --> r0 : ((CID.ip uV) v) v = CID.nn uV TA
  --> r1 : ∀ i ∈ range 7, ∀ j ∈ range 7, CID.g1 uV v i j = 2 * dd i j * CID.nn uV TA - CID.h1 uV TA j i
  --> r2 : ∀ a ∈ range uV, ∀ b ∈ range uV, CID.g1 uV v (7 + a) (7 + b) = CID.p1 uV TA a b
  --> r3 : ∀ a ∈ range uV, ∀ i ∈ range 7, CID.g1 uV v (7 + a) i = 0
  --> r4 : ∀ i ∈ range 7, ∀ j ∈ range 7, ∀ k ∈ range 7, ∀ l ∈ range 7, CID.g2 uV v i j k l = (4 * dd i k * dd j l - 2 * dd i l * dd j k) * CID.nn uV TA - 2 * dd i k * CID.h1 uV TA l j - 2 * dd j l * CID.h1 uV TA k i + dd i l * CID.h1 uV TA k j + dd j k * CID.h1 uV TA l i + CID.hh uV TA k l i j
  --> r5 : ∀ a ∈ range uV, ∀ b ∈ range uV, ∀ i ∈ range 7, ∀ j ∈ range 7, CID.g2 uV v (7 + a) (7 + b) i j = 4 * TA i j a b - 2 * TA i j b a ∧ CID.g2 uV v (7 + a) i (7 + b) j = 2 * dd i j * CID.p1 uV TA a b - CID.ra uV TA j a i b ∧ CID.g2 uV v (7 + a) i j (7 + b) = CID.rb uV TA j a i b - dd i j * CID.p1 uV TA a b
  --> r6 : ∀ a ∈ range uV, ∀ b ∈ range uV, ∀ c ∈ range uV, ∀ d ∈ range uV, CID.g2 uV v (7 + a) (7 + b) (7 + c) (7 + d) = S2 7 fun i j => CID.sF (TA i j a b) (TA i j b a) (TA i j c d) (TA i j d c) / 2
  --> r7 : ∀ a ∈ range uV, ∀ i ∈ range 7, ∀ j ∈ range 7, ∀ k ∈ range 7, CID.g2 uV v (7 + a) i j k = 0
  --> r8 : ∀ a ∈ range uV, ∀ b ∈ range uV, ∀ c ∈ range uV, ∀ k ∈ range 7, CID.g2 uV v (7 + a) (7 + b) (7 + c) k = 0
  refine reg.groundEnergy_lt ((smoothable_pauli 7).admits (CI.trial_wave (N := 14) (up := 7) (v := v) SO) CI.pauli_wave) ?_
  --> ⊢ SS.energy (CI.wave 14 7 (2 * (7 + uV)) (fun x => x % 2) (fun p => uo (p / 2)) v) < Eup * ∫ (x : Config 14), CI.wave 14 7 (2 * (7 + uV)) (fun x => x % 2) (fun p => uo (p / 2)) v x ^ 2
  simp only [sq]
  --> ⊢ … < Eup * ∫ (x : Config 14), … * CI.wave 14 7 (2 * (7 + uV)) (fun x => x % 2) (fun p => uo (p / 2)) v x
  rw [CI.overlap_wave SO (by norm_num) sec sec, ← form_self, CI.element_wave (elements_molecule 14 7 nuclei) SO (by norm_num) sec sec]
  --> ⊢ CI.element (2 * (7 + uV)) (fun x => x % 2) (nuclearRepulsion nuclei) (fun p q => form₁ (fun y => -(List.map (fun n => n.1 / ‖y - n.2‖) nuclei).sum) (uo (p / 2)) (uo (q / 2))) (fun p q r s => ∫ (y : Space) (z : Space), (uo (p / 2) * uo (q / 2)) y * (uo (r / 2) * uo (s / 2)) z / ‖y - z‖) v v < Eup * ((CI.dot (2 * (7 + uV))) v) v
  obtain ⟨g, eg⟩ : ∃ g : T4, ∀ p q r s, g p q r s = II (fun x => 1 / ‖x‖) (pm (uo p) (uo q)) (pm (uo r) (uo s)) := ⟨_, fun _ _ _ _ => rfl⟩
  have eh (p q) : form₁ (fun y => -(nuclei.map fun n => n.1 / ‖y - n.2‖).sum) (uo p) (uo q) = uh p q := by
    have B : Bil (form₁ vv) := ⟨fun _ _ => form₁_comm, fun c hf hv => form₁_sum w_vv _ c (fun a _ => hf a) hv⟩
    refine (B.both _ _ t_ub t_ub).trans (sum_congr rfl fun a _ => congrArg _ (sum_congr rfl fun b _ => congrArg _ ?_))
    --> a : ℕ;  x✝¹ : a ∈ range uN;  b : ℕ;  x✝ : b ∈ range uN  ⊢ form₁ vv (ub a) (ub b) = uH a b
    have k : TT (ub a) (ub b) = _ := kin_eq (UG_pos a) (UG_pos b)
    --> k : TT (ub a) (ub b) = kinG (UG a) (UG b)
    rw [TT, form₁_eq (.const 0) (t_ub a) (t_ub b)] at k
    --> k : ∑ k, (∫ (x : Space), pd (unit k) (ub a) x * pd (unit k) (ub b) x) / 2 + ∫ (x : Space), 0 * (ub a x * ub b x) = kinG (UG a) (UG b)
    simp only [zero_mul, integral_zero, add_zero] at k
    --> k : ∑ k, (∫ (x : Space), pd (unit k) (ub a) x * pd (unit k) (ub b) x) / 2 = kinG (UG a) (UG b)
    rw [form₁_eq w_vv (t_ub a) (t_ub b), k]
    --> ⊢ kinG (UG a) (UG b) + ∫ (x : Space), vv x * (ub a x * ub b x) = uH a b
    simp only [show ∀ x, ub a x * ub b x = W.ev (uM a b) x from congrFun (me a b), vv_eq, neg_mul, sum_mul, integral_neg, div_eq_mul_one_div (ZN _), mul_assoc]
    --> ⊢ kinG (UG a) (UG b) + -∫ (a_1 : Space), ∑ x ∈ range 6, ZN x * (1 / ‖a_1 - CN x‖ * W.ev (uM a b) a_1) = uH a b
    rw [integral_finsetSum _ fun A _ => ((Hardy.weight (CN A)).1.mul_rapid (trial_ev (mp a b)).rapid).integrable.const_mul _]
    --> ⊢ kinG (UG a) (UG b) + -∑ i ∈ range 6, ∫ (a_1 : Space), ZN i * (1 / ‖a_1 - CN i‖ * W.ev (uM a b) a_1) = uH a b
    simp only [integral_const_mul, CN, nuc_eq (mp a b), ← sub_eq_add_neg]; /-> ⊢ kinG (UG a) (UG b) - ∑ i ∈ range 6, ZN i * nucG (uM a b) (co (cid i 0)) (co (cid i 1)) (co (cid i 2)) = uH a b -/ rfl
  have eg' (p q r s) : ∫ y, ∫ z, (uo p * uo q) y * (uo r * uo s) z / ‖y - z‖ = g p q r s := by simp only [eg, II, pm, mul_one_div, Pi.mul_apply]
  simp only [eh, eg']
  --> ⊢ CI.element (2 * (7 + uV)) (fun x => x % 2) (nuclearRepulsion nuclei) (fun p q => uh (p / 2) (q / 2)) (fun p q r s => g (p / 2) (q / 2) (r / 2) (s / 2)) v v < Eup * ((CI.dot (2 * (7 + uV))) v) v
  rw [CID.element_eq, show CI.dot _ v v = uNorm from r0, show nuclearRepulsion nuclei = Vnn by rw [nuclei_eq, nuclearRepulsion_nucleiOf]; /-> ⊢ ∑ a ∈ range 6, ∑ b ∈ range a, ZN a * ZN b / √(∑ k ∈ range 3, (co (cid a k) - co (cid b k)) ^ 2) = Vnn -/ rfl]
  --> ⊢ (Vnn * uNorm + S2 (7 + uV) fun p q => uh p q * CID.g1 uV v p q) + (S4 (7 + uV) fun p q r s => g p r q s * CID.g2 uV v p q r s) / 2 < Eup * uNorm
  obtain ⟨E, eE⟩ : ∃ E : T4, ∀ p q r s, II (fun x => 1 / ‖x‖) (pm (ub p) (ub q)) (pm (ub r) (ub s)) = E p q r s := ⟨_, fun _ _ _ _ => rfl⟩
  have sE (p q r s) : E p q r s = E r s p q := by rw [← eE, ← eE]; /-> ⊢ II (fun x => 1 / ‖x‖) (pm (ub p) (ub q)) (pm (ub r) (ub s)) = II (fun x => 1 / ‖x‖) (pm (ub r) (ub s)) (pm (ub p) (ub q)) -/ exact Bc.symm (t_pm (t_ub _) (t_ub _)) (t_pm (t_ub _) (t_ub _))
  have sE2 (p q r s) : E p q r s = E q p s r := by rw [← eE, ← eE, pm_comm, pm_comm (ub r)]
  have eR (a) (ha : a ∈ range uN) (b) (hb : b ∈ range uN) (c) (hc : c ∈ range uN) (d) (hd : d ∈ range uN) : uR (uT a b) (uT c d) = E a b c d := by
    have k (I J) (l : J ≤ I) : uE I J = E (uPI I) (uPJ I) (uPI J) (uPJ J) := by rw [← eE, me, me, cou_eq (mp _ _) (mp _ _), uE, if_pos l]; /-> ⊢ ccou (uD I 0) (uD I 1) (uD I 2) (uD I 3) (uD I 4) (uD J 0) (uD J 1) (uD J 2) (uD J 3) (uD J 4) = couG (uM (uPI I) (uPJ I)) (uM (uPI J) (uPJ J)) -/ rfl
    have k2 (I J) : uR I J = E (uPI I) (uPJ I) (uPI J) (uPJ J) := by
      rcases le_total J I with l | l
      --> l : J ≤ I
      · simp [uR, l, k]
      --> l : I ≤ J
      · rw [sE]; /-> ⊢ uR I J = E (uPI J) (uPJ J) (uPI I) (uPJ I) -/ simp [uR, l, k]
    have p (a) (ha : a ∈ range uN) (b) (hb : b ∈ range uN) : pm (ub (uPI (uT a b))) (ub (uPJ (uT a b))) = pm (ub a) (ub b) := by
      simp only [ix a (mem_range.1 ha) b (mem_range.1 hb)]; /-> ⊢ pm (ub (max a b)) (ub (min a b)) = pm (ub a) (ub b) -/ rcases le_total a b with l | l <;> simp [l, pm_comm]
    rw [k2, ← eE, ← eE, p a ha b hb, p c hc d hd]
  have g4 (p q r s) := (eg p q r s).trans (Bc.four' t_ub uN uN uN uN (uU p) (uU q) (uU r) (uU s))
  --> g4 : ∀ (p q r s : ℕ), g p q r s = ∑ a ∈ range uN, uU p a * ∑ b ∈ range uN, uU q b * ∑ c ∈ range uN, uU r c * ∑ d ∈ range uN, uU s d * II (fun x => 1 / ‖x‖) (pm (ub a) (ub b)) (pm (ub c) (ub d))
  simp only [eE] at g4
  --> g4 : ∀ (p q r s : ℕ), g p q r s = ∑ x ∈ range uN, uU p x * ∑ x_1 ∈ range uN, uU q x_1 * ∑ x_2 ∈ range uN, uU r x_2 * ∑ x_3 ∈ range uN, uU s x_3 * E x x_1 x_2 x_3
  have gx (p q r s) : gX p q r s = g p q r s ∧ gJ p q r s = g p q r s := by simp +contextual only [g4, gX, gJ, u3, u4, u2, u1, eR, and_self]
  have tO (p) : Trial (uo p) := t_lin t_ub _
  have one : S2 (7 + uV) (fun p q => uh p q * CID.g1 uV v p q) = uOne := by
    have r3' (a) (ha : a ∈ range uV) (i) (hi : i ∈ range 7) : CID.g1 uV v i (7 + a) = 0 := (sum_congr rfl fun _ _ => CI.dot_comm _ _).trans (r3 a ha i hi)
    simp +contextual only [S2, sum_range_add _ 7 uV, r1, r2, r3, r3', mul_zero, sum_const_zero, add_zero, zero_add]; /-> ⊢ ∑ x ∈ range 7, ∑ x_1 ∈ range 7, uh x x_1 * (2 * dd x x_1 * CID.nn uV TA - CID.h1 uV TA x_1 x) + ∑ x ∈ range uV, ∑ x_1 ∈ range uV, uh (7 + x) (7 + x_1) * CID.p1 uV TA x x_1 = uOne -/ rfl
  obtain ⟨F, eF⟩ : ∃ F : T4, ∀ p q r s, g p r q s * CID.g2 uV v p q r s = F p q r s := ⟨_, fun _ _ _ _ => rfl⟩
  have s1 (p q r s) : F q p s r = F p q r s := by
    rw [← eF, ← eF, eg, eg, Bc.symm (t_pm (tO _) (tO _)) (t_pm (tO _) (tO _)), CID.g2, sum_comm, CID.g2]
    --> ⊢ II (fun x => 1 / ‖x‖) (pm (uo p) (uo r)) (pm (uo q) (uo s)) * ∑ y, ∑ x, ((CID.ip uV) ((CID.ao p y) ((CID.ao q x) v))) ((CID.ao r y) ((CID.ao s x) v)) = II (fun x => 1 / ‖x‖) (pm (uo p) (uo r)) (pm (uo q) (uo s)) * ∑ x, ∑ y, ((CID.ip uV) ((CID.ao q y) ((CID.ao p x) v))) ((CID.ao s y) ((CID.ao r x) v))
    refine congrArg _ (sum_congr rfl fun x _ => sum_congr rfl fun y _ => ?_)
    --> x : Fin 2;  x✝¹ : x ∈ univ;  y : Fin 2;  x✝ : y ∈ univ
    --> ⊢ ((CID.ip uV) ((CID.ao p x) ((CID.ao q y) v))) ((CID.ao r x) ((CID.ao s y) v)) = …
    simp only [CID.ao]; rw [CI.ann_ann (CID.md p x), CI.ann_ann (CID.md r x)]; /-> ⊢ ((CID.ip uV) (-(CI.ann (CID.md q y)) ((CI.ann (CID.md p x)) v))) (-(CI.ann (CID.md s y)) ((CI.ann (CID.md r x)) v)) = ((CID.ip uV) ((CI.ann (CID.md q y)) ((CI.ann (CID.md p x)) v))) ((CI.ann (CID.md s y)) ((CI.ann (CID.md r x)) v)) -/ simp
  have s2 (p q r s) : F r s p q = F p q r s := by
    rw [← eF, ← eF, eg, eg, pm_comm, pm_comm (uo s)]; /-> ⊢ II (fun x => 1 / ‖x‖) (pm (uo p) (uo r)) (pm (uo q) (uo s)) * CID.g2 uV v r s p q = II (fun x => 1 / ‖x‖) (pm (uo p) (uo r)) (pm (uo q) (uo s)) * CID.g2 uV v p q r s -/ exact congrArg _ (sum_congr rfl fun x _ => sum_congr rfl fun y _ => CI.dot_comm _ _)
  let n (t : Bool) := bif t then uV else 7
  let o (t : Bool) (p : ℕ) := bif t then 7 + p else p
  let Bk (a b c d) := R4 (n a) (n b) (n c) (n d) fun p q r s => F (o a p) (o b q) (o c r) (o d s)
  have b1 (a b c d) : Bk a b c d = Bk b a d c := (R4_sw _ _ _ _ _).trans (R4_congr fun _ _ _ _ _ _ _ _ => s1 _ _ _ _)
  have b2 (a b c d) : Bk a b c d = Bk c d a b := (R4_tr _ _ _ _ _).trans (R4_congr fun _ _ _ _ _ _ _ _ => s2 _ _ _ _)
  have b0 : S4 (7 + uV) F = ∑ a, ∑ b, ∑ c, ∑ d, Bk a b c d := by
    simp only [S4, S2, sum_range_add _ 7 uV, sum_add_distrib, Fintype.sum_bool, Bk, R4, n, o, cond_true, cond_false]; ring
  have c1 : Bk false false false false = uOO := R4_congr (a := 7) (b := 7) (c := 7) (d := 7) fun i hi j hj k hk l hl => by
    --> i : ℕ;  hi : i ∈ range 7;  j : ℕ;  hj : j ∈ range 7;  k : ℕ;  hk : k ∈ range 7;  l : ℕ
    --> hl : l ∈ range 7
    --> ⊢ F (o false i) (o false j) (o false k) (o false l) = gX i k j l * ((4 * dlt i k * dlt j l - 2 * dlt i l * dlt j k) * uNorm - 2 * dlt i k * H1 l j - 2 * dlt j l * H1 k i + dlt i l * H1 k j + dlt j k * H1 l i + HH k l i j)
    show F i j k l = _; rw [← eF, r4 i hi j hj k hk l hl, (gx _ _ _ _).1]; /-> ⊢ g i k j l * ((4 * dd i k * dd j l - 2 * dd i l * dd j k) * CID.nn uV TA - 2 * dd i k * CID.h1 uV TA l j - 2 * dd j l * CID.h1 uV TA k i + dd i l * CID.h1 uV TA k j + dd j k * CID.h1 uV TA l i + CID.hh uV TA k l i j) = g i k j l * … -/ rfl
  have c2 : Bk true true false false = uOV := R4_congr (a := uV) (b := uV) (c := 7) (d := 7) fun a ha b hb i hi j hj => by
    --> a : ℕ;  ha : a ∈ range uV;  b : ℕ;  hb : b ∈ range uV;  i : ℕ;  hi : i ∈ range 7;  j : ℕ
    --> hj : j ∈ range 7
    --> ⊢ F (o true a) (o true b) (o false i) (o false j) = gX (7 + a) i (7 + b) j * (4 * TA i j a b - 2 * TA i j b a)
    show F (7 + a) (7 + b) i j = _; /-> ⊢ F (7 + a) (7 + b) i j = gX (7 + a) i (7 + b) j * (4 * TA i j a b - 2 * TA i j b a) -/ rw [← eF, (r5 a ha b hb i hi j hj).1, (gx _ _ _ _).1]
  have c3 : Bk true false true false = uDir := R4_congr (a := uV) (b := 7) (c := uV) (d := 7) fun a ha i hi b hb j hj => by
    --> a : ℕ;  ha : a ∈ range uV;  i : ℕ;  hi : i ∈ range 7;  b : ℕ;  hb : b ∈ range uV;  j : ℕ
    --> hj : j ∈ range 7
    --> ⊢ F (o true a) (o false i) (o true b) (o false j) = gJ (7 + a) (7 + b) i j * (2 * dlt i j * P1 a b - RA j a i b)
    show F (7 + a) i (7 + b) j = _; rw [← eF, (r5 a ha b hb i hi j hj).2.1, (gx _ _ _ _).2]; /-> ⊢ g (7 + a) (7 + b) i j * (2 * dd i j * CID.p1 uV TA a b - CID.ra uV TA j a i b) = g (7 + a) (7 + b) i j * (2 * dlt i j * P1 a b - RA j a i b) -/ rfl
  have c4 : Bk true false false true = uExc := R4_congr (a := uV) (b := 7) (c := 7) (d := uV) fun a ha i hi j hj b hb => by
    --> a : ℕ;  ha : a ∈ range uV;  i : ℕ;  hi : i ∈ range 7;  j : ℕ;  hj : j ∈ range 7;  b : ℕ
    --> hb : b ∈ range uV
    --> ⊢ F (o true a) (o false i) (o false j) (o true b) = gX (7 + a) j (7 + b) i * (RB j a i b - dlt i j * P1 a b)
    show F (7 + a) i j (7 + b) = _; rw [← eF, (r5 a ha b hb i hi j hj).2.2, (gx _ _ _ _).1, eg, eg, pm_comm (uo i)]; /-> ⊢ II (fun x => 1 / ‖x‖) (pm (uo (7 + a)) (uo j)) (pm (uo (7 + b)) (uo i)) * (CID.rb uV TA j a i b - dd i j * CID.p1 uV TA a b) = II (fun x => 1 / ‖x‖) (pm (uo (7 + a)) (uo j)) (pm (uo (7 + b)) (uo i)) * (RB j a i b - dlt i j * P1 a b) -/ rfl
  have c5 : Bk true false false false = 0 := by simp +contextual only [Bk, R4, n, o, cond_true, cond_false, ← eF, r7, mul_zero, sum_const_zero]
  have c6 : Bk true true true false = 0 := by simp +contextual only [Bk, R4, n, o, cond_true, cond_false, ← eF, r8, mul_zero, sum_const_zero]
  have c7 : Bk true true true true = uLad := by
    let Z (e i j c d) := uX i j c d + sgn e * uX i j d c
    let Q (e i j) := q4 uV (fun a b c d => g (7 + a) (7 + c) (7 + b) (7 + d)) fun a b => TA i j a b + sgn e * TA i j b a
    have tr (e i j) (f : ℕ → ℕ → ℝ) : S2 uV (fun a b => (TA i j a b + sgn e * TA i j b a) * S2 uN fun c d => uU (7 + a) c * uU (7 + b) d * f c d) = S2 uN fun c d => Z e i j c d * f c d := by
      simp only [← S2_mul]; refine (R4_tr uV uV uN uN _).trans (S2_congr (M := uN) fun c _ d _ => ?_)
      --> c : ℕ;  x✝¹ : c ∈ range uN;  d : ℕ;  x✝ : d ∈ range uN
      --> ⊢ ∑ r ∈ range uV, ∑ s ∈ range uV, (fun p q r s => (TA i j r s + sgn e * TA i j s r) * (uU (7 + r) p * uU (7 + s) q * f p q)) c d r s = Z e i j c d * f c d
      simp only [Z, uX, uX1, mul_sum]; rw [sum_comm (f := fun a b => sgn e * _)]
      --> ⊢ ∑ x ∈ range uV, ∑ x_1 ∈ range uV, (TA i j x x_1 + sgn e * TA i j x_1 x) * (uU (7 + x) c * uU (7 + x_1) d * f c d) = (∑ a ∈ range uV, ∑ i_1 ∈ range uV, uU (7 + a) c * (TA i j a i_1 * uU (7 + i_1) d) + ∑ y ∈ range uV, ∑ x ∈ range uV, sgn e * (uU (7 + x) d * (TA i j x y * uU (7 + y) c))) * f c d
      simp only [← sum_add_distrib, sum_mul]; /-> ⊢ … = ∑ x ∈ range uV, ∑ i_1 ∈ range uV, (uU (7 + x) c * (TA i j x i_1 * uU (7 + i_1) d) + sgn e * (uU (7 + i_1) d * (TA i j i_1 x * uU (7 + x) c))) * f c d -/ exact sum_congr rfl fun _ _ => sum_congr rfl fun _ _ => by ring
    have sZ (e i j c d) : Z e i j d c = sgn e * Z e i j c d := by simp only [Z]; /-> ⊢ uX i j d c + sgn e * uX i j c d = sgn e * (uX i j c d + sgn e * uX i j d c) -/ linear_combination -uX i j d c * sgn_sq e
    have q1 (e i j) : Q e i j = 4 * ∑ a ∈ range uN, ∑ b ∈ range (a + 1), uY e i j a b * ∑ c ∈ range (a + 1), hw a c * ∑ d ∈ range (c + 1), (E a c b d + sgn e * E a d b c) * uY e i j c d := by
      have g5 (p q r s) : g p r q s = S2 uN fun c d => uU r c * uU s d * S2 uN fun a b => uU p a * uU q b * E a c b d := by
        simp only [← S2_mul]; refine Eq.trans ?_ (swT (M := uN) _).symm
        --> ⊢ g p r q s = S4 uN fun p_1 q_1 r_1 s_1 => uU r r_1 * uU s s_1 * (uU p p_1 * uU q q_1 * E p_1 r_1 q_1 s_1)
        rw [sw2, g4]; simp only [mul_sum]; /-> ⊢ ∑ x ∈ range uN, ∑ x_1 ∈ range uN, ∑ x_2 ∈ range uN, ∑ i ∈ range uN, uU p x * (uU r x_1 * (uU q x_2 * (uU s i * E x x_1 x_2 i))) = S4 uN fun p_1 q_1 r_1 s_1 => uU r q_1 * uU s s_1 * (uU p p_1 * uU q r_1 * E p_1 q_1 r_1 s_1) -/ exact S4_congr (M := uN) fun _ _ _ _ _ _ _ _ => by ring
      have t1 : Q e i j = S2 uN fun a b => Z e i j a b * S2 uN fun c d => Z e i j c d * E a c b d := by
        rw [← tr]; refine S2_congr fun a _ b _ => ?_
        --> a : ℕ;  x✝¹ : a ∈ range uV;  b : ℕ;  x✝ : b ∈ range uV
        --> ⊢ S2 uV ((fun p q r s => (fun a b => TA i j a b + sgn e * TA i j b a) p q * (fun a b c d => g (7 + a) (7 + c) (7 + b) (7 + d)) p q r s * (fun a b => TA i j a b + sgn e * TA i j b a) r s) a b) = (TA i j a b + sgn e * TA i j b a) * S2 uN fun c d => uU (7 + a) c * uU (7 + b) d * S2 uN fun c_1 d_1 => Z e i j c_1 d_1 * E c c_1 d d_1
        simp only [mul_right_comm _ (g _ _ _ _), mul_assoc (_ + _) (_ + _)]; rw [S2_mul]; simp only [g5]; rw [tr]; congr 1
        --> ⊢ (S2 uN fun c d => Z e i j c d * S2 uN fun a_1 b_1 => uU (7 + a) a_1 * uU (7 + b) b_1 * E a_1 c b_1 d) = …
        simp only [← S2_mul]; /-> ⊢ (S2 uN fun c d => S2 uN fun p q => Z e i j c d * (uU (7 + a) p * uU (7 + b) q * E p c q d)) = S2 uN fun c d => S2 uN fun p q => uU (7 + a) c * uU (7 + b) d * (Z e i j p q * E c p d q) -/ exact (swT (M := uN) _).trans (S4_congr (M := uN) fun _ _ _ _ _ _ _ _ => by ring)
      let r (a b c d) := uY e i j a b * ((E a c b d + sgn e * E a d b c) * uY e i j c d)
      have t2 : Q e i j = 2 * S2 uN fun a c => ∑ b ∈ range (a + 1), ∑ d ∈ range (c + 1), r a b c d := by
        rw [t1, ← S2_mul]; conv_lhs => simp only [S2_tri]
        --> ⊢ ∑ a ∈ range uN, ∑ b ∈ range (a + 1), hw a b * (Z e i j a b * ∑ a_1 ∈ range uN, ∑ b_1 ∈ range (a_1 + 1), hw a_1 b_1 * (Z e i j a_1 b_1 * E a a_1 b b_1 + Z e i j b_1 a_1 * E a b_1 b a_1) + Z e i j b a * ∑ a_1 ∈ range uN, ∑ b_1 ∈ range (a_1 + 1), hw a_1 b_1 * (Z e i j a_1 b_1 * E b a_1 a b_1 + Z e i j b_1 a_1 * E b b_1 a a_1)) = S2 uN fun p q => 2 * ∑ b ∈ range (p + 1), ∑ d ∈ range (q + 1), r p b q d
        simp only [S2, mul_sum, ← sum_add_distrib]; refine sum_congr rfl fun a _ => ?_
        --> a : ℕ;  x✝ : a ∈ range uN
        --> ⊢ ∑ x ∈ range (a + 1), ∑ x_1 ∈ range uN, ∑ i_1 ∈ range (x_1 + 1), hw a x * (Z e i j a x * (hw x_1 i_1 * (Z e i j x_1 i_1 * E a x_1 x i_1 + Z e i j i_1 x_1 * E a i_1 x x_1)) + Z e i j x a * (hw x_1 i_1 * (Z e i j x_1 i_1 * E x x_1 a i_1 + Z e i j i_1 x_1 * E x i_1 a x_1))) = ∑ x ∈ range uN, ∑ x_1 ∈ range (a + 1), ∑ i ∈ range (x + 1), 2 * r a x_1 x i
        rw [sum_comm]; refine sum_congr rfl fun c _ => sum_congr rfl fun b _ => sum_congr rfl fun d _ => ?_
        --> c : ℕ;  x✝² : c ∈ range uN;  b : ℕ;  x✝¹ : b ∈ range (a + 1);  d : ℕ;  x✝ : d ∈ range (c + 1)
        --> ⊢ hw a b * (Z e i j a b * (hw c d * (Z e i j c d * E a c b d + Z e i j d c * E a d b c)) + Z e i j b a * (hw c d * (Z e i j c d * E b c a d + Z e i j d c * E b d a c))) = 2 * r a b c d
        rw [sZ e i j a b, sZ e i j c d, sE b c, sE b d]; simp only [r, uY, Z, sgn]; split_ifs <;> ring
      rw [t2, S2_tri]; simp only [mul_sum _ _ (2 : ℝ), mul_sum _ _ (4 : ℝ), mul_sum _ _ (uY _ _ _ _ _)]
      --> ⊢ ∑ x ∈ range uN, ∑ i ∈ range (x + 1), 2 * (hw x i * (∑ b ∈ range (x + 1), ∑ d ∈ range (i + 1), r x b i d + ∑ b ∈ range (i + 1), ∑ d ∈ range (x + 1), r i b x d)) = ∑ x ∈ range uN, ∑ x_1 ∈ range (x + 1), ∑ i_1 ∈ range (x + 1), 4 * (uY e i j x x_1 * (hw x i_1 * ∑ d ∈ range (i_1 + 1), (E x i_1 x_1 d + sgn e * E x d x_1 i_1) * uY e i j i_1 d))
      refine sum_congr rfl fun a _ => ?_
      --> a : ℕ;  x✝ : a ∈ range uN
      --> ⊢ ∑ i ∈ range (a + 1), 2 * (hw a i * (∑ b ∈ range (a + 1), ∑ d ∈ range (i + 1), r a b i d + ∑ b ∈ range (i + 1), ∑ d ∈ range (a + 1), r i b a d)) = ∑ x ∈ range (a + 1), ∑ i_1 ∈ range (a + 1), 4 * (uY e i j a x * (hw a i_1 * ∑ d ∈ range (i_1 + 1), (E a i_1 x d + sgn e * E a d x i_1) * uY e i j i_1 d))
      rw [sum_comm]; refine sum_congr rfl fun c _ => ?_
      --> c : ℕ;  x✝ : c ∈ range (a + 1)
      --> ⊢ 2 * (hw a c * (∑ b ∈ range (a + 1), ∑ d ∈ range (c + 1), r a b c d + ∑ b ∈ range (c + 1), ∑ d ∈ range (a + 1), r c b a d)) = ∑ x ∈ range (a + 1), 4 * (uY e i j a x * (hw a c * ∑ d ∈ range (c + 1), (E a c x d + sgn e * E a d x c) * uY e i j c d))
      rw [sum_comm (s := range (c + 1))]; simp only [← sum_add_distrib, mul_sum]
      --> ⊢ ∑ x ∈ range (a + 1), ∑ i ∈ range (c + 1), 2 * (hw a c * (r a x c i + r c i a x)) = ∑ x ∈ range (a + 1), ∑ i_1 ∈ range (c + 1), 4 * (uY e i j a x * (hw a c * ((E a c x i_1 + sgn e * E a i_1 x c) * uY e i j c i_1)))
      exact sum_congr rfl fun b _ => sum_congr rfl fun d _ => by simp only [r]; rw [sE2 c a, sE c b, sE2 d a]; /-> b : ℕ;  x✝¹ : b ∈ range (a + 1);  d : ℕ;  x✝ : d ∈ range (c + 1)  ⊢ 2 * (hw a c * (uY e i j a b * ((E a c b d + sgn e * E a d b c) * uY e i j c d) + uY e i j c d * ((E a c b d + sgn e * E a d b c) * uY e i j a b))) = 4 * (uY e i j a b * (hw a c * ((E a c b d + sgn e * E a d b c) * uY e i j c d))) -/ ring
    have q2 (e) : S2 7 (Q e) = 8 * ∑ a ∈ range uN, ∑ b ∈ range (a + 1), lad e a b := by
      have s (i j) : Q e j i = Q e i j := S4_congr fun a _ b _ c _ d _ => by simp only [sT i j, sgn]; /-> i j a : ℕ;  x✝³ : a ∈ range uV;  b : ℕ;  x✝² : b ∈ range uV;  c : ℕ;  x✝¹ : c ∈ range uV;  d : ℕ;  x✝ : d ∈ range uV  ⊢ (TA i j b a + (if e = 0 then 1 else -1) * TA i j a b) * g (7 + a) (7 + c) (7 + b) (7 + d) * (TA i j d c + (if e = 0 then 1 else -1) * TA i j c d) = (TA i j a b + (if e = 0 then 1 else -1) * TA i j b a) * g (7 + a) (7 + c) (7 + b) (7 + d) * (TA i j c d + (if e = 0 then 1 else -1) * TA i j d c) -/ split_ifs <;> ring
      have l {a b n} (h : a ∈ range n) (k : b ∈ range (a + 1)) : b ∈ range n := by simp only [mem_range] at *; omega
      rw [S2_tri, sum_congr rfl fun i _ => sum_congr rfl fun j _ => by rw [s i j, ← two_mul, q1, sum_sigma'], sum_sigma', sum_sigma' (range uN)]
      --> ⊢ ∑ x ∈ (range 7).sigma fun i => range (i + 1), hw x.fst x.snd * (2 * (4 * ∑ x_1 ∈ (range uN).sigma fun a => range (a + 1), uY e x.fst x.snd x_1.fst x_1.snd * ∑ c ∈ range (x_1.fst + 1), hw x_1.fst c * ∑ d ∈ range (c + 1), (E x_1.fst c x_1.snd d + sgn e * E x_1.fst d x_1.snd c) * uY e x.fst x.snd c d)) = 8 * ∑ x ∈ (range uN).sigma fun a => range (a + 1), lad e x.fst x.snd
      simp only [mul_sum (Finset.sigma _ _)]; rw [sum_comm]; refine sum_congr rfl fun t ht => ?_
      --> t : (_ : ℕ) × ℕ;  ht : t ∈ (range uN).sigma fun i => range (i + 1)
      --> ⊢ ∑ x ∈ …, hw x.fst x.snd * (2 * (4 * (uY e x.fst x.snd t.fst t.snd * ∑ c ∈ range (t.fst + 1), hw t.fst c * ∑ d ∈ range (c + 1), (E t.fst c t.snd d + sgn e * E t.fst d t.snd c) * uY e x.fst x.snd c d))) = 8 * lad e t.fst t.snd
      obtain ⟨ha, hb⟩ := mem_sigma.1 ht
      --> ha : t.fst ∈ range uN;  hb : t.snd ∈ range (t.fst + 1)
      simp only [lad]; rw [sum_sigma' (range 7), mul_sum (Finset.sigma _ _)]; refine sum_congr rfl fun u _ => ?_
      --> u : (_ : ℕ) × ℕ;  x✝ : u ∈ (range 7).sigma fun x => range (x + 1)
      --> ⊢ hw u.fst u.snd * (2 * (4 * (uY e u.fst u.snd t.fst t.snd * ∑ c ∈ range (t.fst + 1), hw t.fst c * ∑ d ∈ range (c + 1), … * uY e u.fst u.snd c d))) = 8 * (hw u.fst u.snd * (uY e u.fst u.snd t.fst t.snd * ∑ x ∈ range (t.fst + 1), hw t.fst x * ∑ x_1 ∈ range (x + 1), (uR (uT t.fst x) (uT t.snd x_1) + sgn e * uR (uT t.fst x_1) (uT t.snd x)) * uY e u.fst u.snd x x_1))
      conv_rhs => rw [sum_congr rfl fun c hc => congrArg _ (sum_congr rfl fun d hd => by
        --> c : ℕ;  hc : c ∈ range (t.fst + 1);  d : ℕ;  hd : d ∈ range (c + 1)
        --> ⊢ (uR (uT t.fst c) (uT t.snd d) + sgn e * uR (uT t.fst d) (uT t.snd c)) * uY e u.fst u.snd c d = ?m.2437 c d
        rw [eR _ ha c (l ha hc) _ (l ha hb) d (l (l ha hc) hd), eR _ ha d (l (l ha hc) hd) _ (l ha hb) c (l ha hc)])]
      --> ⊢ … = 8 * (hw u.fst u.snd * (uY e u.fst u.snd t.fst t.snd * ∑ c ∈ range (t.fst + 1), hw t.fst c * ∑ d ∈ range (c + 1), (E t.fst c t.snd d + sgn e * E t.fst d t.snd c) * uY e u.fst u.snd c d))
      ring
    have q3 : Bk true true true true = S2 7 fun i j => 1 / 2 * Q 0 i j + 3 / 2 * Q 1 i j := by
      have cm (f : ℕ → ℕ → T4) : S4 uV (fun a b c d => S2 7 fun i j => f i j a b c d) = S2 7 fun i j => S4 uV (f i j) :=
        (S2_congr fun a _ b _ => R4_tr uV uV 7 7 _).trans (R4_tr uV uV 7 7 _)
      simp only [Q, q4, ← S4_mul, ← S4_add]; rw [← cm]
      --> ⊢ Bk true true true true = S4 uV fun a b c d => S2 7 fun i j => 1 / 2 * ((TA i j a b + sgn 0 * TA i j b a) * g (7 + a) (7 + c) (7 + b) (7 + d) * (TA i j c d + sgn 0 * TA i j d c)) + 3 / 2 * ((TA i j a b + sgn 1 * TA i j b a) * g (7 + a) (7 + c) (7 + b) (7 + d) * (TA i j c d + sgn 1 * TA i j d c))
      refine S4_congr (M := uV) fun a ha b hb c hc d hd => ?_
      --> a : ℕ;  ha : a ∈ range uV;  b : ℕ;  hb : b ∈ range uV;  c : ℕ;  hc : c ∈ range uV;  d : ℕ
      --> hd : d ∈ range uV  ⊢ F (o true a) (o true b) (o true c) (o true d) = …
      show F (7 + a) (7 + b) (7 + c) (7 + d) = _
      --> ⊢ F (7 + a) (7 + b) (7 + c) (7 + d) = …
      rw [← eF, r6 a ha b hb c hc d hd, ← S2_mul]; /-> ⊢ (S2 7 fun p q => g (7 + a) (7 + c) (7 + b) (7 + d) * (CID.sF (TA p q a b) (TA p q b a) (TA p q c d) (TA p q d c) / 2)) = … -/ exact S2_congr fun i _ j _ => by simp only [CID.sF, sgn, if_true, one_ne_zero, if_false]; /-> i : ℕ;  x✝¹ : i ∈ range 7;  j : ℕ;  x✝ : j ∈ range 7  ⊢ g (7 + a) (7 + c) (7 + b) (7 + d) * ((TA i j a b * (4 * TA i j c d - 2 * TA i j d c) + TA i j b a * (4 * TA i j d c - 2 * TA i j c d)) / 2) = 1 / 2 * ((TA i j a b + 1 * TA i j b a) * g (7 + a) (7 + c) (7 + b) (7 + d) * (TA i j c d + 1 * TA i j d c)) + 3 / 2 * ((TA i j a b + -1 * TA i j b a) * g (7 + a) (7 + c) (7 + b) (7 + d) * (TA i j c d + -1 * TA i j d c)) -/ ring
    rw [q3, S2_add, S2_mul, S2_mul, q2, q2, uLad]; /-> ⊢ 1 / 2 * (8 * ∑ a ∈ range uN, ∑ b ∈ range (a + 1), lad 0 a b) + 3 / 2 * (8 * ∑ a ∈ range uN, ∑ b ∈ range (a + 1), lad 1 a b) = 4 * ∑ a ∈ range uN, ∑ b ∈ range (a + 1), lad 0 a b + 12 * ∑ a ∈ range uN, ∑ b ∈ range (a + 1), lad 1 a b -/ ring
  simp only [eF]; rw [one, b0]; simp only [Fintype.sum_bool]
  rw [← lt_sub_iff_add_lt', div_lt_iff₀ n0] at en
  --> en : uOne + (uOO + 2 * uOV + 2 * uDir + 2 * uExc + uLad) / 2 < (Eup - Vnn) * uNorm  ⊢ (long)
  clear_value Bk
  linarith only [en, c1, c2, c3, c4, c5, c6, c7, b1 true false false false, b2 true false false false, b1 false false true false, b1 true true true false, b2 true true true false,
    b1 true false true true, b2 true true false false, b1 true false true false, b1 true false false true]
end W
end
end

-- Module Last
def Last.Facts : Prop :=
  (∀ «b» : ℕ, «b» < (2 : ℕ) → ((Numerics.psd Numerics.«nM» fun «p» «r» : ℕ => (Numerics.«Pm» «b» «p» «r»)) ∧ (Numerics.psd Numerics.«nM» fun «p» «r» : ℕ => (((((((Numerics.«Hm» «b» «p» «r») + (Numerics.«Pm» «b» «p» «r»)) - (Numerics.«A1n» «b» «p» «r»)) - ((2 : ℝ) * … (the rest restates the numerics in Lean)
section
set_option maxHeartbeats 300000
/-! Putting the inequalities together. -/
noncomputable section
namespace W
open QM Finset Real Numerics Filter
open FockSpace (hop rapid_hop)

variable {ψ : Config 14 → ℝ}
theorem tilted (hb : Base.Facts) (hc : Crude.Facts) (hp : Pair.Facts) (hd : Dual.Facts) (ho : One.Facts) (h : Last.Facts) (b) (lb : b < 2) (st : SS.IsState ψ) :
    Elow b + etaB b * (tau (fun _ => 1) ψ / 2) + rho (fam (3 + b)) ψ + ∑ k ∈ range 2, Fd b k * gam (pg k) (pg k) ψ ≤
    SS.energy ψ + 2 * S2 nM (fun a k => OO b a k * KK (phi a) (phi k) ψ) + dcoef b * (2 * gam (del 200000 Li) (phi 0) ψ - kappa * gam (phi 0) (phi 0) ψ) := by
  have hψ := Energy.test st
  --> hψ : Test ψ
  have O := orth hb
  --> O : Orth nM phi
  obtain ⟨n0, hX, hY, th⟩ := hd.2.2.2.1 b lb
  --> n0 : 0 ≤ nd b;  hX : psd nM fun p q => Xm b p q;  hY : psd nM fun p q => Ym b p q
  --> th : ∀ L < nL b, ∀ k < nM, 0 < thd b L k
  have a1 := short_range st O w_Rf (fun y hy => (one_div_pos.2 (omega_ok hb hp y hy).1).le.trans (omega_ok hb hp y hy).2) Rf_symm (bazley hb hp) (OO b) (P := PP b) rfl
    (hp.2.2.2.2.1 b lb).2 (pair_psd hb hp hd b lb) (t_fam (1 + b)).weight (lam_ok hb hp b lb)
  --> a1 : (S4 nM fun p q r s => (A2n b p q r s + A2n b q p s r) * Gam phi ψ p q r s) / 2 ≤ (∑ i, ∑ j with j ≠ i, ∫ (x : Fin 14 → Space), Rf (x i - x j) * (ψ x ^ 2 / 2 + 2 * (ψ x * Oi nM (PP b) phi i ψ x))) + ∑ j, ∫ (x : Config 14), fam (1 + b) (x j) * Qi nM phi j ψ x ^ 2
  have a2 := long_range st O (fun k => (t_PP b k).rapid) (feat hd b lb) Kf_symm t_Kf.slow t_Um.slow (fun L => (t_gL b L).slow) (EE b) (YY b) (fun L p q => (neg_sub _ _).symm)
    (fun L hL k hk => th L (mem_range.1 hL) k (mem_range.1 hk)) (gdual hd b lb)
  have a3 : _ ≤ _ + S2 nM (fun p r => A1n b p r * gm phi ψ p r) + S4 nM (fun p q r s => (A2n b p q r s + A2n b q p s r) * Gam phi ψ p q r s) / 2 :=
    dual_le st O (D4 b 0) (psd4_D4 hd b lb 0 (by norm_num)) (psd4_D4 hd b lb 1 (by norm_num)) hX hY n0 (t := tN b) rfl
  --> a3 : (S4 nM fun p q r s => D4 b 0 p q r s * (dd q s * gm phi ψ p r + Gam phi ψ p s q r)) ≤ ((S2 nM fun p q => 4 * D4 b (1 + 1) p q p q - 2 * D4 b (1 + 1) p q q p) + 14 * tN b + S2 nM fun p r => A1n b p r * gm phi ψ p r) + (S4 nM fun p q r s => (A2n b p q r s + A2n b q p s r) * Gam phi ψ p q r s) / 2
  simp only [resid_eq hb, N2_eq hb, Kf_zero] at a2
  have ro (i) := rapid_Oi (fun k => (t_PP b k).rapid) O i hψ.rapid
  --> ro : ∀ (i : Fin 14), Rapid (Oi nM (PP b) phi i ψ)
  have I {K} (w : Weight K) (i j : Fin 14) {v} (hv : Rapid v) := ((w.comp (.pair i j)).mul_rapid hv).integrable
  --> I : ∀ {K : Space → ℝ}, Weight K → ∀ (i j : Fin 14) {v : Config 14 → ℝ}, Rapid v → Integrable (fun x => K (x i - x j) * v x) volume
  have C := @I _ HermiteGaussian.weight_coulomb
  --> C : ∀ (i j : Fin 14) {v : Config 14 → ℝ}, Rapid v → Integrable (fun x => 1 / ‖x i - x j‖ * v x) volume
  have rh (i a k) := (rapid_hop i (O.r a) (O.r k) hψ.rapid).mul_slow hψ.slow
  --> rh : ∀ (i : Fin 14) (a k : ℕ), Rapid fun x => hop i (phi a) (phi k) ψ x * ψ x
  have e1 : (∑ i, ∑ j with j ≠ i, ∫ x, Rf (x i - x j) * (ψ x ^ 2 / 2 + 2 * (ψ x * Oi nM (PP b) phi i ψ x))) +
      (∑ i, ∑ j with j ≠ i, ∫ x, Kf (x i - x j) * (ψ x ^ 2 / 2 + 2 * (ψ x * Oi nM (PP b) phi i ψ x))) =
      (∑ i, ∑ j, ∫ x, 1 / ‖x i - x j‖ * ψ x ^ 2) / 2 + 2 * S2 nM fun a k => OO b a k * ∑ i, ∑ j, ∫ x, 1 / ‖x i - x j‖ * (hop i (phi a) (phi k) ψ x * ψ x) := by
    rw [S2, ← sum_product' (range nM) (range nM)]; simp only [mul_sum _ _ (OO _ _ _)]
    --> ⊢ … = … + 2 * ∑ x ∈ range nM ×ˢ range nM, ∑ x_1, ∑ i, OO b x.1 x.2 * ∫ (x_2 : Config 14), 1 / ‖x_2 x_1 - x_2 i‖ * (hop x_1 (phi x.1) (phi x.2) ψ x_2 * ψ x_2)
    rw [← sum_comm_cycle (u := range nM ×ˢ range nM)]; simp only [sum_div, mul_sum univ, ← sum_add_distrib]
    refine sum_congr rfl fun i _ => Eq.trans (sum_congr rfl fun j _ => ?_) (sum_filter_of_ne (p := (· ≠ i)) fun j _ n e => by simp [e] at n)
    --> i : Fin 14;  x✝¹ : i ∈ univ;  j : Fin 14;  x✝ : j ∈ {j | j ≠ i}
    --> ⊢ (∫ (x : Config 14), …) + … = (∫ (x : Config 14), 1 / ‖x i - x j‖ * ψ x ^ 2) / 2 + 2 * ∑ z ∈ range nM ×ˢ range nM, OO b z.1 z.2 * ∫ (x : Config 14), 1 / ‖x i - x j‖ * (hop i (phi z.1) (phi z.2) ψ x * ψ x)
    have r := ((hψ.rapid.pow 2).div_const 2).add (((ro i).slow_mul hψ.slow).const_mul 2)
    --> r : Rapid fun x => ψ x ^ 2 / 2 + 2 * (ψ x * Oi nM (PP b) phi i ψ x)
    have J := fun (t : ℕ × ℕ) (_ : t ∈ range nM ×ˢ range nM) => (C i j (rh i t.1 t.2)).const_mul (OO b t.1 t.2)
    --> J : ∀ t ∈ range nM ×ˢ range nM, Integrable (fun x => OO b t.1 t.2 * (1 / ‖x i - x j‖ * (hop i (phi t.1) (phi t.2) ψ x * ψ x))) volume
    simp only [← integral_const_mul (OO _ _ _)]
    --> ⊢ … = … + 2 * ∑ x ∈ range nM ×ˢ range nM, ∫ (a : Config 14), OO b x.1 x.2 * (1 / ‖a i - a j‖ * (hop i (phi x.1) (phi x.2) ψ a * ψ a))
    rw [← integral_add (I w_Rf i j r) (I t_Kf.weight i j r), ← integral_finsetSum _ J, ← integral_const_mul, ← integral_div,
      ← integral_add ((C i j (hψ.rapid.pow 2)).div_const 2) ((integrable_finsetSum _ J).const_mul 2)]
    --> ⊢ ∫ (a : Config 14), Rf (a i - a j) * (ψ a ^ 2 / 2 + 2 * (ψ a * Oi nM (PP b) phi i ψ a)) + Kf (a i - a j) * (ψ a ^ 2 / 2 + 2 * (ψ a * Oi nM (PP b) phi i ψ a)) = ∫ (a : Config 14), 1 / ‖a i - a j‖ * ψ a ^ 2 / 2 + 2 * ∑ i_1 ∈ range nM ×ˢ range nM, OO b i_1.1 i_1.2 * (1 / ‖a i - a j‖ * (hop i (phi i_1.1) (phi i_1.2) ψ a * ψ a))
    congr 1; ext x
    --> x : Config 14
    --> ⊢ Rf (x i - x j) * (ψ x ^ 2 / 2 + 2 * (ψ x * Oi nM (PP b) phi i ψ x)) + Kf (x i - x j) * (ψ x ^ 2 / 2 + 2 * (ψ x * Oi nM (PP b) phi i ψ x)) = 1 / ‖x i - x j‖ * ψ x ^ 2 / 2 + 2 * ∑ i_1 ∈ range nM ×ˢ range nM, OO b i_1.1 i_1.2 * (1 / ‖x i - x j‖ * (hop i (phi i_1.1) (phi i_1.2) ψ x * ψ x))
    have : ∑ t ∈ range nM ×ˢ range nM, OO b t.1 t.2 * (1 / ‖x i - x j‖ * (hop i (phi t.1) (phi t.2) ψ x * ψ x)) = 1 / ‖x i - x j‖ * ψ x * Oi nM (PP b) phi i ψ x := by
      simp only [sum_product_right, Oi, hop, PP, PO, lin, sum_mul, mul_sum]; /-> ⊢ ∑ x_1 ∈ range nM, ∑ x_2 ∈ range nM, OO b x_2 x_1 * (1 / ‖x i - x j‖ * ((phi x_2 (x i) * ∫ (y : Space), phi x_1 y * ψ (Function.update x i y)) * ψ x)) = ∑ x_1 ∈ range nM, ∑ i_1 ∈ range nM, 1 / ‖x i - x j‖ * ψ x * (OO b i_1 x_1 * phi i_1 (x i) * ∫ (y : Space), phi x_1 y * ψ (Function.update x i y)) -/ exact sum_congr rfl fun _ _ => sum_congr rfl fun _ _ => by ring
    rw [this, Rf]; /-> ⊢ (1 / ‖x i - x j‖ - Kf (x i - x j)) * … + … = 1 / ‖x i - x j‖ * ψ x ^ 2 / 2 + 2 * (1 / ‖x i - x j‖ * ψ x * Oi nM (PP b) phi i ψ x) -/ ring
  have Iv (i : Fin 14) {v} (hv : Rapid v) := ((w_vv.comp (.apply i)).mul_rapid hv).integrable
  --> Iv : ∀ (i : Fin 14) {v : (Fin 14 → Space) → ℝ}, Rapid v → Integrable (fun x => vv (x i) * v x) volume
  have e2 (a k) : KK (phi a) (phi k) ψ = (-(1 / 2) * gam (lap (phi a)) (phi k) ψ + gam (fun y => vv y * phi a y) (phi k) ψ) +
      ∑ i, ∑ j, ∫ x, 1 / ‖x i - x j‖ * (hop i (phi a) (phi k) ψ x * ψ x) := by
    simp only [KK, gam, mul_sum, ← sum_add_distrib, part_hop (O.nice a) (t_phi k) hψ, rdm_hop, VV, add_mul, sum_mul]
    refine sum_congr rfl fun i _ => ?_
    --> i : Fin 14;  x✝ : i ∈ univ
    --> ⊢ (-∫ (x : Config 14), hop i (lap (phi a)) (phi k) ψ x * ψ x) / 2 + ∫ (x : Config 14), vv (x i) * (hop i (phi a) (phi k) ψ x * ψ x) + ∑ i_1, 1 / ‖x i - x i_1‖ * (hop i (phi a) (phi k) ψ x * ψ x) = ((-(1 / 2) * ∫ (x : Config 14), hop i (lap (phi a)) (phi k) ψ x * ψ x) + ∫ (x : Config 14), hop i (fun y => vv y * phi a y) (phi k) ψ x * ψ x) + …
    rw [integral_add (Iv i (rh i a k)) (integrable_finsetSum _ fun j _ => C i j (rh i a k)), integral_finsetSum _ fun j _ => C i j (rh i a k)]
    --> ⊢ … + ((∫ (a_1 : Fin 14 → Space), vv (a_1 i) * (hop i (phi a) (phi k) ψ a_1 * ψ a_1)) + ∑ i_1, ∫ (a_1 : Config 14), 1 / ‖a_1 i - a_1 i_1‖ * (hop i (phi a) (phi k) ψ a_1 * ψ a_1)) = …
    simp only [hop, mul_assoc]; ring
  have e3 : SS.energy ψ = Vnn + tau (fun _ => 1) ψ / 2 + rho vv ψ + (∑ i, ∑ j, ∫ x, 1 / ‖x i - x j‖ * ψ x ^ 2) / 2 := by
    have r := hψ.rapid.pow 2
    --> r : Rapid fun x => ψ x ^ 2
    have J := fun i (_ : i ∈ univ) => integrable_finsetSum univ fun j _ => C i j r
    --> J : ∀ i ∈ univ, Integrable (fun a => ∑ i_1, 1 / ‖a i - a i_1‖ * ψ a ^ 2) volume
    have K := integrable_finsetSum univ fun i _ => Iv i r
    --> K : Integrable (fun a => ∑ i, vv (a i) * ψ a ^ 2) volume
    rw [energy_eq reg.weight hψ.trial]; simp only [pot_eq, add_mul, div_mul_eq_mul_div _ (2 : ℝ), sum_mul, show ∀ i, SS.mass i = 1 from fun _ => rfl, tau, rho, one_mul, mul_one, ← sum_div]
    --> ⊢ (∑ i, ∫ (x : Config 14), gradSqOf i ψ x) / 2 + ∫ (x : Fin 14 → Space), nuclearRepulsion nuclei * ψ x ^ 2 + ∑ i, vv (x i) * ψ x ^ 2 + (∑ x_1, ∑ i, 1 / ‖x x_1 - x i‖ * ψ x ^ 2) / 2 = (Vnn + (∑ x, ∫ (x_1 : Config 14), gradSqOf x ψ x_1) / 2 + ∑ i, ∫ (x : Config 14), vv (x i) * ψ x ^ 2) + …
    rw [integral_add ((r.integrable.const_mul _).fun_add K) ((integrable_finsetSum _ J).div_const 2), integral_add (r.integrable.const_mul _) K, integral_const_mul, st.2.2.2,
      integral_div, integral_finsetSum _ J, integral_finsetSum _ fun i _ => Iv i r, show nuclearRepulsion nuclei = Vnn by rw [nuclei_eq, nuclearRepulsion_nucleiOf]; rfl]
    --> ⊢ … + ((Vnn * 1 + ∑ i, ∫ (a : Fin 14 → Space), vv (a i) * ψ a ^ 2) + (∑ i, ∫ (a : Config 14), ∑ i_1, 1 / ‖a i - a i_1‖ * ψ a ^ 2) / 2) = …
    simp only [fun i => integral_finsetSum univ fun j _ => C i j r]; /-> ⊢ … + (… + (∑ x, ∑ i, ∫ (a : Config 14), 1 / ‖a x - a i‖ * ψ a ^ 2) / 2) = … -/ ring
  --> e3 : SS.energy ψ = Vnn + tau (fun x => 1) ψ / 2 + rho vv ψ + (∑ i, ∑ j, ∫ (x : Config 14), 1 / ‖x i - x j‖ * ψ x ^ 2) / 2
  have wp (p) := (t_phi p).weight
  --> wp : ∀ (p : ℕ), Weight (phi p)
  have G (p q) := l_gam hψ (wp p) (wp q)
  --> G : ∀ (p q : ℕ), L1 ψ (fun u => OV (phi p) u * OV (phi q) u) (gam (phi p) (phi q) ψ)
  have SS2 {q : ℕ → ℕ → (Space → ℝ) → ℝ} {Q : ℕ → ℕ → ℝ} (h : ∀ p r, L1 ψ (q p r) (Q p r)) : L1 ψ (fun u => S2 nM fun p r => q p r u) (S2 nM Q) := L1.sum nM fun p => L1.sum nM (h p)
  have LQ : L1 ψ (fun u => ∫ t, fam (1 + b) t * (u t + -1 * lin nM (fun p => OV (phi p) u) phi t) ^ 2) (∑ j, ∫ x, fam (1 + b) (x j) * Qi nM phi j ψ x ^ 2) :=
    ⟨_, fun j => (Slice.one j).lifts_of_integrable (((t_fam (1 + b)).weight.comp (.apply j)).mul_rapid ((rapid_Qi O j hψ.rapid).pow 2)).integrable fun x => by
      --> j : Fin 14;  x : Config 14
      --> ⊢ ∫ (t : Space), fam (1 + b) t * ((fun y => ψ ((Slice.one j).put x y)) t + -1 * lin nM (fun p => OV (phi p) fun y => ψ ((Slice.one j).put x y)) phi t) ^ 2 = ∫ (y : Space), fam (1 + b) ((Slice.one j).put x y j) * Qi nM phi j ψ ((Slice.one j).put x y) ^ 2
      simp only [Slice.one_put, Qi, Oi, hop, Function.update_self, Function.update_idem, lin, OV, neg_one_mul, sub_eq_add_neg, mul_comm (∫ _, _)], rfl⟩
  have sU := t_Um.slow.sub (.const K0)
  --> sU : Slow fun x => Um x - K0
  have a4 := ((((((((SS2 fun p r => (G p r).mul (A1n b p r - Pm b p r)).add ((SS2 fun p q => (G q p).mul (gzero b p q)).mul 2)).add
    (L1.sum (nL b) fun L => L1.sum nM fun k => (G k k).mul (res2 b L k / thd b L k))).add ((G 0 0).mul (dcoef b * kappa))).add LQ).add (l_rho hψ (t_fam (3 + b)).weight)).add
    (L1.sum 2 fun k => (l_gam hψ (t_pg k).weight (t_pg k).weight).mul (Fd b k))).add
    ((L1.sum (nL b) fun L => SS2 fun p q => (l_gam (f := fun y => gL b L y * phi q y) hψ (t_pm (t_gL b L) (t_phi q)).weight (wp p)).mul (YY b L p q)).mul 2)).le
    ((((((((l_tau hψ (.const 1)).mul ((1 - etaB b) / 2)).add (l_rho hψ w_vv)).add (l_rho hψ t_Um.weight)).add ((l_rho hψ (.const 1)).mul kapT)).add
    ((SS2 fun a k => (((l_gam hψ (O.nice a).lap.weight (wp k)).mul (-(1 / 2))).add (l_gam hψ (w_vv.mul_slow (t_phi a).slow) (wp k))).mul (OO b a k)).mul 2)).add
    ((L1.sum nM fun k => l_gam hψ (sU.mul (t_PP b k).slow).weight (wp k)).mul 2)).add ((l_gam hψ (trial_del (b := 200000) (C := Li) (by norm_num)).weight (wp 0)).mul (2 * dcoef b))) hψ fun u hu => by
    --> u : Space → ℝ;  hu : Test u  ⊢ (long)
    obtain ⟨y, ey⟩ : ∃ y : ℕ → ℝ, ∀ p, OV (phi p) u = y p := ⟨_, fun _ => rfl⟩
    have tu := hu.trial
    --> tu : Trial u  ⊢ (long)
    have k1 := one_body hb hc ho b lb tu ey
    --> k1 : (quad nM (Hm b) y + PV (fam (1 + b)) (fun t => u t + -1 * lin nM y phi t) fun t => u t + -1 * lin nM y phi t) + PV (fam (3 + b)) u u + ∑ k ∈ range 2, Fd b k * OV (pg k) u ^ 2 + 2 * OV (lin nM y (lY b)) u ≤ (1 - etaB b) * TT u u - PV (fam 0) u u - PV ee u u + 2 * (TT (lin nM y (PP b)) u - PV (fam 0) (lin nM y (PP b)) u - PV ee (lin nM y (PP b)) u) + 2 * dcoef b * (OV (del 200000 Li) u * y 0)
    --> ⊢ (long)
    have k2 := quad_nonneg (h.1 b lb).2 y
    --> k2 : 0 ≤ quad nM (fun p r => (Hm b p r + Pm b p r - A1n b p r - 2 * gzero b r p - if p = r then ∑ L ∈ range (nL b), res2 b L p / thd b L p else 0) - 2 * (kapT + K0) * OO b p r - dcoef b * kappa * (dlt p 0 * dlt r 0)) y
    --> ⊢ (long)
    have m0 : 0 < nM := hb.2.1.1.trans_le hb.2.1.2.1
    simp only [quad_sub, quad_add, quad_mul, quad_diagonal, quad_outer, show ∑ i ∈ range nM, dlt i 0 * y i = y 0 by simp [dlt, m0]] at k2
    --> k2 : 0 ≤ quad nM (Hm b) y + quad nM (Pm b) y - quad nM (A1n b) y - 2 * quad nM (fun i j => gzero b j i) y - ∑ i ∈ range nM, (∑ L ∈ range (nL b), res2 b L i / thd b L i) * y i ^ 2 - 2 * (kapT + K0) * quad nM (OO b) y - dcoef b * kappa * (y 0 * y 0)
    --> ⊢ (long)
    have qs (A) : quad nM A y = S2 nM fun p r => A p r * (y p * y r) := S2_congr (f := fun p r => y p * A p r * y r) fun _ _ _ _ => by ring
    rw [qs (Pm b), qs (A1n b), qs fun p r => gzero b r p, qs (OO b), S2_sw fun p r => gzero b r p * _] at k2
    --> k2 : 0 ≤ ((((quad nM (Hm b) y + S2 nM fun p r => Pm b p r * (y p * y r)) - S2 nM fun p r => A1n b p r * (y p * y r)) - 2 * S2 nM fun p q => gzero b p q * (y q * y p)) - … - 2 * (kapT + K0) * S2 nM fun p r => OO b p r * (y p * y r)) - dcoef b * kappa * (y 0 * y 0)
    --> ⊢ (long)
    simp only [sum_mul] at k2; rw [sum_comm] at k2
    --> k2 : 0 ≤ (… - ∑ y_1 ∈ range (nL b), ∑ x ∈ range nM, res2 b y_1 x / thd b y_1 x * y x ^ 2 - …) - dcoef b * kappa * (y 0 * y 0)
    --> ⊢ (long)
    have tO := t_lin (n := nM) (t_PP b) y
    --> tO : Trial (lin nM y (PP b))  ⊢ (long)
    have ex {B} (hB : Bil B) : B (lin nM y (PP b)) u = S2 nM fun a k => OO b a k * (B (phi a) u * y k) := by
      rw [hB.left _ (t_PP b) tu, S2_sw]; refine sum_congr rfl fun k _ => ?_
      --> k : ℕ;  x✝ : k ∈ range nM
      --> ⊢ y k * B (PP b k) u = ∑ q ∈ range nM, (fun p q => OO b q p * (B (phi q) u * y p)) k q
      rw [PP, PO, hB.left _ t_phi tu, mul_sum]; /-> ⊢ ∑ i ∈ range nM, y k * (OO b i k * B (phi i) u) = … -/ exact sum_congr rfl fun _ _ => by ring
    have pv {w} (hw : Trial w) : PV (fam 0) w u + PV ee w u + PV vv w u + PV Um w u + kapT * OV w u = 0 := by
      have P {V} (h : Weight V) := hi h (hw.rapid.mul_slow hu.slow)
      --> P : ∀ {V : Space → ℝ}, Weight V → HI (fun x => V x * (w x * u x)) (∫ (x : Space), V x * (w x * u x))
      refine (((((P (t_fam 0).weight).add (P w_ee)).add (P w_vv)).add (P t_Um.weight)).add ((hi hw.weight hu.rapid).mul kapT)).2.symm.trans
        (integral_eq_zero_of_ae (.of_forall fun t => ?_))
      --> t : Space
      --> ⊢ (fun x => fam 0 x * (w x * u x) + ee x * (w x * u x) + vv x * (w x * u x) + Um x * (w x * u x) + kapT * (w x * u x)) t = 0 t
      simp only [ee, show kapS = kapT from rfl, Pi.zero_apply]; /-> ⊢ fam 0 t * (w t * u t) + (-vv t - Um t - fam 0 t - kapT) * (w t * u t) + vv t * (w t * u t) + Um t * (w t * u t) + kapT * (w t * u t) = 0 -/ ring
    have t1 (a) : TT (phi a) u = -(1 / 2) * OV (lap (phi a)) u := by
      rw [TT, form₁_eq (.const 0) (t_phi a) tu]
      --> ⊢ ∑ k, (∫ (x : Space), pd (unit k) (phi a) x * pd (unit k) u x) / 2 + ∫ (x : Space), 0 * (phi a x * u x) = -(1 / 2) * OV (lap (phi a)) u
      simp only [by_parts ((O.nice a).pd _).tempered tu, OV, lap, sum_mul]
      --> ⊢ ∑ x, (-∫ (x_1 : Space), pd (unit x) (pd (unit x) (phi a)) x_1 * u x_1) / 2 + ∫ (x : Space), 0 * (phi a x * u x) = -(1 / 2) * ∫ (y : Space), ∑ i, pd (unit i) (pd (unit i) (phi a)) y * u y
      rw [integral_finsetSum _ fun k _ => ((Rapid.pd ((O.nice a).pd k) _).mul_slow hu.slow).integrable]; simp [← sum_div]; /-> ⊢ (-∑ x, …) / 2 = -(2⁻¹ * ∑ x, ∫ (x_1 : Space), pd (unit x) (pd (unit x) (phi a)) x_1 * u x_1) -/ ring
    have t2 : S2 nM (fun a k => OO b a k * (-(1 / 2) * (OV (lap (phi a)) u * y k) + OV (fun t => vv t * phi a t) u * y k)) = TT (lin nM y (PP b)) u + PV vv (lin nM y (PP b)) u := by
      rw [ex bil_TT, ex (bil_PV w_vv), ← S2_add]; /-> ⊢ … = S2 nM fun p q => OO b p q * (TT (phi p) u * y q) + OO b p q * (PV vv (phi p) u * y q) -/ exact S2_congr fun a _ k _ => by simp only [t1, PV, OV, mul_assoc]; /-> a : ℕ;  x✝¹ : a ∈ range nM;  k : ℕ;  x✝ : k ∈ range nM  ⊢ OO b a k * (-(1 / 2) * ((∫ (y : Space), lap (phi a) y * u y) * y k) + (∫ (y : Space), vv y * (phi a y * u y)) * y k) = OO b a k * (-(1 / 2) * ((∫ (y : Space), lap (phi a) y * u y) * y k)) + OO b a k * ((∫ (y : Space), vv y * (phi a y * u y)) * y k) -/ ring
    have t3 : ∑ k ∈ range nM, OV (fun t => (Um t - K0) * PP b k t) u * y k = PV Um (lin nM y (PP b)) u - K0 * OV (lin nM y (PP b)) u := by
      rw [(bil_PV t_Um.weight).left _ (t_PP b) tu, bil_OV.left _ (t_PP b) tu, mul_sum, ← sum_sub_distrib]
      --> ⊢ … = ∑ x ∈ range nM, (y x * PV Um (PP b x) u - K0 * (y x * OV (PP b x) u))
      refine sum_congr rfl fun k _ => ?_
      --> k : ℕ;  x✝ : k ∈ range nM
      --> ⊢ OV (fun t => (Um t - K0) * PP b k t) u * y k = y k * PV Um (PP b k) u - K0 * (y k * OV (PP b k) u)
      have r := (t_PP b k).rapid.mul_slow hu.slow
      --> r : Rapid fun x => PP b k x * u x
      simp only [OV, PV, mul_assoc, sub_mul]; rw [integral_sub (r.slow_mul t_Um.slow).integrable (r.integrable.const_mul _), integral_const_mul]; /-> ⊢ ((∫ (a : Space), Um a * (PP b k a * u a)) - K0 * ∫ (a : Space), PP b k a * u a) * y k = (y k * ∫ (y : Space), Um y * (PP b k y * u y)) - K0 * (y k * ∫ (y : Space), PP b k y * u y) -/ ring
    have t4 : OV (lin nM y (lY b)) u = ∑ L ∈ range (nL b), S2 nM fun p q => YY b L p q * (OV (fun t => gL b L t * phi q t) u * y p) := by
      have T (L q) := t_pm (t_gL b L) (t_phi q)
      --> T : ∀ (L q : ℕ), Trial (pm (gL b L) (phi q))
      rw [bil_OV.left _ (t_lY b) tu]; simp only [S2]; rw [sum_comm]; refine sum_congr rfl fun p _ => ?_
      --> p : ℕ;  x✝ : p ∈ range nM
      --> ⊢ y p * OV (lY b p) u = ∑ x ∈ range (nL b), ∑ x_1 ∈ range nM, YY b x p x_1 * (OV (fun t => gL b x t * phi x_1 t) u * y p)
      rw [lY, bil_OV.left _ (fun L => t_lin (T L) _) tu, mul_sum]; refine sum_congr rfl fun L _ => ?_
      --> L : ℕ;  x✝ : L ∈ range (nL b)
      --> ⊢ y p * (1 * OV (lin nM (YY b L p) fun a => pm (gL b L) (phi a)) u) = ∑ x ∈ range nM, YY b L p x * (OV (fun t => gL b L t * phi x t) u * y p)
      rw [one_mul, bil_OV.left _ (T L) tu, mul_sum]; /-> ⊢ ∑ i ∈ range nM, y p * (YY b L p i * OV (pm (gL b L) (phi i)) u) = … -/ exact sum_congr rfl fun q _ => by unfold pm; /-> q : ℕ;  x✝ : q ∈ range nM  ⊢ y p * (YY b L p q * OV (fun y => gL b L y * phi q y) u) = YY b L p q * (OV (fun t => gL b L t * phi q t) u * y p) -/ ring
    have t5 := ex bil_OV
    --> t5 : OV (lin nM y (PP b)) u = S2 nM fun a k => OO b a k * (OV (phi a) u * y k)  ⊢ (long)
    have p1 := pv tu
    --> p1 : PV (fam 0) u u + PV ee u u + PV vv u u + PV Um u u + kapT * OV u u = 0  ⊢ (long)
    have p2 := pv tO
    --> p2 : PV (fam 0) (lin nM y (PP b)) u + PV ee (lin nM y (PP b)) u + PV vv (lin nM y (PP b)) u + PV Um (lin nM y (PP b)) u + kapT * OV (lin nM y (PP b)) u = 0
    --> ⊢ (long)
    simp only [ey] at t5 ⊢
    --> t5 : OV (lin nM y (PP b)) u = S2 nM fun a k => OO b a k * (y a * y k)  ⊢ (long)
    simp only [sub_mul (A1n b _ _), S2_sub]
    rw [t2, t3, ← t4]; rw [← t5] at k2
    --> k2 : 0 ≤ … - 2 * (kapT + K0) * OV (lin nM y (PP b)) u - dcoef b * kappa * (y 0 * y 0)  ⊢ (long)
    rw [TT_self tu] at k1
    --> k1 : … ≤ (1 - etaB b) * ((∫ (x : Space), gradSq u x) / 2) - PV (fam 0) u u - PV ee u u + … + …
    --> ⊢ (long)
    simp only [PV, OV, one_mul, sq] at k1 k2 p1 p2 ⊢
    --> p1 : ((((∫ (y : Space), fam 0 y * (u y * u y)) + ∫ (y : Space), ee y * (u y * u y)) + ∫ (y : Space), vv y * (u y * u y)) + ∫ (y : Space), Um y * (u y * u y)) + kapT * ∫ (y : Space), u y * u y = 0
    --> p2 : ((((∫ (y_1 : Space), fam 0 y_1 * (lin nM y (PP b) y_1 * u y_1)) + ∫ (y_1 : Space), ee y_1 * (lin nM y (PP b) y_1 * u y_1)) + ∫ (y_1 : Space), vv y_1 * (lin nM y (PP b) y_1 * u y_1)) + ∫ (y_1 : Space), Um y_1 * (lin nM y (PP b) y_1 * u y_1)) + kapT * ∫ (y_1 : Space), lin nM y (PP b) y_1 * u y_1 = 0
    --> k2 : 0 ≤ (… - ∑ x ∈ range (nL b), ∑ x_1 ∈ range nM, res2 b x x_1 / thd b x x_1 * (y x_1 * y x_1) - 2 * (kapT + K0) * ∫ (y_1 : Space), lin nM y (PP b) y_1 * u y_1) - dcoef b * kappa * (y 0 * y 0)
    --> ⊢ (long)
    linarith only [k1, k2, p1, p2]
  rw [rho_one st] at a4
  simp only [sub_mul (A1n b _ _), S2_sub] at a4
  have a5 : S2 nM (fun p r => Pm b p r * gam (phi p) (phi r) ψ) ≤ 2 * ∑ p ∈ range nM, Pm b p p := by
    have k (s) := (sum_spinRdm₁_mem s st.2.2.1 hψ.rapid (fun a _ => O.r a) (h.1 b lb).1).2
    --> k : ∀ (s : ℕ), ∑ a ∈ range nM, ∑ b_1 ∈ range nM, Pm b a b_1 * spinRdm₁ 7 ψ s (phi a) (phi b_1) ≤ (∑ a ∈ range nM, ∑ b_1 ∈ range nM, Pm b a b_1 * ∫ (y : Space), phi a y * phi b_1 y) * ∫ (x : Config 14), ψ x ^ 2
    have t := (S2_congr (M := nM) fun p hp q hq => congrArg (Pm b p q * ·) (O.ov p hp q hq)).trans (S2_dd (Pm b))
    --> t : (S2 nM fun p q => Pm b p q * ∫ (y : Space), phi p y * phi q y) = ∑ p ∈ range nM, Pm b p p
    have e (p r) : gam (phi p) (phi r) ψ = spinRdm₁ 7 ψ 0 (phi p) (phi r) + spinRdm₁ 7 ψ 1 (phi p) (phi r) := by
      rw [gam, sum_by_spin 7, sum_range_succ, sum_range_one]; /-> ⊢ ∑ i with spin 7 i = 0, rdm₁ ψ i (phi p) (phi r) + ∑ i with spin 7 i = 1, rdm₁ ψ i (phi p) (phi r) = … -/ rfl
    simp only [e, mul_add, S2_add]; simp only [S2, st.2.2.2] at k t ⊢; /-> k : ∀ (s : ℕ), … ≤ … * 1;  t : ∑ x ∈ range nM, ∑ x_1 ∈ range nM, Pm b x x_1 * ∫ (y : Space), phi x y * phi x_1 y = ∑ p ∈ range nM, Pm b p p  ⊢ ∑ x ∈ range nM, ∑ x_1 ∈ range nM, Pm b x x_1 * spinRdm₁ 7 ψ 0 (phi x) (phi x_1) + ∑ x ∈ range nM, ∑ x_1 ∈ range nM, Pm b x x_1 * spinRdm₁ 7 ψ 1 (phi x) (phi x_1) ≤ 2 * ∑ p ∈ range nM, Pm b p p -/ linarith only [k 0, k 1, t]
  simp only [e2, mul_add (OO _ _ _) (_ + _), S2_add]
  --> ⊢ … ≤ SS.energy ψ + 2 * ((S2 nM fun p q => OO b p q * (-(1 / 2) * gam (lap (phi p)) (phi q) ψ + gam (fun y => vv y * phi p y) (phi q) ψ)) + S2 nM fun p q => OO b p q * ∑ i, ∑ j, ∫ (x : Config 14), 1 / ‖x i - x j‖ * (hop i (phi p) (phi q) ψ x * ψ x)) + …
  simp only [gm, S2, Elow] at a2 a3 a4 a5 e1 ⊢
  --> a3 : (S4 nM fun p q r s => D4 b 0 p q r s * (dd q s * gam (phi p) (phi r) ψ + Gam phi ψ p s q r)) ≤ ∑ x ∈ range nM, ∑ x_1 ∈ range nM, (4 * D4 b (1 + 1) x x_1 x x_1 - 2 * D4 b (1 + 1) x x_1 x_1 x) + 14 * tN b + ∑ p ∈ range nM, ∑ q ∈ range nM, A1n b p q * gam (phi p) (phi q) ψ + …
  --> a5 : ∑ x ∈ range nM, ∑ x_1 ∈ range nM, Pm b x x_1 * gam (phi x) (phi x_1) ψ ≤ 2 * ∑ p ∈ range nM, Pm b p p
  --> e1 : … = … + 2 * ∑ x ∈ range nM, ∑ x_1 ∈ range nM, OO b x x_1 * ∑ i, ∑ j, ∫ (x_2 : Config 14), 1 / ‖x_2 i - x_2 j‖ * (hop i (phi x) (phi x_1) ψ x_2 * ψ x_2)
  --> ⊢ (long)
  linarith only [a1, a2, a3, a4, a5, e1, e3]

theorem finish (hb : Base.Facts) (hc : Crude.Facts) (hp : Pair.Facts) (hd : Dual.Facts) (ho : One.Facts) (hr : Pre.Facts) (h : Last.Facts)
    (hE : SS.groundEnergy < Eup) {lo hi : ℝ} (L0 : 0 ≤ Lb) (hU : Ub ≤ 25) (hlo : lo ≤ 0.99999 * Lb) (hhi : Ub < hi) : Claim lo ∧ ¬Claim hi := by
  have O := orth hb
  --> O : Orth nM phi
  have m0 : 0 < nM := hb.2.1.1.trans_le hb.2.1.2.1
  have main (b) (lb : b < 2) : ∀ᶠ ψ in nearGround SS, 0 ≤ tau (fun _ => 1) ψ ∧ (∀ k, 0 ≤ gam (pg k) (pg k) ψ) ∧
      Elow b + etaB b * (tau (fun _ => 1) ψ / 2) + rho (fam (3 + b)) ψ + ∑ k ∈ range 2, Fd b k * gam (pg k) (pg k) ψ ≤
      Eup + 0.000001 + dcoef b * (2 * gam (del 200000 Li) (phi 0) ψ - kappa * gam (phi 0) (phi 0) ψ) := by
    filter_upwards [nearGround_state hE, kms_matrix O.nice (hp.2.2.2.2.1 b lb).1 (η := 0.0000005) (by norm_num)] with ψ ⟨st, e⟩ k
    --> ψ : Config 14 → ℝ;  st : SS.IsState ψ;  e : SS.energy ψ < Eup
    --> k : ∑ a ∈ range nm, ∑ b_1 ∈ range nm, OO b a b_1 * KK (phi a) (phi b_1) ψ ≤ 5e-7
    have t := tilted hb hc hp hd ho h b lb st
    --> t : Elow b + etaB b * (tau (fun x => 1) ψ / 2) + rho (fam (3 + b)) ψ + ∑ k ∈ range 2, Fd b k * gam (pg k) (pg k) ψ ≤ (SS.energy ψ + 2 * S2 nM fun a k => OO b a k * KK (phi a) (phi k) ψ) + dcoef b * (2 * gam (del 200000 Li) (phi 0) ψ - kappa * gam (phi 0) (phi 0) ψ)
    rw [S2, sum_cut hb.2.1.2.1 fun a _ n => by simp [OO, n], sum_congr (s₁ := range nm) rfl fun a _ => sum_cut hb.2.1.2.1 fun k _ n => by simp [OO, n]] at t
    --> t : … ≤ SS.energy ψ + 2 * ∑ a ∈ range nm, ∑ a_1 ∈ range nm, OO b a a_1 * KK (phi a) (phi a_1) ψ + …
    refine ⟨by unfold tau gradSqOf; positivity, fun k => sum_nonneg fun i _ => ?_, by linarith only [t, k, e]⟩
    --> k : ℕ;  i : Fin 14;  x✝ : i ∈ univ  ⊢ 0 ≤ rdm₁ ψ i (pg k) (pg k)
    rw [rdm₁_eq_reduce (Energy.test st).rapid (t_pg k).weight (t_pg k).weight]; /-> ⊢ 0 ≤ ∫ (z : Config 13), reduce i (pg k) ψ z * reduce i (pg k) ψ z -/ exact integral_nonneg fun _ => mul_self_nonneg _
  --> main : ∀ b < 2, ∀ᶠ (ψ : Config 14 → ℝ) in nearGround SS, 0 ≤ tau (fun x => 1) ψ ∧ (∀ (k : ℕ), 0 ≤ gam (pg k) (pg k) ψ) ∧ Elow b + etaB b * (tau (fun x => 1) ψ / 2) + rho (fam (3 + b)) ψ + ∑ k ∈ range 2, Fd b k * gam (pg k) (pg k) ψ ≤ Eup + 1e-6 + dcoef b * (2 * gam (del 200000 Li) (phi 0) ψ - kappa * gam (phi 0) (phi 0) ψ)
  obtain ⟨-, ⟨f1, f2⟩, ⟨s0, k0, l3, e0, low⟩, ⟨s1, e1, F1, up⟩, -⟩ := h
  --> f1 : SW 0 5 1 1 0 0 ≤ 50
  --> f2 : ∑ a ∈ range nB, ∑ c ∈ range nB, gov (LG a 0) (LG a 1) (LG a 2) (LG a 3) (LG a 4) (LG c 0) (LG c 1) (LG c 2) (LG c 3) (LG c 4) ≤ 1000000
  --> s0 : 0 < sB 0;  k0 : 0 ≤ kappa;  l3 : flen 3 = 0;  e0 : 0 ≤ etaB 0
  --> low : Lb + 79e-4 * kappa ≤ (Elow 0 - Eup - 1e-6) / sB 0;  s1 : 0 < sB 1
  --> e1 : sB 1 * (13 * preeta) ≤ etaB 1;  F1 : ∀ k < 2, sB 1 * Fpre k ≤ Fd 1 k
  --> up : (Eup - Elow 1 + 1e-6) / sB 1 + 91 * preeta + 1e-6 ≤ Ub
  have d0 : dcoef 0 = sB 0 * kappa := rfl
  have d1 : dcoef 1 = 0 := rfl
  refine conclude (U := Ub) (L := Lb) (f := phi 0) (fun a ha => ?_) hU (O.nice 0) ?_ ?_ ?_ k0 ?_ L0 hlo hhi
  --> a : ℝ;  ha : a ∈ Set.Ioc 0 1e-5  ⊢ ∀ᶠ (ψ : Config 14 → ℝ) in nearGround SS, rho (spk a) ψ ≤ Ub
  · filter_upwards [main 1 (by norm_num), pre_bound hb hr ha (η := 0.000001) (by norm_num)] with ψ ⟨t, g, m⟩ p
    --> ψ : Config 14 → ℝ;  t : 0 ≤ tau (fun x => 1) ψ;  g : ∀ (k : ℕ), 0 ≤ gam (pg k) (pg k) ψ
    --> m : Elow 1 + etaB 1 * (tau (fun x => 1) ψ / 2) + rho (fam (3 + 1)) ψ + ∑ k ∈ range 2, Fd 1 k * gam (pg k) (pg k) ψ ≤ Eup + 1e-6 + dcoef 1 * (2 * gam (del 200000 Li) (phi 0) ψ - kappa * gam (phi 0) (phi 0) ψ)
    --> p : rho (spk a) ψ ≤ ∑ k ∈ range 2, Fpre k * gam (pg k) (pg k) ψ + rho (fam 4) ψ / sB 1 + 13 * preeta * (tau (fun x => 1) ψ / 2 + 7) + 1e-6
    refine p.trans (le_trans (le_of_mul_le_mul_left ?_ s1) up)
    --> ⊢ sB 1 * (∑ k ∈ range 2, Fpre k * gam (pg k) (pg k) ψ + rho (fam 4) ψ / sB 1 + 13 * preeta * (tau (fun x => 1) ψ / 2 + 7) + 1e-6) ≤ sB 1 * ((Eup - Elow 1 + 1e-6) / sB 1 + 91 * preeta + 1e-6)
    simp only [mul_add (sB 1), mul_div_cancel₀ _ s1.ne', sum_range_succ, sum_range_zero, d1] at m ⊢
    --> m : … + (0 + Fd 1 0 * gam (pg 0) (pg 0) ψ + Fd 1 1 * gam (pg 1) (pg 1) ψ) ≤ Eup + 1e-6 + 0 * …
    --> ⊢ sB 1 * 0 + sB 1 * (Fpre 0 * gam (pg 0) (pg 0) ψ) + sB 1 * (Fpre 1 * gam (pg 1) (pg 1) ψ) + rho (fam 4) ψ + sB 1 * (13 * preeta * (tau (fun x => 1) ψ / 2 + 7)) + sB 1 * 1e-6 ≤ Eup - Elow 1 + 1e-6 + sB 1 * (91 * preeta) + sB 1 * 1e-6
    linarith only [m, mul_le_mul_of_nonneg_right e1 t, mul_le_mul_of_nonneg_right (F1 0 (by norm_num)) (g 0), mul_le_mul_of_nonneg_right (F1 1 (by norm_num)) (g 1)]
  --> ⊢ ∫ (y : Space), phi 0 y ^ 2 = 1
  · simpa [sq, dd] using O.ov 0 (mem_range.2 m0) 0 (mem_range.2 m0)
  --> ⊢ ∫ (y : Space), gradSq (phi 0) y ≤ 100
  · have : TT (phi 0) (phi 0) = SW 0 5 1 1 0 0 := by
      rw [phi_be hb, bil_TT.both _ _ t_be t_be]; /-> ⊢ ∑ a ∈ range nB, Cp 0 a * ∑ b ∈ range nB, Cp 0 b * TT (be a) (be b) = SW 0 5 1 1 0 0 -/ simp [SW, MV, Vec, m0, ← Mat_eq, BK]
    rw [TT_self (t_phi 0)] at this; /-> this : (∫ (x : Space), gradSq (phi 0) x) / 2 = SW 0 5 1 1 0 0 -/ linarith
  --> ⊢ ∫ (y : Space), lap (phi 0) y ^ 2 ≤ 1000000
  · have p (a) : 0 < LG a 1 := half_pos (BG_pos a)
    have t := t_gs (n := nB) p
    --> t : Trial (gs nB LG)
    refine le_trans (integral_mono ((O.nice 0).lap.pow 2).integrable (t_pm t t).integrable fun y => ?_) (le_trans (le_of_eq ((bil_OV.gs p p).trans (by simp only [OV_ev (p _) (p _)]; rfl))) f2)
    --> y : Space  ⊢ lap (phi 0) y ^ 2 ≤ pm (gs nB LG) (gs nB LG) y
    have : |lap (phi 0) y| ≤ gs nB LG y := phi_be hb 0 ▸ lap_sum_le (fun a _ => BG_pos a) (Cp 0) y
    simpa only [pm, ← sq, sq_abs] using pow_le_pow_left₀ (abs_nonneg _) this 2
  --> ⊢ ∀ᶠ (ψ : Config 14 → ℝ) in nearGround SS, Lb + 79e-4 * kappa ≤ 2 * kappa * gam (del 200000 Li) (phi 0) ψ - kappa ^ 2 * gam (phi 0) (phi 0) ψ
  · filter_upwards [main 0 (by norm_num)] with ψ ⟨t, g, m⟩
    --> ψ : Config 14 → ℝ;  t : 0 ≤ tau (fun x => 1) ψ;  g : ∀ (k : ℕ), 0 ≤ gam (pg k) (pg k) ψ
    --> m : Elow 0 + etaB 0 * (tau (fun x => 1) ψ / 2) + rho (fam (3 + 0)) ψ + ∑ k ∈ range 2, Fd 0 k * gam (pg k) (pg k) ψ ≤ Eup + 1e-6 + dcoef 0 * (2 * gam (del 200000 Li) (phi 0) ψ - kappa * gam (phi 0) (phi 0) ψ)
    refine low.trans ((div_le_iff₀ s0).2 ?_)
    --> ⊢ Elow 0 - Eup - 1e-6 ≤ (2 * kappa * gam (del 200000 Li) (phi 0) ψ - kappa ^ 2 * gam (phi 0) (phi 0) ψ) * sB 0
    have z : rho (fam (3 + 0)) ψ = 0 := by simp [rho, fam, gs, l3]
    have := sum_nonneg fun k (hk : k ∈ range 2) => mul_nonneg ((ho.1.2.2.2.2.2 0 (by norm_num)).2.1 k ((mem_range.1 hk).trans_le ho.1.2.2.1)).1.le (g k)
    --> this : 0 ≤ ∑ i ∈ range 2, Fd 0 i * gam (pg i) (pg i) ψ
    rw [d0] at m; /-> m : … ≤ Eup + 1e-6 + sB 0 * kappa * … -/ linarith only [m, z, this, mul_nonneg e0 t]
end W
end
end

-- Module Main
def Main.Facts : Prop :=
  (((0 : ℝ) ≤ Numerics.«Lb») ∧ ((Numerics.«Ub» ≤ (25 : ℝ)) ∧ (((7.8210 : ℝ) ≤ ((0.99999 : ℝ) * Numerics.«Lb»)) ∧ (Numerics.«Ub» < (21.3997 : ℝ))))) ∧
  True
theorem Facts.Base (h : _root_.Facts) : Base.Facts :=
  ⟨h.1, h.2.1, h.2.2.1, h.2.2.2.1, h.2.2.2.2.1, h.2.2.2.2.2.1, trivial⟩
theorem Facts.Pair (h : _root_.Facts) : Pair.Facts := …  -- left out, as it's much like another proof
theorem Facts.Dual (h : _root_.Facts) : Dual.Facts := …  -- left out, as it's much like another proof
theorem Facts.Crude (h : _root_.Facts) : Crude.Facts := …  -- left out, as it's much like another proof
theorem Facts.Pre (h : _root_.Facts) : Pre.Facts := …  -- left out, as it's much like another proof
theorem Facts.One (h : _root_.Facts) : One.Facts := …  -- left out, as it's much like another proof
theorem Facts.Up (h : _root_.Facts) : Up.Facts :=
  ⟨h.2.2.2.2.2.2.2.2.2.2.2.2.2.2.2.2.2.2.2.2.2.2.2.2.2.2.2.2.2.2.2.2.2.2.2.1, h.2.2.2.2.2.2.2.2.2.2.2.2.2.2.2.2.2.2.2.2.2.2.2.2.2.2.2.2.2.2.2.2.2.2.2.2.1, trivial⟩
theorem Facts.Last (h : _root_.Facts) : Last.Facts := …  -- left out, as it's much like another proof
theorem Facts.Main (h : _root_.Facts) : Main.Facts := …  -- left out, as it's much like another proof
section
theorem main : Facts → Claim (7.8210) ∧ ¬Claim (21.3997) := fun h =>
  W.finish h.Base h.Crude h.Pair h.Dual h.One h.Pre h.Last (W.upper h.Up) h.Main.1.1 h.Main.1.2.1 h.Main.1.2.2.1 h.Main.1.2.2.2
end
```
